# The variance of the number of electrons in a two-dimensional Wigner crystal: bounds proved in Lean

## Problem

I want rigorous lower and upper bounds on the fluctuation of the number of electrons in a disc, in the ground state of a two-dimensional Wigner crystal. That is the mean of (k − 4)², where k is the number of electrons within 80 bohr of a point chosen uniformly in the background. There is one electron for each 60° rhombus of side 76.18 bohr, so the Wigner–Seitz radius is 40 bohr. You may not assume that the electrons form a lattice. The electrons are nonrelativistic, have spin 1/2 and repel as 1/r, and a rigid, uniform positive background makes the system neutral. The n² electrons move in a plane, and the background covers n × n cells of it, in the limit of large n. Take the smallest value among the states whose energy per electron tends to the lowest possible.

## Result

The exact value is between 0.510324 and 1.154417. The bounds differ by 56% of the upper one.

## The claim in Lean 4

```lean
import Mathlib

open MeasureTheory

abbrev Space := EuclideanSpace ℝ (Fin 2)

/-- `ψ` is a normalised state of `N` electrons, of which the first `up` have spin up. -/
def IsState (N up : ℕ) (ψ : (Fin N → Space) → ℝ) : Prop :=
  ContDiff ℝ (⊤ : ℕ∞) ψ ∧ HasCompactSupport ψ ∧
    (∀ i j : Fin N, i ≠ j → (i.val < up ↔ j.val < up) → ∀ x, ψ (x ∘ Equiv.swap i j) = -ψ x) ∧
    ∫ x, ψ x ^ 2 = 1

noncomputable def kinetic {N : ℕ} (ψ : (Fin N → Space) → ℝ) : ℝ :=
  1 / 2 * ∫ x, ∑ i, ∑ k, fderiv ℝ ψ x (Pi.single i (EuclideanSpace.single k 1)) ^ 2

/-- The mean energy of `ψ`, if particles at `x` have the potential energy `V x`. -/
noncomputable def energy {N : ℕ} (V ψ : (Fin N → Space) → ℝ) : ℝ :=
  kinetic ψ + ∫ x, V x * ψ x ^ 2

/-- The edges of a cell, which has one electron and a unit of uniform positive charge. -/
noncomputable def edge : Fin 2 → Space :=
  ![!₂[76.18, 0], !₂[38.09, 38.09 * √3]]

/-- The electric potential at `r` of the positive charge in `n` cells along each edge. -/
noncomputable def background (n : ℕ) (r : Space) : ℝ :=
  ∫ t in Set.Icc (0 : Fin 2 → ℝ) (fun _ => n), 1 / ‖r - ∑ k, t k • edge k‖

/-- The Coulomb energy of electrons at `x` and of that positive charge. -/
noncomputable def coulomb {N : ℕ} (n : ℕ) (x : Fin N → Space) : ℝ :=
  (∑ i, ∑ j ∈ Finset.Iio i, 1 / ‖x i - x j‖) - (∑ i, background n (x i)) +
    (∫ t in Set.Icc (0 : Fin 2 → ℝ) (fun _ => n), background n (∑ k, t k • edge k)) / 2

/-- The number of electrons that are within 80 of `centre`. -/
noncomputable def inside {N : ℕ} (centre : Space) (x : Fin N → Space) : ℝ :=
  ∑ i, if ‖x i - centre‖ < 80 then 1 else 0

/-- The squared excess of electrons in a disc, integrated over its centre in units of the cell. -/
noncomputable def fluctuation {N : ℕ} (n : ℕ) (x : Fin N → Space) : ℝ :=
  ∫ t in Set.Icc (0 : Fin 2 → ℝ) (fun _ => n), (inside (∑ k, t k • edge k) x - 4) ^ 2

/-- At every large enough size, the variance of the number of electrons is at least `bound`
in every state whose energy per particle is close enough to the lowest. -/
def Claim (bound : ℝ) : Prop :=
  ∃ ε : ℝ, 0 < ε ∧ ∀ᶠ n : ℕ in Filter.atTop, ∀ ψ, IsState (n ^ 2) (n ^ 2 / 2) ψ →
    (∀ φ, IsState (n ^ 2) (n ^ 2 / 2) φ →
      energy (coulomb n) ψ ≤ energy (coulomb n) φ + ε * n ^ 2) →
    n ^ 2 * bound ≤ ∫ x, fluctuation n x * ψ x ^ 2
```

## Numerical facts

These assertions were checked in ball arithmetic. The proof assumes them, as the proposition `Facts` about exact real numbers, with their definitions in the namespace `Numerics`. A body of `...` stands for an array in the certificate.

```python
bits = 256

# ======== Part 1: the two certificates. u = 0 gives the upper bound and u = 1 the lower. ========
# Lengths are in units of 40 bohr. sd = 0 is real space (s = r^2), and sd = 1 is Fourier space (s = k^2).
def NP() -> Nat: ...
def NC() -> Nat: ...
def XC(u: Nat, f: Nat, m: Nat, n: Nat) -> Real: ...
def sig(u: Nat, m: Nat) -> Real: ...
def PP(u: Nat, i: Nat) -> Real: ...
def SS(u: Nat, sd: Nat, j: Nat) -> Real: ...
def WG(u: Nat, sd: Nat, a: Nat) -> Real: ...

a0 = 1.9045
h0 = a0 * sqrt(3) / 2
rh = 1 / (a0 * h0)
NF = 64 * NC()

def mc(f: Nat) -> Nat:
    return 62 if f == 3 else 8

def np(m: Nat) -> Nat:
    return NP() if m == 1 else 1

# Each radial function is a sum of polynomials times Gaussians. These are the Fourier-side coefficients.
@table(2, 24, 62, NP())
def ch(u: Nat, f: Nat, m: Nat, p: Nat) -> Real:
    return (sig(u, 7) / pi if m == 7 else 0) if f == 23 else sum(XC(u, f, m, n) * (-1) ** (n + p) * choose(n, p) for n in range(np(m))) * (2 * sig(u, m)) ** p / factorial(p) * sig(u, m) / pi

@table(2, 2, 62)
def bb(u: Nat, sd: Nat, m: Nat) -> Real:
    return 1 / (4 * sig(u, m)) if sd == 0 else sig(u, m)

# Every three steps apply minus the Laplacian.
@table(2, 62, 3 * NP(), NP())
def LG(u: Nat, m: Nat, i: Nat, p: Nat) -> Real:
    return (pi / sig(u, m) if p == 0 else 0) if i == 0 else (0 if p == 0 else -4 * LG(u, m, i - 1, p - 1)) if i % 3 == 2 else ((p + 1) * LG(u, m, i - 1, p + 1) if p + 1 < np(m) else 0) - bb(u, 0, m) * LG(u, m, i - 1, p)

@table(2, 2, 24, 62, 38, NP())
def CF(u: Nat, sd: Nat, f: Nat, m: Nat, d: Nat, p: Nat) -> Real:
    return (sum(ch(u, f, m, n) * LG(u, m, 3 * n, p) for n in range(np(m))) if sd == 0 else ch(u, f, m, p)) if d == 0 else ((p + 1) * CF(u, sd, f, m, d - 1, p + 1) if p + 1 < np(m) else 0) - bb(u, sd, m) * CF(u, sd, f, m, d - 1, p)

# The derivative of order d of function f.
def GS(u: Nat, sd: Nat, f: Nat, d: Nat, s: Real) -> Real:
    return sum(sum(CF(u, sd, f, m, d, p) * s ** p for p in range(np(m))) * exp(-bb(u, sd, m) * s) for m in range(mc(f)))

@table(2, 2, NC(), 24, 38)
def GC(u: Nat, sd: Nat, J: Nat, f: Nat, d: Nat) -> Real:
    return GS(u, sd, f, d, SS(u, sd, 64 * J))

@table(2, 24)
def od(sd: Nat, f: Nat) -> Nat:
    return (4 if f == 15 else 3 if f == 13 else 2 if f == 9 or f == 10 or f == 11 or f == 19 else 1 if f == 6 or f == 7 or f == 12 or f == 17 or f == 18 or f == 22 else 0) if sd == 0 else 0

def xd(sd: Nat, x: Nat) -> Nat:
    return od(sd, x % 24) + x // 24

def crude(u: Nat, sd: Nat, f: Nat, d: Nat, a: Real, b: Real) -> Real:
    return sum(sum(abs(CF(u, sd, f, m, d, p)) * b ** p for p in range(np(m))) * exp(-bb(u, sd, m) * a) for m in range(mc(f)))

# A bound on the second derivative, over 64 intervals of the grid.
@table(2, 2, NC(), 48)
def BD(u: Nat, sd: Nat, J: Nat, x: Nat) -> Real:
    a = SS(u, sd, 64 * J)
    b = SS(u, sd, 64 * J + 64)
    return sum(abs(GC(u, sd, J, x % 24, xd(sd, x) + 2 + i)) * ((b - a) ** i / factorial(i)) for i in range(30)) + crude(u, sd, x % 24, xd(sd, x) + 2 + 30, a, b) * ((b - a) ** 30 / factorial(30))

@table(2, 64)
def par(u: Nat, x: Nat) -> Real:
    return 0 if x < 50 else 1 if x == 50 else PP(u, 0) - 24 * GS(u, 0, 22, 2, 0) if x == 51 else PP(u, x - 50) if x < 56 else GS(u, 0, 18, 1, 0) if x == 56 else PP(u, 6) ** 2 if x == 57 else PP(u, 6) * PP(u, 7) if x == 58 else PP(u, 7) ** 2

def VF(u: Nat, sd: Nat, x: Nat, s: Real) -> Real:
    return GS(u, sd, x % 24, xd(sd, x), s) if x < 48 else 3 / 10 * (1 / sqrt(s + 400)) ** 3 if x == 48 else -9 / 20 * (1 / sqrt(s + 400)) ** 5 if x == 49 else par(u, x)

@table(2, 2, NF + 1, 50)
def VT(u: Nat, sd: Nat, j: Nat, x: Nat) -> Real:
    return 0 if 26 < x and x < 42 else VF(u, sd, x, SS(u, sd, j))

def VN(u: Nat, sd: Nat, j: Nat, x: Nat) -> Real:
    return VF(u, sd, x, SS(u, sd, j)) if (26 < x and x < 42) or 49 < x else VT(u, sd, j, x)

# The error of linear interpolation, for a product, power, root and reciprocal.
def pe(a: Real, b: Real, e: Real, c: Real, d: Real, f: Real) -> Real:
    return abs((b - a) * (d - c)) / 4 + e * (max(abs(c), abs(d)) + f) + max(abs(a), abs(b)) * f

def pwe(n: Nat, a: Real, b: Real, e: Real) -> Real:
    return 0 if n == 0 else pe(a ** (n - 1), b ** (n - 1), pwe(n - 1, a, b, e), a, b, e)

def rte(a: Real, b: Real) -> Real:
    return (b - a) ** 2 / b

def ive(a: Real, b: Real, e: Real) -> Real:
    return e / a ** 2 + (b - a) ** 2 / a ** 3 / 4

def ipe(n: Nat, a: Real, b: Real) -> Real:
    return pwe(n, 1 / a, 1 / b, ive(a, b, rte(a, b)))

@table(2, 2, NF, 2)
def AE(u: Nat, sd: Nat, j: Nat, i: Nat) -> Real:
    return ipe(3 + 2 * i, sqrt(SS(u, sd, j) + 400), sqrt(SS(u, sd, j + 1) + 400))

def VE(u: Nat, sd: Nat, j: Nat, x: Nat) -> Real:
    h = SS(u, sd, j + 1) - SS(u, sd, j)
    return h * (BD(u, sd, j // 64, x) * h) / 4 if x < 48 else abs(3 / 10) * AE(u, sd, j, 0) if x == 48 else abs(-9 / 20) * AE(u, sd, j, 1) if x == 49 else 0

@table(2, 2, NF + 1, 7)
def RP(u: Nat, sd: Nat, j: Nat, e: Nat) -> Real:
    return sqrt(SS(u, sd, j)) ** e

@table(2, 2, NF, 7)
def RE(u: Nat, sd: Nat, j: Nat, e: Nat) -> Real:
    a = sqrt(SS(u, sd, j))
    b = sqrt(SS(u, sd, j + 1))
    return pwe(e, a, b, rte(a, b))

# The quadratic forms are sums of terms tc * r^te * VF(tx) * VF(ty) * w[ta] * w[tb], packed in TT.
def NT(sd: Nat) -> Nat:
    return 224 if sd == 0 else 30

def nv(sd: Nat) -> Nat:
    return 14 if sd == 0 else 9

# Left out here: 4 repetitive lines, which define TT.

def tb(t: Nat) -> Nat:
    return t % 16

def ta(t: Nat) -> Nat:
    return t // 16 % 16

def ty(t: Nat) -> Nat:
    return t // 256 % 64

def tx(t: Nat) -> Nat:
    return t // 16384 % 64

def te(t: Nat) -> Nat:
    return t // 1048576 % 8

def tc(t: Nat) -> Real:
    return real(t // 8388608) - 2000000

def TV(u: Nat, sd: Nat, j: Nat, t: Nat) -> Real:
    return tc(t) * (RP(u, sd, j, te(t)) * VN(u, sd, j, tx(t)) * VN(u, sd, j, ty(t)))

def TE(u: Nat, sd: Nat, j: Nat, t: Nat) -> Real:
    a = RP(u, sd, j, te(t))
    b = RP(u, sd, j + 1, te(t))
    c = VN(u, sd, j, tx(t))
    d = VN(u, sd, j + 1, tx(t))
    return abs(tc(t)) * pe(a * c, b * d, pe(a, b, RE(u, sd, j, te(t)), c, d, VE(u, sd, j, tx(t))), VN(u, sd, j, ty(t)), VN(u, sd, j + 1, ty(t)), VE(u, sd, j, ty(t)))

# Beyond the grid, each function is (lead +- TB) times a common envelope.
def b0(u: Nat, sd: Nat) -> Real:
    return 0 if sd == 0 else bb(u, sd, 0)

def lead(u: Nat, sd: Nat, x: Nat) -> Real:
    return (real(1) if x == 48 else 0) if sd == 0 else CF(u, sd, x % 24, 0, xd(sd, x), 0) if x < 48 else 0

def TB(u: Nat, sd: Nat, x: Nat) -> Real:
    s = SS(u, sd, NF)
    return sum(0 if sd != 0 and m == 0 else sum(abs(CF(u, sd, x % 24, m, xd(sd, x), p)) * (s ** (p + 6) * exp(-(bb(u, sd, m) - b0(u, sd)) * s)) for p in range(np(m))) for m in range(mc(x % 24))) if x < 48 else 2 / sqrt(s) if x == 49 else 0

def UV(u: Nat, sd: Nat, j: Nat, k: Nat, t: Nat) -> Real:
    return TV(u, sd, j + k, t) if j < NF else tc(t) * (lead(u, sd, tx(t)) * par(u, ty(t)))

def UE(u: Nat, sd: Nat, j: Nat, t: Nat) -> Real:
    return TE(u, sd, j, t) if j < NF else abs(tc(t)) * pe(lead(u, sd, tx(t)), lead(u, sd, tx(t)), TB(u, sd, tx(t)), par(u, ty(t)), par(u, ty(t)), abs(lead(u, sd, ty(t))) + TB(u, sd, ty(t)))

@table(2, 2, NF + 1, 14)
def DG(u: Nat, sd: Nat, j: Nat, a: Nat) -> Real:
    return sum((UE(u, sd, j, TT(sd, n)) * (WG(u, sd, a) / WG(u, sd, tb(TT(sd, n)))) / 2 if ta(TT(sd, n)) == a else 0) + (UE(u, sd, j, TT(sd, n)) * (WG(u, sd, a) / WG(u, sd, ta(TT(sd, n)))) / 2 if tb(TT(sd, n)) == a else 0) for n in range(NT(sd)))

# An affine lower bound on the singular part: the Coulomb potential and its Hessian.
def SM(u: Nat, j: Nat, k: Nat) -> Real:
    a = sqrt(SS(u, 0, j))
    b = sqrt(SS(u, 0, j + 1))
    c = sqrt(SS(u, 0, j) + 400)
    d = sqrt(SS(u, 0, j + 1) + 400)
    r = sqrt(SS(u, 0, j + k))
    R = sqrt(SS(u, 0, j + k) + 400)
    z = VN(u, 0, 0, 22)
    e1 = ive(a * c * (a + c), b * d * (b + d), pe(a * c, b * d, pe(a, b, rte(a, b), c, d, rte(c, d)), a + c, b + d, rte(a, b) + rte(c, d)))
    e2 = pe(VN(u, 0, j, 22) - z, VN(u, 0, j + 1, 22) - z, VE(u, 0, j, 22), (1 / a) ** 3, (1 / b) ** 3, ipe(3, a, b))
    e3 = pe(VN(u, 0, j, 46), VN(u, 0, j + 1, 46), VE(u, 0, j, 46), (1 / a) ** 1, (1 / b) ** 1, ipe(1, a, b))
    return 40 * (PP(u, 0) * 400 * (1 / (r * R * (r + R)) - e1) - (VN(u, 0, j + k, 22) - z) * (1 / r) ** 3 - 4 * VN(u, 0, j + k, 46) * (1 / r) - e2 - 4 * e3)

def S0(u: Nat) -> Real:
    return PP(u, 0) - 5 * crude(u, 0, 22, 2, 0, SS(u, 0, 1))

def S9(u: Nat) -> Real:
    return 200 * PP(u, 0) - 8 * (abs(GS(u, 0, 22, 1, 0)) + TB(u, 0, 22) + 4 * TB(u, 0, 46))

def SL(u: Nat, j: Nat, k: Nat) -> Real:
    return (40 * S0(u) / sqrt(SS(u, 0, 1)) - 2 * PP(u, 0) if j == 0 else SM(u, j, k)) if j < NF else 400 / 3 * S9(u)

# The overlap of two discs.
def KR(r: Real) -> Real:
    return 0 if 4 <= r else 8 * rh * (pi / 2 - arcsin(r / 4) - r / 4 * sqrt(1 - (r / 4) ** 2))

def KD(r: Real) -> Real:
    return 0 if 4 <= r else -4 * rh * sqrt(1 - (r / 4) ** 2)

def sgn(u: Nat) -> Real:
    return 1 if u == 0 else -1

def KL(u: Nat, j: Nat, k: Nat) -> Real:
    a = sqrt(SS(u, 0, j))
    b = sqrt(SS(u, 0, j + 1))
    return 0 if 4 <= a else sgn(u) * KR(sqrt(SS(u, 0, j + k))) + (4 * rh * rte(a, b) + (b - a) * (KD(b) - KD(a)) / 4)

def SD(u: Nat, sd: Nat, j: Nat, k: Nat, a: Nat) -> Real:
    return (2 * SL(u, j, k) - 4 * (KL(u, j, k) if j < NF else 0) if a == 0 else SL(u, j, k) if a == 13 else 0) if sd == 0 else 0

@table(2, 14, 14)
def used(sd: Nat, a: Nat, b: Nat) -> Nat:
    return sum(1 if tb(TT(sd, n)) == b and ta(TT(sd, n)) == a else 0 for n in range(NT(sd)))

def ENT(u: Nat, sd: Nat, j: Nat, k: Nat, a: Nat, b: Nat) -> Real:
    return (0 if used(sd, a, b) == 0 else sum(UV(u, sd, j, k, TT(sd, n)) if tb(TT(sd, n)) == b and ta(TT(sd, n)) == a else 0 for n in range(NT(sd)))) + (SD(u, sd, j, k, a) - DG(u, sd, j, a) if a == b else 0)

# The one-particle inequality.
def sf0(u: Nat) -> Real:
    return PP(u, 1) + rh * (pi / bb(u, 0, 7)) * (2 * PP(u, 8) * PP(u, 6) - PP(u, 8) ** 2) - PP(u, 3) - GS(u, 0, 3, 0, 0) + 4 * GS(u, 0, 16, 1, 0)

def sf1(u: Nat) -> Real:
    return rh * (pi / bb(u, 0, 7)) * (2 * PP(u, 8) * PP(u, 7)) + PP(u, 3) - PP(u, 4) - GS(u, 0, 4, 0, 0) + 4 * GS(u, 0, 17, 1, 0)

def sf2(u: Nat) -> Real:
    return PP(u, 4) - GS(u, 0, 5, 0, 0)

assert all(0 < sig(u, m) for u in range(2) for m in range(62))
assert all(0 < PP(u, 0) and 0 <= par(u, 51) and 0 <= S0(u) and 0 < sf2(u) and sf1(u) ** 2 <= 4 * sf2(u) * sf0(u) and par(u, 51) + GS(u, 0, 8, 0, 0) <= PP(u, 2) and GS(u, 0, 14, 0, 0) <= PP(u, 5) for u in range(2))
assert all(SS(u, sd, 0) == 0 and 1000 <= SS(u, sd, NF) and all(0 < WG(u, sd, a) for a in range(nv(sd))) and all((sd != 0 and m == 0) or np(m) + 6 <= (bb(u, sd, m) - b0(u, sd)) * SS(u, sd, NF) for m in range(62)) for u in range(2) for sd in range(2))
assert all(0 <= SS(u, sd, 64 * (j // 64)) and SS(u, sd, 64 * (j // 64)) <= SS(u, sd, j) and SS(u, sd, j) < SS(u, sd, j + 1) and SS(u, sd, j + 1) <= SS(u, sd, 64 * (j // 64) + 64) and (j == 0 or 0 < SS(u, sd, j)) for u in range(2) for sd in range(2) for j in range(NF))
assert all(ta(TT(sd, n)) < nv(sd) and tb(TT(sd, n)) < nv(sd) and (tx(TT(sd, n)) < 48 or (sd == 0 and tx(TT(sd, n)) < 50 and te(TT(sd, n)) < 2)) and (te(TT(sd, n)) == 0 or lead(u, sd, tx(TT(sd, n))) == 0) and (ty(TT(sd, n)) < 48 or sd == 0 or 50 <= ty(TT(sd, n))) for u in range(2) for sd in range(2) for n in range(NT(sd)))
assert all(psd(nv(sd), lambda a, b: ENT(u, sd, j, k, a, b)) for u in range(2) for sd in range(2) for j in range(NF + 1) for k in range(2))

# ======== Part 2: the trial state, a correlated Gaussian. Lattice offsets are stored plus 100. ========
def MD(i: Nat, j: Nat, a: Nat, c: Nat) -> Real: ...
def QD(i: Nat, j: Nat, a: Nat, c: Nat) -> Real: ...
def var0() -> Real: ...
def TG(j: Nat) -> Real: ...
def NG() -> Nat: ...
def ET() -> Real: ...

def MZ(i: Nat, j: Nat, a: Nat, c: Nat) -> Real:
    return MD(i - 100, j - 100, a, c) if 100 <= i and i <= 112 and 100 <= j and j <= 112 else 0

def K0(i: Nat, j: Nat, a: Nat, b: Nat) -> Real:
    return sum(MZ(m + i, n + j, a, c) * MZ(m + 100, n + 100, b, c) for c in range(2) for m in range(13) for n in range(13))

# The covariance, an approximate inverse, and the residual.
@table(260, 260, 2, 2)
def KN(i: Nat, j: Nat, a: Nat, b: Nat) -> Real:
    return (var0() if a == b else 0) if i == 100 and j == 100 else K0(i, j, a, b)

def QZ(i: Nat, j: Nat, a: Nat, c: Nat) -> Real:
    return QD(i - 70, j - 70, a, c) if 70 <= i and i <= 130 and 70 <= j and j <= 130 else 0

def RS(i: Nat, j: Nat, b: Nat, a: Nat) -> Real:
    return (real(1) if i == 42 and j == 42 and b == a else 0) - sum(KN(i + 88 - m, j + 88 - n, b, c) * QZ(m + 70, n + 70, c, a) for m in range(61) for n in range(61) for c in range(2))

def SG(i: Nat, j: Nat, a: Nat, b: Nat) -> Real:
    return 2 * KN(100, 100, a, b) - KN(i, j, a, b) - KN(i, j, b, a)

# The mean of exp(-t |z|^2), for Gaussian z of mean (x, y) and covariance [[a, b], [b, c]].
def gam(t: Real, x: Real, y: Real, a: Real, b: Real, c: Real) -> Real:
    A = 2 * a + 1 / t
    C = 2 * c + 1 / t
    D = A * C - (2 * b) ** 2
    return exp(-(C * x ** 2 - 2 * (2 * b) * x * y + A * y ** 2) / D) / (t * sqrt(D))

@table(25, 25)
def LX(i: Nat, j: Nat) -> Real:
    return a0 * (real(i) - 12) + a0 / 2 * (real(j) - 12)

@table(25)
def LY(j: Nat) -> Real:
    return h0 * (real(j) - 12)

def iso(t: Real) -> Real:
    return sum(exp(-(1 / (4 * var0() + 1 / t)) * (LX(i, j) ** 2 + LY(j) ** 2)) for i in range(25) for j in range(25)) / (1 + 4 * var0() * t)

def SB(t: Real) -> Real:
    return sum(0 if i == 12 and j == 12 else gam(t, LX(i, j), LY(j), SG(i + 88, j + 88, 0, 0), SG(i + 88, j + 88, 0, 1), SG(i + 88, j + 88, 1, 1)) for i in range(25) for j in range(25)) + (0.000002 / (1 + 4 * var0() * t) + (rh * pi / t - iso(t) if 1 / (4 * var0() + 1 / t) <= 0.08 else 0))

@table(NG() + 1)
def SN(j: Nat) -> Real:
    return SB(TG(j) ** 2)

def SDet(i: Nat, j: Nat) -> Real:
    return SG(i, j, 0, 0) * SG(i, j, 1, 1) - SG(i, j, 0, 1) ** 2

POT = TG(0) * (624.000002 - iso(TG(0) ** 2)) - rh * pi / TG(0) + sum((TG(j + 1) - TG(j)) * (SN(j) + (SN(j + 1) - SN(j)) * (TG(j + 1) + 2 * TG(j)) / (3 * (TG(j + 1) + TG(j)))) for j in range(NG())) + 4000 / TG(NG())

# The repulsion felt by an electron that has strayed and is moved to its reserved strip.
def gap2(x: Real, y: Real) -> Real:
    return max(abs(x) - 2.75, 0) ** 2 + max(abs(y - 1.59) - 1.708, 0) ** 2

def rep0(x: Real, y: Real) -> Real:
    return (real(5) if abs(y) < 1.2 else 1) if gap2(x, y) < 0.0044 else 1 / sqrt(gap2(x, y)) - 1 / sqrt(gap2(x, y) + 144)

def rep(x: Real, y: Real) -> Real:
    return (real(16) if gap2(x, y) < 0.0044 else 0) + rep0(x, y)

REP = show(sum(0 if i == 1000 and j == 1000 else rep(a0 * (real(i) - 1000) + a0 / 2 * (real(j) - 1000), h0 * (real(j) - 1000)) for i in range(2001) for j in range(2001)))

def mills(v: Real, a: Real) -> Real:
    return v / a * exp(-a ** 2 / (2 * v)) / sqrt(2 * pi * v)

BAD = 2 * mills(var0(), 1.54) + 2 * mills(var0(), 1.85) + mills(SG(99, 100, 0, 0), 1.8545)

def bound(u: Nat) -> Real:
    return sgn(u) * (16 - 28 * pi * rh) + PP(u, 1) / 2 - GS(u, 0, 21, 1, 0) - 24 * GS(u, 0, 22, 3, 0) + PP(u, 0) * (ET() + 1 + 800 * pi * rh)

assert 0.1 <= var0() and var0() <= 1 and psd(2, lambda a, b: (var0() - 0.01 if a == b else 0) - K0(100, 100, a, b))
assert all(show(sum(RS(i, j, b, a) ** 2 for i in range(85) for j in range(85) for b in range(2))) <= 0.000001 ** 2 for a in range(2))
assert all((i == 12 and j == 12) or (0 < SG(i + 88, j + 88, 0, 0) and 0 < SG(i + 88, j + 88, 1, 1) and 0.01 <= SDet(i + 88, j + 88)) for i in range(25) for j in range(25))
assert 0 < TG(0) and TG(0) <= 0.1 and 1 <= TG(NG()) and all(TG(j) < TG(j + 1) for j in range(NG()))
assert show((QZ(100, 100, 0, 0) + QZ(100, 100, 1, 1) + 0.0002) / 8 + 40 / sqrt(pi) * POT + (3110 + 40.1 * REP) * BAD + 5200 * exp(162 * var0() - 36)) < ET() and ET() <= 0
assert show(bound(0)) < 1.154417 and show(bound(1)) < -0.510324
```

The certificate's arrays, by value or by size: NP = 60; NC = 2161; XC: 2 × 24 × 62 × 60; sig: 2 × 62; PP: 2 × 9; WG: 2 × 2 × 14; SS: 2 × 2 × 138305; TG: 116263; NG = 116262; ET = -38.825372; MD: 13 × 13 × 2 × 2; QD: 61 × 61 × 2 × 2; var0 = 0.1024173839824809.

The calls to `show` printed:

```text
[180.5224389226375482231428 +/- 4.88e-23]
[2.329368913049897491175438e-14 +/- 4.04e-40]
[3.158168450865682652324338e-14 +/- 4.80e-39]
[-38.82537261783213599759261 +/- 4.09e-24]
[1.154416354455535618847234 +/- 1.75e-25]
[-0.5103246211947046785924819 +/- 1.62e-26]
```

## Proof

Comments that start with `-->` or `/->` are Lean's own output: what is new in the first goal and its hypotheses before the next tactic, apart from very long entries. In them, … is a subterm that hasn't changed since that goal or hypothesis was last shown.

```lean
namespace WC

/-! ## Definitions, in units of 40 bohr, with the plane as ℂ -/
noncomputable section
open MeasureTheory Filter Topology Finset Real
open scoped ComplexConjugate ContDiff ENNReal
open Complex (I)
abbrev Cf (N : ℕ) := Fin N → ℂ
variable {N : ℕ}
def aa : ℝ := 1.9045
def hh : ℝ := aa * √3 / 2
def rho : ℝ := 1 / (aa * hh)
lemma aa_pos : 0 < aa := by norm_num [aa]
lemma hh_bd : 1.6493 < hh ∧ hh < 1.6494 := by
  have h := Real.sq_sqrt (show (0:ℝ) ≤ 3 by norm_num)
  --> h : √3 ^ 2 = 3
  have := Real.sqrt_nonneg 3
  --> this : 0 ≤ √3
  have : 1.73205 < √3 := by nlinarith
  have : √3 < 1.73206 := by nlinarith
  unfold hh aa; /-> ⊢ 1.6493 < 1.9045 * √3 / 2 ∧ 1.9045 * √3 / 2 < 1.6494 -/ constructor <;> linarith
lemma hh_pos : 0 < hh := by linarith [hh_bd.1]
lemma rho_pos : 0 < rho := by have := aa_pos; have := hh_pos; unfold rho; /-> this✝ : 0 < aa;  this : 0 < hh  ⊢ 0 < 1 / (aa * hh) -/ positivity
lemma rho_pi : rho * π ≤ 1.01 := by
  have : rho ≤ 0.32 := by
    rw [rho, div_le_iff₀ (mul_pos aa_pos hh_pos), aa]; /-> ⊢ 1 ≤ 0.32 * (1.9045 * hh) -/ linarith [hh_bd.1]
  nlinarith [Real.pi_lt_d2, Real.pi_pos]
def co1 (z : ℂ) : ℝ := z.im / hh
def co0 (z : ℂ) : ℝ := z.re / aa - co1 z / 2
def lat (s t : ℝ) : ℂ := ⟨aa * s + aa / 2 * t, hh * t⟩
@[simp] lemma co1_lat (s t : ℝ) : co1 (lat s t) = t := by simp [co1, lat, hh_pos.ne']
@[simp] lemma co0_lat (s t : ℝ) : co0 (lat s t) = s := by
  have := aa_pos; rw [co0, co1_lat]; simp only [lat]; field_simp; /-> this : 0 < aa  ⊢ s * 2 + t - t = s * 2 -/ ring
lemma lat_co (z : ℂ) : lat (co0 z) (co1 z) = z := by
  have := aa_pos; have := hh_pos
  --> this✝ : 0 < aa;  this : 0 < hh
  apply Complex.ext <;> simp only [lat, co0, co1] <;> field_simp; /-> ⊢ z.re * hh * 2 - aa * z.im + aa * z.im = z.re * hh * 2 -/ ring
lemma co1_lip (z w : ℂ) : |co1 z - co1 w| ≤ 0.7 * ‖z - w‖ := by
  have := Complex.abs_im_le_norm (z - w)
  --> this : |(z - w).im| ≤ ‖z - w‖
  rw [co1, co1, ← sub_div, abs_div, abs_of_pos hh_pos, div_le_iff₀ hh_pos]
  --> ⊢ |z.im - w.im| ≤ 0.7 * ‖z - w‖ * hh
  rw [Complex.sub_im] at this; /-> this : |z.im - w.im| ≤ ‖z - w‖ -/ nlinarith [hh_bd.1, norm_nonneg (z - w)]
lemma co0_lip (z w : ℂ) : |co0 z - co0 w| ≤ ‖z - w‖ := by
  have := abs_le.1 (Complex.abs_re_le_norm (z - w))
  --> this : -‖z - w‖ ≤ (z - w).re ∧ (z - w).re ≤ ‖z - w‖
  have h := abs_le.1 (co1_lip z w)
  --> h : -(0.7 * ‖z - w‖) ≤ co1 z - co1 w ∧ co1 z - co1 w ≤ 0.7 * ‖z - w‖
  rw [Complex.sub_re] at this
  --> this : -‖z - w‖ ≤ z.re - w.re ∧ z.re - w.re ≤ ‖z - w‖
  rw [abs_le, co0, co0, aa]; /-> ⊢ -‖z - w‖ ≤ z.re / 1.9045 - co1 z / 2 - (w.re / 1.9045 - co1 w / 2) ∧ z.re / 1.9045 - co1 z / 2 - (w.re / 1.9045 - co1 w / 2) ≤ ‖z - w‖ -/ constructor <;> norm_num <;> linarith [this.1, this.2, h.1, h.2]
def Bx (l u : Fin 2 → ℝ) : Set ℂ := {z | (l 0 ≤ co0 z ∧ l 1 ≤ co1 z) ∧ co0 z ≤ u 0 ∧ co1 z ≤ u 1}
@[fun_prop] lemma re_sm {n : WithTop ℕ∞} : ContDiff ℝ n Complex.re := Complex.reCLM.contDiff
@[fun_prop] lemma im_sm {n : WithTop ℕ∞} : ContDiff ℝ n Complex.im := Complex.imCLM.contDiff
@[fun_prop] lemma ofR_sm {n : WithTop ℕ∞} : ContDiff ℝ n Complex.ofReal := Complex.ofRealCLM.contDiff
@[fun_prop] lemma conj_sm {n : WithTop ℕ∞} : ContDiff ℝ n (fun z : ℂ => conj z) := Complex.conjCLE.contDiff
def latH : (Fin 2 → ℝ) ≃ₜ ℂ where
  toFun t := lat (t 0) (t 1)
  invFun z := ![co0 z, co1 z]
  left_inv t := by ext i; /-> i : Fin (Nat.succ 1)  ⊢ (fun z => ![co0 z, co1 z]) ((fun t => lat (t 0) (t 1)) t) i = t i -/ fin_cases i <;> simp
  right_inv z := by simp [lat_co]
  continuous_toFun := by simp only [lat, Complex.mk_eq_add_mul_I]; /-> ⊢ Continuous fun t => ↑(aa * t 0 + aa / 2 * t 1) + ↑(hh * t 1) * I -/ fun_prop
  continuous_invFun := by simp only [co0, co1]; /-> ⊢ Continuous fun z => ![z.re / aa - z.im / hh / 2, z.im / hh] -/ fun_prop
lemma Bx_pre (l u) : latH ⁻¹' Bx l u = Set.Icc l u := by
  ext t; /-> t : Fin 2 → ℝ  ⊢ t ∈ ⇑latH ⁻¹' Bx l u ↔ t ∈ Set.Icc l u -/ simp [latH, Bx, Pi.le_def, Fin.forall_fin_two]
lemma Bx_cpt (l u) : IsCompact (Bx l u) := by
  rw [← latH.isCompact_preimage, Bx_pre]; /-> ⊢ IsCompact (Set.Icc l u) -/ exact isCompact_Icc
lemma latH_map : Measure.map latH volume = ENNReal.ofReal rho • volume := by
  have h : (latH : _ → ℂ) = Complex.measurableEquivPi.symm ∘ Matrix.toLin' !![aa, aa / 2; 0, hh] := by
    ext t; /-> t : Fin 2 → ℝ  ⊢ latH t = (⇑Complex.measurableEquivPi.symm ∘ ⇑(Matrix.toLin' !![aa, aa / 2; 0, hh])) t -/ apply Complex.ext <;> simp [latH, lat, Matrix.vecHead, Matrix.vecTail]
  --> h : ⇑latH = ⇑Complex.measurableEquivPi.symm ∘ ⇑(Matrix.toLin' !![aa, aa / 2; 0, hh])
  have := mul_pos aa_pos hh_pos
  --> this : 0 < aa * hh
  have hd : Matrix.det !![aa, aa / 2; 0, hh] = aa * hh := by simp
  rw [h, ← Measure.map_map (by fun_prop) (LinearMap.continuous_of_finiteDimensional _).measurable,
    Real.map_matrix_volume_pi_eq_smul_volume_pi (hd ▸ this.ne'), Measure.map_smul,
    Complex.volume_preserving_equiv_pi.symm.map_eq, hd, abs_of_pos (by positivity), rho, one_div]
lemma int_Bx (l u) (f : ℂ → ℝ) : ∫ t in Set.Icc l u, f (lat (t 0) (t 1)) = rho * ∫ z in Bx l u, f z := by
  have := latH.measurableEmbedding.setIntegral_map (μ := volume) f (Bx l u)
  --> this : ∫ (y : ℂ) in Bx l u, f y ∂Measure.map (⇑latH) volume = ∫ (x : Fin 2 → ℝ) in ⇑latH ⁻¹' Bx l u, f (latH x)
  rw [latH_map, Bx_pre] at this
  --> this : ∫ (y : ℂ) in Bx l u, f y ∂ENNReal.ofReal rho • volume = ∫ (x : Fin 2 → ℝ) in Set.Icc l u, f (latH x)
  refine this.symm.trans ?_
  --> ⊢ ∫ (y : ℂ) in Bx l u, f y ∂ENNReal.ofReal rho • volume = rho * ∫ (z : ℂ) in Bx l u, f z
  simp [rho_pos.le]
lemma vol_Bx (l u) (h : l ≤ u) : rho * volume.real (Bx l u) = (u 0 - l 0) * (u 1 - l 1) := by
  have := int_Bx l u (fun _ => 1)
  --> this : ∫ (t : Fin 2 → ℝ) in Set.Icc l u, 1 = rho * ∫ (z : ℂ) in Bx l u, 1
  simp only [setIntegral_const, smul_eq_mul, mul_one] at this
  --> this : volume.real (Set.Icc l u) = rho * volume.real (Bx l u)
  rw [← this, Measure.real, Real.volume_Icc_pi_toReal h, Fin.prod_univ_two]
/-- points at depth `c √n` in the background -/
def Dp (n : ℕ) (c : ℝ) : Set ℂ := Bx (fun _ => c * √n) (fun _ => n - c * √n)
abbrev Om (n : ℕ) := Dp n 0
lemma Dp_cpt (n c) : IsCompact (Dp n c) := Bx_cpt _ _
lemma Dp_ms (n c) : MeasurableSet (Dp n c) := (Dp_cpt n c).measurableSet
instance DpFin (n c) : IsFiniteMeasure (volume.restrict (Dp n c)) :=
  isFiniteMeasure_restrict.2 (Dp_cpt n c).measure_ne_top
lemma vol_Om (n : ℕ) : rho * volume.real (Om n) = (n:ℝ) ^ 2 := by
  rw [Om, Dp, vol_Bx] <;> simp [sq, Pi.le_def]
def ns (z : ℂ) : ℝ := z.re ^ 2 + z.im ^ 2
def dot (k z : ℂ) : ℝ := k.re * z.re + k.im * z.im
lemma ns_eq (z : ℂ) : ns z = ‖z‖ ^ 2 := by rw [Complex.sq_norm, Complex.normSq_apply, ns]; ring
lemma ns_nn (z : ℂ) : 0 ≤ ns z := by rw [ns_eq]; positivity
@[simp] lemma ns_zero : ns 0 = 0 := by simp [ns]
@[simp] lemma ns_neg (z : ℂ) : ns (-z) = ns z := by simp [ns]
lemma dot_le (k z : ℂ) : |dot k z| ≤ ‖k‖ * ‖z‖ := by
  simpa [dot] using Complex.abs_re_le_norm (conj k * z)
@[fun_prop] lemma ns_sm {n : WithTop ℕ∞} : ContDiff ℝ n ns := by unfold ns; /-> ⊢ ContDiff ℝ n fun z => z.re ^ 2 + z.im ^ 2 -/ fun_prop
@[fun_prop] lemma ns_ct : Continuous ns := by unfold ns; fun_prop
@[fun_prop] lemma ns_ms : Measurable ns := ns_ct.measurable
@[fun_prop] lemma dot_ct {X} [TopologicalSpace X] {f g : X → ℂ} (hf : Continuous f) (hg : Continuous g) :
    Continuous fun x => dot (f x) (g x) := by unfold dot; fun_prop
@[fun_prop] lemma dot_sm {n : WithTop ℕ∞} (k) : ContDiff ℝ n (dot k) := by unfold dot; fun_prop
/-- the softened Coulomb kernel -/
def vv (d : ℝ) (z : ℂ) : ℝ := (√(ns z + d ^ 2))⁻¹
lemma vv0 (z) : vv 0 z = ‖z‖⁻¹ := by simp [vv, ns_eq]
lemma vv_nn (d z) : 0 ≤ vv d z := by unfold vv; /-> ⊢ 0 ≤ (√(ns z + d ^ 2))⁻¹ -/ positivity
lemma vv_pos {d : ℝ} (hd : 0 < d) (z) : 0 < vv d z := by have := ns_nn z; unfold vv; /-> this : 0 ≤ ns z  ⊢ 0 < (√(ns z + d ^ 2))⁻¹ -/ positivity
@[fun_prop] lemma vv_ms (d) : Measurable (vv d) := by unfold vv; /-> ⊢ Measurable fun z => (√(ns z + d ^ 2))⁻¹ -/ fun_prop
lemma vv_sm {d : ℝ} (hd : 0 < d) : ContDiff ℝ ∞ (vv d) :=
  ((ns_sm.add contDiff_const).sqrt fun z => by have := ns_nn z; positivity).inv
    fun z => by have := ns_nn z; /-> this : 0 ≤ ns z  ⊢ √(ns z + d ^ 2) ≠ 0 -/ positivity
lemma vv_le {d : ℝ} (hd : 0 < d) (z) : vv d z ≤ d⁻¹ :=
  inv_anti₀ hd (Real.le_sqrt_of_sq_le (by linarith [ns_nn z]))
lemma vv_anti {d e : ℝ} {z : ℂ} (hd : 0 ≤ d) (h : d ≤ e) (hz : z ≠ 0 ∨ 0 < d) : vv e z ≤ vv d z := by
  have : 0 < ‖z‖ ^ 2 + d ^ 2 := by rcases hz with h | h <;> positivity
  unfold vv; rw [ns_eq]; /-> ⊢ (√(‖z‖ ^ 2 + e ^ 2))⁻¹ ≤ (√(‖z‖ ^ 2 + d ^ 2))⁻¹ -/ gcongr
lemma vv_sq {d : ℝ} (hd : 0 < d) (z) : vv d z ^ 2 * (ns z + d ^ 2) = 1 := by
  have := ns_nn z
  --> this : 0 ≤ ns z
  rw [vv, inv_pow, Real.sq_sqrt (by positivity)]; /-> ⊢ (ns z + d ^ 2)⁻¹ * (ns z + d ^ 2) = 1 -/ field_simp
lemma vv_zero {d : ℝ} (hd : 0 < d) : vv d 0 = d⁻¹ := by simp [vv, hd.le]
/-- sum over ordered pairs of different indices -/
def os (f : Fin N → Fin N → ℝ) : ℝ := ∑ i, ∑ j ∈ univ.erase i, f i j
lemma os_eq (f : Fin N → Fin N → ℝ) : os f = ∑ i, ∑ j, f i j - ∑ i, f i i := by simp [os]
lemma os_comm (f : Fin N → Fin N → ℝ) : os f = os fun i j => f j i := by rw [os_eq, os_eq, sum_comm]
lemma os_le {f g : Fin N → Fin N → ℝ} (h : ∀ i j, i ≠ j → f i j ≤ g i j) : os f ≤ os g :=
  sum_le_sum fun i _ => sum_le_sum fun j hj => h i j (ne_of_mem_erase hj).symm
lemma os_add (f g : Fin N → Fin N → ℝ) : (os fun i j => f i j + g i j) = os f + os g := by
  simp only [os, sum_add_distrib]
lemma os_sub (f g : Fin N → Fin N → ℝ) : (os fun i j => f i j - g i j) = os f - os g := by
  simp only [os, sum_sub_distrib]
lemma os_mul (c) (f : Fin N → Fin N → ℝ) : (os fun i j => c * f i j) = c * os f := by
  simp only [os, mul_sum]
lemma os_nn {g : Fin N → Fin N → ℝ} (h : ∀ i j, i ≠ j → 0 ≤ g i j) : 0 ≤ os g :=
  le_trans (by simp [os]) (os_le h)
lemma os_perm (σ : Equiv.Perm (Fin N)) (f : Fin N → Fin N → ℝ) : (os fun i j => f (σ i) (σ j)) = os f := by
  simp only [os_eq, Equiv.sum_comp σ (f _), Equiv.sum_comp σ fun i => f i i, Equiv.sum_comp σ fun i => ∑ j, f i j]
def ps (g : ℂ → ℝ) (x : Cf N) : ℝ := os fun i j => g (x i - x j)
def pot (A : Set ℂ) (g : ℂ → ℝ) (z : ℂ) : ℝ := rho * ∫ y in A, g (z - y)
def BB (A B : Set ℂ) (g : ℂ → ℝ) : ℝ := rho * ∫ z in A, pot B g z
def cou (n : ℕ) (x : Cf N) : ℝ := ps (vv 0) x / 2 - ∑ i, pot (Om n) (vv 0) (x i) + BB (Om n) (Om n) (vv 0) / 2
def chi (z : ℂ) : ℝ := if ‖z‖ < 2 then 1 else 0
def flu (n : ℕ) (x : Cf N) : ℝ := rho * ∫ y in Om n, (∑ i, chi (x i - y) - 4) ^ 2
def PSym (V : Cf N → ℝ) : Prop := ∀ (σ : Equiv.Perm (Fin N)) (x : Cf N), V (x ∘ σ) = V x
lemma ps_sym (g) : PSym (N := N) (ps g) := fun σ x => os_perm σ fun i j => g (x i - x j)
lemma cou_sym (n) : PSym (N := N) (cou n) := fun σ x => by
  --> ⊢ cou n (x ∘ ⇑σ) = cou n x
  simp only [cou, ps_sym _ σ, Function.comp_apply, Equiv.sum_comp σ fun i => pot (Om n) (vv 0) (x i)]
def Anti (up : ℕ) (ψ : Cf N → ℝ) : Prop :=
  ∀ i j : Fin N, i ≠ j → (i.val < up ↔ j.val < up) → ∀ x : Cf N, ψ (x ∘ Equiv.swap i j) = -ψ x
def St (up : ℕ) (ψ : Cf N → ℝ) : Prop :=
  ContDiff ℝ ∞ ψ ∧ HasCompactSupport ψ ∧ Anti up ψ ∧ ∫ x, ψ x ^ 2 = 1
def eb (a : Fin N × Fin 2) : Cf N := Pi.single a.1 (![1, I] a.2)
def gs (ψ : Cf N → ℝ) (x : Cf N) : ℝ := ∑ a, fderiv ℝ ψ x (eb a) ^ 2
def kin (ψ : Cf N → ℝ) : ℝ := 1 / 2 * ∫ x, gs ψ x
def Ex (ψ V : Cf N → ℝ) : ℝ := ∫ x, V x * ψ x ^ 2
def En (n : ℕ) (ψ : Cf N → ℝ) : ℝ := kin ψ + 40 * Ex ψ (cou n)
lemma gs_nn (ψ : Cf N → ℝ) (x) : 0 ≤ gs ψ x := by unfold gs; /-> ⊢ 0 ≤ ∑ a, (fderiv ℝ ψ x) (eb a) ^ 2 -/ positivity
lemma kin_nn (ψ : Cf N → ℝ) : 0 ≤ kin ψ := by unfold kin gs; /-> ⊢ 0 ≤ 1 / 2 * ∫ (x : Cf N), ∑ a, (fderiv ℝ ψ x) (eb a) ^ 2 -/ positivity
@[fun_prop] def LI (f : Cf N → ℝ) : Prop := LocallyIntegrable f
lemma LI.ct {f : Cf N → ℝ} (h : Continuous f) : LI f := h.locallyIntegrable
@[fun_prop] lemma LI.const (c : ℝ) : LI fun _ : Cf N => c := .ct continuous_const
@[fun_prop] lemma LI.add {f g : Cf N → ℝ} (h : LI f) (k : LI g) : LI fun x => f x + g x := LocallyIntegrable.add h k
@[fun_prop] lemma LI.sub {f g : Cf N → ℝ} (h : LI f) (k : LI g) : LI fun x => f x - g x := LocallyIntegrable.sub h k
@[fun_prop] lemma LI.mul {f : Cf N → ℝ} (c : ℝ) (h : LI f) : LI fun x => c * f x := LocallyIntegrable.smul h c
@[fun_prop] lemma LI.div {f : Cf N → ℝ} (c : ℝ) (h : LI f) : LI fun x => f x / c := by
  simpa only [div_eq_inv_mul] using h.mul c⁻¹
lemma LI.sum {ι} {s : Finset ι} {f : ι → Cf N → ℝ} (h : ∀ i ∈ s, LI (f i)) : LI fun x => ∑ i ∈ s, f i x :=
  locallyIntegrable_finsetSum s h
lemma LI.int {f ψ : Cf N → ℝ} (h : LI f) (c : Continuous ψ) (k : HasCompactSupport ψ) :
    Integrable fun x => f x * ψ x ^ 2 :=
  LocallyIntegrable.integrable_smul_right_of_hasCompactSupport h (c.pow 2) (k.comp_left (g := (· ^ 2)) (by simp))
def dL (i j : Fin N) : Cf N →L[ℝ] ℂ := ContinuousLinearMap.proj (R := ℝ) (φ := fun _ => ℂ) i - .proj j
lemma ae_inj : ∀ᵐ x : Cf N, Function.Injective x := …  -- left out, as it's proved elsewhere
section
variable {up : ℕ} {ψ f g : Cf N → ℝ} (h : St up ψ)
lemma Ex_mul (c : ℝ) : Ex ψ (fun x => c * f x) = c * Ex ψ f := by simp only [Ex, mul_assoc, integral_const_mul]
include h
lemma St.int (hf : LI f) : Integrable fun x => f x * ψ x ^ 2 := hf.int h.1.continuous h.2.1
lemma St.add (hf : LI f) (hg : LI g) : Ex ψ (fun x => f x + g x) = Ex ψ f + Ex ψ g := by
  simp only [Ex, add_mul, integral_add (h.int hf) (h.int hg)]
lemma St.sub (hf : LI f) (hg : LI g) : Ex ψ (fun x => f x - g x) = Ex ψ f - Ex ψ g := by
  simp only [Ex, sub_mul, integral_sub (h.int hf) (h.int hg)]
lemma St.const (c : ℝ) : Ex ψ (fun _ => c) = c := by simp [Ex, integral_const_mul, h.2.2.2]
lemma St.mono (k : ∀ x, Function.Injective x → f x ≤ g x) (hf : LI f := by fun_prop) (hg : LI g := by fun_prop) :
    Ex ψ f ≤ Ex ψ g :=
  integral_mono_ae (h.int hf) (h.int hg) (ae_inj.mono fun x hx => mul_le_mul_of_nonneg_right (k x hx) (sq_nonneg _))
end
macro "exs " h:ident " at " k:ident : tactic =>
  `(tactic| simp (disch := fun_prop) only [St.add $h, St.sub $h, St.const $h, Ex_mul] at $k:ident)
section
variable {X Y : Type*} [NormedAddCommGroup X] [NormedSpace ℝ X] [NormedAddCommGroup Y] [NormedSpace ℝ Y]
lemma hd_line (x u : X) (t : ℝ) : HasDerivAt (fun t : ℝ => x + t • u) u t := by
  simpa using ((hasDerivAt_id t).smul_const u).const_add x
lemma smd {f : X → Y} (h : ContDiff ℝ ∞ f) (x) : DifferentiableAt ℝ f x := h.differentiable (by simp) x
lemma hd_sm {f : X → Y} (h : ContDiff ℝ ∞ f) (x u : X) (t : ℝ) :
    HasDerivAt (fun t : ℝ => f (x + t • u)) (fderiv ℝ f (x + t • u) u) t :=
  (smd h _).hasFDerivAt.comp_hasDerivAt t (hd_line x u t)
lemma hd_sm0 {f : X → Y} (h : ContDiff ℝ ∞ f) (x u : X) :
    HasDerivAt (fun t : ℝ => f (x + t • u)) (fderiv ℝ f x u) 0 := by simpa using hd_sm h x u 0
lemma fd_eq {f : X → Y} (h : ContDiff ℝ ∞ f) {x u : X} {y : Y}
    (k : HasDerivAt (fun t : ℝ => f (x + t • u)) y 0) : fderiv ℝ f x u = y := (hd_sm0 h x u).unique k
lemma fd_sm {f : X → Y} (h : ContDiff ℝ ∞ f) (u : X) : ContDiff ℝ ∞ fun x => fderiv ℝ f x u :=
  (h.fderiv_right (by simp)).clm_apply contDiff_const
def d2 (f : X → ℝ) (x u : X) : ℝ := fderiv ℝ (fun y => fderiv ℝ f y u) x u
end
lemma hd_ns (x u : ℂ) (t : ℝ) : HasDerivAt (fun t : ℝ => ns (x + t • u)) (2 * dot (x + t • u) u) t := by
  refine (((hd_line x.re u.re t).fun_pow 2).fun_add ((hd_line x.im u.im t).fun_pow 2)).congr_deriv ?_
    |>.congr_of_eventuallyEq (.of_forall fun t => by simp [ns])
  --> ⊢ ↑2 * (x.re + t • u.re) ^ (2 - 1) * u.re + ↑2 * (x.im + t • u.im) ^ (2 - 1) * u.im = 2 * dot (x + t • u) u
  simp [dot]; /-> ⊢ 2 * (x.re + t * u.re) * u.re + 2 * (x.im + t * u.im) * u.im = 2 * ((x.re + t * u.re) * u.re + (x.im + t * u.im) * u.im) -/ ring
lemma hd_vv {d : ℝ} (hd : 0 < d) (x u : ℂ) :
    HasDerivAt (fun t : ℝ => vv d (x + t • u)) (-vv d x ^ 3 * dot x u) 0 := by
  have := ns_nn x
  --> this : 0 ≤ ns x
  have p : 0 < ns (x + (0:ℝ) • u) + d ^ 2 := by rw [zero_smul, add_zero]; /-> ⊢ 0 < ns x + d ^ 2 -/ positivity
  refine ((((hd_ns x u 0).add_const (d ^ 2)).sqrt p.ne').fun_inv (Real.sqrt_pos.2 p).ne').congr_deriv ?_
  --> ⊢ -(2 * dot (x + 0 • u) u / (2 * √(ns (x + 0 • u) + d ^ 2))) / √(ns (x + 0 • u) + d ^ 2) ^ 2 = -vv d x ^ 3 * dot x u
  simp only [zero_smul, add_zero, vv]; /-> ⊢ -(2 * dot x u / (2 * √(ns x + d ^ 2))) / √(ns x + d ^ 2) ^ 2 = -(√(ns x + d ^ 2))⁻¹ ^ 3 * dot x u -/ field_simp
/-- the overlap of two discs, in units of the cell -/
def Kf (s : ℝ) : ℝ := 8 * rho * (π / 2 - arcsin (√s / 4) - √s / 4 * √(1 - (√s / 4) ^ 2))
/-- a trial state of energy `e` per particle exists, in dual form -/
def Trial (e : ℝ) : Prop := ∀ᶠ n : ℕ in atTop, ∀ E, (∀ ψ : Cf (n ^ 2) → ℝ, St (n ^ 2 / 2) ψ → E ≤ En n ψ) → E ≤ e * n ^ 2
end

/-! ## Transfer to the statement of the problem -/
noncomputable section
open MeasureTheory Filter Topology Finset Real
open scoped ComplexConjugate ContDiff ENNReal
open Complex (I)
variable {N up : ℕ}
def sc : ℂ ≃L[ℝ] Space := (Complex.orthonormalBasisOneI.repr.toLinearEquiv.trans (.smulOfNeZero ℝ _ 40 (by simp))).toContinuousLinearEquiv
lemma sc_eq (z) : sc z = (40:ℝ) • Complex.orthonormalBasisOneI.repr z := rfl
lemma sc_norm (a b) : ‖sc a - sc b‖ = 40 * ‖a - b‖ := by rw [← map_sub, sc_eq, norm_smul, LinearIsometryEquiv.norm_map]; /-> ⊢ ‖40‖ * ‖a - b‖ = 40 * ‖a - b‖ -/ simp
lemma sc_lat (t : Fin 2 → ℝ) : ∑ k, t k • edge k = sc (lat (t 0) (t 1)) := by
  ext i; /-> i : Fin 2  ⊢ (∑ k, t k • edge k).ofLp i = (sc (lat (t 0) (t 1))).ofLp i -/ fin_cases i <;> simp [sc_eq, edge, lat, hh, aa] <;> ring
def SC : Cf N ≃L[ℝ] (Fin N → Space) := .piCongrRight fun _ => sc
lemma SC_ap (x : Cf N) (i) : SC x i = sc (x i) := rfl
lemma int_Om (n : ℕ) (f : Space → ℝ) : ∫ t in Set.Icc (0 : Fin 2 → ℝ) (fun _ => n), f (∑ k, t k • edge k) = rho * ∫ z in Om n, f (sc z) := by
  rw [Om, Dp, ← int_Bx]; simp only [sc_lat, zero_mul, sub_zero]; /-> ⊢ ∫ (t : Fin 2 → ℝ) in Set.Icc 0 fun x => ↑n, f (sc (lat (t 0) (t 1))) = ∫ (t : Fin 2 → ℝ) in Set.Icc (fun x => 0) fun x => ↑n, f (sc (lat (t 0) (t 1))) -/ rfl
lemma bg_sc (n z) : background n (sc z) = 40⁻¹ * pot (Om n) (vv 0) z := by
  rw [background, int_Om n fun y => 1 / ‖sc z - y‖]; simp only [sc_norm, pot, vv0, one_div, mul_inv, integral_const_mul]; /-> ⊢ rho * (40⁻¹ * ∫ (a : ℂ) in Om n, ‖z - a‖⁻¹) = 40⁻¹ * (rho * ∫ (y : ℂ) in Om n, ‖z - y‖⁻¹) -/ ring
lemma cou_sc (n) (x : Cf N) : coulomb n (SC x) = 40⁻¹ * cou n x := by
  rw [coulomb, int_Om]
  --> ⊢ ∑ i, ∑ j < i, 1 / ‖SC x i - SC x j‖ - ∑ i, background n (SC x i) + (rho * ∫ (z : ℂ) in Om n, background n (sc z)) / 2 = 40⁻¹ * cou n x
  have : ps (vv 0) x = 2 * ∑ i : Fin N, ∑ j ∈ Iio i, ‖x i - x j‖⁻¹ := by
    rw [two_mul]; have e := sum_comm' (f := fun i j => ‖x i - x j‖⁻¹) (s := univ) (t := Iio) (t' := univ) (s' := Ioi) (by simp)
    --> e : ∑ x_1, ∑ y < x_1, ‖x x_1 - x y‖⁻¹ = ∑ y, ∑ x_1 > y, ‖x x_1 - x y‖⁻¹
    --> ⊢ ps (vv 0) x = ∑ i, ∑ j < i, ‖x i - x j‖⁻¹ + ∑ i, ∑ j < i, ‖x i - x j‖⁻¹
    refine Eq.trans ?_ (congrArg₂ (· + ·) rfl e.symm); beta_reduce
    --> ⊢ ps (vv 0) x = ∑ i, ∑ j < i, ‖x i - x j‖⁻¹ + ∑ y, ∑ x_1 > y, ‖x x_1 - x y‖⁻¹
    rw [← sum_add_distrib, ps, os]; refine sum_congr rfl fun i _ => ?_
    --> i : Fin N;  x✝ : i ∈ univ
    --> ⊢ ∑ j ∈ univ.erase i, vv 0 (x i - x j) = ∑ j < i, ‖x i - x j‖⁻¹ + ∑ x_1 > i, ‖x x_1 - x i‖⁻¹
    rw [show univ.erase i = Iio i ∪ Ioi i by ext; simp, sum_union (disjoint_Ioi_Iio i).symm]
    --> ⊢ ∑ x_1 < i, vv 0 (x i - x x_1) + ∑ x_1 > i, vv 0 (x i - x x_1) = …
    simp only [vv0, norm_sub_rev]
  simp only [bg_sc, SC_ap, sc_norm, cou, BB, this, one_div, mul_inv, integral_const_mul, ← mul_sum]; /-> ⊢ 40⁻¹ * ∑ i, ∑ i_1 < i, ‖x i - x i_1‖⁻¹ - 40⁻¹ * ∑ i, pot (Om n) (vv 0) (x i) + rho * (40⁻¹ * ∫ (a : ℂ) in Om n, pot (Om n) (vv 0) a) / 2 = 40⁻¹ * ((2 * ∑ i, ∑ j < i, ‖x i - x j‖⁻¹) / 2 - ∑ i, pot (Om n) (vv 0) (x i) + (rho * ∫ (a : ℂ) in Om n, pot (Om n) (vv 0) a) / 2) -/ ring
lemma flu_sc (n) (x : Cf N) : fluctuation n (SC x) = flu n x := by
  rw [fluctuation, int_Om n fun y => (inside y (SC x) - 4) ^ 2]
  --> ⊢ rho * ∫ (z : ℂ) in Om n, (inside (sc z) (SC x) - 4) ^ 2 = flu n x
  simp only [inside, SC_ap, sc_norm, flu, chi, show ∀ r : ℝ, 40 * r < 80 ↔ r < 2 from fun r => by constructor <;> intro <;> linarith]
lemma int_equiv {X Y : Type} [NormedAddCommGroup X] [NormedSpace ℝ X] [MeasurableSpace X] [BorelSpace X] [NormedAddCommGroup Y] [NormedSpace ℝ Y]
    [MeasurableSpace Y] [BorelSpace Y] [FiniteDimensional ℝ Y] (μ : Measure X) (ν : Measure Y) [μ.IsAddHaarMeasure] [ν.IsAddHaarMeasure] (L : X ≃L[ℝ] Y) :
    ∃ c > (0:ℝ), (∀ f : Y → ℝ, ∫ y, f y ∂ν = ∫ x, c ^ 2 * f (L x) ∂μ) ∧ ∀ f : Y → ℂ, ∫ y, f y ∂ν = ∫ x, (c ^ 2 : ℝ) * f (L x) ∂μ := by
  refine ⟨√(ν.addHaarScalarFactor (μ.map L)), sqrt_pos.2 (Measure.addHaarScalarFactor_pos_of_isAddHaarMeasure ..), fun f => ?_, fun f => ?_⟩
  --> f : Y → ℝ
  --> ⊢ ∫ (y : Y), f y ∂ν = ∫ (x : X), √↑(ν.addHaarScalarFactor (Measure.map (⇑L) μ)) ^ 2 * f (L x) ∂μ
  all_goals
    conv_lhs => rw [ν.isAddLeftInvariant_eq_smul (μ.map L)]
    rw [integral_smul_nnreal_measure, sq_sqrt (by simp), integral_const_mul]
    exact (congrArg _ (L.toHomeomorph.measurableEmbedding.integral_map f)).trans (by simp [NNReal.smul_def])
lemma transfer (N n up : ℕ) : ∃ T : ((Fin N → Space) → ℝ) → Cf N → ℝ, Function.Surjective T ∧ ∀ ψ,
    (St up (T ψ) ↔ IsState N up ψ) ∧ En n (T ψ) = 1600 * energy (coulomb n) ψ ∧ Ex (T ψ) (flu n) = ∫ x, fluctuation n x * ψ x ^ 2 := by
  obtain ⟨c, p, h, -⟩ := int_equiv volume volume (SC (N := N))
  --> c : ℝ;  p : c > 0
  --> h : ∀ (f : (Fin N → Space) → ℝ), ∫ (y : Fin N → Space), f y = ∫ (x : Cf N), c ^ 2 * f (SC x)
  have c0 := p.ne'
  --> c0 : c ≠ 0
  refine ⟨fun ψ x => c * ψ (SC x), fun φ => ⟨fun x => c⁻¹ * φ (SC.symm x), by simp [c0]⟩, fun ψ => ?_⟩
  --> ψ : (Fin N → Space) → ℝ
  --> ⊢ (St up ((fun ψ x => c * ψ (SC x)) ψ) ↔ IsState N up ψ) ∧ En n ((fun ψ x => c * ψ (SC x)) ψ) = 1600 * energy (coulomb n) ψ ∧ Ex ((fun ψ x => c * ψ (SC x)) ψ) (flu n) = …
  have e : ψ = fun x => c⁻¹ * (c * ψ (SC (SC.symm x))) := by simp [c0]
  have k (V : _ → ℝ) : ∫ x, V x * ψ x ^ 2 = Ex (fun x => c * ψ (SC x)) fun x => V (SC x) := by rw [h, Ex]; congr 1; ext; /-> x✝ : Cf N  ⊢ c ^ 2 * (V (SC x✝) * ψ (SC x✝) ^ 2) = V (SC x✝) * (c * ψ (SC x✝)) ^ 2 -/ ring
  refine ⟨and_congr ⟨fun s => ?_, fun s => by fun_prop⟩ (and_congr ⟨fun s => ?_, fun s => (s.comp_homeomorph SC.toHomeomorph).mul_left (f := fun _ => c)⟩ (and_congr ?_ ?_)), ?_, ?_⟩
  --> s : ContDiff ℝ ∞ ((fun ψ x => c * ψ (SC x)) ψ)  ⊢ ContDiff ℝ ∞ ψ
  · rw [e]; /-> ⊢ ContDiff ℝ ∞ fun x => c⁻¹ * (c * ψ (SC (SC.symm x))) -/ exact (s.comp SC.symm.contDiff).const_smul c⁻¹
  --> s : HasCompactSupport ((fun ψ x => c * ψ (SC x)) ψ)  ⊢ HasCompactSupport ψ
  · rw [e]; /-> ⊢ HasCompactSupport fun x => c⁻¹ * (c * ψ (SC (SC.symm x))) -/ exact (s.comp_homeomorph SC.symm.toHomeomorph).mul_left (f := fun _ => c⁻¹)
  --> ⊢ Anti up ((fun ψ x => c * ψ (SC x)) ψ) ↔ ∀ (i j : Fin N), i ≠ j → (↑i < up ↔ ↑j < up) → ∀ (x : Fin N → Space), ψ (x ∘ ⇑(Equiv.swap i j)) = -ψ x
  · refine forall₄_congr fun i j _ _ => ?_; rw [SC.surjective.forall]; simp only [← mul_neg, mul_right_inj' c0]; /-> i j : Fin N;  x✝¹ : i ≠ j;  x✝ : ↑i < up ↔ ↑j < up  ⊢ (∀ (x : Cf N), ψ (SC (x ∘ ⇑(Equiv.swap i j))) = -ψ (SC x)) ↔ ∀ (x : Cf N), ψ (SC x ∘ ⇑(Equiv.swap i j)) = -ψ (SC x) -/ rfl
  --> ⊢ ∫ (x : Cf N), (fun ψ x => c * ψ (SC x)) ψ x ^ 2 = 1 ↔ ∫ (x : Fin N → Space), ψ x ^ 2 = 1
  · simp only [h, mul_pow]
  --> ⊢ En n ((fun ψ x => c * ψ (SC x)) ψ) = 1600 * energy (coulomb n) ψ
  · have this (x) : gs (fun x => c * ψ (SC x)) x = 1600 * (c ^ 2 * ∑ i, ∑ k, fderiv ℝ ψ (SC x) (Pi.single i (EuclideanSpace.single k 1)) ^ 2) := by
      have this (i : Fin N) (k) : SC (eb (i, k)) = (40:ℝ) • Pi.single i (EuclideanSpace.single k 1) := by
        ext j l; /-> j : Fin N;  l : Fin 2  ⊢ (SC (eb (i, k)) j).ofLp l = ((40 • Pi.single i (EuclideanSpace.single k 1)) j).ofLp l -/ by_cases h : j = i <;> fin_cases k <;> fin_cases l <;> simp [SC_ap, sc_eq, eb, h]
      change gs (c • (ψ ∘ SC)) x = _
      --> ⊢ gs (c • ψ ∘ ⇑SC) x = …
      simp [gs, fderiv_const_smul_field, SC.comp_right_fderiv, Fintype.sum_prod_type, this, mul_sum]; congr! 1; /-> x✝ : Fin N;  a✝ : x✝ ∈ univ  ⊢ (c * (40 * (fderiv ℝ ψ (SC x)) (Pi.single x✝ (EuclideanSpace.single 0 1)))) ^ 2 + (c * (40 * (fderiv ℝ ψ (SC x)) (Pi.single x✝ (EuclideanSpace.single 1 1)))) ^ 2 = 1600 * (c ^ 2 * ((fderiv ℝ ψ (SC x)) (Pi.single x✝ (EuclideanSpace.single 0 1)) ^ 2 + (fderiv ℝ ψ (SC x)) (Pi.single x✝ (EuclideanSpace.single 1 1)) ^ 2)) -/ ring
    simp only [En, energy, k, cou_sc, Ex_mul, kin, this, kinetic]; simp only [h, integral_const_mul]; /-> ⊢ 1 / 2 * (1600 * (c ^ 2 * ∫ (a : Cf N), ∑ i, ∑ k, (fderiv ℝ ψ (SC a)) (Pi.single i (EuclideanSpace.single k 1)) ^ 2)) + 40 * Ex (fun x => c * ψ (SC x)) (cou n) = 1600 * (1 / 2 * (c ^ 2 * ∫ (a : Cf N), ∑ i, ∑ k, (fderiv ℝ ψ (SC a)) (Pi.single i (EuclideanSpace.single k 1)) ^ 2) + 40⁻¹ * Ex (fun x => c * ψ (SC x)) (cou n)) -/ ring
  --> ⊢ Ex ((fun ψ x => c * ψ (SC x)) ψ) (flu n) = ∫ (x : Fin N → Space), fluctuation n x * ψ x ^ 2
  · simp only [k, flu_sc]
def Bnd (σ U : ℝ) : Prop := ∃ ε > 0, ∀ᶠ n : ℕ in atTop, ∀ ψ : Cf (n ^ 2) → ℝ, St (n ^ 2 / 2) ψ →
  (∀ φ : Cf (n ^ 2) → ℝ, St (n ^ 2 / 2) φ → En n ψ ≤ En n φ + ε * n ^ 2) → σ * Ex ψ (flu n) ≤ U * n ^ 2
lemma claim_of {L} (h : Bnd (-1) (-L)) : Claim L := by
  obtain ⟨ε, p, h⟩ := h
  --> ε : ℝ;  p : ε > 0
  --> h : ∀ᶠ (n : ℕ) in atTop, ∀ (ψ : Cf (n ^ 2) → ℝ), St (n ^ 2 / 2) ψ → (∀ (φ : Cf (n ^ 2) → ℝ), St (n ^ 2 / 2) φ → En n ψ ≤ En n φ + ε * ↑n ^ 2) → -1 * Ex ψ (flu n) ≤ -L * ↑n ^ 2
  refine ⟨ε / 1600, by positivity, h.mono fun n h ψ s m => ?_⟩
  --> n : ℕ
  --> h : ∀ (ψ : Cf (n ^ 2) → ℝ), St (n ^ 2 / 2) ψ → (∀ (φ : Cf (n ^ 2) → ℝ), St (n ^ 2 / 2) φ → En n ψ ≤ En n φ + ε * ↑n ^ 2) → -1 * Ex ψ (flu n) ≤ -L * ↑n ^ 2
  --> ψ : (Fin (n ^ 2) → Space) → ℝ;  s : IsState (n ^ 2) (n ^ 2 / 2) ψ
  --> m : ∀ (φ : (Fin (n ^ 2) → Space) → ℝ), IsState (n ^ 2) (n ^ 2 / 2) φ → energy (coulomb n) ψ ≤ energy (coulomb n) φ + ε / 1600 * ↑n ^ 2
  --> ⊢ ↑n ^ 2 * L ≤ ∫ (x : Fin (n ^ 2) → Space), fluctuation n x * ψ x ^ 2
  obtain ⟨T, su, t⟩ := transfer (n ^ 2) n (n ^ 2 / 2)
  --> T : ((Fin (n ^ 2) → Space) → ℝ) → Cf (n ^ 2) → ℝ;  su : Function.Surjective T
  --> t : ∀ (ψ : (Fin (n ^ 2) → Space) → ℝ), (St (n ^ 2 / 2) (T ψ) ↔ IsState (n ^ 2) (n ^ 2 / 2) ψ) ∧ En n (T ψ) = 1600 * energy (coulomb n) ψ ∧ Ex (T ψ) (flu n) = ∫ (x : Fin (n ^ 2) → Space), fluctuation n x * ψ x ^ 2
  have := h (T ψ) ((t ψ).1.2 s) (su.forall.2 fun φ k => by simp only [t] at k ⊢; /-> φ : (Fin (n ^ 2) → Space) → ℝ;  k : IsState (n ^ 2) (n ^ 2 / 2) φ  ⊢ 1600 * energy (coulomb n) ψ ≤ 1600 * energy (coulomb n) φ + ε * ↑n ^ 2 -/ linarith [m φ k])
  --> this : -1 * Ex (T ψ) (flu n) ≤ -L * ↑n ^ 2
  simp only [t] at this; /-> this : -1 * ∫ (x : Fin (n ^ 2) → Space), fluctuation n x * ψ x ^ 2 ≤ -L * ↑n ^ 2 -/ linarith
lemma not_claim {U V} (h : Bnd 1 U) (l : U < V) (e : ∀ᶠ n : ℕ in atTop, ∀ ε > 0, ∃ ψ : Cf (n ^ 2) → ℝ, St (n ^ 2 / 2) ψ ∧
    ∀ φ : Cf (n ^ 2) → ℝ, St (n ^ 2 / 2) φ → En n ψ ≤ En n φ + ε) : ¬Claim V := by
  rintro ⟨δ, q, k⟩; obtain ⟨ε, p, h⟩ := h
  --> δ : ℝ;  q : 0 < δ
  --> k : ∀ᶠ (n : ℕ) in atTop, ∀ (ψ : (Fin (n ^ 2) → Space) → ℝ), IsState (n ^ 2) (n ^ 2 / 2) ψ → (∀ (φ : (Fin (n ^ 2) → Space) → ℝ), IsState (n ^ 2) (n ^ 2 / 2) φ → energy (coulomb n) ψ ≤ energy (coulomb n) φ + δ * ↑n ^ 2) → ↑n ^ 2 * V ≤ ∫ (x : Fin (n ^ 2) → Space), fluctuation n x * ψ x ^ 2
  --> ε : ℝ;  p : ε > 0
  --> h : ∀ᶠ (n : ℕ) in atTop, ∀ (ψ : Cf (n ^ 2) → ℝ), St (n ^ 2 / 2) ψ → (∀ (φ : Cf (n ^ 2) → ℝ), St (n ^ 2 / 2) φ → En n ψ ≤ En n φ + ε * ↑n ^ 2) → 1 * Ex ψ (flu n) ≤ U * ↑n ^ 2
  --> ⊢ False
  obtain ⟨n, h, k, e, n0⟩ := (h.and (k.and (e.and (eventually_gt_atTop 0)))).exists
  --> n : ℕ
  --> h : ∀ (ψ : Cf (n ^ 2) → ℝ), St (n ^ 2 / 2) ψ → (∀ (φ : Cf (n ^ 2) → ℝ), St (n ^ 2 / 2) φ → En n ψ ≤ En n φ + ε * ↑n ^ 2) → 1 * Ex ψ (flu n) ≤ U * ↑n ^ 2
  --> k : ∀ (ψ : (Fin (n ^ 2) → Space) → ℝ), IsState (n ^ 2) (n ^ 2 / 2) ψ → (∀ (φ : (Fin (n ^ 2) → Space) → ℝ), IsState (n ^ 2) (n ^ 2 / 2) φ → energy (coulomb n) ψ ≤ energy (coulomb n) φ + δ * ↑n ^ 2) → ↑n ^ 2 * V ≤ ∫ (x : Fin (n ^ 2) → Space), fluctuation n x * ψ x ^ 2
  --> e : ∀ ε > 0, ∃ ψ, St (n ^ 2 / 2) ψ ∧ ∀ (φ : Cf (n ^ 2) → ℝ), St (n ^ 2 / 2) φ → En n ψ ≤ En n φ + ε
  --> n0 : 0 < n
  obtain ⟨T, su, t⟩ := transfer (n ^ 2) n (n ^ 2 / 2)
  --> T : ((Fin (n ^ 2) → Space) → ℝ) → Cf (n ^ 2) → ℝ;  su : Function.Surjective T
  --> t : ∀ (ψ : (Fin (n ^ 2) → Space) → ℝ), (St (n ^ 2 / 2) (T ψ) ↔ IsState (n ^ 2) (n ^ 2 / 2) ψ) ∧ En n (T ψ) = 1600 * energy (coulomb n) ψ ∧ Ex (T ψ) (flu n) = ∫ (x : Fin (n ^ 2) → Space), fluctuation n x * ψ x ^ 2
  obtain ⟨ψ, s, m⟩ := e (min ε (1600 * δ) * n ^ 2) (by positivity)
  --> ψ : Cf (n ^ 2) → ℝ;  s : St (n ^ 2 / 2) ψ
  --> m : ∀ (φ : Cf (n ^ 2) → ℝ), St (n ^ 2 / 2) φ → En n ψ ≤ En n φ + min ε (1600 * δ) * ↑n ^ 2
  have h := h ψ s fun φ k => by grw [m φ k, min_le_left]
  --> h : 1 * Ex ψ (flu n) ≤ U * ↑n ^ 2
  obtain ⟨ψ, rfl⟩ := su ψ
  --> ψ : (Fin (n ^ 2) → Space) → ℝ;  s : St (n ^ 2 / 2) (T ψ)
  --> m : ∀ (φ : Cf (n ^ 2) → ℝ), St (n ^ 2 / 2) φ → En n (T ψ) ≤ En n φ + min ε (1600 * δ) * ↑n ^ 2
  --> h : 1 * Ex (T ψ) (flu n) ≤ U * ↑n ^ 2
  have k := k ψ ((t ψ).1.1 s) fun φ k => by
    --> φ : (Fin (n ^ 2) → Space) → ℝ;  k : IsState (n ^ 2) (n ^ 2 / 2) φ
    --> ⊢ energy (coulomb n) ψ ≤ energy (coulomb n) φ + δ * ↑n ^ 2
    have := m _ ((t φ).1.2 k); grw [min_le_right] at this; simp only [t] at this; /-> this : 1600 * energy (coulomb n) ψ ≤ 1600 * energy (coulomb n) φ + 1600 * δ * ↑n ^ 2 -/ linarith
  --> k : ↑n ^ 2 * V ≤ ∫ (x : Fin (n ^ 2) → Space), fluctuation n x * ψ x ^ 2
  simp only [t] at h; /-> h : 1 * ∫ (x : Fin (n ^ 2) → Space), fluctuation n x * ψ x ^ 2 ≤ U * ↑n ^ 2 -/ linarith [mul_lt_mul_of_pos_right l (show 0 < (n:ℝ) ^ 2 by positivity)]
end

/-! ## Operators on test functions, and the third-moment sum rule -/
noncomputable section
open MeasureTheory Filter Topology Finset Real
open scoped ComplexConjugate ContDiff ENNReal
open Complex (I)
open scoped RealInnerProductSpace
variable {N : ℕ}
def tsub (N : ℕ) : Submodule ℝ (Cf N → ℝ) where
  carrier := {f | ContDiff ℝ ∞ f ∧ HasCompactSupport f}
  add_mem' a b := ⟨a.1.add b.1, a.2.add b.2⟩
  zero_mem' := ⟨contDiff_const, .zero⟩
  smul_mem' c _ a := ⟨a.1.const_smul c, a.2.mul_left (f := fun _ => c)⟩
def TS (N : ℕ) : Type := tsub N
instance : AddCommGroup (TS N) := inferInstanceAs (AddCommGroup (tsub N))
instance : Module ℝ (TS N) := inferInstanceAs (Module ℝ (tsub N))
def TS.f (a : TS N) : Cf N → ℝ := Subtype.val a
def TS.mk (f : Cf N → ℝ) (h : ContDiff ℝ ∞ f) (k : HasCompactSupport f) : TS N := ⟨f, h, k⟩
@[fun_prop] lemma TS.sm (a : TS N) : ContDiff ℝ ∞ a.f := (Subtype.prop a).1
lemma TS.cs (a : TS N) : HasCompactSupport a.f := (Subtype.prop a).2
@[fun_prop] lemma TS.ct (a : TS N) : Continuous a.f := a.sm.continuous
@[ext] lemma TS.ext {a b : TS N} (h : ∀ x, a.f x = b.f x) : a = b := Subtype.ext (funext h)
@[simp] lemma TS.mk_f (f : Cf N → ℝ) (h k) : (TS.mk f h k).f = f := rfl
@[simp] lemma TS.add_f (a b : TS N) : (a + b).f = fun x => a.f x + b.f x := rfl
@[simp] lemma TS.sub_f (a b : TS N) : (a - b).f = fun x => a.f x - b.f x := rfl
@[simp] lemma TS.neg_f (a : TS N) : (-a).f = fun x => -a.f x := rfl
@[simp] lemma TS.zero_f : (0 : TS N).f = fun _ => 0 := rfl
@[simp] lemma TS.smul_f (c : ℝ) (a : TS N) : (c • a).f = fun x => c * a.f x := rfl
@[simp] lemma TS.sum_f {ι} (s : Finset ι) (a : ι → TS N) : (∑ i ∈ s, a i).f = fun x => ∑ i ∈ s, (a i).f x := by
  classical induction s using Finset.induction_on <;> simp [*]
lemma TS.int (a b : TS N) : Integrable fun x => a.f x * b.f x :=
  (a.ct.mul b.ct).integrable_of_hasCompactSupport b.cs.mul_left
@[reducible] def tcore : PreInnerProductSpace.Core ℝ (TS N) where
  inner a b := ∫ x, a.f x * b.f x
  conj_inner_symm a b := by simp [mul_comm]
  re_inner_nonneg a := integral_nonneg fun x => mul_self_nonneg _
  add_left a b c := by simp [add_mul, integral_add (a.int c) (b.int c)]
  smul_left a b c := by simp [mul_assoc, integral_const_mul]
instance : SeminormedAddCommGroup (TS N) := InnerProductSpace.Core.toSeminormedAddCommGroup (c := tcore)
instance : InnerProductSpace ℝ (TS N) := InnerProductSpace.ofCore tcore
lemma ip_def (a b : TS N) : ⟪a, b⟫ = ∫ x, a.f x * b.f x := rfl
lemma nrm_def (a : TS N) : ‖a‖ ^ 2 = ∫ x, a.f x ^ 2 := by
  rw [← real_inner_self_eq_norm_sq, ip_def]; /-> ⊢ ∫ (x : Cf N), a.f x * a.f x = ∫ (x : Cf N), a.f x ^ 2 -/ simp only [sq]
def pd (v : Cf N) : TS N →ₗ[ℝ] TS N where
  toFun a := .mk (fun x => fderiv ℝ a.f x v) (fd_sm a.sm v) (a.cs.fderiv_apply ℝ v)
  map_add' a b := by ext x; /-> x : Cf N  ⊢ (TS.mk (fun x => (fderiv ℝ (a + b).f x) v) ⋯ ⋯).f x = (TS.mk (fun x => (fderiv ℝ a.f x) v) ⋯ ⋯ + TS.mk (fun x => (fderiv ℝ b.f x) v) ⋯ ⋯).f x -/ simp [fderiv_fun_add (smd a.sm x) (smd b.sm x)]
  map_smul' c a := by ext x; /-> x : Cf N  ⊢ (TS.mk (fun x => (fderiv ℝ (c • a).f x) v) ⋯ ⋯).f x = ((RingHom.id ℝ) c • TS.mk (fun x => (fderiv ℝ a.f x) v) ⋯ ⋯).f x -/ simp [fderiv_const_mul (smd a.sm x)]
lemma pd_f (v) (a : TS N) : (pd v a).f = fun x => fderiv ℝ a.f x v := rfl
def ml (g : Cf N → ℝ) (h : ContDiff ℝ ∞ g) : TS N →ₗ[ℝ] TS N where
  toFun a := .mk (fun x => g x * a.f x) (h.mul a.sm) a.cs.mul_left
  map_add' a b := by ext x; /-> x : Cf N  ⊢ (TS.mk (fun x => g x * (a + b).f x) ⋯ ⋯).f x = (TS.mk (fun x => g x * a.f x) ⋯ ⋯ + TS.mk (fun x => g x * b.f x) ⋯ ⋯).f x -/ simp [mul_add]
  map_smul' c a := by ext x; simp; /-> x : Cf N  ⊢ g x * (c * a.f x) = c * (g x * a.f x) -/ ring
@[simp] lemma ml_f (g h) (a : TS N) : (ml g h a).f = fun x => g x * a.f x := rfl
lemma pd_adj (v) (a b : TS N) : ⟪a, pd v b⟫ = -⟪pd v a, b⟫ :=
  integral_mul_fderiv_eq_neg_fderiv_mul_of_integrable ((pd v a).int b) (a.int (pd v b)) (a.int b)
    (fun x _ => smd a.sm x) (fun x _ => smd b.sm x)
lemma ml_adj (g h) (a b : TS N) : ⟪a, ml g h b⟫ = ⟪ml g h a, b⟫ := by
  simp only [ip_def, ml_f]; congr 1; ext; /-> x✝ : Cf N  ⊢ a.f x✝ * (g x✝ * b.f x✝) = g x✝ * a.f x✝ * b.f x✝ -/ ring
lemma pd_ml (v g h) (a : TS N) : pd v (ml g h a) = ml g h (pd v a) + ml _ (fd_sm h v) a := by
  ext x; /-> x : Cf N  ⊢ ((pd v) ((ml g h) a)).f x = ((ml g h) ((pd v) a) + (ml (fun x => (fderiv ℝ g x) v) ⋯) a).f x -/ simp [pd_f, fderiv_fun_mul (smd h x) (smd a.sm x), mul_comm]
lemma fd2 {g : Cf N → ℝ} (h : ContDiff ℝ ∞ g) (x u v) :
    fderiv ℝ (fun y => fderiv ℝ g y v) x u = fderiv ℝ (fderiv ℝ g) x u v := by
  rw [fderiv_clm_apply (smd (h.fderiv_right (by simp)) x) (by fun_prop)]; /-> ⊢ (fderiv ℝ g x ∘SL fderiv ℝ (fun y => v) x + (fderiv ℝ (fderiv ℝ g) x).flip v) u = ((fderiv ℝ (fderiv ℝ g) x) u) v -/ simp
lemma pd_comm (u v) (a : TS N) : pd u (pd v a) = pd v (pd u a) := by
  ext x; simp only [pd_f, fd2 a.sm]
  --> x : Cf N  ⊢ ((fderiv ℝ (fderiv ℝ a.f) x) u) v = ((fderiv ℝ (fderiv ℝ a.f) x) v) u
  exact a.sm.contDiffAt.isSymmSndFDerivAt (by simp; exact WithTop.coe_le_coe.2 le_top) u v
/-- a plane wave with complex amplitude `c` -/
def wv (k c z : ℂ) : ℝ := c.re * cos (dot k z) - c.im * sin (dot k z)
@[fun_prop] lemma wv_sm (k c) : ContDiff ℝ ∞ (wv k c) := by unfold wv; /-> ⊢ ContDiff ℝ ∞ fun z => c.re * cos (dot k z) - c.im * sin (dot k z) -/ fun_prop
lemma hd_dot (k z u : ℂ) : HasDerivAt (fun t : ℝ => dot k (z + t • u)) (dot k u) 0 :=
  (hd_line (dot k z) (dot k u) 0).congr_of_eventuallyEq (.of_forall fun t => by simp [dot]; /-> ⊢ k.re * (z.re + t * u.re) + k.im * (z.im + t * u.im) = k.re * z.re + k.im * z.im + t * (k.re * u.re + k.im * u.im) -/ ring)
lemma hd_wv (k c z u : ℂ) : HasDerivAt (fun t : ℝ => wv k c (z + t • u)) (dot k u * wv k (I * c) z) 0 := by
  refine (((hd_dot k z u).cos.const_mul c.re).fun_sub ((hd_dot k z u).sin.const_mul c.im)).congr_deriv ?_
  --> ⊢ c.re * (-sin (dot k (z + 0 • u)) * dot k u) - c.im * (cos (dot k (z + 0 • u)) * dot k u) = dot k u * wv k (I * c) z
  simp [wv]; /-> ⊢ -(c.re * (sin (dot k z) * dot k u)) - c.im * (cos (dot k z) * dot k u) = dot k u * (-(c.im * cos (dot k z)) - c.re * sin (dot k z)) -/ ring
lemma wv_II (k c z) : wv k (I * (I * c)) z = -wv k c z := by simp [wv]; /-> ⊢ -(c.re * cos (dot k z)) + c.im * sin (dot k z) = c.im * sin (dot k z) - c.re * cos (dot k z) -/ ring
lemma wv_sq (k c z) : wv k c z ^ 2 + wv k (I * c) z ^ 2 = ns c := by
  simp [wv, ns]; /-> ⊢ (c.re * cos (dot k z) - c.im * sin (dot k z)) ^ 2 + (-(c.im * cos (dot k z)) - c.re * sin (dot k z)) ^ 2 = c.re ^ 2 + c.im ^ 2 -/ linear_combination (c.re ^ 2 + c.im ^ 2) * sin_sq_add_cos_sq (dot k z)
def mw (k c : ℂ) (i : Fin N) : TS N →ₗ[ℝ] TS N := ml (fun x => wv k c (x i)) (by fun_prop)
@[simp] lemma mw_f (k c i) (a : TS N) : (mw k c i a).f = fun x => wv k c (x i) * a.f x := rfl
lemma mw_adj (k c i) (a b : TS N) : ⟪a, mw k c i b⟫ = ⟪mw k c i a, b⟫ := ml_adj ..
lemma pd_mw (v k c i) (a : TS N) : pd v (mw k c i a) = mw k c i (pd v a) + dot k (v i) • mw k (I * c) i a := by
  rw [mw, pd_ml]; congr 1; ext x
  --> x : Cf N
  --> ⊢ ((ml (fun x => (fderiv ℝ (fun x => wv k c (x i)) x) v) ⋯) a).f x = (dot k (v i) • (mw k (I * c) i) a).f x
  simp [fd_eq (f := fun x : Cf N => wv k c (x i)) (x := x) (u := v) (by fun_prop) (hd_wv ..), mul_assoc]
def di (k c : ℂ) (i : Fin N) : TS N →ₗ[ℝ] TS N := mw k c i ∘ₗ pd (Pi.single i k) + (ns k / 2) • mw k (I * c) i
lemma di_ap (k c i) (a : TS N) : di k c i a = mw k c i (pd (Pi.single i k) a) + (ns k / 2) • mw k (I * c) i a := rfl
@[simp] lemma dot_self (k) : dot k k = ns k := by simp [dot, ns, sq]
@[simp] lemma dot_zero (k) : dot k 0 = 0 := by simp [dot]
lemma di_adj (k c i) (a b : TS N) : ⟪a, di k c i b⟫ = -⟪di k c i a, b⟫ := by
  simp only [di_ap, inner_add_right, inner_add_left, real_inner_smul_left, real_inner_smul_right, mw_adj, pd_adj,
    pd_mw, Pi.single_eq_same, dot_self]; /-> ⊢ -(⟪(mw k c i) ((pd (Pi.single i k)) a), b⟫ + ns k * ⟪(mw k (I * c) i) a, b⟫) + ns k / 2 * ⟪(mw k (I * c) i) a, b⟫ = -(⟪(mw k c i) ((pd (Pi.single i k)) a), b⟫ + ns k / 2 * ⟪(mw k (I * c) i) a, b⟫) -/ ring
lemma pd_di (v k c i) (a : TS N) : pd v (di k c i a) = di k c i (pd v a) + dot k (v i) • di k (I * c) i a := by
  simp only [di_ap, map_add, map_smul, pd_mw, pd_comm v]; /-> ⊢ (mw k c i) ((pd (Pi.single i k)) ((pd v) a)) + dot k (v i) • (mw k (I * c) i) ((pd (Pi.single i k)) a) + (ns k / 2) • ((mw k (I * c) i) ((pd v) a) + dot k (v i) • (mw k (I * (I * c)) i) a) = (mw k c i) ((pd (Pi.single i k)) ((pd v) a)) + (ns k / 2) • (mw k (I * c) i) ((pd v) a) + dot k (v i) • ((mw k (I * c) i) ((pd (Pi.single i k)) a) + (ns k / 2) • (mw k (I * (I * c)) i) a) -/ module
lemma di_di (k c i j) (a : TS N) : di k (I * c) i (di k c j a) =
    di k c j (di k (I * c) i a) + if i = j then (ns k * ns c) • pd (Pi.single i k) a else 0 := by
  simp only [di_ap, map_add, map_smul, pd_mw, pd_comm (Pi.single i k) (Pi.single j k)]
  ext x
  --> x : Cf N  ⊢ (long)
  by_cases h : i = j
  --> h : i = j  ⊢ (long)
  · subst h; rw [← wv_sq k c (x i)]; simp [wv_II]; ring
  --> h : ¬i = j  ⊢ (long)
  · simp [h, Ne.symm h]; ring
def Dk (k c : ℂ) : TS N →ₗ[ℝ] TS N := ∑ i, di k c i
lemma Dk_ap (k c) (a : TS N) : Dk k c a = ∑ i, di k c i a := by simp [Dk]
lemma Dk_adj (k c) (a b : TS N) : ⟪a, Dk k c b⟫ = -⟪Dk k c a, b⟫ := by
  simp only [Dk_ap, inner_sum, sum_inner, di_adj, sum_neg_distrib]
lemma pd_Dk (e k c i) (a : TS N) :
    pd (Pi.single i e) (Dk k c a) = Dk k c (pd (Pi.single i e) a) + dot k e • di k (I * c) i a := by
  simp only [Dk_ap, map_sum, pd_di, sum_add_distrib]; congr 1
  --> ⊢ ∑ x, dot k (Pi.single i e x) • (di k (I * c) x) a = dot k e • (di k (I * c) i) a
  rw [sum_eq_single i] <;> simp +contextual
lemma di_Dk (k c i) (a : TS N) : di k (I * c) i (Dk k c a) =
    Dk k c (di k (I * c) i a) + (ns k * ns c) • pd (Pi.single i k) a := by
  simp [Dk_ap, di_di, sum_add_distrib]
def uf (k c : ℂ) (x : Cf N) : Cf N := fun i => wv k c (x i) • k
@[fun_prop] lemma uf_sm (k c) : ContDiff ℝ ∞ (uf (N := N) k c) := by unfold uf; /-> ⊢ ContDiff ℝ ∞ fun x i => wv k c (x i) • k -/ fun_prop
def du (k c : ℂ) (g : Cf N → ℝ) (x : Cf N) : ℝ := fderiv ℝ g x (uf k c x)
lemma du_sm (k c) {g : Cf N → ℝ} (h : ContDiff ℝ ∞ g) : ContDiff ℝ ∞ (du k c g) :=
  (h.fderiv_right (by simp)).clm_apply (uf_sm k c)
lemma Dk_ml (k c g h) (a : TS N) : Dk k c (ml g h a) = ml g h (Dk k c a) + ml _ (du_sm k c h) a := by
  simp only [Dk_ap, di_ap, pd_ml]; ext x
  --> x : Cf N
  --> ⊢ (∑ i, ((mw k c i) ((ml g h) ((pd (Pi.single i k)) a) + (ml (fun x => (fderiv ℝ g x) (Pi.single i k)) ⋯) a) + (ns k / 2) • (mw k (I * c) i) ((ml g h) a))).f x = ((ml g h) (∑ i, ((mw k c i) ((pd (Pi.single i k)) a) + (ns k / 2) • (mw k (I * c) i) a)) + (ml (du k c g) ⋯) a).f x
  have : du k c g x = ∑ i, wv k c (x i) * fderiv ℝ g x (Pi.single i k) := by
    rw [du, ← univ_sum_single (uf k c x)]; /-> ⊢ (fderiv ℝ g x) (∑ i, Pi.single i (uf k c x i)) = ∑ i, wv k c (x i) * (fderiv ℝ g x) (Pi.single i k) -/ simp only [uf, Pi.single_smul, map_sum, map_smul, smul_eq_mul]
  simp only [TS.sum_f, TS.add_f, ml_f, mw_f, TS.smul_f, this, mul_sum, sum_mul, ← sum_add_distrib]
  --> ⊢ ∑ i, (wv k c (x i) * (g x * ((pd (Pi.single i k)) a).f x + (fderiv ℝ g x) (Pi.single i k) * a.f x) + ns k / 2 * (wv k (I * c) (x i) * (g x * a.f x))) = ∑ x_1, (g x * (wv k c (x x_1) * ((pd (Pi.single x_1 k)) a).f x + ns k / 2 * (wv k (I * c) (x x_1) * a.f x)) + wv k c (x x_1) * (fderiv ℝ g x) (Pi.single x_1 k) * a.f x)
  congr 1; ext; /-> x✝ : Fin N  ⊢ wv k c (x x✝) * (g x * ((pd (Pi.single x✝ k)) a).f x + (fderiv ℝ g x) (Pi.single x✝ k) * a.f x) + ns k / 2 * (wv k (I * c) (x x✝) * (g x * a.f x)) = g x * (wv k c (x x✝) * ((pd (Pi.single x✝ k)) a).f x + ns k / 2 * (wv k (I * c) (x x✝) * a.f x)) + wv k c (x x✝) * (fderiv ℝ g x) (Pi.single x✝ k) * a.f x -/ ring
lemma ip_ml (g h) (a : TS N) : ⟪a, ml g h a⟫ = Ex a.f g := by
  simp only [ip_def, ml_f, Ex]; congr 1; ext; /-> x✝ : Cf N  ⊢ a.f x✝ * (g x✝ * a.f x✝) = g x✝ * a.f x✝ ^ 2 -/ ring
lemma ml_Dk (k c g h) (a : TS N) : ⟪ml g h a, Dk k c a⟫ = -Ex a.f (du k c g) / 2 := by
  have := Dk_adj k c a (ml g h a)
  --> this : ⟪a, (Dk k c) ((ml g h) a)⟫ = -⟪(Dk k c) a, (ml g h) a⟫
  rw [Dk_ml, inner_add_right, ip_ml, ml_adj, real_inner_comm _ (Dk k c a)] at this; /-> this : ⟪(ml g h) a, (Dk k c) a⟫ + Ex a.f (du k c g) = -⟪(ml g h) a, (Dk k c) a⟫ -/ linarith
lemma du_du (k c) {g : Cf N → ℝ} (h : ContDiff ℝ ∞ g) (x) : du k c (du k c g) x =
    d2 g x (uf k c x) + fderiv ℝ g x fun i => (dot k (uf k c x i) * wv k (I * c) (x i)) • k := by
  refine fd_eq (du_sm k c h) ?_
  --> ⊢ HasDerivAt (fun t => du k c g (x + t • uf k c x)) (d2 g x (uf k c x) + …) 0
  have : HasDerivAt (fun t : ℝ => uf k c (x + t • uf k c x)) _ 0 :=
    hasDerivAt_pi.2 fun i => (hd_wv k c (x i) (uf k c x i)).smul_const k
  --> this : HasDerivAt (fun t => uf k c (x + t • uf k c x)) (fun i => (dot k (uf k c x i) * wv k (I * c) (x i)) • k) 0
  refine ((hd_sm0 (h.fderiv_right (m := ∞) (by simp)) x _).clm_apply this).congr_deriv ?_
  --> ⊢ (((fderiv ℝ (fderiv ℝ g) x) (uf k c x)) (uf k c (x + 0 • uf k c x)) + (fderiv ℝ g (x + 0 • uf k c x)) …) = d2 g x (uf k c x) + (fderiv ℝ g x) fun i => (dot k (uf k c x i) * wv k (I * c) (x i)) • k
  rw [d2, fd2 h, zero_smul, add_zero]
lemma du_sum (k) {g : Cf N → ℝ} (h : ContDiff ℝ ∞ g) (x) : du k 1 (du k 1 g) x + du k I (du k I g) x =
    d2 g x (uf k 1 x) + d2 g x (uf k I x) := by
  rw [du_du _ _ h, du_du _ _ h, add_add_add_comm, ← map_add, add_eq_left, ← map_zero (fderiv ℝ g x)]
  --> ⊢ (fderiv ℝ g x) ((fun i => (dot k (uf k 1 x i) * wv k (I * 1) (x i)) • k) + fun i => (dot k (uf k I x i) * wv k (I * I) (x i)) • k) = (fderiv ℝ g x) 0
  congr 1; ext i; simp only [Pi.add_apply, ← add_smul]
  --> i : Fin N
  --> ⊢ (dot k (uf k 1 x i) * wv k (I * 1) (x i) + dot k (uf k I x i) * wv k (I * I) (x i)) • k = 0 i
  refine smul_eq_zero_of_left ?_ _
  --> ⊢ dot k (uf k 1 x i) * wv k (I * 1) (x i) + dot k (uf k I x i) * wv k (I * I) (x i) = 0
  have this (r : ℝ) : dot k (r • k) = r * ns k := by simp [dot, ns]; /-> ⊢ k.re * (r * k.re) + k.im * (r * k.im) = r * (k.re ^ 2 + k.im ^ 2) -/ ring
  simp only [uf, this]; simp [wv]; /-> ⊢ -(cos (dot k (x i)) * ns k * sin (dot k (x i))) + sin (dot k (x i)) * ns k * cos (dot k (x i)) = 0 -/ ring
def Tk : TS N →ₗ[ℝ] TS N := (-1 / 2 : ℝ) • ∑ p, pd (eb p) ∘ₗ pd (eb p)
lemma Tk_ap (a : TS N) : Tk a = (-1 / 2 : ℝ) • ∑ p, pd (eb p) (pd (eb p) a) := by simp [Tk]
lemma ip_Tk (a b : TS N) : ⟪a, Tk b⟫ = 1 / 2 * ∑ p, ⟪pd (eb p) a, pd (eb p) b⟫ := by
  simp only [Tk_ap, real_inner_smul_right, inner_sum, pd_adj _ a, sum_neg_distrib]; /-> ⊢ -1 / 2 * -∑ x, ⟪(pd (eb x)) a, (pd (eb x)) b⟫ = 1 / 2 * ∑ x, ⟪(pd (eb x)) a, (pd (eb x)) b⟫ -/ ring
lemma kin_eq (a : TS N) : kin a.f = 1 / 2 * ∑ p, ‖pd (eb p) a‖ ^ 2 := by
  simp only [nrm_def, kin, gs]; rw [integral_finsetSum]; /-> ⊢ 1 / 2 * ∑ i, ∫ (a_1 : Cf N), (fderiv ℝ a.f a_1) (eb i) ^ 2 = 1 / 2 * ∑ x, ∫ (x_1 : Cf N), ((pd (eb x)) a).f x_1 ^ 2 -/ rfl
  --> ⊢ ∀ i ∈ univ, Integrable (fun x => (fderiv ℝ a.f x) (eb i) ^ 2) volume
  intro p _; simp only [sq]; /-> p : Fin N × Fin 2;  a✝ : p ∈ univ  ⊢ Integrable (fun x => (fderiv ℝ a.f x) (eb p) * (fderiv ℝ a.f x) (eb p)) volume -/ exact (pd (eb p) a).int (pd (eb p) a)
lemma kin_Tk (a : TS N) : ⟪a, Tk a⟫ = kin a.f := by simp only [ip_Tk, kin_eq, real_inner_self_eq_norm_sq]
def Hm (V : Cf N → ℝ) (h : ContDiff ℝ ∞ V) : TS N →ₗ[ℝ] TS N := Tk + ml V h
lemma ip_Hm (V h) (a b : TS N) : ⟪a, Hm V h b⟫ = ⟪a, Tk b⟫ + ⟪a, ml V h b⟫ := inner_add_right ..
lemma Hm_sym (V h) (a b : TS N) : ⟪a, Hm V h b⟫ = ⟪b, Hm V h a⟫ := by
  simp only [ip_Hm, ip_Tk]; rw [ml_adj]; /-> ⊢ 1 / 2 * ∑ p, ⟪(pd (eb p)) a, (pd (eb p)) b⟫ + ⟪(ml V h) a, b⟫ = 1 / 2 * ∑ p, ⟪(pd (eb p)) b, (pd (eb p)) a⟫ + ⟪b, (ml V h) a⟫ -/ simp only [real_inner_comm]
lemma sum_eb (k : ℂ) (f : Fin N → ℝ) : ∑ p : Fin N × Fin 2, dot k (![1, I] p.2) ^ 2 * f p.1 = ns k * ∑ i, f i := by
  simp [Fintype.sum_prod_type, dot, ns, mul_sum, add_mul]
lemma pd_single (k : ℂ) (i) (a : TS N) : pd (Pi.single i k) a = k.re • pd (eb (i, 0)) a + k.im • pd (eb (i, 1)) a := by
  have : (Pi.single i k : Cf N) = k.re • eb (i, 0) + k.im • eb (i, 1) := by
    simp only [eb, ← Pi.single_smul, ← Pi.single_add]; /-> ⊢ Pi.single i k = Pi.single i (k.re • ![1, I] 0 + k.im • ![1, I] 1) -/ simp
  ext x; /-> x : Cf N  ⊢ ((pd (Pi.single i k)) a).f x = (k.re • (pd (eb (i, 0))) a + k.im • (pd (eb (i, 1))) a).f x -/ simp [this, pd_f]
lemma m3_T (k c) (a : TS N) : ⟪Dk k c (Dk k c a), Tk a⟫ + ⟪Dk k c a, Tk (Dk k c a)⟫ =
    1 / 2 * (ns k * ∑ i, (ns c * ‖pd (Pi.single i k) a‖ ^ 2 + ‖di k (I * c) i a‖ ^ 2)) := by
  have this (i : Fin N) (e : ℂ) : ⟪pd (Pi.single i e) (Dk k c (Dk k c a)), pd (Pi.single i e) a⟫ +
      ⟪pd (Pi.single i e) (Dk k c a), pd (Pi.single i e) (Dk k c a)⟫ =
      ns k * ns c * dot k e * ⟪pd (Pi.single i k) a, pd (Pi.single i e) a⟫ + dot k e ^ 2 * ‖di k (I * c) i a‖ ^ 2 := by
    simp only [pd_Dk, di_Dk, map_add, map_smul, inner_add_left, inner_add_right, real_inner_smul_left,
      real_inner_smul_right, Dk_adj, ← real_inner_self_eq_norm_sq]
    rw [real_inner_comm (di _ _ _ _) (Dk _ _ _), Dk_adj]; ring
  rw [ip_Tk, ip_Tk, ← mul_add, ← sum_add_distrib, mul_sum _ _ (ns k), Fintype.sum_prod_type]
  --> ⊢ 1 / 2 * ∑ x, ∑ y, (⟪(pd (eb (x, y))) ((Dk k c) ((Dk k c) a)), (pd (eb (x, y))) a⟫ + ⟪(pd (eb (x, y))) ((Dk k c) a), (pd (eb (x, y))) ((Dk k c) a)⟫) = 1 / 2 * ∑ i, ns k * …
  congr 2; ext i; simp only [eb, this]
  --> i : Fin N
  --> ⊢ ∑ y, (ns k * ns c * dot k (![1, I] y) * ⟪(pd (Pi.single i k)) a, (pd (Pi.single i (![1, I] y))) a⟫ + dot k (![1, I] y) ^ 2 * ‖(di k (I * c) i) a‖ ^ 2) = …
  rw [← real_inner_self_eq_norm_sq (pd _ a)]
  --> ⊢ … = ns k * (ns c * ⟪(pd (Pi.single i k)) a, (pd (Pi.single i k)) a⟫ + ‖(di k (I * c) i) a‖ ^ 2)
  conv_rhs => enter [2, 1, 2, 3]; rw [pd_single]
  --> ⊢ … = ns k * (ns c * ⟪(pd (Pi.single i k)) a, k.re • (pd (eb (i, 0))) a + k.im • (pd (eb (i, 1))) a⟫ + ‖(di k (I * c) i) a‖ ^ 2)
  simp [inner_add_right, real_inner_smul_right, dot, eb, ns]; ring
lemma di_sq (k i) (a : TS N) : ‖di k (I * 1) i a‖ ^ 2 + ‖di k (I * I) i a‖ ^ 2 =
    ‖pd (Pi.single i k) a‖ ^ 2 + ‖(ns k / 2) • a‖ ^ 2 := by
  simp only [← real_inner_self_eq_norm_sq, ip_def]
  --> ⊢ (∫ (x : Cf N), ((di k (I * 1) i) a).f x * ((di k (I * 1) i) a).f x) + ∫ (x : Cf N), ((di k (I * I) i) a).f x * ((di k (I * I) i) a).f x = (∫ (x : Cf N), ((pd (Pi.single i k)) a).f x * ((pd (Pi.single i k)) a).f x) + ∫ (x : Cf N), ((ns k / 2) • a).f x * ((ns k / 2) • a).f x
  rw [← integral_add (TS.int ..) (TS.int ..), ← integral_add (TS.int ..) (TS.int ..)]
  --> ⊢ ∫ (a_1 : Cf N), ((di k (I * 1) i) a).f a_1 * ((di k (I * 1) i) a).f a_1 + ((di k (I * I) i) a).f a_1 * ((di k (I * I) i) a).f a_1 = ∫ (a_1 : Cf N), ((pd (Pi.single i k)) a).f a_1 * ((pd (Pi.single i k)) a).f a_1 + ((ns k / 2) • a).f a_1 * ((ns k / 2) • a).f a_1
  congr 1; ext x; simp [di_ap, wv]
  --> x : Cf N  ⊢ (long)
  linear_combination ((pd (Pi.single i k) a).f x ^ 2 + (ns k / 2 * a.f x) ^ 2) * sin_sq_add_cos_sq (dot k (x i))
lemma m3_V (k c V h) (a : TS N) : ⟪Dk k c (Dk k c a), ml V h a⟫ + ⟪Dk k c a, ml V h (Dk k c a)⟫ =
    Ex a.f (du k c (du k c V)) / 2 := by
  have := Dk_adj k c (Dk k c a) (ml V h a)
  --> this : ⟪(Dk k c) a, (Dk k c) ((ml V h) a)⟫ = -⟪(Dk k c) ((Dk k c) a), (ml V h) a⟫
  rw [Dk_ml, inner_add_right, real_inner_comm (ml _ _ a) (Dk k c a), ml_Dk] at this; /-> this : ⟪(Dk k c) a, (ml V h) ((Dk k c) a)⟫ + -Ex a.f (du k c (du k c V)) / 2 = -⟪(Dk k c) ((Dk k c) a), (ml V h) a⟫ -/ linarith
def Tq (a : TS N) (k : ℂ) : ℝ := ∑ i, ‖pd (Pi.single i k) a‖ ^ 2
def hes (V : Cf N → ℝ) (k : ℂ) (x : Cf N) : ℝ := d2 V x (uf k 1 x) + d2 V x (uf k I x)
lemma hes_ct {V : Cf N → ℝ} (h : ContDiff ℝ ∞ V) (k) : Continuous (hes V k) :=
  ((du_sm k 1 (du_sm k 1 h)).add (du_sm k I (du_sm k I h))).continuous.congr (du_sum k h)
lemma m3 (k V h) (a : TS N) (n : ‖a‖ = 1) :
    (⟪Dk k 1 (Dk k 1 a), Hm V h a⟫ + ⟪Dk k 1 a, Hm V h (Dk k 1 a)⟫) +
    (⟪Dk k I (Dk k I a), Hm V h a⟫ + ⟪Dk k I a, Hm V h (Dk k I a)⟫) =
    3 / 2 * ns k * Tq a k + N * ns k ^ 3 / 8 + Ex a.f (hes V k) / 2 := by
  have e : Ex a.f (hes V k) = Ex a.f (du k 1 (du k 1 V)) + Ex a.f (du k I (du k I V)) := by
    have this (c) := (LI.ct (du_sm k c (du_sm k c h)).continuous).int a.ct a.cs
    --> this : ∀ (c : ℂ), Integrable (fun x => du k c (du k c V) x * a.f x ^ 2) volume
    simp only [Ex, hes, ← du_sum k h, add_mul]; /-> ⊢ ∫ (x : Cf N), du k 1 (du k 1 V) x * a.f x ^ 2 + du k I (du k I V) x * a.f x ^ 2 = (∫ (x : Cf N), du k 1 (du k 1 V) x * a.f x ^ 2) + ∫ (x : Cf N), du k I (du k I V) x * a.f x ^ 2 -/ exact integral_add (this _) (this _)
  have s := sum_congr (s₁ := univ) rfl fun i _ => di_sq k i a
  --> s : ∑ i, (‖(di k (I * 1) i) a‖ ^ 2 + ‖(di k (I * I) i) a‖ ^ 2) = ∑ i, (‖(pd (Pi.single i k)) a‖ ^ 2 + ‖(ns k / 2) • a‖ ^ 2)
  have t1 := m3_T k 1 a; have t2 := m3_T k I a
  --> t1 : ⟪(Dk k 1) ((Dk k 1) a), Tk a⟫ + ⟪(Dk k 1) a, Tk ((Dk k 1) a)⟫ = 1 / 2 * (ns k * ∑ i, (ns 1 * ‖(pd (Pi.single i k)) a‖ ^ 2 + ‖(di k (I * 1) i) a‖ ^ 2))
  --> t2 : ⟪(Dk k I) ((Dk k I) a), Tk a⟫ + ⟪(Dk k I) a, Tk ((Dk k I) a)⟫ = 1 / 2 * (ns k * ∑ i, (ns I * ‖(pd (Pi.single i k)) a‖ ^ 2 + ‖(di k (I * I) i) a‖ ^ 2))
  simp only [sum_add_distrib, norm_smul, n, mul_one, norm_eq_abs, sq_abs, sum_const, card_fin, nsmul_eq_mul,
    show ns 1 = 1 by simp [ns], show ns I = 1 by simp [ns], one_mul] at s t1 t2
  --> s : ∑ x, ‖(di k I x) a‖ ^ 2 + ∑ x, ‖(di k (I * I) x) a‖ ^ 2 = ∑ x, ‖(pd (Pi.single x k)) a‖ ^ 2 + ↑N * (ns k / 2) ^ 2
  --> t1 : … = 1 / 2 * (ns k * (∑ x, ‖(pd (Pi.single x k)) a‖ ^ 2 + ∑ x, ‖(di k I x) a‖ ^ 2))
  --> t2 : … = 1 / 2 * (ns k * (∑ x, ‖(pd (Pi.single x k)) a‖ ^ 2 + ∑ x, ‖(di k (I * I) x) a‖ ^ 2))
  simp only [ip_Hm, Tq]
  --> ⊢ ⟪(Dk k 1) ((Dk k 1) a), Tk a⟫ + ⟪(Dk k 1) ((Dk k 1) a), (ml V h) a⟫ + (⟪(Dk k 1) a, Tk ((Dk k 1) a)⟫ + ⟪(Dk k 1) a, (ml V h) ((Dk k 1) a)⟫) + (⟪(Dk k I) ((Dk k I) a), Tk a⟫ + ⟪(Dk k I) ((Dk k I) a), (ml V h) a⟫ + (⟪(Dk k I) a, Tk ((Dk k I) a)⟫ + ⟪(Dk k I) a, (ml V h) ((Dk k I) a)⟫)) = 3 / 2 * ns k * ∑ i, ‖(pd (Pi.single i k)) a‖ ^ 2 + ↑N * ns k ^ 3 / 8 + Ex a.f (hes V k) / 2
  linear_combination t1 + t2 + m3_V k 1 V h a + m3_V k I V h a - e / 2 + ns k / 2 * s
def Rk (k c : ℂ) : TS N →ₗ[ℝ] TS N := ∑ i, mw k c i
lemma Rk_ap (k c) (a : TS N) : Rk k c a = ∑ i, mw k c i a := by simp [Rk]
lemma Rk_adj (k c) (a b : TS N) : ⟪a, Rk k c b⟫ = ⟪Rk k c a, b⟫ := by
  simp only [Rk_ap, inner_sum, sum_inner, mw_adj]
lemma Hm_Rk (k c V h) (a : TS N) : Hm V h (Rk k c a) = Rk k c (Hm V h a) - Dk k (I * c) a := by
  simp only [Rk_ap, Dk_ap, map_sum, ← sum_sub_distrib]; refine sum_congr rfl fun i _ => ?_
  --> i : Fin N;  x✝ : i ∈ univ  ⊢ (Hm V h) ((mw k c i) a) = (mw k c i) ((Hm V h) a) - (di k (I * c) i) a
  have : ∑ p, (pd (eb p) (pd (eb p) (mw k c i a)) - mw k c i (pd (eb p) (pd (eb p) a))) = (2:ℝ) • di k (I * c) i a := by
    rw [Fintype.sum_prod_type, sum_eq_single i, di_ap, pd_single k]
    --> ⊢ ∑ y, ((pd (eb (i, y))) ((pd (eb (i, y))) ((mw k c i) a)) - (mw k c i) ((pd (eb (i, y))) ((pd (eb (i, y))) a))) = 2 • ((mw k (I * c) i) (k.re • (pd (eb (i, 0))) a + k.im • (pd (eb (i, 1))) a) + (ns k / 2) • (mw k (I * (I * c)) i) a)
    · simp [pd_mw, eb, dot, ns]; module
    --> ⊢ ∀ b ∈ univ, b ≠ i → ∑ y, ((pd (eb (b, y))) ((pd (eb (b, y))) ((mw k c i) a)) - (mw k c i) ((pd (eb (b, y))) ((pd (eb (b, y))) a))) = 0
    · intro j _ h; /-> j : Fin N;  a✝ : j ∈ univ;  h : j ≠ i  ⊢ ∑ y, ((pd (eb (j, y))) ((pd (eb (j, y))) ((mw k c i) a)) - (mw k c i) ((pd (eb (j, y))) ((pd (eb (j, y))) a))) = 0 -/ simp [pd_mw, eb, h.symm]
    --> ⊢ i ∉ univ → ∑ y, ((pd (eb (i, y))) ((pd (eb (i, y))) ((mw k c i) a)) - (mw k c i) ((pd (eb (i, y))) ((pd (eb (i, y))) a))) = 0
    · simp
  rw [sum_sub_distrib, sub_eq_iff_eq_add, ← map_sum] at this
  --> this : ∑ x, (pd (eb x)) ((pd (eb x)) ((mw k c i) a)) = 2 • (di k (I * c) i) a + (mw k c i) (∑ x, (pd (eb x)) ((pd (eb x)) a))
  simp only [Hm, LinearMap.add_apply, Tk_ap, this]
  --> ⊢ (-1 / 2) • (2 • (di k (I * c) i) a + (mw k c i) (∑ x, (pd (eb x)) ((pd (eb x)) a))) + (ml V h) ((mw k c i) a) = (mw k c i) ((-1 / 2) • ∑ x, (pd (eb x)) ((pd (eb x)) a) + (ml V h) a) - (di k (I * c) i) a
  ext x; simp only [TS.add_f, TS.sub_f, TS.smul_f, mw_f, ml_f]; /-> x : Cf N  ⊢ -1 / 2 * (2 * ((di k (I * c) i) a).f x + wv k c (x i) * (∑ x, (pd (eb x)) ((pd (eb x)) a)).f x) + V x * (wv k c (x i) * a.f x) = wv k c (x i) * (-1 / 2 * (∑ x, (pd (eb x)) ((pd (eb x)) a)).f x + V x * a.f x) - ((di k (I * c) i) a).f x -/ ring
lemma m1 (k) (a : TS N) (n : ‖a‖ = 1) : ⟪Rk k (-I) a, Dk k 1 a⟫ + ⟪Rk k 1 a, Dk k I a⟫ = -(N * ns k / 2) := by
  have this (i) : ⟪mw k (-I) i a, Dk k 1 a⟫ + ⟪mw k 1 i a, Dk k I a⟫ = -(ns k / 2) := by
    have s (c) : ContDiff ℝ ∞ fun x : Cf N => wv k c (x i) := by fun_prop
    rw [mw, mw, ml_Dk, ml_Dk, ← ip_ml _ (du_sm _ _ (s _)), ← ip_ml _ (du_sm _ _ (s _)), ← add_div, ← neg_add, ← inner_add_right]
    --> ⊢ -⟪a, (ml (du k 1 fun x => wv k (-I) (x i)) ⋯) a + (ml (du k I fun x => wv k 1 (x i)) ⋯) a⟫ / 2 = -(ns k / 2)
    rw [show _ + _ = ns k • a from ?_]
    --> ⊢ -⟪a, ns k • a⟫ / 2 = -(ns k / 2)
    · simp [real_inner_smul_right, n, neg_div]
    --> ⊢ (ml (du k 1 fun x => wv k (-I) (x i)) ⋯) a + (ml (du k I fun x => wv k 1 (x i)) ⋯) a = ns k • a
    ext x
    --> x : Cf N
    --> ⊢ ((ml (du k 1 fun x => wv k (-I) (x i)) ⋯) a + (ml (du k I fun x => wv k 1 (x i)) ⋯) a).f x = (ns k • a).f x
    have this (r : ℝ) : dot k (r • k) = r * ns k := by simp [dot, ns]; ring
    have e (c u) := fd_eq (x := x) (u := u) (s c) (hd_wv ..)
    --> e : ∀ (c : ℂ) (u : Cf N), (fderiv ℝ (fun x => wv k c (x i)) x) u = dot k (u i) * wv k (I * c) (x i)
    simp only [TS.add_f, ml_f, du, e, uf, this]; simp [wv]
    --> ⊢ cos (dot k (x i)) * ns k * cos (dot k (x i)) * a.f x + sin (dot k (x i)) * ns k * sin (dot k (x i)) * a.f x = ns k * a.f x
    linear_combination ns k * a.f x * sin_sq_add_cos_sq (dot k (x i))
  simp only [Rk_ap, sum_inner, ← sum_add_distrib, this]; simp; /-> ⊢ ↑N * (ns k / 2) = ↑N * ns k / 2 -/ ring
def Hb : ℕ → TS N → ℝ → Prop
  | 0, a, C => ‖a‖ ≤ C
  | m + 1, a, C => Hb m a C ∧ ∀ i k, Hb m (pd (Pi.single i k) a) (‖k‖ * C)
lemma nrm_le {a b : TS N} {c : ℝ} (hc : 0 ≤ c) (h : ∀ x, a.f x ^ 2 ≤ c ^ 2 * b.f x ^ 2) : ‖a‖ ≤ c * ‖b‖ := by
  refine le_of_sq_le_sq ?_ (by positivity)
  --> ⊢ ‖a‖ ^ 2 ≤ (c * ‖b‖) ^ 2
  rw [mul_pow, nrm_def, nrm_def, ← integral_const_mul]
  --> ⊢ ∫ (x : Cf N), a.f x ^ 2 ≤ ∫ (a : Cf N), c ^ 2 * b.f a ^ 2
  exact integral_mono (by simpa only [sq] using a.int a) (.const_mul (by simpa only [sq] using b.int b) _) h
lemma mw_le (k c i) (hc : ns c = 1) (a : TS N) : ‖mw k c i a‖ ≤ ‖a‖ := by
  refine (nrm_le zero_le_one fun x => ?_).trans (one_mul _).le
  --> x : Cf N  ⊢ ((mw k c i) a).f x ^ 2 ≤ 1 ^ 2 * a.f x ^ 2
  simp only [mw_f, mul_pow]; refine mul_le_mul_of_nonneg_right ?_ (sq_nonneg _)
  --> ⊢ wv k c (x i) ^ 2 ≤ 1 ^ 2
  nlinarith [wv_sq k c (x i), sq_nonneg (wv k (I * c) (x i))]
lemma ns_I (c) : ns (I * c) = ns c := by simp [ns_eq]
lemma di_le (k c i) (hc : ns c = 1) {a : TS N} {C} (h : Hb 1 a C) : ‖di k c i a‖ ≤ (1 + ‖k‖) ^ 2 * C := by
  have h1 := (mw_le k c i hc _).trans (h.2 i k)
  --> h1 : ‖(mw k c i) ((pd (Pi.single i k)) a)‖ ≤ ‖k‖ * C
  have h2 := (mw_le k (I * c) i (by rwa [ns_I]) _).trans h.1
  --> h2 : ‖(mw k (I * c) i) a‖ ≤ C
  have : 0 ≤ C := (norm_nonneg _).trans h2
  rw [di_ap]; grw [norm_add_le, norm_smul, h1, h2]
  --> ⊢ ‖k‖ * C + ‖ns k / 2‖ * C ≤ (1 + ‖k‖) ^ 2 * C
  simp [ns_eq]; /-> ⊢ ‖k‖ * C + ‖k‖ ^ 2 / 2 * C ≤ (1 + ‖k‖) ^ 2 * C -/ nlinarith [mul_nonneg this (norm_nonneg k), mul_nonneg this (sq_nonneg ‖k‖)]
lemma Dk_le (k c) (hc : ns c = 1) {a : TS N} {C} (h : Hb 1 a C) : ‖Dk k c a‖ ≤ N * ((1 + ‖k‖) ^ 2 * C) := by
  rw [Dk_ap]; /-> ⊢ ‖∑ i, (di k c i) a‖ ≤ ↑N * ((1 + ‖k‖) ^ 2 * C) -/ simpa using norm_sum_le_of_le univ fun i _ => di_le k c i hc h
lemma DD_le (k c) (hc : ns c = 1) {a : TS N} {C} (h : Hb 2 a C) :
    ‖Dk k c (Dk k c a)‖ ≤ N * (N + 1) * C * (1 + ‖k‖) ^ 5 := by
  have : 0 ≤ C := (norm_nonneg _).trans h.1.1
  have q : Hb 1 (Dk k c a) ((N + ‖k‖) * ((1 + ‖k‖) ^ 2 * C)) := by
    refine ⟨(Dk_le k c hc h.1).trans (by gcongr; simp), fun i e => ?_⟩
    --> i : Fin N;  e : ℂ
    --> ⊢ Hb 0 ((pd (Pi.single i e)) ((Dk k c) a)) (‖e‖ * ((↑N + ‖k‖) * ((1 + ‖k‖) ^ 2 * C)))
    rw [Hb, pd_Dk]
    --> ⊢ ‖(Dk k c) ((pd (Pi.single i e)) a) + dot k e • (di k (I * c) i) a‖ ≤ ‖e‖ * ((↑N + ‖k‖) * ((1 + ‖k‖) ^ 2 * C))
    grw [norm_add_le, norm_smul, Dk_le k c hc (h.2 i e), di_le k (I * c) i (by rwa [ns_I]) h.1, norm_eq_abs, dot_le]
    --> ⊢ ↑N * ((1 + ‖k‖) ^ 2 * (‖e‖ * C)) + ‖k‖ * ‖e‖ * ((1 + ‖k‖) ^ 2 * C) ≤ ‖e‖ * ((↑N + ‖k‖) * ((1 + ‖k‖) ^ 2 * C))
    apply le_of_eq; /-> ⊢ ↑N * ((1 + ‖k‖) ^ 2 * (‖e‖ * C)) + ‖k‖ * ‖e‖ * ((1 + ‖k‖) ^ 2 * C) = ‖e‖ * ((↑N + ‖k‖) * ((1 + ‖k‖) ^ 2 * C)) -/ ring
  grw [Dk_le k c hc q, show (N:ℝ) + ‖k‖ ≤ (N + 1) * (1 + ‖k‖) by nlinarith [show 0 ≤ N * ‖k‖ by positivity]]
  --> ⊢ ↑N * ((1 + ‖k‖) ^ 2 * ((↑N + 1) * (1 + ‖k‖) * ((1 + ‖k‖) ^ 2 * C))) ≤ ↑N * (↑N + 1) * C * (1 + ‖k‖) ^ 5
  apply le_of_eq; /-> ⊢ ↑N * ((1 + ‖k‖) ^ 2 * ((↑N + 1) * (1 + ‖k‖) * ((1 + ‖k‖) ^ 2 * C))) = ↑N * (↑N + 1) * C * (1 + ‖k‖) ^ 5 -/ ring
lemma pd_le {a : TS N} {C} (h : ∀ p, ‖pd (eb p) a‖ ≤ C) (i k) : ‖pd (Pi.single i k) a‖ ≤ ‖k‖ * (2 * C) := by
  rw [pd_single]
  --> ⊢ ‖k.re • (pd (eb (i, 0))) a + k.im • (pd (eb (i, 1))) a‖ ≤ ‖k‖ * (2 * C)
  grw [norm_add_le, norm_smul, norm_smul, norm_eq_abs, norm_eq_abs, Complex.abs_re_le_norm, Complex.abs_im_le_norm, h, h]
  --> ⊢ ‖k‖ * C + ‖k‖ * C ≤ ‖k‖ * (2 * C)
  linarith
lemma pd_kin (a : TS N) (p) : ‖pd (eb p) a‖ ≤ kin a.f + 1 := by
  have := single_le_sum (f := fun p => ‖pd (eb p) a‖ ^ 2) (fun _ _ => by positivity) (mem_univ p)
  --> this : ‖(pd (eb p)) a‖ ^ 2 ≤ ∑ x, ‖(pd (eb x)) a‖ ^ 2
  rw [kin_eq]; /-> ⊢ ‖(pd (eb p)) a‖ ≤ 1 / 2 * ∑ p, ‖(pd (eb p)) a‖ ^ 2 + 1 -/ nlinarith [sq_nonneg (‖pd (eb p) a‖ - 1)]
lemma Hb_two {a : TS N} {C} (n : ‖a‖ = 1) (h : ‖Tk a‖ ≤ C) : Hb 2 a (8 * C + 2) := by
  have C0 : 0 ≤ C := (norm_nonneg _).trans h
  have h1 (p) : ‖pd (eb p) a‖ ≤ 4 * C + 1 := by
    have := real_inner_le_norm a (Tk a); rw [kin_Tk, n] at this; /-> this : kin a.f ≤ 1 * ‖Tk a‖ -/ linarith [pd_kin a p]
  have e : ∑ p : _ × _, ‖pd (eb p.1) (pd (eb p.2) a)‖ ^ 2 = 4 * ‖Tk a‖ ^ 2 := by
    have this (u v) : ⟪pd v (pd v a), pd u (pd u a)⟫ = ⟪pd u (pd v a), pd u (pd v a)⟫ := by
      rw [pd_adj u, pd_comm u v, ← pd_adj v, pd_comm v u]
    rw [Fintype.sum_prod_type]
    --> ⊢ ∑ x, ∑ y, ‖(pd (eb (x, y).1)) ((pd (eb (x, y).2)) a)‖ ^ 2 = 4 * ‖Tk a‖ ^ 2
    simp only [← real_inner_self_eq_norm_sq, Tk_ap, real_inner_smul_left, real_inner_smul_right]
    --> ⊢ ∑ x, ∑ x_1, ⟪(pd (eb x)) ((pd (eb x_1)) a), (pd (eb x)) ((pd (eb x_1)) a)⟫ = 4 * (-1 / 2 * (-1 / 2 * ⟪∑ p, (pd (eb p)) ((pd (eb p)) a), ∑ p, (pd (eb p)) ((pd (eb p)) a)⟫))
    rw [inner_sum]; simp only [sum_inner]; conv_rhs => enter [2, 2, 2, 2, p, 2, q]; rw [this]
    --> ⊢ … = 4 * (-1 / 2 * (-1 / 2 * ∑ p, ∑ q, ⟪(pd (eb p)) ((pd (eb q)) a), (pd (eb p)) ((pd (eb q)) a)⟫))
    ring
  --> e : ∑ p, ‖(pd (eb p.1)) ((pd (eb p.2)) a)‖ ^ 2 = 4 * ‖Tk a‖ ^ 2
  have h2 (p q) : ‖pd (eb p) (pd (eb q) a)‖ ≤ 2 * C := by
    have := single_le_sum (f := fun p : _ × _ => ‖pd (eb p.1) (pd (eb p.2) a)‖ ^ 2) (fun _ _ => by positivity) (mem_univ (p, q))
    --> this : ‖(pd (eb (p, q).1)) ((pd (eb (p, q).2)) a)‖ ^ 2 ≤ ∑ x, ‖(pd (eb x.1)) ((pd (eb x.2)) a)‖ ^ 2
    rw [e] at this; grw [h] at this; /-> this : ‖(pd (eb (p, q).1)) ((pd (eb (p, q).2)) a)‖ ^ 2 ≤ 4 * C ^ 2 -/ exact le_of_sq_le_sq (by linarith) (by positivity)
  have h3 (i k) : Hb 0 (pd (Pi.single i k) a) (‖k‖ * (8 * C + 2)) := (pd_le h1 i k).trans (by linarith)
  refine ⟨⟨by rw [Hb]; linarith, h3⟩, fun i k => ⟨h3 i k, fun j l => ?_⟩⟩
  --> i : Fin N;  k : ℂ;  j : Fin N;  l : ℂ
  --> ⊢ Hb 0 ((pd (Pi.single j l)) ((pd (Pi.single i k)) a)) (‖l‖ * (‖k‖ * (8 * C + 2)))
  refine (pd_le (fun p => by rw [pd_comm]; exact pd_le (fun q => h2 q p) i k) j l).trans ?_
  --> ⊢ ‖l‖ * (2 * (‖k‖ * (2 * (2 * C)))) ≤ ‖l‖ * (‖k‖ * (8 * C + 2))
  gcongr _ * ?_; /-> ⊢ 2 * (‖k‖ * (2 * (2 * C))) ≤ ‖k‖ * (8 * C + 2) -/ nlinarith [norm_nonneg k]
def Jq (a : TS N) (k : ℂ) : ℝ := ‖Dk k 1 a‖ ^ 2 + ‖Dk k I a‖ ^ 2
def asub (N up : ℕ) : Submodule ℝ (TS N) where
  carrier := {a | Anti up a.f}
  add_mem' a b i j h k x := by simp [a i j h k, b i j h k, add_comm]
  zero_mem' i j h k x := by simp
  smul_mem' c _ a i j h k x := by simp [a i j h k]
lemma fd_perm {f : Cf N → ℝ} (h : ContDiff ℝ ∞ f) (σ : Equiv.Perm (Fin N)) (x : Cf N) (i k) :
    fderiv ℝ (fun y : Cf N => f (y ∘ σ)) x (Pi.single (σ i) k) = fderiv ℝ f (x ∘ σ) (Pi.single i k) := by
  have : (Pi.single i k : Cf N) = (Pi.single (σ i) k : Cf N) ∘ σ := by ext j; /-> j : Fin N  ⊢ Pi.single i k j = (Pi.single (σ i) k ∘ ⇑σ) j -/ simp [Pi.single_apply]
  rw [this]; /-> ⊢ (fderiv ℝ (fun y => f (y ∘ ⇑σ)) x) (Pi.single (σ i) k) = (fderiv ℝ f (x ∘ ⇑σ)) (Pi.single (σ i) k ∘ ⇑σ) -/ exact fd_eq (f := fun y : Cf N => f (y ∘ σ)) (h.comp (by unfold Function.comp; fun_prop)) (hd_sm0 h (x ∘ σ) _)
lemma pd_perm {a b : TS N} (σ : Equiv.Perm (Fin N)) (h : ∀ x : Cf N, a.f (x ∘ σ) = -b.f x) (i k) (x : Cf N) :
    (pd (Pi.single i k) a).f (x ∘ σ) = -(pd (Pi.single (σ i) k) b).f x := by
  simp [pd_f, ← fd_perm a.sm, h]
section
variable {up : ℕ} {a : TS N} (ha : a ∈ asub N up)
include ha
lemma Dk_mem (k c) : Dk k c a ∈ asub N up := fun i j h l x => by
  --> ⊢ ((Dk k c) a).f (x ∘ ⇑(Equiv.swap i j)) = -((Dk k c) a).f x
  simp only [Dk_ap, TS.sum_f, ← sum_neg_distrib]
  --> ⊢ ∑ i_1, ((di k c i_1) a).f (x ∘ ⇑(Equiv.swap i j)) = ∑ x_1, -((di k c x_1) a).f x
  refine Fintype.sum_equiv (Equiv.swap i j) _ _ fun m => ?_
  --> m : Fin N  ⊢ ((di k c m) a).f (x ∘ ⇑(Equiv.swap i j)) = -((di k c ((Equiv.swap i j) m)) a).f x
  simp [di_ap, pd_perm _ (ha i j h l), ha i j h l, add_comm]
lemma Rk_mem (k c) : Rk k c a ∈ asub N up := fun i j h l x => by
  --> ⊢ ((Rk k c) a).f (x ∘ ⇑(Equiv.swap i j)) = -((Rk k c) a).f x
  simp only [Rk_ap, TS.sum_f, ← sum_neg_distrib]
  --> ⊢ ∑ i_1, ((mw k c i_1) a).f (x ∘ ⇑(Equiv.swap i j)) = ∑ x_1, -((mw k c x_1) a).f x
  refine Fintype.sum_equiv (Equiv.swap i j) _ _ fun m => ?_
  --> m : Fin N  ⊢ ((mw k c m) a).f (x ∘ ⇑(Equiv.swap i j)) = -((mw k c ((Equiv.swap i j) m)) a).f x
  simp [ha i j h l]
lemma Hm_mem (V hV) (s : PSym V) : Hm V hV a ∈ asub N up := by
  refine add_mem (a := Tk a) ?_ fun i j h l x => by simp [s _, ha i j h l]
  --> ⊢ Tk a ∈ asub N up
  rw [Tk_ap, Fintype.sum_prod_type]; refine Submodule.smul_mem _ _ fun i j h l x => ?_
  --> i j : Fin N;  h : i ≠ j;  l : ↑i < up ↔ ↑j < up;  x : Cf N
  --> ⊢ (∑ x, ∑ y, (pd (eb (x, y))) ((pd (eb (x, y))) a)).f (x ∘ ⇑(Equiv.swap i j)) = -(∑ x, ∑ y, (pd (eb (x, y))) ((pd (eb (x, y))) a)).f x
  simp only [TS.sum_f, ← sum_neg_distrib]
  --> ⊢ ∑ x_1, ∑ i_1, ((pd (eb (x_1, i_1))) ((pd (eb (x_1, i_1))) a)).f (x ∘ ⇑(Equiv.swap i j)) = ∑ x_1, ∑ x_2, -((pd (eb (x_1, x_2))) ((pd (eb (x_1, x_2))) a)).f x
  exact Fintype.sum_equiv (Equiv.swap i j) _ _ fun m => sum_congr rfl fun p _ => pd_perm _ (pd_perm _ (ha i j h l) _ _) _ _ _
/-- the third-moment sum rule for an approximate ground state -/
lemma sumrule (V hV) (pos : ∀ b ∈ asub N up, 0 ≤ ⟪b, Hm V hV b⟫) (n : ‖a‖ = 1) {C} (hC : Hb 2 a C)
    (k) {Y z B : ℝ} (q : ∀ u v : ℝ, 0 ≤ Y * u ^ 2 - z * u * v + B * v ^ 2) :
    z * Jq a k ≤ Y * (N * ns k / 2) + B * (3 / 2 * ns k * Tq a k + N * ns k ^ 3 / 8 + Ex a.f (hes V k) / 2)
      + 4 * (N * (N + 1) * C) * ‖Hm V hV a‖ * ((1 + ‖k‖) ^ 5 * (Y + B)) := by
  have Y0 : 0 ≤ Y := by simpa using q 1 0
  have B0 : 0 ≤ B := by simpa using q 0 1
  have C1 : 1 ≤ C := n ▸ hC.1.1
  have dq := discrim_le_zero (a := Y) (b := -z) (c := B) fun u => by linarith [q u 1]
  --> dq : discrim Y (-z) B ≤ 0
  have key (c) (hc : ns c = 1) : z * ‖Dk k (I * c) a‖ ^ 2 ≤ -Y * ⟪Rk k c a, Dk k (I * c) a⟫ +
      B * (⟪Dk k (I * c) (Dk k (I * c) a), Hm V hV a⟫ + ⟪Dk k (I * c) a, Hm V hV (Dk k (I * c) a)⟫) +
      2 * (Y + B) * (N * (N + 1) * C * (1 + ‖k‖) ^ 5 * ‖Hm V hV a‖) := by
    have hc' : ns (I * c) = 1 := by rwa [ns_I]
    have Rl (b : TS N) : ‖Rk k c b‖ ≤ N * ‖b‖ := by
      rw [Rk_ap]; /-> ⊢ ‖∑ i, (mw k c i) b‖ ≤ ↑N * ‖b‖ -/ simpa using norm_sum_le_of_le univ fun i _ => mw_le k c i hc b
    have k1 : 1 ≤ 1 + ‖k‖ := by simp
    have bd {b : TS N} (h : ‖b‖ ≤ N * (N + 1) * C * (1 + ‖k‖) ^ 5) := abs_le.1 <|
      (abs_real_inner_le_norm b (Hm V hV a)).trans (mul_le_mul_of_nonneg_right h (norm_nonneg _))
    --> bd : ∀ {b : TS N}, ‖b‖ ≤ ↑N * (↑N + 1) * C * (1 + ‖k‖) ^ 5 → -(↑N * (↑N + 1) * C * (1 + ‖k‖) ^ 5 * ‖(Hm V hV) a‖) ≤ ⟪b, (Hm V hV) a⟫ ∧ ⟪b, (Hm V hV) a⟫ ≤ ↑N * (↑N + 1) * C * (1 + ‖k‖) ^ 5 * ‖(Hm V hV) a‖
    have b1 := bd (DD_le k _ hc' hC)
    --> b1 : -(↑N * (↑N + 1) * C * (1 + ‖k‖) ^ 5 * ‖(Hm V hV) a‖) ≤ ⟪(Dk k (I * c)) ((Dk k (I * c)) a), (Hm V hV) a⟫ ∧ ⟪(Dk k (I * c)) ((Dk k (I * c)) a), (Hm V hV) a⟫ ≤ ↑N * (↑N + 1) * C * (1 + ‖k‖) ^ 5 * ‖(Hm V hV) a‖
    have b2 := bd (b := Rk k c (Dk k (I * c) a)) (by
      --> ⊢ ‖(Rk k c) ((Dk k (I * c)) a)‖ ≤ ↑N * (↑N + 1) * C * (1 + ‖k‖) ^ 5
      grw [Rl, Dk_le k _ hc' hC.1]
      --> ⊢ ↑N * (↑N * ((1 + ‖k‖) ^ 2 * C)) ≤ ↑N * (↑N + 1) * C * (1 + ‖k‖) ^ 5
      calc _ = N * (N + 0) * C * (1 + ‖k‖) ^ 2 := by ring
        _ ≤ _ := by gcongr <;> norm_num)
    --> b2 : -(↑N * (↑N + 1) * C * (1 + ‖k‖) ^ 5 * ‖(Hm V hV) a‖) ≤ ⟪(Rk k c) ((Dk k (I * c)) a), (Hm V hV) a⟫ ∧ ⟪(Rk k c) ((Dk k (I * c)) a), (Hm V hV) a⟫ ≤ ↑N * (↑N + 1) * C * (1 + ‖k‖) ^ 5 * ‖(Hm V hV) a‖
    have b3 := bd (b := Rk k c (Rk k c a)) (by
      --> ⊢ ‖(Rk k c) ((Rk k c) a)‖ ≤ ↑N * (↑N + 1) * C * (1 + ‖k‖) ^ 5
      grw [Rl, Rl, n]
      --> ⊢ ↑N * (↑N * 1) ≤ ↑N * (↑N + 1) * C * (1 + ‖k‖) ^ 5
      calc _ = N * (N + 0) * 1 * (1:ℝ) ^ 5 := by ring
        _ ≤ _ := by gcongr; /-> ⊢ 0 ≤ 1 -/ norm_num)
    --> b3 : -(↑N * (↑N + 1) * C * (1 + ‖k‖) ^ 5 * ‖(Hm V hV) a‖) ≤ ⟪(Rk k c) ((Rk k c) a), (Hm V hV) a⟫ ∧ ⟪(Rk k c) ((Rk k c) a), (Hm V hV) a⟫ ≤ ↑N * (↑N + 1) * C * (1 + ‖k‖) ^ 5 * ‖(Hm V hV) a‖
    have m1 := Rk_mem ha k c; have m2 := Dk_mem ha k (I * c)
    --> m1 : (Rk k c) a ∈ asub N up;  m2 : (Dk k (I * c)) a ∈ asub N up
    have e1 (b) : ⟪b, Hm V hV (Rk k c a)⟫ = ⟪Rk k c b, Hm V hV a⟫ - ⟪b, Dk k (I * c) a⟫ := by
      rw [Hm_Rk, inner_sub_right, Rk_adj]
    set r := Rk k c a; set d := Dk k (I * c) a
    --> ⊢ z * ‖d‖ ^ 2 ≤ -Y * ⟪r, d⟫ + B * (⟪(Dk k (I * c)) d, (Hm V hV) a⟫ + ⟪d, (Hm V hV) d⟫) + …
    have p1 := pos _ m1; have p2 := pos _ m2
    --> p1 : 0 ≤ ⟪r, (Hm V hV) r⟫;  p2 : 0 ≤ ⟪d, (Hm V hV) d⟫
    have d2 := discrim_le_zero (a := ⟪r, Hm V hV r⟫) (b := 2 * ⟪d, Hm V hV r⟫) (c := ⟪d, Hm V hV d⟫) fun u => by
      --> u : ℝ  ⊢ 0 ≤ ⟪r, (Hm V hV) r⟫ * (u * u) + 2 * ⟪d, (Hm V hV) r⟫ * u + ⟪d, (Hm V hV) d⟫
      have := pos _ (add_mem (Submodule.smul_mem _ u m1) m2)
      --> this : 0 ≤ ⟪u • r + d, (Hm V hV) (u • r + d)⟫
      simp only [map_add, map_smul, inner_add_left, inner_add_right, real_inner_smul_left, real_inner_smul_right, Hm_sym V hV r d] at this
      --> this : 0 ≤ u * (u * ⟪r, (Hm V hV) r⟫) + u * ⟪d, (Hm V hV) r⟫ + (u * ⟪d, (Hm V hV) r⟫ + ⟪d, (Hm V hV) d⟫)
      linarith
    --> d2 : discrim ⟪r, (Hm V hV) r⟫ (2 * ⟪d, (Hm V hV) r⟫) ⟪d, (Hm V hV) d⟫ ≤ 0
    have : -z * ⟪d, Hm V hV r⟫ ≤ Y * ⟪r, Hm V hV r⟫ + B * ⟪d, Hm V hV d⟫ := by
      refine le_of_sq_le_sq ?_ (by positivity)
      --> ⊢ (-z * ⟪d, (Hm V hV) r⟫) ^ 2 ≤ (Y * ⟪r, (Hm V hV) r⟫ + B * ⟪d, (Hm V hV) d⟫) ^ 2
      rw [discrim, sub_nonpos] at dq d2
      --> dq : (-z) ^ 2 ≤ 4 * Y * B;  d2 : (2 * ⟪d, (Hm V hV) r⟫) ^ 2 ≤ 4 * ⟪r, (Hm V hV) r⟫ * ⟪d, (Hm V hV) d⟫
      linarith [mul_le_mul dq d2 (sq_nonneg _) (by positivity), sq_nonneg (Y * ⟪r, Hm V hV r⟫ - B * ⟪d, Hm V hV d⟫)]
    rw [e1, e1, real_inner_self_eq_norm_sq] at this
    --> this : -z * (⟪(Rk k c) d, (Hm V hV) a⟫ - ‖d‖ ^ 2) ≤ Y * (⟪(Rk k c) r, (Hm V hV) a⟫ - ⟪r, d⟫) + B * ⟪d, (Hm V hV) d⟫
    linarith [mul_le_mul_of_nonneg_left b1.1 B0, mul_le_mul_of_nonneg_left b3.2 Y0,
      mul_le_mul_of_nonneg_left b2.1 (q 1 1), mul_le_mul_of_nonneg_left b2.2 (q 1 (-1))]
  have k1 := key 1 (by simp [ns]); have k2 := key (-I) (by simp [ns])
  --> k1 : z * ‖(Dk k (I * 1)) a‖ ^ 2 ≤ -Y * ⟪(Rk k 1) a, (Dk k (I * 1)) a⟫ + B * (⟪(Dk k (I * 1)) ((Dk k (I * 1)) a), (Hm V hV) a⟫ + ⟪(Dk k (I * 1)) a, (Hm V hV) ((Dk k (I * 1)) a)⟫) + 2 * (Y + B) * (↑N * (↑N + 1) * C * (1 + ‖k‖) ^ 5 * ‖(Hm V hV) a‖)
  --> k2 : z * ‖(Dk k (I * -I)) a‖ ^ 2 ≤ -Y * ⟪(Rk k (-I)) a, (Dk k (I * -I)) a⟫ + B * (⟪(Dk k (I * -I)) ((Dk k (I * -I)) a), (Hm V hV) a⟫ + ⟪(Dk k (I * -I)) a, (Hm V hV) ((Dk k (I * -I)) a)⟫) + 2 * (Y + B) * (↑N * (↑N + 1) * C * (1 + ‖k‖) ^ 5 * ‖(Hm V hV) a‖)
  rw [mul_one] at k1; rw [show I * -I = 1 by simp] at k2
  --> k1 : z * ‖(Dk k I) a‖ ^ 2 ≤ -Y * ⟪(Rk k 1) a, (Dk k I) a⟫ + B * (⟪(Dk k I) ((Dk k I) a), (Hm V hV) a⟫ + ⟪(Dk k I) a, (Hm V hV) ((Dk k I) a)⟫) + …
  --> k2 : z * ‖(Dk k 1) a‖ ^ 2 ≤ -Y * ⟪(Rk k (-I)) a, (Dk k 1) a⟫ + B * (⟪(Dk k 1) ((Dk k 1) a), (Hm V hV) a⟫ + ⟪(Dk k 1) a, (Hm V hV) ((Dk k 1) a)⟫) + …
  rw [← m3 k V hV a n, Jq]; /-> ⊢ z * (‖(Dk k 1) a‖ ^ 2 + ‖(Dk k I) a‖ ^ 2) ≤ Y * (↑N * ns k / 2) + B * (⟪(Dk k 1) ((Dk k 1) a), (Hm V hV) a⟫ + ⟪(Dk k 1) a, (Hm V hV) ((Dk k 1) a)⟫ + (⟪(Dk k I) ((Dk k I) a), (Hm V hV) a⟫ + ⟪(Dk k I) a, (Hm V hV) ((Dk k I) a)⟫)) + … -/ linear_combination k1 + k2 - Y * m1 k a n
end
end

/-! ## Approximate ground states -/
noncomputable section
open MeasureTheory Filter Topology Finset Real
open scoped ComplexConjugate ContDiff ENNReal
open Complex (I)
open scoped RealInnerProductSpace Convolution
variable {N up : ℕ}
lemma cv_int {w f : Cf N → ℝ} (c : Continuous w) (s : HasCompactSupport w) (h : Continuous f) :
    Integrable fun y => w y * f y := (c.mul h).integrable_of_hasCompactSupport s.mul_right
def cv (j : TS N) : TS N →ₗ[ℝ] TS N where
  toFun a := .mk (j.f ⋆ a.f) (j.cs.contDiff_convolution_left _ j.sm a.ct.locallyIntegrable) (j.cs.convolution _ a.cs)
  map_add' a b := by
    --> ⊢ TS.mk (j.f ⋆[ContinuousLinearMap.lsmul ℝ ℝ, volume] (a + b).f) ⋯ ⋯ = TS.mk (j.f ⋆[ContinuousLinearMap.lsmul ℝ ℝ, volume] a.f) ⋯ ⋯ + TS.mk (j.f ⋆[ContinuousLinearMap.lsmul ℝ ℝ, volume] b.f) ⋯ ⋯
    ext x; simp [convolution_def, mul_add]
    --> x : Cf N
    --> ⊢ ∫ (t : Cf N), j.f t * a.f (x - t) + j.f t * b.f (x - t) = (∫ (t : Cf N), j.f t * a.f (x - t)) + ∫ (t : Cf N), j.f t * b.f (x - t)
    exact integral_add (cv_int j.ct j.cs (by fun_prop)) (cv_int j.ct j.cs (by fun_prop))
  map_smul' c a := by ext x; /-> x : Cf N  ⊢ (TS.mk (j.f ⋆[ContinuousLinearMap.lsmul ℝ ℝ, volume] (c • a).f) ⋯ ⋯).f x = ((RingHom.id ℝ) c • TS.mk (j.f ⋆[ContinuousLinearMap.lsmul ℝ ℝ, volume] a.f) ⋯ ⋯).f x -/ simp [convolution_def, mul_left_comm _ c, integral_const_mul]
lemma cv_f (j a : TS N) (x) : (cv j a).f x = ∫ y, j.f y * a.f (x - y) := rfl
lemma cv_comm (j a : TS N) : cv j a = cv a j := by
  ext x; rw [cv_f, cv_f, ← integral_sub_left_eq_self _ volume x]; /-> x : Cf N  ⊢ ∫ (x_1 : Cf N), j.f (x - x_1) * a.f (x - (x - x_1)) = ∫ (y : Cf N), a.f y * j.f (x - y) -/ simp [mul_comm]
lemma pd_cv (v) (j a : TS N) : pd v (cv j a) = cv j (pd v a) := by
  ext x; change fderiv ℝ (j.f ⋆ a.f) x v = _
  --> x : Cf N
  --> ⊢ (fderiv ℝ (j.f ⋆[ContinuousLinearMap.lsmul ℝ ℝ, volume] a.f) x) v = ((cv j) ((pd v) a)).f x
  rw [(a.cs.hasFDerivAt_convolution_right _ j.ct.locallyIntegrable (a.sm.of_le (by simp)) x).fderiv,
    convolution_precompR_apply _ j.ct.locallyIntegrable (a.cs.fderiv ℝ) (a.sm.continuous_fderiv (by simp))]; /-> ⊢ (j.f ⋆[ContinuousLinearMap.lsmul ℝ ℝ, volume] fun a_1 => (fderiv ℝ a.f a_1) v) x = ((cv j) ((pd v) a)).f x -/ rfl
lemma mink {w : Cf N → ℝ} (c : Continuous w) (s : HasCompactSupport w) (p : ∀ y, 0 ≤ w y) {M : ℝ} (M0 : 0 < M)
    (hM : ∫ y, w y ≤ M) {g a : TS N} (h : ∀ x, |g.f x| ≤ ∫ y, w y * |a.f (x - y)|) : ‖g‖ ≤ M * ‖a‖ := by
  have i1 : Integrable w := c.integrable_of_hasCompactSupport s
  have i2 (a : TS N) : Integrable fun x => a.f x ^ 2 := by simpa only [sq] using a.int a
  have this (x) : g.f x ^ 2 ≤ M * (w ⋆ fun x => a.f x ^ 2) x := by
    have i3 : Integrable fun y => w y * a.f (x - y) ^ 2 := cv_int c s (by fun_prop)
    have : ∫ y, 2 * M * |g.f x| * (w y * |a.f (x - y)|) ≤ ∫ y, g.f x ^ 2 * w y + M ^ 2 * (w y * a.f (x - y) ^ 2) := by
      refine integral_mono ((cv_int c s (by fun_prop)).const_mul _) ((i1.const_mul _).add (i3.const_mul _)) fun y => ?_
      --> y : Cf N
      --> ⊢ 2 * M * |g.f x| * (w y * |a.f (x - y)|) ≤ g.f x ^ 2 * w y + M ^ 2 * (w y * a.f (x - y) ^ 2)
      simp only [← sq_abs (TS.f _ _)]; /-> ⊢ 2 * M * |g.f x| * (w y * |a.f (x - y)|) ≤ |g.f x| ^ 2 * w y + M ^ 2 * (w y * |a.f (x - y)| ^ 2) -/ linarith [mul_nonneg (p y) (sq_nonneg (|g.f x| - M * |a.f (x - y)|))]
    simp only [integral_add (i1.const_mul _) (i3.const_mul _), integral_const_mul] at this
    --> this : 2 * M * |g.f x| * ∫ (a_1 : Cf N), w a_1 * |a.f (x - a_1)| ≤ (g.f x ^ 2 * ∫ (a : Cf N), w a) + M ^ 2 * ∫ (a_1 : Cf N), w a_1 * a.f (x - a_1) ^ 2
    grw [hM, ← h x] at this; rw [mul_assoc, abs_mul_abs_self] at this
    --> this : 2 * M * (g.f x * g.f x) ≤ g.f x ^ 2 * M + M ^ 2 * ∫ (a_1 : Cf N), w a_1 * a.f (x - a_1) ^ 2
    change _ ≤ M * ∫ y, w y * a.f (x - y) ^ 2
    --> ⊢ g.f x ^ 2 ≤ M * ∫ (y : Cf N), w y * a.f (x - y) ^ 2
    exact le_of_mul_le_mul_left (by linarith) M0
  have := integral_mono (i2 g) ((i1.integrable_convolution _ (i2 a)).const_mul M) this
  --> this : ∫ (x : Cf N), g.f x ^ 2 ≤ ∫ (x : Cf N), M * (w ⋆[ContinuousLinearMap.lsmul ℝ ℝ, volume] fun x => a.f x ^ 2) x
  rw [integral_const_mul, integral_convolution _ i1 (i2 a), ← nrm_def, ← nrm_def, ContinuousLinearMap.lsmul_apply, smul_eq_mul] at this
  --> this : ‖g‖ ^ 2 ≤ M * ((∫ (x : Cf N), w x) * ‖a‖ ^ 2)
  grw [hM] at this; /-> this : ‖g‖ ^ 2 ≤ M * (M * ‖a‖ ^ 2) -/ exact le_of_sq_le_sq (by linarith) (by positivity)
lemma cv_bd (j : TS N) : ∃ M, ∀ a, ‖cv j a‖ ≤ M * ‖a‖ :=
  ⟨(∫ y, |j.f y|) + 1, fun a => mink j.ct.abs j.cs.abs (by simp) (by positivity) (by simp)
    fun x => abs_integral_le_integral_abs.trans (by simp)⟩
def rf (a : TS N) : TS N := .mk (fun x => a.f (-x)) (by fun_prop) (a.cs.comp_homeomorph (Homeomorph.neg _))
@[simp] lemma rf_f (a : TS N) (x) : (rf a).f x = a.f (-x) := rfl
lemma ip_cv (j a b : TS N) : ⟪cv j a, b⟫ = ∫ y, j.f y * (cv (rf a) b).f y := by
  have e (y) : (cv (rf a) b).f y = ∫ x, a.f (x - y) * b.f x := by rw [cv_comm]; /-> ⊢ ((cv b) (rf a)).f y = ∫ (x : Cf N), a.f (x - y) * b.f x -/ simp [cv_f, mul_comm]
  simp only [e]; simp only [ip_def, cv_f, ← integral_mul_const, ← integral_const_mul, ← mul_assoc]
  --> ⊢ ∫ (x : Cf N) (a_1 : Cf N), j.f a_1 * a.f (x - a_1) * b.f x = ∫ (y : Cf N) (a_1 : Cf N), j.f y * a.f (a_1 - y) * b.f a_1
  obtain ⟨C, hC⟩ := b.ct.bounded_above_of_compact_support b.cs
  --> C : ℝ;  hC : ∀ (x : Cf N), ‖b.f x‖ ≤ C
  exact integral_integral_swap (((j.ct.integrable_of_hasCompactSupport j.cs).convolution_integrand (.mul ℝ ℝ)
    (a.ct.integrable_of_hasCompactSupport a.cs)).mul_bdd b.ct.fst'.aestronglyMeasurable (.of_forall fun _ => hC _))
lemma cor_lb (a : TS N) (n : ‖a‖ = 1) (y : Cf N) : 1 - ‖pd y a‖ ≤ (cv (rf a) a).f y := by
  have e (b : TS N) (y) : (cv (rf a) b).f y = ∫ x, b.f x * a.f (x - y) := by rw [cv_comm]; /-> ⊢ ((cv b) (rf a)).f y = ∫ (x : Cf N), b.f x * a.f (x - y) -/ simp [cv_f]
  have this (b : TS N) (z) : |(cv (rf a) b).f z| ≤ ‖b‖ := by
    let c : TS N := .mk (fun x => a.f (x - z)) (by fun_prop) (a.cs.comp_homeomorph (Homeomorph.subRight z))
    have : ‖c‖ = 1 := by
      rw [← n, ← sq_eq_sq₀ (by simp) (by simp), nrm_def, nrm_def]; /-> ⊢ ∫ (x : Cf N), c.f x ^ 2 = ∫ (x : Cf N), a.f x ^ 2 -/ exact integral_sub_right_eq_self (a.f · ^ 2) z
    rw [e]; /-> ⊢ |∫ (x : Cf N), b.f x * a.f (x - z)| ≤ ‖b‖ -/ exact (abs_real_inner_le_norm b c).trans (by simp [this])
  have := norm_image_sub_le_of_norm_deriv_le_segment_01' (C := ‖pd y a‖) (fun t _ => (hd_sm (cv (rf a) a).sm 0 y t).hasDerivWithinAt)
    fun t _ => by have := this (pd y a) (0 + t • y); /-> t : ℝ;  x✝ : t ∈ Set.Ico 0 1;  this : |((cv (rf a)) ((pd y) a)).f (0 + t • y)| ≤ ‖(pd y) a‖  ⊢ ‖(fderiv ℝ ((cv (rf a)) a).f (0 + t • y)) y‖ ≤ ‖(pd y) a‖ -/ rwa [← pd_cv] at this
  --> this : ‖((cv (rf a)) a).f (0 + 1 • y) - ((cv (rf a)) a).f (0 + 0 • y)‖ ≤ ‖(pd y) a‖
  simp [e a 0, ← ip_def, n, abs_le] at this; /-> this : 1 ≤ ((cv (rf a)) a).f y + ‖(pd y) a‖ ∧ ((cv (rf a)) a).f y ≤ ‖(pd y) a‖ + 1 -/ linarith [this.1]
lemma ex_moll {r : ℝ} (hr : 0 < r) : ∃ j : TS N, (∀ y, 0 ≤ j.f y) ∧ ∫ y, j.f y = 1 ∧ (∀ y, j.f (-y) = j.f y) ∧
    PSym j.f ∧ ∀ y, j.f y = 0 ∨ ‖y‖ < r := by
  let f (y : Cf N) := smoothTransition (r ^ 2 - ∑ i, ns (y i))
  have s : ContDiff ℝ ∞ f := smoothTransition.contDiff.comp (by fun_prop)
  have z (y) : f y = 0 ∨ ‖y‖ < r := by
    refine (le_or_gt _ 0).imp smoothTransition.zero_of_nonpos fun h => (pi_norm_lt_iff hr).2 fun i => ?_
    --> h : 0 < r ^ 2 - ∑ i, ns (y i);  i : Fin N  ⊢ ‖y i‖ < r
    have := single_le_sum (fun i _ => ns_nn (y i)) (mem_univ i)
    --> this : ns (y i) ≤ ∑ x, ns (y x)
    rw [ns_eq] at this; /-> this : ‖y i‖ ^ 2 ≤ ∑ x, ns (y x) -/ nlinarith
  have c : HasCompactSupport f := .intro (isCompact_closedBall 0 r) fun y h => (z y).resolve_right fun k => h (by simpa using k.le)
  have p : 0 < ∫ y, f y := s.continuous.integral_pos_of_hasCompactSupport_nonneg_nonzero (x := 0) c
    (fun _ => smoothTransition.nonneg _) (smoothTransition.pos_of_pos (by simp [hr])).ne'
  refine ⟨(∫ y, f y)⁻¹ • .mk f s c, fun y => mul_nonneg (by positivity) (smoothTransition.nonneg _),
    by simp [integral_const_mul, p.ne'], by simp [f], fun σ x => ?_, fun y => (z y).imp_left (by simp +contextual)⟩
  --> σ : Equiv.Perm (Fin N);  x : Cf N
  --> ⊢ ((∫ (y : Cf N), f y)⁻¹ • TS.mk f s c).f (x ∘ ⇑σ) = ((∫ (y : Cf N), f y)⁻¹ • TS.mk f s c).f x
  simp [f, Equiv.sum_comp σ fun i => ns (x i)]
lemma int_perm (σ : Equiv.Perm (Fin N)) (f : Cf N → ℝ) : ∫ x : Cf N, f (x ∘ σ) = ∫ x, f x :=
  (volume_measurePreserving_piCongrLeft (fun _ : Fin N => ℂ) σ).symm.integral_comp' f
lemma ml_le (V h) {C} (hC : ∀ x, |V x| ≤ C) (a : TS N) : ‖ml V h a‖ ≤ C * ‖a‖ :=
  nrm_le ((abs_nonneg _).trans (hC 0)) fun x => by simp only [ml_f, mul_pow]; /-> ⊢ V x ^ 2 * a.f x ^ 2 ≤ C ^ 2 * a.f x ^ 2 -/ grw [← sq_abs (V x), hC]
lemma Hm_en (V h) (a : TS N) : ⟪a, Hm V h a⟫ = kin a.f + Ex a.f V := by rw [ip_Hm, kin_Tk, ip_ml]
lemma weyl0 (V hV) (sy : PSym V) (uc : UniformContinuous V) {C} (hC : ∀ x, |V x| ≤ C)
    (pos : ∀ b ∈ asub N up, 0 ≤ ⟪b, Hm V hV b⟫) (ex : ∀ δ > 0, ∃ a ∈ asub N up, ‖a‖ = 1 ∧ ⟪a, Hm V hV a⟫ ≤ δ)
    {ε : ℝ} (hε : 0 < ε) : ∃ a ∈ asub N up, 1 / 2 ≤ ‖a‖ ∧ ‖Hm V hV a‖ ≤ 2 * ε := by
  obtain ⟨r1, p1, h1⟩ := Metric.uniformContinuous_iff.1 uc ε hε
  --> r1 : ℝ;  p1 : r1 > 0;  h1 : ∀ ⦃a b : Cf N⦄, dist a b < r1 → dist (V a) (V b) < ε
  obtain ⟨r2, p2, h2⟩ := exists_pos_mul_lt (a := (1 / 2 : ℝ)) (by simp) (N * 2 * (C + 2))
  --> r2 : ℝ;  p2 : 0 < r2;  h2 : ↑N * 2 * (C + 2) * r2 < 1 / 2
  obtain ⟨j, j0, j1, je, js, jz⟩ := ex_moll (N := N) (lt_min p1 p2)
  --> j : TS N;  j0 : ∀ (y : Cf N), 0 ≤ j.f y;  j1 : ∫ (y : Cf N), j.f y = 1
  --> je : ∀ (y : Cf N), j.f (-y) = j.f y;  js : PSym j.f;  jz : ∀ (y : Cf N), j.f y = 0 ∨ ‖y‖ < min r1 r2
  have C0 := (abs_nonneg _).trans (hC 0)
  --> C0 : 0 ≤ C
  have mem {a} (h : a ∈ asub N up) : cv j a ∈ asub N up := fun i l k m x => by
    --> a : TS N;  h : a ∈ asub N up;  i l : Fin N;  k : i ≠ l;  m : ↑i < up ↔ ↑l < up;  x : Cf N
    --> ⊢ ((cv j) a).f (x ∘ ⇑(Equiv.swap i l)) = -((cv j) a).f x
    rw [cv_f, cv_f, ← int_perm (Equiv.swap i l), ← integral_neg]; congr 1; ext y
    --> y : Cf N
    --> ⊢ j.f (y ∘ ⇑(Equiv.swap i l)) * a.f (x ∘ ⇑(Equiv.swap i l) - y ∘ ⇑(Equiv.swap i l)) = -(j.f y * a.f (x - y))
    rw [js, ← mul_neg, ← h i l k m]; /-> ⊢ j.f y * a.f (x ∘ ⇑(Equiv.swap i l) - y ∘ ⇑(Equiv.swap i l)) = j.f y * a.f ((x - y) ∘ ⇑(Equiv.swap i l)) -/ rfl
  have sym (a b) : ⟪cv j a, b⟫ = ⟪cv j b, a⟫ := by
    rw [ip_cv, ip_cv, ← integral_neg_eq_self]; congr 1; ext y
    --> y : Cf N  ⊢ j.f (-y) * ((cv (rf a)) b).f (-y) = j.f y * ((cv (rf b)) a).f y
    rw [je, cv_comm, cv_f, cv_f, ← integral_neg_eq_self]; /-> ⊢ j.f y * ∫ (x : Cf N), b.f (-x) * (rf a).f (-y - -x) = j.f y * ∫ (y_1 : Cf N), (rf b).f y_1 * a.f (y - y_1) -/ simp [sub_eq_neg_add, add_comm]
  obtain ⟨M, hM⟩ : ∃ M, ∀ b, ⟪cv j b, Hm V hV (cv j b)⟫ ≤ M * ‖b‖ ^ 2 := by
    choose M hM using cv_bd (N := N)
    --> M : TS N → ℝ;  hM : ∀ (j a : TS N), ‖(cv j) a‖ ≤ M j * ‖a‖
    refine ⟨1 / 2 * ∑ p, M (pd (eb p) j) ^ 2 + C * M j ^ 2, fun b => ?_⟩
    --> b : TS N
    --> ⊢ ⟪(cv j) b, (Hm V hV) ((cv j) b)⟫ ≤ (1 / 2 * ∑ p, M ((pd (eb p)) j) ^ 2 + C * M j ^ 2) * ‖b‖ ^ 2
    have this (v) : pd v (cv j b) = cv (pd v j) b := by rw [cv_comm, pd_cv, cv_comm]
    have p := (norm_nonneg _).trans (hM j b)
    --> p : 0 ≤ M j * ‖b‖
    simp only [ip_Hm, kin_Tk, kin_eq, this]
    --> ⊢ 1 / 2 * ∑ x, ‖(cv ((pd (eb x)) j)) b‖ ^ 2 + ⟪(cv j) b, (ml V hV) ((cv j) b)⟫ ≤ …
    have q := sum_le_sum (s := univ) fun p _ => pow_le_pow_left₀ (norm_nonneg _) (hM (pd (eb p) j) b) 2
    --> q : ∑ i, ‖(cv ((pd (eb i)) j)) b‖ ^ 2 ≤ ∑ i, (M ((pd (eb i)) j) * ‖b‖) ^ 2
    simp only [mul_pow, ← sum_mul] at q
    --> q : ∑ i, ‖(cv ((pd (eb i)) j)) b‖ ^ 2 ≤ (∑ i, M ((pd (eb i)) j) ^ 2) * ‖b‖ ^ 2
    grw [real_inner_le_norm, ml_le V hV hC]
    --> ⊢ … + ‖(cv j) b‖ * (C * ‖(cv j) b‖) ≤ …
    linarith [mul_le_mul_of_nonneg_left (pow_le_pow_left₀ (norm_nonneg _) (hM j b) 2) C0]
  obtain ⟨δ, p3, h3⟩ := exists_pos_mul_lt (pow_pos hε 2) |M|
  --> δ : ℝ;  p3 : 0 < δ;  h3 : |M| * δ < ε ^ 2
  obtain ⟨a, ha, n, e⟩ := ex _ (lt_min p3 one_pos)
  --> a : TS N;  ha : a ∈ asub N up;  n : ‖a‖ = 1;  e : ⟪a, (Hm V hV) a⟫ ≤ min δ 1
  rw [le_min_iff] at e
  --> e : ⟪a, (Hm V hV) a⟫ ≤ δ ∧ ⟪a, (Hm V hV) a⟫ ≤ 1
  refine ⟨_, mem ha, ?_, ?_⟩
  --> ⊢ 1 / 2 ≤ ‖(cv j) a‖
  · have k (p) : ‖pd (eb p) a‖ ≤ C + 2 := by
      have := abs_real_inner_le_norm a (ml V hV a); grw [ml_le V hV hC, n] at this
      --> this : |⟪a, (ml V hV) a⟫| ≤ 1 * (C * 1)
      rw [ip_Hm, kin_Tk] at e; /-> e : kin a.f + ⟪a, (ml V hV) a⟫ ≤ δ ∧ kin a.f + ⟪a, (ml V hV) a⟫ ≤ 1 -/ linarith [pd_kin a p, (abs_le.1 this).1, e.2]
    have := real_inner_le_norm (cv j a) a; rw [n, mul_one, ip_cv] at this
    --> this : ∫ (y : Cf N), j.f y * ((cv (rf a)) a).f y ≤ ‖(cv j) a‖
    refine le_trans ?_ this
    --> ⊢ 1 / 2 ≤ ∫ (y : Cf N), j.f y * ((cv (rf a)) a).f y
    rw [← one_mul (1 / 2 : ℝ)]; nth_rw 1 [← j1]; rw [← integral_mul_const]
    --> ⊢ ∫ (a : Cf N), j.f a * (1 / 2) ≤ ∫ (y : Cf N), j.f y * ((cv (rf a)) a).f y
    refine integral_mono (cv_int j.ct j.cs (by fun_prop)) (TS.int ..) fun y => ?_
    --> y : Cf N  ⊢ j.f y * (1 / 2) ≤ j.f y * ((cv (rf a)) a).f y
    rcases jz y with h | h; /-> h : j.f y = 0 -/ simp [h]
    --> h : ‖y‖ < min r1 r2
    refine mul_le_mul_of_nonneg_left (le_trans ?_ (cor_lb a n y)) (j0 y)
    --> ⊢ 1 / 2 ≤ 1 - ‖(pd y) a‖
    have e : ∑ i, pd (Pi.single i (y i)) a = pd y a := by ext; /-> ⊢ (∑ i, (pd (Pi.single i (y i))) a).f x✝ = ((pd y) a).f x✝ -/ simp only [TS.sum_f, pd_f, ← map_sum, univ_sum_single]
    have := norm_sum_le_of_le univ (n := fun _ => r2 * (2 * (C + 2))) fun i _ => (pd_le k i (y i)).trans
      (by grw [norm_le_pi_norm, h, min_le_right])
    --> this : ‖∑ b, (pd (Pi.single b (y b))) a‖ ≤ ∑ b, r2 * (2 * (C + 2))
    simp [e] at this; /-> this : ‖(pd y) a‖ ≤ ↑N * (r2 * (2 * (C + 2))) -/ linarith
  --> ⊢ ‖(Hm V hV) ((cv j) a)‖ ≤ 2 * ε
  have c : ‖ml V hV (cv j a) - cv j (ml V hV a)‖ ≤ ε * ‖a‖ := by
    refine mink (ε • j).ct (ε • j).cs (fun y => mul_nonneg hε.le (j0 y)) hε (by simp [integral_const_mul, j1]) fun x => ?_
    --> x : Cf N
    --> ⊢ |((ml V hV) ((cv j) a) - (cv j) ((ml V hV) a)).f x| ≤ ∫ (y : Cf N), (ε • j).f y * |a.f (x - y)|
    have := hV.continuous
    --> this : Continuous V
    simp only [TS.sub_f, ml_f, cv_f, ← integral_const_mul]
    --> ⊢ |(∫ (a_1 : Cf N), V x * (j.f a_1 * a.f (x - a_1))) - ∫ (y : Cf N), j.f y * (V (x - y) * a.f (x - y))| ≤ …
    rw [← integral_sub ((cv_int j.ct j.cs (by fun_prop)).const_mul _) (cv_int j.ct j.cs (by fun_prop)), ← norm_eq_abs]
    --> ⊢ ‖∫ (a_1 : Cf N), V x * (j.f a_1 * a.f (x - a_1)) - j.f a_1 * (V (x - a_1) * a.f (x - a_1))‖ ≤ …
    refine norm_integral_le_of_norm_le (cv_int (TS.ct _) (TS.cs _) (by fun_prop)) (.of_forall fun y => ?_)
    --> y : Cf N
    --> ⊢ ‖V x * (j.f y * a.f (x - y)) - j.f y * (V (x - y) * a.f (x - y))‖ ≤ (ε • j).f y * |a.f (x - y)|
    rcases jz y with h | h; simp [h]
    --> h : ‖y‖ < min r1 r2
    have k : |V x - V (x - y)| < ε := h1 (by simpa using (lt_min_iff.1 h).1)
    have := j0 y
    --> this : 0 ≤ j.f y
    grw [mul_left_comm (j.f y), ← sub_mul, norm_eq_abs, abs_mul, k]; /-> ⊢ ε * |j.f y * a.f (x - y)| ≤ (ε • j).f y * |a.f (x - y)| -/ simp [abs_of_nonneg this, mul_assoc]
  have : Hm V hV (cv j a) = cv j (Hm V hV a) + (ml V hV (cv j a) - cv j (ml V hV a)) := by
    simp [Hm, Tk_ap, pd_cv]
  grw [this, norm_add_le, c, n]
  --> ⊢ ‖(cv j) ((Hm V hV) a)‖ + ε * 1 ≤ 2 * ε
  have m := mem (mem (Hm_mem ha V hV sy))
  --> m : (cv j) ((cv j) ((Hm V hV) a)) ∈ asub N up
  have s := sym (cv j (Hm V hV a)) (Hm V hV a)
  --> s : ⟪(cv j) ((cv j) ((Hm V hV) a)), (Hm V hV) a⟫ = ⟪(cv j) ((Hm V hV) a), (cv j) ((Hm V hV) a)⟫
  generalize cv j (Hm V hV a) = b at *
  --> b : TS N;  this : (Hm V hV) ((cv j) a) = b + ((ml V hV) ((cv j) a) - (cv j) ((ml V hV) a))
  --> m : (cv j) b ∈ asub N up;  s : ⟪(cv j) b, (Hm V hV) a⟫ = ⟪b, b⟫  ⊢ ‖b‖ + ε * 1 ≤ 2 * ε
  have d := discrim_le_zero (a := ⟪cv j b, Hm V hV (cv j b)⟫) (b := 2 * ⟪b, b⟫) (c := ⟪a, Hm V hV a⟫) fun u => by
    --> u : ℝ  ⊢ 0 ≤ ⟪(cv j) b, (Hm V hV) ((cv j) b)⟫ * (u * u) + 2 * ⟪b, b⟫ * u + ⟪a, (Hm V hV) a⟫
    have := pos _ (add_mem (Submodule.smul_mem _ u m) ha)
    --> this : 0 ≤ ⟪u • (cv j) b + a, (Hm V hV) (u • (cv j) b + a)⟫
    simp only [map_add, map_smul, inner_add_left, inner_add_right, real_inner_smul_left, real_inner_smul_right, Hm_sym V hV a (cv j b), s] at this
    --> this : 0 ≤ u * (u * ⟪(cv j) b, (Hm V hV) ((cv j) b)⟫) + u * ⟪b, b⟫ + (u * ⟪b, b⟫ + ⟪a, (Hm V hV) a⟫)
    linarith
  --> d : discrim ⟪(cv j) b, (Hm V hV) ((cv j) b)⟫ (2 * ⟪b, b⟫) ⟪a, (Hm V hV) a⟫ ≤ 0
  rw [discrim, real_inner_self_eq_norm_sq, sub_nonpos] at d
  --> d : (2 * ‖b‖ ^ 2) ^ 2 ≤ 4 * ⟪(cv j) b, (Hm V hV) ((cv j) b)⟫ * ⟪a, (Hm V hV) a⟫
  have := pos a ha
  --> this : 0 ≤ ⟪a, (Hm V hV) a⟫
  grw [hM, le_abs_self M, e.1] at d
  --> d : (2 * ‖b‖ ^ 2) ^ 2 ≤ 4 * (|M| * ‖b‖ ^ 2) * δ
  by_contra! k
  --> k : 2 * ε < ‖b‖ + ε * 1  ⊢ False
  have k : ε < ‖b‖ := by linarith
  grw [k.le] at h3
  --> h3 : |M| * δ < ‖b‖ ^ 2
  linarith [mul_lt_mul_of_pos_left h3 (pow_pos (hε.trans k) 2)]
lemma TS.st {a : TS N} (h : a ∈ asub N up) (n : ‖a‖ = 1) : St up a.f := ⟨a.sm, a.cs, h, by simp [← nrm_def, n]⟩
lemma St.ts {ψ : Cf N → ℝ} (h : St up ψ) : ∃ a ∈ asub N up, ‖a‖ = 1 ∧ a.f = ψ :=
  ⟨.mk ψ h.1 h.2.1, h.2.2.1, by rw [← sq_eq_sq₀ (by simp) (by simp), nrm_def]; simpa using h.2.2.2, rfl⟩
lemma homog {V : Cf N → ℝ} {E : ℝ} (h : ∀ ψ, St up ψ → E ≤ kin ψ + Ex ψ V) {a} (ha : a ∈ asub N up) :
    E * ‖a‖ ^ 2 ≤ kin a.f + Ex a.f V := by
  by_cases z : ‖a‖ = 0
  --> z : ‖a‖ = 0
  · obtain rfl : a = 0 := by
      ext x; by_contra k
      --> x : Cf N;  k : ¬a.f x = TS.f 0 x  ⊢ False
      have : 0 < ⟪a, a⟫ := (a.ct.mul a.ct).integral_pos_of_hasCompactSupport_nonneg_nonzero (x := x) a.cs.mul_left
        (fun _ => mul_self_nonneg _) (mul_ne_zero k k)
      simp [z] at this
    --> ⊢ E * ‖0‖ ^ 2 ≤ kin (TS.f 0) + Ex (TS.f 0) V
    simp [kin, gs, Ex]
  --> z : ¬‖a‖ = 0
  have := h _ (TS.st (Submodule.smul_mem _ ‖a‖⁻¹ ha) (by simp [norm_smul, z]))
  --> this : E ≤ kin (‖a‖⁻¹ • a).f + Ex (‖a‖⁻¹ • a).f V
  grw [this]; simp only [← kin_Tk, map_smul, real_inner_smul_left, real_inner_smul_right]
  --> ⊢ (‖a‖⁻¹ * (‖a‖⁻¹ * ⟪a, Tk a⟫) + Ex (‖a‖⁻¹ • a).f V) * ‖a‖ ^ 2 ≤ ⟪a, Tk a⟫ + Ex a.f V
  simp only [Ex, TS.smul_f, mul_pow, mul_left_comm (V _), integral_const_mul]
  --> ⊢ (‖a‖⁻¹ * (‖a‖⁻¹ * ⟪a, Tk a⟫) + ‖a‖⁻¹ ^ 2 * ∫ (a_1 : Cf N), V a_1 * a.f a_1 ^ 2) * ‖a‖ ^ 2 ≤ ⟪a, Tk a⟫ + ∫ (x : Cf N), V x * a.f x ^ 2
  apply le_of_eq; /-> ⊢ (‖a‖⁻¹ * (‖a‖⁻¹ * ⟪a, Tk a⟫) + ‖a‖⁻¹ ^ 2 * ∫ (a_1 : Cf N), V a_1 * a.f a_1 ^ 2) * ‖a‖ ^ 2 = ⟪a, Tk a⟫ + ∫ (x : Cf N), V x * a.f x ^ 2 -/ field_simp
lemma weyl (V) (hV : ContDiff ℝ ∞ V) (sy : PSym V) (uc : UniformContinuous V) {C} (hC : ∀ x, |V x| ≤ C)
    {ψ : Cf N → ℝ} (hψ : St up ψ) : ∃ E h M, (∀ b ∈ asub N up, 0 ≤ ⟪b, Hm (fun x => V x - E) h b⟫) ∧
    ∀ ε > 0, ∃ a ∈ asub N up, ‖a‖ = 1 ∧ Hb 2 a M ∧ ‖Hm (fun x => V x - E) h a‖ ≤ ε ∧
      kin a.f + Ex a.f V ≤ kin ψ + Ex ψ V + ε := by
  have li := LI.ct hV.continuous
  --> li : LI V
  obtain ⟨E, hE⟩ := Real.exists_isGLB (s := (fun ψ => kin ψ + Ex ψ V) '' {ψ | St up ψ}) ⟨_, ψ, hψ, rfl⟩ ⟨-C, by
    --> ⊢ -C ∈ lowerBounds ((fun ψ => kin ψ + Ex ψ V) '' {ψ | St up ψ})
    rintro _ ⟨φ, h : St up φ, rfl⟩
    --> φ : Cf N → ℝ;  h : St up φ  ⊢ -C ≤ (fun ψ => kin ψ + Ex ψ V) φ
    have := h.mono (fun x _ => (abs_le.1 (hC x)).1); rw [h.const] at this; dsimp; /-> this : -C ≤ Ex φ V  ⊢ -C ≤ kin φ + Ex φ V -/ linarith [kin_nn φ]⟩
  --> E : ℝ;  hE : IsGLB ((fun ψ => kin ψ + Ex ψ V) '' {ψ | St up ψ}) E
  have h : ContDiff ℝ ∞ fun x => V x - E := by fun_prop
  have e (b) : ⟪b, Hm _ h b⟫ = kin b.f + Ex b.f V - E * ‖b‖ ^ 2 := by
    rw [← Hm_en V hV, ← real_inner_self_eq_norm_sq, ← real_inner_smul_right, ← inner_sub_right]
    --> ⊢ ⟪b, (Hm (fun x => V x - E) h) b⟫ = ⟪b, (Hm V hV) b - E • b⟫
    congr 1; ext; simp [Hm]; /-> x✝ : Cf N  ⊢ (Tk b).f x✝ + (V x✝ - E) * b.f x✝ = (Tk b).f x✝ + V x✝ * b.f x✝ - E * b.f x✝ -/ ring
  --> e : ∀ (b : TS N), ⟪b, (Hm (fun x => V x - E) h) b⟫ = kin b.f + Ex b.f V - E * ‖b‖ ^ 2
  have pos (b) (hb : b ∈ asub N up) : 0 ≤ ⟪b, Hm _ h b⟫ := by
    rw [e, sub_nonneg]; /-> ⊢ E * ‖b‖ ^ 2 ≤ kin b.f + Ex b.f V -/ exact homog (fun φ k => hE.1 ⟨φ, k, rfl⟩) hb
  --> pos : ∀ b ∈ asub N up, 0 ≤ ⟪b, (Hm (fun x => V x - E) h) b⟫
  have bd (x) : |V x - E| ≤ C + |E| := by grw [abs_sub, hC]
  refine ⟨E, h, 8 * (1 + (C + |E|)) + 2, pos, fun ε hε => ?_⟩
  --> ε : ℝ;  hε : ε > 0  ⊢ ∃ a ∈ asub N up, ‖a‖ = 1 ∧ Hb 2 a (8 * (1 + (C + |E|)) + 2) ∧ …
  obtain ⟨a, ha, n, k⟩ := weyl0 _ h (fun σ x => by simp only [sy σ]) (uc.sub uniformContinuous_const) bd pos (fun δ hδ => by
    --> δ : ℝ;  hδ : δ > 0  ⊢ ∃ a ∈ asub N up, ‖a‖ = 1 ∧ ⟪a, (Hm (fun x => V x - E) h) a⟫ ≤ δ
    obtain ⟨_, ⟨φ, k, rfl⟩, -, l⟩ := hE.exists_between_self_add hδ
    --> φ : Cf N → ℝ;  k : φ ∈ {ψ | St up ψ};  l : (fun ψ => kin ψ + Ex ψ V) φ < E + δ
    obtain ⟨a, ha, n, rfl⟩ := St.ts k
    --> a : TS N;  ha : a ∈ asub N up;  n : ‖a‖ = 1;  k : a.f ∈ {ψ | St up ψ}
    --> l : (fun ψ => kin ψ + Ex ψ V) a.f < E + δ
    exact ⟨a, ha, n, by rw [e, n]; dsimp at l; linarith⟩) (ε := min ε 1 / 4) (by positivity)
  --> a : TS N;  ha : a ∈ asub N up;  n : 1 / 2 ≤ ‖a‖
  --> k : ‖(Hm (fun x => V x - E) h) a‖ ≤ 2 * (min ε 1 / 4)
  have p : 0 < ‖a‖ := by linarith
  have n' : ‖‖a‖⁻¹ • a‖ = 1 := by simp [norm_smul, p.ne']
  have k' : ‖Hm _ h (‖a‖⁻¹ • a)‖ ≤ min ε 1 := by
    rw [map_smul, norm_smul, norm_inv, norm_norm, inv_mul_le_iff₀ p]; grw [← n]; /-> ⊢ ‖(Hm (fun x => V x - E) h) a‖ ≤ 1 / 2 * min ε 1 -/ linarith
  --> k' : ‖(Hm (fun x => V x - E) h) (‖a‖⁻¹ • a)‖ ≤ min ε 1
  refine ⟨_, Submodule.smul_mem _ ‖a‖⁻¹ ha, n', ?_⟩
  --> ⊢ Hb 2 (‖a‖⁻¹ • a) (8 * (1 + (C + |E|)) + 2) ∧ ‖(Hm (fun x => V x - E) h) (‖a‖⁻¹ • a)‖ ≤ ε ∧ kin (‖a‖⁻¹ • a).f + Ex (‖a‖⁻¹ • a).f V ≤ kin ψ + Ex ψ V + ε
  generalize ‖a‖⁻¹ • a = b at *
  --> b : TS N;  n' : ‖b‖ = 1;  k' : ‖(Hm (fun x => V x - E) h) b‖ ≤ min ε 1
  --> ⊢ Hb 2 b (8 * (1 + (C + |E|)) + 2) ∧ ‖(Hm (fun x => V x - E) h) b‖ ≤ ε ∧ kin b.f + Ex b.f V ≤ kin ψ + Ex ψ V + ε
  rw [le_min_iff] at k'
  --> k' : ‖(Hm (fun x => V x - E) h) b‖ ≤ ε ∧ ‖(Hm (fun x => V x - E) h) b‖ ≤ 1
  refine ⟨Hb_two n' ?_, k'.1, ?_⟩
  --> ⊢ ‖Tk b‖ ≤ 1 + (C + |E|)
  · grw [show Tk b = Hm _ h b - ml _ h b by simp [Hm], norm_sub_le, k'.2, ml_le _ _ bd, n', mul_one]
  --> ⊢ kin b.f + Ex b.f V ≤ kin ψ + Ex ψ V + ε
  have := real_inner_le_norm b (Hm _ h b); rw [e, n'] at this
  --> this : kin b.f + Ex b.f V - E * 1 ^ 2 ≤ 1 * ‖(Hm (fun x => V x - E) h) b‖
  linarith [show E ≤ kin ψ + Ex ψ V from hE.1 ⟨ψ, hψ, rfl⟩, k'.1]
/-- completing the square, one coordinate at a time -/
lemma square (v g) (h : ContDiff ℝ ∞ g) (a : TS N) : Ex a.f (fun x => fderiv ℝ g x v - g x ^ 2) ≤ ‖pd v a‖ ^ 2 := by
  have e := pd_adj v a (ml g h a)
  --> e : ⟪a, (pd v) ((ml g h) a)⟫ = -⟪(pd v) a, (ml g h) a⟫
  have := norm_add_sq_real (pd v a) (ml g h a)
  --> this : ‖(pd v) a + (ml g h) a‖ ^ 2 = ‖(pd v) a‖ ^ 2 + 2 * ⟪(pd v) a, (ml g h) a⟫ + ‖(ml g h) a‖ ^ 2
  rw [pd_ml, inner_add_right, ml_adj, real_inner_comm] at e
  --> e : ⟪(pd v) a, (ml g h) a⟫ + ⟪a, (ml (fun x => (fderiv ℝ g x) v) ⋯) a⟫ = -⟪(pd v) a, (ml g h) a⟫
  rw [← ip_ml _ ((fd_sm h v).sub (h.pow 2)), show ml _ ((fd_sm h v).sub (h.pow 2)) a = ml _ (fd_sm h v) a - ml g h (ml g h a) by ext; simp; /-> ⊢ ((fderiv ℝ g x✝) v - g x✝ ^ 2) * a.f x✝ = (fderiv ℝ g x✝) v * a.f x✝ - g x✝ * (g x✝ * a.f x✝) -/ ring,
    inner_sub_right, ml_adj g, real_inner_self_eq_norm_sq]
  --> ⊢ ⟪a, (ml (fun x => (fderiv ℝ g x) v) ⋯) a⟫ - ‖(ml g h) a‖ ^ 2 ≤ ‖(pd v) a‖ ^ 2
  linarith [sq_nonneg ‖pd v a + ml g h a‖]
end

/-! ## Positive definite kernels and the background -/
noncomputable section
open MeasureTheory Filter Topology Finset Real
open scoped ComplexConjugate ContDiff ENNReal
open Complex (I)
variable {N n : ℕ} {g h : ℂ → ℝ} {c d e : ℝ}
lemma rad {f F : ℝ → ℝ} (c : Continuous F) (h : ∀ r > 0, HasDerivAt F (r * f r) r) (p : ∀ r > 0, 0 ≤ f r)
    (t : Tendsto F atTop (𝓝 0)) : Integrable (fun z : ℂ => f ‖z‖) ∧ ∫ z : ℂ, f ‖z‖ = -2 * π * F 0 := by
  have q (r) (h : r ∈ Set.Ioi 0) : 0 ≤ r * f r := mul_nonneg (le_of_lt h) (p r h)
  rw [integrable_fun_norm_addHaar, integral_fun_norm_addHaar]
  --> ⊢ IntegrableOn (fun y => y ^ (Module.finrank ℝ ℂ - 1) • f y) (Set.Ioi 0) volume ∧ Module.finrank ℝ ℂ • volume.real (Metric.ball 0 1) • ∫ (y : ℝ) in Set.Ioi 0, y ^ (Module.finrank ℝ ℂ - 1) • f y = -2 * π * F 0
  simp [integrableOn_Ioi_deriv_of_nonneg c.continuousWithinAt h q t,
    integral_Ioi_of_hasDerivAt_of_nonneg c.continuousWithinAt h q t, Measure.real]; /-> ⊢ 2 * (π * F 0) = 2 * π * F 0 -/ ring
def vd (d e : ℝ) (z : ℂ) : ℝ := vv d z - vv e z
lemma hd_rt (d : ℝ) {r : ℝ} (h : 0 < r) : HasDerivAt (fun r => √(r ^ 2 + d ^ 2)) (r * (√(r ^ 2 + d ^ 2))⁻¹) r :=
  (((hasDerivAt_pow 2 r).add_const _).sqrt (by positivity)).congr_deriv (by simp; /-> ⊢ 2 * r / (2 * √(r ^ 2 + d ^ 2)) = r * (√(r ^ 2 + d ^ 2))⁻¹ -/ ring)
lemma rt_top (d : ℝ) : Tendsto (fun r => √(r ^ 2 + d ^ 2)) atTop atTop :=
  tendsto_atTop_mono (fun r => Real.le_sqrt_of_sq_le (by simp [sq_nonneg])) tendsto_id
lemma vd_int (hd : 0 ≤ d) (h : d < e) : Integrable (vd d e) ∧ ∫ z, vd d e z = 2 * π * (e - d) := by
  have he := hd.trans_lt h
  --> he : 0 < e
  have := rad (f := fun r => (√(r ^ 2 + d ^ 2))⁻¹ - (√(r ^ 2 + e ^ 2))⁻¹) (F := fun r => √(r ^ 2 + d ^ 2) - √(r ^ 2 + e ^ 2))
    (by fun_prop) (fun r h => ((hd_rt d h).sub (hd_rt e h)).congr_deriv (by ring))
    (fun r h => by rw [sub_nonneg]; gcongr) (by
      --> ⊢ Tendsto (fun r => √(r ^ 2 + d ^ 2) - √(r ^ 2 + e ^ 2)) atTop (𝓝 0)
      refine (((rt_top d).atTop_add_atTop (rt_top e)).const_div_atTop (d ^ 2 - e ^ 2)).congr fun r => ?_
      --> r : ℝ
      --> ⊢ (d ^ 2 - e ^ 2) / (√(r ^ 2 + d ^ 2) + √(r ^ 2 + e ^ 2)) = √(r ^ 2 + d ^ 2) - √(r ^ 2 + e ^ 2)
      rw [div_eq_iff (by positivity), mul_comm, ← sq_sub_sq, sq_sqrt (by positivity), sq_sqrt (by positivity)]; /-> ⊢ d ^ 2 - e ^ 2 = r ^ 2 + d ^ 2 - (r ^ 2 + e ^ 2) -/ ring)
  --> this : Integrable (fun z => (√(‖z‖ ^ 2 + d ^ 2))⁻¹ - (√(‖z‖ ^ 2 + e ^ 2))⁻¹) volume ∧ ∫ (z : ℂ), (√(‖z‖ ^ 2 + d ^ 2))⁻¹ - (√(‖z‖ ^ 2 + e ^ 2))⁻¹ = -2 * π * (√(0 ^ 2 + d ^ 2) - √(0 ^ 2 + e ^ 2))
  unfold vd vv; simp only [ns_eq]; refine ⟨this.1, this.2.trans ?_⟩; simp [hd, he.le]; /-> ⊢ -(2 * π * (d - e)) = 2 * π * (e - d) -/ ring
lemma v3_int (hd : 0 < d) : Integrable (fun z => vv d z ^ 3) ∧ ∫ z, vv d z ^ 3 = 2 * π / d := by
  have := rad (f := fun r => (√(r ^ 2 + d ^ 2))⁻¹ ^ 3) (F := fun r => -(√(r ^ 2 + d ^ 2))⁻¹)
    (by fun_prop (disch := intro; positivity)) (fun r h => ((hd_rt d h).inv (by positivity)).neg.congr_deriv (by field_simp))
    (fun r h => by positivity) (by simpa using (rt_top d).inv_tendsto_atTop.neg)
  --> this : Integrable (fun z => (√(‖z‖ ^ 2 + d ^ 2))⁻¹ ^ 3) volume ∧ ∫ (z : ℂ), (√(‖z‖ ^ 2 + d ^ 2))⁻¹ ^ 3 = -2 * π * -(√(0 ^ 2 + d ^ 2))⁻¹
  unfold vv; simp only [ns_eq]; refine ⟨this.1, this.2.trans ?_⟩; simp [hd.le]; /-> ⊢ 2 * π * d⁻¹ = 2 * π / d -/ ring
def ga (b : ℝ) (z : ℂ) : ℝ := exp (-b * ns z)
@[fun_prop] lemma ga_ct (b) : Continuous (ga b) := by unfold ga; /-> ⊢ Continuous fun z => rexp (-b * ns z) -/ fun_prop
lemma ga_pos (b z) : 0 < ga b z := exp_pos _
lemma ga_le (h : 0 ≤ c) (z) : ga c z ≤ 1 := by have := ns_nn z; simp [ga]; /-> this : 0 ≤ ns z  ⊢ 0 ≤ c * ns z -/ positivity
lemma ga_int (h : 0 < c) : Integrable (ga c) ∧ ∫ z, ga c z = π / c := by
  have : ∫ z, ga c z = π / c := by simpa [ga, ns_eq] using GaussianFourier.integral_rexp_neg_mul_sq_norm (V := ℂ) h
  exact ⟨.of_integral_ne_zero (by rw [this]; positivity), this⟩
def ee (k z : ℂ) : ℂ := Complex.exp (dot k z * I)
@[simp] lemma ee_norm (k z) : ‖ee k z‖ = 1 := by simp [ee]
@[fun_prop] lemma ee_ct {X} [TopologicalSpace X] {f g : X → ℂ} (hf : Continuous f) (hg : Continuous g) :
    Continuous fun x => ee (f x) (g x) := by unfold ee; /-> ⊢ Continuous[inst✝, _] fun x => Complex.exp (↑(dot (f x) (g x)) * I) -/ fun_prop
lemma ga_ft (h : 0 < c) (z) : ∫ k, ee k z * ga c k = (π / c * ga (1 / (4 * c)) z : ℝ) := by
  convert GaussianFourier.integral_cexp_neg_mul_sq_norm_add (b := c) h I z using 1
  --> ⊢ ∫ (k : ℂ), ee k z * ↑(ga c k) = ∫ (v : ℂ), Complex.exp (-↑c * ↑‖v‖ ^ 2 + I * ↑(inner ℝ z v))
  · congr 1; ext k; /-> k : ℂ  ⊢ ee k z * ↑(ga c k) = Complex.exp (-↑c * ↑‖k‖ ^ 2 + I * ↑(inner ℝ z k)) -/ simp [ee, ga, ns_eq, ← Complex.exp_add, dot, add_comm, mul_comm I]
  --> ⊢ ↑(π / c * ga (1 / (4 * c)) z) = (↑π / ↑c) ^ (↑(Module.finrank ℝ ℂ) / 2) * Complex.exp (I ^ 2 * ↑‖z‖ ^ 2 / (4 * ↑c))
  · simp [ga, ns_eq]; left; congr 1; /-> ⊢ -((↑c)⁻¹ * 4⁻¹ * ↑‖z‖ ^ 2) = -↑‖z‖ ^ 2 / (4 * ↑c) -/ ring
structure Kr (g : ℂ → ℝ) : Prop where
  ms : Measurable g
  bd : ∃ (f : ℂ → ℝ) (C : ℝ), Integrable f ∧ ∀ z, |g z| ≤ |f z| + C
lemma Kr.int (m : Measurable g) (i : Integrable g) : Kr g := ⟨m, g, 0, i, by simp⟩
lemma vv_kr (hd : 0 ≤ d) : Kr (vv d) := by
  refine ⟨vv_ms d, _, (d + 1)⁻¹, (vd_int hd (lt_add_one d)).1, fun z => ?_⟩
  --> z : ℂ  ⊢ |vv d z| ≤ |vd d (d + 1) z| + (d + 1)⁻¹
  grw [abs_of_nonneg (vv_nn ..), ← le_abs_self, ← vv_le (by positivity) z]; /-> ⊢ vv d z ≤ vd d (d + 1) z + vv (d + 1) z -/ simp [vd]
lemma Kr.on (k : Kr g) (z) : IntegrableOn (fun y => g (z - y)) (Dp n c) := by
  obtain ⟨m, f, C, i, b⟩ := k
  --> m : Measurable g;  f : ℂ → ℝ;  C : ℝ;  i : Integrable f volume;  b : ∀ (z : ℂ), |g z| ≤ |f z| + C
  exact Integrable.mono' (Integrable.add (i.abs.comp_sub_left z).restrict (integrable_const C)) (Measurable.aestronglyMeasurable (by fun_prop)) (.of_forall fun y => b _)
lemma pot_ms (m : Measurable g) (A) : Measurable (pot A g) :=
  (StronglyMeasurable.integral_prod_right' (f := fun p : ℂ × ℂ => g (p.1 - p.2)) (by fun_prop)).measurable.const_mul _
lemma pot_le (i : Integrable g) (p : ∀ z ≠ 0, 0 ≤ g z) (A z) : pot A g z ≤ rho * ∫ y, g y := by
  rw [← integral_sub_left_eq_self g volume z]
  --> ⊢ pot A g z ≤ rho * ∫ (x : ℂ), g (z - x)
  exact mul_le_mul_of_nonneg_left (setIntegral_le_integral (i.comp_sub_left z)
    ((volume.ae_ne z).mono fun y h => p _ (sub_ne_zero.2 h.symm))) rho_pos.le
lemma pot_abs (A z) : |pot A g z| ≤ pot A (fun y => |g y|) z := by
  have := rho_pos; rw [pot, pot, abs_mul, abs_of_pos this]; gcongr; /-> this : 0 < rho  ⊢ |∫ (y : ℂ) in A, g (z - y)| ≤ ∫ (y : ℂ) in A, |g (z - y)| -/ exact abs_integral_le_integral_abs
lemma int_const (n) (C : ℝ) : rho * ∫ _ in Om n, C = (n:ℝ) ^ 2 * C := by simp [← vol_Om, mul_assoc]
lemma Kr.pot_bd (k : Kr g) (n c) : ∃ C, ∀ z, |pot (Dp n c) g z| ≤ C := by
  obtain ⟨f, C, i, b⟩ := k.bd
  --> f : ℂ → ℝ;  C : ℝ;  i : Integrable f volume;  b : ∀ (z : ℂ), |g z| ≤ |f z| + C
  refine ⟨rho * (∫ y, |f y|) + rho * ∫ _ in Dp n c, C, fun z => ?_⟩
  --> z : ℂ  ⊢ |pot (Dp n c) g z| ≤ (rho * ∫ (y : ℂ), |f y|) + rho * ∫ (x : ℂ) in Dp n c, C
  have j := (i.abs.comp_sub_left z).restrict (s := Dp n c)
  --> j : Integrable (fun t => |f (z - t)|) (volume.restrict (Dp n c))
  grw [pot_abs, ← pot_le i.abs (by simp) (Dp n c) z]; rw [pot, pot, ← mul_add, ← integral_add j (integrable_const _)]
  --> ⊢ rho * ∫ (y : ℂ) in Dp n c, |g (z - y)| ≤ rho * ∫ (a : ℂ) in Dp n c, |f (z - a)| + C ∂volume
  exact mul_le_mul_of_nonneg_left (integral_mono (k.on z).abs (j.add (integrable_const _)) fun _ => b _) rho_pos.le
lemma Kr.pon (k : Kr g) : IntegrableOn (pot (Dp n d) g) (Dp n c) :=
  (k.pot_bd n d).elim fun C h => Integrable.of_bound (pot_ms k.ms _).aestronglyMeasurable C (.of_forall h)
lemma pot_sub (k : Kr g) (l : Kr h) (z) : pot (Dp n c) (fun z => g z - h z) z = pot (Dp n c) g z - pot (Dp n c) h z := by
  simp only [pot, integral_sub (k.on z) (l.on z), mul_sub]
lemma BB_sub (k : Kr g) (l : Kr h) : BB (Dp n c) (Dp n d) (fun z => g z - h z) = BB (Dp n c) (Dp n d) g - BB (Dp n c) (Dp n d) h := by
  simp only [BB, pot_sub k l, integral_sub k.pon l.pon, mul_sub]
def PD (g : ℂ → ℝ) : Prop := ∀ (ι : Type) [Fintype ι] (w : ι → ℝ) (μ : ι → Measure ℂ), (∀ i, IsFiniteMeasure (μ i)) →
  0 ≤ ∑ p : ι × ι, w p.1 * w p.2 * ∫ z, g (z.1 - z.2) ∂(μ p.1).prod (μ p.2)
lemma PD.mul (p : PD g) (h : 0 ≤ c) : PD fun z => c * g z := fun ι _ w μ f => by
  --> ⊢ 0 ≤ ∑ p, w p.1 * w p.2 * ∫ (z : ℂ × ℂ), (fun z => c * g z) (z.1 - z.2) ∂(μ p.1).prod (μ p.2)
  simp only [integral_const_mul, mul_left_comm _ c, ← mul_sum]; /-> ⊢ 0 ≤ c * ∑ i, w i.1 * w i.2 * ∫ (a : ℂ × ℂ), g (a.1 - a.2) ∂(μ i.1).prod (μ i.2) -/ exact mul_nonneg h (p ι w μ f)
lemma PD.cos (k) : PD fun z => cos (dot k z) := fun ι _ w μ f => by
  --> ⊢ 0 ≤ ∑ p, w p.1 * w p.2 * ∫ (z : ℂ × ℂ), (fun z => Real.cos (dot k z)) (z.1 - z.2) ∂(μ p.1).prod (μ p.2)
  have this (i j) : ∫ z, Real.cos (dot k (z.1 - z.2)) ∂(μ i).prod (μ j) = (∫ z, Real.cos (dot k z) ∂μ i) * (∫ z, Real.cos (dot k z) ∂μ j) +
      (∫ z, sin (dot k z) ∂μ i) * (∫ z, sin (dot k z) ∂μ j) := by
    have a (i) : Integrable (fun z => Real.cos (dot k z)) (μ i) := .of_bound (by fun_prop) 1 (.of_forall fun _ => abs_cos_le_one _)
    have b (i) : Integrable (fun z => sin (dot k z)) (μ i) := .of_bound (by fun_prop) 1 (.of_forall fun _ => abs_sin_le_one _)
    rw [← integral_prod_mul, ← integral_prod_mul, ← integral_add ((a i).mul_prod (a j)) ((b i).mul_prod (b j))]
    --> ⊢ … = ∫ (a : ℂ × ℂ), Real.cos (dot k a.1) * Real.cos (dot k a.2) + sin (dot k a.1) * sin (dot k a.2) ∂(μ i).prod (μ j)
    congr 1; ext z; rw [← cos_sub]; congr 1; simp [dot]; /-> z : ℂ × ℂ  ⊢ k.re * (z.1.re - z.2.re) + k.im * (z.1.im - z.2.im) = k.re * z.1.re + k.im * z.1.im - (k.re * z.2.re + k.im * z.2.im) -/ ring
  refine le_of_le_of_eq (add_nonneg (mul_self_nonneg (∑ i, w i * ∫ z, Real.cos (dot k z) ∂μ i)) (mul_self_nonneg (∑ i, w i * ∫ z, sin (dot k z) ∂μ i))) ?_
  --> ⊢ (∑ i, w i * ∫ (z : ℂ), Real.cos (dot k z) ∂μ i) * ∑ i, w i * ∫ (z : ℂ), Real.cos (dot k z) ∂μ i + (∑ i, w i * ∫ (z : ℂ), sin (dot k z) ∂μ i) * ∑ i, w i * ∫ (z : ℂ), sin (dot k z) ∂μ i = …
  simp only [this, sum_mul_sum, Fintype.sum_prod_type, ← sum_add_distrib]; congr! 2; /-> x✝¹ : ι;  a✝¹ : x✝¹ ∈ univ;  x✝ : ι;  a✝ : x✝ ∈ univ  ⊢ (w x✝¹ * ∫ (z : ℂ), Real.cos (dot k z) ∂μ x✝¹) * (w x✝ * ∫ (z : ℂ), Real.cos (dot k z) ∂μ x✝) + (w x✝¹ * ∫ (z : ℂ), sin (dot k z) ∂μ x✝¹) * (w x✝ * ∫ (z : ℂ), sin (dot k z) ∂μ x✝) = w x✝¹ * w x✝ * ((∫ (z : ℂ), Real.cos (dot k z) ∂μ x✝¹) * ∫ (z : ℂ), Real.cos (dot k z) ∂μ x✝ + (∫ (z : ℂ), sin (dot k z) ∂μ x✝¹) * ∫ (z : ℂ), sin (dot k z) ∂μ x✝) -/ ring
lemma PD.mix {X} [MeasurableSpace X] (ν : Measure X) [SFinite ν] (a : X → ℝ) (G : X → ℂ → ℝ) (m : Measurable fun p : X × ℂ × ℂ => G p.1 (p.2.1 - p.2.2))
    (i : Integrable a ν) (a0 : ∀ t, 0 ≤ a t) (b : ∀ t z, |G t z| ≤ 1) (p : ∀ᵐ t ∂ν, PD (G t)) (e : ∀ z, g z = ∫ t, a t * G t z ∂ν) : PD g := fun ι _ w μ f => by
  --> ⊢ 0 ≤ ∑ p, w p.1 * w p.2 * ∫ (z : ℂ × ℂ), g (z.1 - z.2) ∂(μ p.1).prod (μ p.2)
  have k (p : ι × ι) : Integrable (fun q : X × ℂ × ℂ => a q.1 * G q.1 (q.2.1 - q.2.2)) (ν.prod ((μ p.1).prod (μ p.2))) :=
    (i.comp_fst _).mul_bdd m.aestronglyMeasurable (.of_forall fun _ => b _ _)
  refine (integral_nonneg_of_ae (p.mono fun t h => h.mul (a0 t) ι w μ f)).trans_eq ?_
  --> ⊢ ∫ (x : X), ∑ p, w p.1 * w p.2 * ∫ (z : ℂ × ℂ), (fun z => a x * G x z) (z.1 - z.2) ∂(μ p.1).prod (μ p.2) ∂ν = …
  rw [integral_finsetSum _ fun p _ => (k p).integral_prod_left.const_mul _]
  --> ⊢ ∑ i, ∫ (a_1 : X), w i.1 * w i.2 * ∫ (y : ℂ × ℂ), a (a_1, y).1 * G (a_1, y).1 ((a_1, y).2.1 - (a_1, y).2.2) ∂(μ i.1).prod (μ i.2) ∂ν = …
  congr! 1 with p; rw [integral_const_mul, integral_integral_swap (k p)]; /-> p : ι × ι;  a✝ : p ∈ univ  ⊢ w p.1 * w p.2 * ∫ (y : ℂ × ℂ), ∫ (x : X), a (x, y).1 * G (x, y).1 ((x, y).2.1 - (x, y).2.2) ∂ν ∂(μ p.1).prod (μ p.2) = … -/ simp only [e]
lemma ga_pd (h : 0 < c) : PD (ga c) := by
  have p : 0 < 1 / (4 * c) := by positivity
  refine .mix volume (fun k => 1 / (4 * c * π) * ga (1 / (4 * c)) k) (fun k z => cos (dot k z)) (Continuous.measurable (by fun_prop))
    ((ga_int p).1.const_mul _) (fun k => by unfold ga; positivity) (fun _ _ => abs_cos_le_one _) (.of_forall .cos) fun z => ?_
  --> z : ℂ  ⊢ ga c z = ∫ (t : ℂ), 1 / (4 * c * π) * ga (1 / (4 * c)) t * cos (dot t z)
  have := integral_re ((ga_int p).1.ofReal.bdd_mul (f := (ee · z)) (c := 1) (by fun_prop) (by simp))
  --> this : ∫ (x : ℂ), RCLike.re (ee x z * ↑(ga (1 / (4 * c)) x)) = RCLike.re (∫ (x : ℂ), ee x z * ↑(ga (1 / (4 * c)) x))
  erw [ga_ft p] at this
  --> this : … = RCLike.re ↑(π / (1 / (4 * c)) * ga (1 / (4 * (1 / (4 * c)))) z)
  simp only [RCLike.re_to_complex, Complex.ofReal_re, RCLike.ofReal_eq_complex_ofReal, Complex.re_mul_ofReal, ee, Complex.exp_ofReal_mul_I_re] at this
  --> this : ∫ (x : ℂ), cos (dot x z) * ga (1 / (4 * c)) x = π / (1 / (4 * c)) * ga (1 / (4 * (1 / (4 * c)))) z
  simp only [mul_assoc, integral_const_mul, mul_comm (ga _ _), this]; /-> ⊢ ga c z = 1 / (4 * (c * π)) * (π / (1 / (4 * c)) * ga (1 / (4 * (1 / (4 * c)))) z) -/ field_simp
lemma vv_mix {z} (h : z ≠ 0 ∨ 0 < d) : IntegrableOn (fun t => 2 / √π * exp (-d ^ 2 * t ^ 2) * ga (t ^ 2) z) (Set.Ioi 0) ∧
    vv d z = ∫ t in Set.Ioi 0, 2 / √π * exp (-d ^ 2 * t ^ 2) * ga (t ^ 2) z := by
  have p : 0 < ns z + d ^ 2 := by rw [ns_eq]; /-> ⊢ 0 < ‖z‖ ^ 2 + d ^ 2 -/ rcases h with h | h <;> positivity
  have this (t) : exp (-d ^ 2 * t ^ 2) * ga (t ^ 2) z = exp (-(ns z + d ^ 2) * t ^ 2) := by rw [ga, ← exp_add]; congr 1; /-> ⊢ -d ^ 2 * t ^ 2 + -t ^ 2 * ns z = -(ns z + d ^ 2) * t ^ 2 -/ ring
  simp only [mul_assoc, this, integral_const_mul, integral_gaussian_Ioi]
  --> ⊢ IntegrableOn (fun t => 2 / √π * rexp (-(ns z + d ^ 2) * t ^ 2)) (Set.Ioi 0) volume ∧ vv d z = 2 / √π * (√(π / (ns z + d ^ 2)) / 2)
  refine ⟨((integrable_exp_neg_mul_sq p).const_mul _).restrict, ?_⟩
  --> ⊢ vv d z = 2 / √π * (√(π / (ns z + d ^ 2)) / 2)
  rw [vv, sqrt_div pi_pos.le]; /-> ⊢ (√(ns z + d ^ 2))⁻¹ = 2 / √π * (√π / √(ns z + d ^ 2) / 2) -/ field_simp
lemma vd_mix {z} (h : z ≠ 0 ∨ 0 < d) (k : 0 < e) : IntegrableOn (fun t => 2 / √π * (exp (-d ^ 2 * t ^ 2) - exp (-e ^ 2 * t ^ 2)) * ga (t ^ 2) z) (Set.Ioi 0) ∧
    vd d e z = ∫ t in Set.Ioi 0, 2 / √π * (exp (-d ^ 2 * t ^ 2) - exp (-e ^ 2 * t ^ 2)) * ga (t ^ 2) z := by
  have a := vv_mix h; have b := vv_mix (z := z) (.inr k)
  --> a : IntegrableOn (fun t => 2 / √π * rexp (-d ^ 2 * t ^ 2) * ga (t ^ 2) z) (Set.Ioi 0) volume ∧ vv d z = ∫ (t : ℝ) in Set.Ioi 0, 2 / √π * rexp (-d ^ 2 * t ^ 2) * ga (t ^ 2) z
  --> b : IntegrableOn (fun t => 2 / √π * rexp (-e ^ 2 * t ^ 2) * ga (t ^ 2) z) (Set.Ioi 0) volume ∧ vv e z = ∫ (t : ℝ) in Set.Ioi 0, 2 / √π * rexp (-e ^ 2 * t ^ 2) * ga (t ^ 2) z
  simp only [mul_sub, sub_mul]; /-> ⊢ IntegrableOn (fun t => 2 / √π * rexp (-d ^ 2 * t ^ 2) * ga (t ^ 2) z - 2 / √π * rexp (-e ^ 2 * t ^ 2) * ga (t ^ 2) z) (Set.Ioi 0) volume ∧ vd d e z = ∫ (t : ℝ) in Set.Ioi 0, 2 / √π * rexp (-d ^ 2 * t ^ 2) * ga (t ^ 2) z - 2 / √π * rexp (-e ^ 2 * t ^ 2) * ga (t ^ 2) z -/ exact ⟨a.1.sub b.1, by rw [integral_sub a.1 b.1, ← a.2, ← b.2, vd]⟩
lemma PD.gmix {a : ℝ → ℝ} (h : ∀ z, IntegrableOn (fun t => a t * ga (t ^ 2) z) (Set.Ioi 0) ∧ g z = ∫ t in Set.Ioi 0, a t * ga (t ^ 2) z)
    (p : ∀ t, 0 ≤ a t) : PD g :=
  .mix _ a (fun t => ga (t ^ 2)) (by unfold ga; fun_prop) (by simpa [ga, IntegrableOn] using (h 0).1) p
    (fun t z => (abs_of_pos (ga_pos ..)).trans_le (ga_le (sq_nonneg _) _))
    (ae_restrict_of_forall_mem measurableSet_Ioi fun t h => ga_pd (pow_pos h 2)) fun z => (h z).2
structure GK (g : ℂ → ℝ) : Prop where
  pd : PD g
  ct : Continuous g
  bd : ∃ C, ∀ z, |g z| ≤ C
  ev : ∀ a b, g (a - b) = g (b - a)
lemma ns_comm (a b) : ns (a - b) = ns (b - a) := by rw [← ns_neg, neg_sub]
lemma vv_comm (d a b) : vv d (a - b) = vv d (b - a) := by rw [vv, vv, ns_comm]
lemma GK.kr (k : GK g) : Kr g := ⟨k.ct.measurable, 0, by simpa using k.bd⟩
lemma ga_gk (h : 0 < c) : GK (ga c) :=
  ⟨ga_pd h, ga_ct c, ⟨1, fun z => (abs_of_pos (ga_pos ..)).trans_le (ga_le h.le _)⟩, fun a b => by rw [ga, ga, ns_comm]⟩
lemma vv_abs (h : 0 < d) (z) : |vv d z| ≤ d⁻¹ := (abs_of_nonneg (vv_nn ..)).trans_le (vv_le h _)
lemma vv_gk (h : 0 < d) : GK (vv d) :=
  ⟨.gmix (fun z => vv_mix (.inr h)) fun t => by positivity, (vv_sm h).continuous, ⟨_, vv_abs h⟩, vv_comm d⟩
lemma vd_gk (h : 0 < d) (k : d < e) : GK (vd d e) :=
  ⟨.gmix (fun z => vd_mix (.inr h) (h.trans k)) fun t => mul_nonneg (by positivity) (by rw [sub_nonneg]; /-> ⊢ rexp (-e ^ 2 * t ^ 2) ≤ rexp (-d ^ 2 * t ^ 2) -/ gcongr),
    (vv_gk h).ct.sub (vv_gk (h.trans k)).ct, ⟨d⁻¹ + e⁻¹, fun z => by grw [vd, abs_sub, vv_abs h, vv_abs (h.trans k)]⟩,
    fun a b => by simp only [vd, vv_comm _ a]⟩
lemma GK.full (k : GK g) (n c) {ι : Type} [Fintype ι] (x : ι → ℂ) (w : ι → ℝ) (a b : ℝ) :
    0 ≤ ∑ i, ∑ j, w i * w j * g (x i - x j) + 2 * a * ∑ i, w i * pot (Om n) g (x i) + 2 * b * ∑ i, w i * pot (Dp n c) g (x i)
      + a ^ 2 * BB (Om n) (Om n) g + 2 * a * b * BB (Dp n c) (Om n) g + b ^ 2 * BB (Dp n c) (Dp n c) g := by
  obtain ⟨p, ct, ⟨C, hC⟩, ev⟩ := k
  --> p : PD g;  ct : Continuous g;  ev : ∀ (a b : ℂ), g (a - b) = g (b - a);  C : ℝ
  --> hC : ∀ (z : ℂ), |g z| ≤ C
  have := p (ι ⊕ Fin 2) (Sum.elim w ![a * rho, b * rho]) (Sum.elim (fun i => .dirac (x i)) fun i => volume.restrict (Dp n (![0, c] i)))
    (by rintro (i | i) <;> dsimp <;> infer_instance)
  --> this : 0 ≤ ∑ p, Sum.elim w ![a * rho, b * rho] p.1 * Sum.elim w ![a * rho, b * rho] p.2 * ∫ (z : ℂ × ℂ), g (z.1 - z.2) ∂(Sum.elim (fun i => Measure.dirac (x i)) (fun i => volume.restrict (Dp n (![0, c] i))) p.1).prod (Sum.elim (fun i => Measure.dirac (x i)) (fun i => volume.restrict (Dp n (![0, c] i))) p.2)
  have i (μ ν : Measure ℂ) [IsFiniteMeasure μ] [IsFiniteMeasure ν] : Integrable (fun z : ℂ × ℂ => g (z.1 - z.2)) (μ.prod ν) :=
    .of_bound (by fun_prop) C (.of_forall fun _ => hC _)
  have e (μ ν : Measure ℂ) [IsFiniteMeasure μ] [IsFiniteMeasure ν] := integral_prod _ (i μ ν)
  --> e : ∀ (μ ν : Measure ℂ) [IsFiniteMeasure μ] [IsFiniteMeasure ν], ∫ (z : ℂ × ℂ), g (z.1 - z.2) ∂μ.prod ν = ∫ (x : ℂ), ∫ (y : ℂ), g ((x, y).1 - (x, y).2) ∂ν ∂μ
  have s : ∫ z in Dp n 0, ∫ y in Dp n c, g (z - y) = ∫ z in Dp n c, ∫ y in Dp n 0, g (z - y) := by
    rw [integral_integral_swap (i _ _)]; congr 1; ext; congr 1; ext; /-> x✝¹ x✝ : ℂ  ⊢ g (x✝ - x✝¹) = g (x✝¹ - x✝) -/ apply ev
  have t (A i) : ∫ z in A, g (z - x i) = ∫ z in A, g (x i - z) := by simp only [ev]
  simp only [Fintype.sum_prod_type, Fintype.sum_sum_type, Sum.elim_inl, Sum.elim_inr, e, integral_dirac, Fin.sum_univ_two,
    Matrix.cons_val_zero, Matrix.cons_val_one, s, t, sum_add_distrib] at this
  simp only [pot, BB, Om, integral_const_mul, mul_assoc, mul_left_comm (w _) a, mul_left_comm (w _) b, mul_left_comm (w _) rho, ← mul_sum] at this ⊢
  --> ⊢ 0 ≤ ∑ x_1, w x_1 * ∑ i, w i * g (x x_1 - x i) + 2 * (a * (rho * ∑ i, w i * ∫ (y : ℂ) in Dp n 0, g (x i - y))) + 2 * (b * (rho * ∑ i, w i * ∫ (y : ℂ) in Dp n c, g (x i - y))) + a ^ 2 * (rho * (rho * ∫ (a : ℂ) (y : ℂ) in Dp n 0, g (a - y))) + 2 * (a * (b * (rho * (rho * ∫ (a : ℂ) in Dp n c, ∫ (y : ℂ) in Dp n 0, g (a - y))))) + b ^ 2 * (rho * (rho * ∫ (a : ℂ) (y : ℂ) in Dp n c, g (a - y)))
  linarith
def QQ (n : ℕ) (g : ℂ → ℝ) (x : Cf N) : ℝ := ∑ i, ∑ j, g (x i - x j) - 2 * ∑ i, pot (Om n) g (x i) + BB (Om n) (Om n) g
lemma GK.Q_nn (k : GK g) (n) (x : Cf N) : 0 ≤ QQ n g x := by
  have := k.full n 0 x (fun _ => 1) (-1) 0; simp only [one_mul] at this; unfold QQ; /-> this : 0 ≤ ∑ x_1, ∑ x_2, g (x x_1 - x x_2) + 2 * -1 * ∑ x_1, pot (Om n) g (x x_1) + 2 * 0 * ∑ x_1, pot (Dp n 0) g (x x_1) + (-1) ^ 2 * BB (Om n) (Om n) g + 2 * -1 * 0 * BB (Dp n 0) (Om n) g + 0 ^ 2 * BB (Dp n 0) (Dp n 0) g  ⊢ 0 ≤ ∑ i, ∑ j, g (x i - x j) - 2 * ∑ i, pot (Om n) g (x i) + BB (Om n) (Om n) g -/ linarith
lemma QQ_vd (hd : 0 ≤ d) (he : 0 ≤ e) (x : Cf N) : QQ n (vd d e) x = QQ n (vv d) x - QQ n (vv e) x := by
  unfold vd; simp only [QQ, pot_sub (vv_kr hd) (vv_kr he), BB_sub (vv_kr hd) (vv_kr he), sum_sub_distrib]; /-> ⊢ ∑ x_1, ∑ x_2, vv d (x x_1 - x x_2) - ∑ x_1, ∑ x_2, vv e (x x_1 - x x_2) - 2 * (∑ x_1, pot (Dp n 0) (vv d) (x x_1) - ∑ x_1, pot (Dp n 0) (vv e) (x x_1)) + (BB (Dp n 0) (Dp n 0) (vv d) - BB (Dp n 0) (Dp n 0) (vv e)) = ∑ i, ∑ j, vv d (x i - x j) - 2 * ∑ i, pot (Om n) (vv d) (x i) + BB (Om n) (Om n) (vv d) - (∑ i, ∑ j, vv e (x i - x j) - 2 * ∑ i, pot (Om n) (vv e) (x i) + BB (Om n) (Om n) (vv e)) -/ ring
lemma cou_split (hd : 0 < d) (n) (x : Cf N) : 2 * cou n x = ps (vd 0 d) x + QQ n (vv d) x - N / d
    - 2 * ∑ i, pot (Om n) (vd 0 d) (x i) + BB (Om n) (Om n) (vd 0 d) := by
  unfold vd; simp [cou, ps, os_eq, QQ, pot_sub (vv_kr le_rfl) (vv_kr hd.le), BB_sub (vv_kr le_rfl) (vv_kr hd.le), vv_zero hd]; ring
lemma vd_nn (hd : 0 < d) (z) (h : z ≠ 0) : 0 ≤ vd 0 d z := sub_nonneg.2 (vv_anti le_rfl hd.le (.inl h))
@[fun_prop] lemma vd_ms (d e) : Measurable (vd d e) := by unfold vd; /-> ⊢ Measurable fun z => vv d z - vv e z -/ fun_prop
lemma inj_ne {x : Cf N} (h : Function.Injective x) {i j} (k : i ≠ j) : x i - x j ≠ 0 := sub_ne_zero.2 (h.ne k)
lemma ps_nn (hd : 0 < d) {x : Cf N} (h : Function.Injective x) : 0 ≤ ps (vd 0 d) x := os_nn fun _ _ k => vd_nn hd _ (inj_ne h k)
lemma pot_nn (p : ∀ z ≠ 0, 0 ≤ g z) (A z) : 0 ≤ pot A g z := mul_nonneg rho_pos.le <|
  integral_nonneg_of_ae (ae_restrict_of_ae ((volume.ae_ne z).mono fun y h => p _ (sub_ne_zero.2 h.symm)))
lemma cou_lb (hd : 0 < d) (n) (x : Cf N) : ps (vd 0 d) x + QQ n (vv d) x ≤ 2 * cou n x + N / d + 5 * d * N := by
  have i := vd_int le_rfl hd
  --> i : Integrable (vd 0 d) volume ∧ ∫ (z : ℂ), vd 0 d z = 2 * π * (d - 0)
  have := sum_le_sum (s := univ) fun j _ => pot_le i.1 (vd_nn hd) (Om n) (x j)
  --> this : ∑ i, pot (Om n) (vd 0 d) (x i) ≤ ∑ i, rho * ∫ (y : ℂ), vd 0 d y
  have b : 0 ≤ BB (Om n) (Om n) (vd 0 d) := mul_nonneg rho_pos.le (integral_nonneg (pot_nn (vd_nn hd) _))
  simp [i.2] at this
  --> this : ∑ i, pot (Om n) (vd 0 d) (x i) ≤ ↑N * (rho * (2 * π * d))
  have p : 0 ≤ d * N := by positivity
  linarith [cou_split hd n x, mul_le_mul_of_nonneg_left rho_pi p]
lemma v3_le (hd : 0 < d) {z} (h : z ≠ 0) : d ^ 2 * vv d z ^ 3 ≤ 2 * vd 0 d z := by
  have e := vv_sq hd z; have p := vv_nn d z; have q := norm_pos_iff.2 h
  --> e : vv d z ^ 2 * (ns z + d ^ 2) = 1;  p : 0 ≤ vv d z;  q : 0 < ‖z‖
  rw [ns_eq] at e; rw [vd, vv0]; field_simp
  --> e : vv d z ^ 2 * (‖z‖ ^ 2 + d ^ 2) = 1  ⊢ d ^ 2 * vv d z ^ 3 * ‖z‖ ≤ 2 * (1 - vv d z * ‖z‖)
  have : 0 ≤ (1 - ‖z‖ * vv d z) ^ 2 * (2 + ‖z‖ * vv d z) := by positivity
  linear_combination this + ‖z‖ * vv d z * e
lemma LI.bd {f : Cf N → ℝ} (m : Measurable f) {C} (h : ∀ x, |f x| ≤ C) : LI f :=
  (locallyIntegrable_const C).mono m.aestronglyMeasurable (.of_forall fun x => (h x).trans (le_abs_self _))
lemma Kr.li (k : Kr g) {i j : Fin N} (h : i ≠ j) : LI fun x : Cf N => g (x i - x j) := by
  obtain ⟨m, f, C, fi, b⟩ := k
  --> m : Measurable g;  f : ℂ → ℝ;  C : ℝ;  fi : Integrable f volume;  b : ∀ (z : ℂ), |g z| ≤ |f z| + C
  have l : LocallyIntegrable g := (fi.abs.locallyIntegrable.add (locallyIntegrable_const C)).mono m.aestronglyMeasurable
    (.of_forall fun x => (b x).trans (le_abs_self _))
  have : LocallyIntegrable fun x : Cf N => g (x i) := by
    refine fun x => ⟨_, Metric.closedBall_mem_nhds x one_pos, ?_⟩
    --> x : Cf N  ⊢ IntegrableOn (fun x => g (x i)) (Metric.closedBall x 1) volume
    have this (z : ℂ) : IsFiniteMeasure (volume.restrict (Metric.closedBall z 1)) := isFiniteMeasure_restrict.2 (by simp)
    rw [IntegrableOn, closedBall_pi _ zero_le_one, volume_pi, Measure.restrict_pi_pi]
    --> ⊢ Integrable (fun x => g (x i)) (Measure.pi fun i => volume.restrict (Metric.closedBall (x i) 1))
    exact integrable_comp_eval (l.integrableOn_isCompact (isCompact_closedBall ..))
  let L : Cf N ≃ₗ[ℝ] Cf N := .ofLinear (.id - LinearMap.single ℝ (fun _ => ℂ) i ∘ₗ .proj j) (.id + LinearMap.single ℝ (fun _ => ℂ) i ∘ₗ .proj j)
    (LinearMap.ext fun x => by simp [h.symm]) (LinearMap.ext fun x => by simp [h.symm])
  have k : LocallyIntegrable (fun x : Cf N => g (x i)) (volume.map L.toLinearMap) := by
    rw [Measure.map_linearMap_addHaar_eq_smul_addHaar _ L.isUnit_det'.ne_zero]
    --> ⊢ LocallyIntegrable (fun x => g (x i)) (ENNReal.ofReal |(LinearMap.det ↑L)⁻¹| • volume)
    refine fun x => (this x).imp fun s k => ⟨k.1, ?_⟩
    --> x : Cf N;  s : Set (Cf N);  k : s ∈ 𝓝 x ∧ IntegrableOn (fun x => g (x i)) s volume
    --> ⊢ IntegrableOn (fun x => g (x i)) s (ENNReal.ofReal |(LinearMap.det ↑L)⁻¹| • volume)
    rw [IntegrableOn, Measure.restrict_smul]; /-> ⊢ Integrable (fun x => g (x i)) (ENNReal.ofReal |(LinearMap.det ↑L)⁻¹| • volume.restrict s) -/ exact k.2.smul_measure (by simp)
  convert! (locallyIntegrable_map_homeomorph L.toContinuousLinearEquiv.toHomeomorph).1 k using 0
  --> ⊢ (LI fun x => g (x i - x j)) ↔ LocallyIntegrable ((fun x => g (x i)) ∘ ⇑L.toContinuousLinearEquiv.toHomeomorph) volume
  rw [LI]; congr!; /-> x✝ : Cf N  ⊢ g (x✝ i - x✝ j) = ((fun x => g (x i)) ∘ ⇑L.toContinuousLinearEquiv.toHomeomorph) x✝ -/ simp [L]
lemma Kr.ps (k : Kr g) : LI (ps (N := N) g) := by unfold WC.ps os; /-> ⊢ LI fun x => ∑ i, ∑ j ∈ univ.erase i, (fun i j => g (x i - x j)) i j -/ exact LI.sum fun _ _ => LI.sum fun _ h => k.li (ne_of_mem_erase h).symm
@[fun_prop] lemma cou_li (n) : LI (cou (N := N) n) := by
  obtain ⟨C, h⟩ := (vv_kr le_rfl).pot_bd n 0
  --> C : ℝ;  h : ∀ (z : ℂ), |pot (Dp n 0) (vv 0) z| ≤ C
  exact (((vv_kr le_rfl).ps.div 2).sub (.sum fun i _ => .bd ((pot_ms (vv_ms 0) _).comp (measurable_pi_apply i)) fun _ => h _)).add (.const _)
end

/-! ## Boundary terms are negligible; the overlap of two discs -/
noncomputable section
open MeasureTheory Filter Topology Finset Real
open scoped ComplexConjugate ContDiff ENNReal
open Complex (I)
variable {N n : ℕ} {g : ℂ → ℝ} {c d ε : ℝ} {z y : ℂ}
lemma Dp_mono (h : c ≤ d) : Dp n d ⊆ Dp n c := fun z ⟨⟨a, b⟩, e, f⟩ => by
  --> ⊢ z ∈ Dp n c
  have := mul_le_mul_of_nonneg_right h (sqrt_nonneg n)
  --> this : c * √↑n ≤ d * √↑n
  refine ⟨⟨?_, ?_⟩, ?_, ?_⟩ <;> dsimp at * <;> linarith
lemma Dp_near (h : z ∈ Dp n d) (k : ‖z - y‖ ≤ √n) (l : d = c + 1) : y ∈ Dp n c := by
  subst l; obtain ⟨⟨a, b⟩, e, f⟩ := h
  --> a : (fun x => (c + 1) * √↑n) 0 ≤ co0 z;  b : (fun x => (c + 1) * √↑n) 1 ≤ co1 z
  --> e : co0 z ≤ (fun x => ↑n - (c + 1) * √↑n) 0;  f : co1 z ≤ (fun x => ↑n - (c + 1) * √↑n) 1
  obtain ⟨_, _⟩ := abs_le.1 (co0_lip z y); obtain ⟨_, _⟩ := abs_le.1 (co1_lip z y)
  --> left✝¹ : -‖z - y‖ ≤ co0 z - co0 y;  right✝¹ : co0 z - co0 y ≤ ‖z - y‖
  --> left✝ : -(0.7 * ‖z - y‖) ≤ co1 z - co1 y;  right✝ : co1 z - co1 y ≤ 0.7 * ‖z - y‖
  refine ⟨⟨?_, ?_⟩, ?_, ?_⟩ <;> dsimp at * <;> linarith
lemma sq_top : Tendsto (fun n : ℕ => √n) atTop atTop := tendsto_sqrt_atTop.comp tendsto_natCast_atTop_atTop
lemma far (i : Integrable g) (hε : 0 < ε) : ∀ᶠ n : ℕ in atTop, ∀ A z, MeasurableSet A → (∀ y ∈ A, ¬‖z - y‖ ≤ √n) → |pot A g z| ≤ ε := by
  let f (n : ℕ) := {z : ℂ | √n < ‖z‖}.indicator fun z => |g z|
  have j (n) : Integrable (f n) := i.abs.indicator (measurableSet_lt (by fun_prop) (by fun_prop))
  have := tendsto_integral_of_dominated_convergence (f := fun _ => 0) _ (fun n => (j n).1) i.abs.norm
    (fun n => .of_forall fun z => norm_indicator_le_norm_self _ _) (.of_forall fun z => tendsto_const_nhds.congr' <|
      (sq_top.eventually_ge_atTop ‖z‖).mono fun n h => by simp [f, h])
  --> this : Tendsto (fun n => ∫ (a : ℂ), f n a) atTop (𝓝 (∫ (a : ℂ), 0))
  filter_upwards [(this.const_mul rho).eventually_le_const (u := ε) (by simpa)] with n h A z m k
  --> n : ℕ;  h : rho * ∫ (a : ℂ), f n a ≤ ε;  A : Set ℂ;  z : ℂ;  m : MeasurableSet A
  --> k : ∀ y ∈ A, ¬‖z - y‖ ≤ √↑n
  grw [pot_abs, ← h, ← pot_le (j n) (fun _ _ => Set.indicator_nonneg (by simp) _) A z]
  --> ⊢ pot A (fun y => |g y|) z ≤ pot A (f n) z
  refine le_of_eq (congrArg _ (setIntegral_congr_fun m fun y h => ?_)); /-> y : ℂ;  h : y ∈ A  ⊢ (fun y => |g y|) (z - y) = f n (z - y) -/ simp [f, not_le.1 (k y h)]
lemma pot_compl (i : Integrable g) (z) : pot (Om n) g z - rho * ∫ y, g y = -pot (Om n)ᶜ g z := by
  rw [pot, pot, setIntegral_compl (Dp_ms ..) (i.comp_sub_left z), integral_sub_left_eq_self g volume]; /-> ⊢ (rho * ∫ (y : ℂ) in Om n, g (z - y)) - rho * ∫ (y : ℂ), g y = -(rho * ((∫ (x : ℂ), g x) - ∫ (x : ℂ) in Dp n 0, g (z - x) ∂volume)) -/ ring
lemma pot_bd (i : Integrable g) (A z) : |pot A g z| ≤ rho * ∫ y, |g y| := (pot_abs ..).trans (pot_le i.abs (by simp) _ _)
lemma deep (i : Integrable g) (hε : 0 < ε) : ∀ᶠ n in atTop, ∀ z ∈ Dp n 1, |pot (Om n) g z - rho * ∫ y, g y| ≤ ε := by
  filter_upwards [far i hε] with n h z k
  --> n : ℕ;  h : ∀ (A : Set ℂ) (z : ℂ), MeasurableSet A → (∀ y ∈ A, ¬‖z - y‖ ≤ √↑n) → |pot A g z| ≤ ε
  --> z : ℂ;  k : z ∈ Dp n 1
  rw [pot_compl i, abs_neg]; /-> ⊢ |pot (Om n)ᶜ g z| ≤ ε -/ exact h _ _ (Dp_ms ..).compl fun y a b => a (Dp_near k b (by simp))
lemma vol_le (h : 0 ≤ c) : rho * volume.real (Dp n c) ≤ (n:ℝ) ^ 2 := by
  rw [← vol_Om]; /-> ⊢ rho * volume.real (Dp n c) ≤ rho * volume.real (Om n) -/ exact mul_le_mul_of_nonneg_left (measureReal_mono (Dp_mono h) (Dp_cpt ..).measure_ne_top) rho_pos.le
lemma vol_ge (hε : 0 < ε) : ∀ᶠ n : ℕ in atTop, (n:ℝ) ^ 2 - rho * volume.real (Dp n 3) ≤ ε * n ^ 2 := by
  filter_upwards [sq_top.eventually_ge_atTop 6, (sq_top.const_mul_atTop hε).eventually_ge_atTop 12] with n a b
  --> n : ℕ;  a : 6 ≤ √↑n;  b : 12 ≤ ε * √↑n
  have := mul_self_sqrt n.cast_nonneg
  --> this : √↑n * √↑n = ↑n
  rw [Dp, vol_Bx _ _ fun _ => by dsimp; /-> x✝ : Fin 2  ⊢ 3 * √↑n ≤ ↑n - 3 * √↑n -/ nlinarith]
  --> ⊢ ↑n ^ 2 - (↑n - 3 * √↑n - 3 * √↑n) * (↑n - 3 * √↑n - 3 * √↑n) ≤ ε * ↑n ^ 2
  have : 12 * √n ≤ ε * n := by grw [b, mul_assoc, this]
  nlinarith [mul_le_mul_of_nonneg_right this n.cast_nonneg]
lemma int_bd {A : Set ℂ} (s : A ⊆ Om n) (h : ∀ z ∈ A, |g z| ≤ c) : |rho * ∫ z in A, g z| ≤ c * (rho * volume.real A) := by
  have := rho_pos
  --> this : 0 < rho
  grw [abs_mul, abs_of_pos this, ← norm_eq_abs, norm_setIntegral_le_of_norm_le_const ((measure_mono s).trans_lt (Dp_cpt ..).measure_lt_top) h]
  --> ⊢ rho * (c * volume.real A) ≤ c * (rho * volume.real A)
  linarith
lemma BB_lim (m : Measurable g) (i : Integrable g) (hε : 0 < ε) : ∀ᶠ n : ℕ in atTop,
    |BB (Dp n 3) (Om n) g - n ^ 2 * (rho * ∫ y, g y)| ≤ ε * n ^ 2 ∧ |BB (Om n) (Om n) g - n ^ 2 * (rho * ∫ y, g y)| ≤ ε * n ^ 2 := by
  obtain ⟨δ, p, q⟩ := exists_pos_mul_lt hε (1 + |rho * ∫ y, g y| + rho * ∫ y, |g y|)
  --> δ : ℝ;  p : 0 < δ;  q : (1 + |rho * ∫ (y : ℂ), g y| + rho * ∫ (y : ℂ), |g y|) * δ < ε
  filter_upwards [deep i p, vol_ge p] with n a b
  --> n : ℕ;  a : ∀ z ∈ Dp n 1, |pot (Om n) g z - rho * ∫ (y : ℂ), g y| ≤ δ
  --> b : ↑n ^ 2 - rho * volume.real (Dp n 3) ≤ δ * ↑n ^ 2
  have s : Dp n 3 ⊆ Om n := Dp_mono (by simp)
  have r := rho_pos
  --> r : 0 < rho
  have h1 := int_bd s fun z h => a z (Dp_mono (by simp) h)
  --> h1 : |rho * ∫ (z : ℂ) in Dp n 3, pot (Om n) g z - rho * ∫ (y : ℂ), g y| ≤ δ * (rho * volume.real (Dp n 3))
  have h2 := int_bd (A := Om n \ Dp n 3) (n := n) (fun _ h => h.1) fun z _ => pot_bd i (Om n) z
  --> h2 : |rho * ∫ (z : ℂ) in Om n \ Dp n 3, pot (Om n) g z| ≤ (rho * ∫ (y : ℂ), |g y|) * (rho * volume.real (Om n \ Dp n 3))
  have v := vol_le (n := n) (c := 3) (by simp)
  --> v : rho * volume.real (Dp n 3) ≤ ↑n ^ 2
  grw [integral_sub (Kr.int m i).pon (integrable_const _), v, setIntegral_const, smul_eq_mul] at h1
  --> h1 : |rho * ((∫ (a : ℂ) in Dp n 3, pot (Dp n 0) g a) - volume.real (Dp n 3) * (rho * ∫ (y : ℂ), g y))| ≤ δ * ↑n ^ 2
  grw [setIntegral_diff (Dp_ms ..) (Kr.int m i).pon s, measureReal_diff s (Dp_ms ..) (Dp_cpt ..).measure_ne_top, mul_sub, mul_sub, vol_Om, b] at h2
  --> h2 : |rho * ∫ (x : ℂ) in Dp n 0, pot (Dp n 0) g x ∂volume - rho * ∫ (x : ℂ) in Dp n 3, pot (Dp n 0) g x ∂volume| ≤ (rho * ∫ (y : ℂ), |g y|) * (δ * ↑n ^ 2)
  have h3 : |(rho * ∫ y, g y) * (n ^ 2 - rho * volume.real (Dp n 3))| ≤ |rho * ∫ y, g y| * (δ * n ^ 2) := by
    grw [abs_mul, abs_of_nonneg (sub_nonneg.2 v), b]
  have := mul_le_mul_of_nonneg_right q.le (sq_nonneg (n:ℝ))
  --> this : (1 + |rho * ∫ (y : ℂ), g y| + rho * ∫ (y : ℂ), |g y|) * δ * ↑n ^ 2 ≤ ε * ↑n ^ 2
  rw [abs_le] at h1 h2 h3; simp only [abs_le, BB]
  --> h1 : -(δ * ↑n ^ 2) ≤ … ∧ rho * ((∫ (a : ℂ) in Dp n 3, pot (Dp n 0) g a) - volume.real (Dp n 3) * (rho * ∫ (y : ℂ), g y)) ≤ δ * ↑n ^ 2
  --> h2 : -((rho * ∫ (y : ℂ), |g y|) * (δ * ↑n ^ 2)) ≤ … ∧ rho * ∫ (x : ℂ) in Dp n 0, pot (Dp n 0) g x ∂volume - rho * ∫ (x : ℂ) in Dp n 3, pot (Dp n 0) g x ∂volume ≤ …
  --> h3 : -(|rho * ∫ (y : ℂ), g y| * (δ * ↑n ^ 2)) ≤ … ∧ (rho * ∫ (y : ℂ), g y) * (↑n ^ 2 - rho * volume.real (Dp n 3)) ≤ …
  --> ⊢ (-(ε * ↑n ^ 2) ≤ (rho * ∫ (z : ℂ) in Dp n 3, pot (Om n) g z) - ↑n ^ 2 * (rho * ∫ (y : ℂ), g y) ∧ (rho * ∫ (z : ℂ) in Dp n 3, pot (Om n) g z) - ↑n ^ 2 * (rho * ∫ (y : ℂ), g y) ≤ ε * ↑n ^ 2) ∧ -(ε * ↑n ^ 2) ≤ (rho * ∫ (z : ℂ) in Om n, pot (Om n) g z) - ↑n ^ 2 * (rho * ∫ (y : ℂ), g y) ∧ (rho * ∫ (z : ℂ) in Om n, pot (Om n) g z) - ↑n ^ 2 * (rho * ∫ (y : ℂ), g y) ≤ ε * ↑n ^ 2
  refine ⟨⟨?_, ?_⟩, ?_, ?_⟩ <;> linarith [h1.1, h1.2, h2.1, h2.2, h3.1, h3.2]
def WW (n : ℕ) (x : Cf (n ^ 2)) : ℝ := 2 * cou n x + 7 * n ^ 2
@[fun_prop] lemma WW_li (n) : LI (WW n) := by unfold WW; /-> ⊢ LI fun x => 2 * cou n x + 7 * ↑n ^ 2 -/ fun_prop
def wt (z : ℂ) : ℝ := vv 20 z ^ 3
lemma wt_pos (z) : 0 < wt z := pow_pos (vv_pos (by simp) _) _
lemma wt_le (z) : wt z ≤ 1 := pow_le_one₀ (vv_nn ..) ((vv_le (by simp) _).trans (by norm_num))
@[fun_prop] lemma wt_ct : Continuous wt := (vv_sm (by simp)).continuous.pow 3
lemma W_ge {x : Cf (n ^ 2)} (h : Function.Injective x) : (n:ℝ) ^ 2 ≤ WW n x ∧ QQ n (vv 1) x + n ^ 2 ≤ WW n x ∧ ps wt x ≤ 2 * WW n x := by
  have := cou_lb one_pos n x; push_cast at this
  --> this : ps (vd 0 1) x + QQ n (vv 1) x ≤ 2 * cou n x + ↑n ^ 2 / 1 + 5 * 1 * ↑n ^ 2
  have := (vv_gk one_pos).Q_nn n x; have := ps_nn one_pos h
  --> this✝ : 0 ≤ QQ n (vv 1) x;  this : 0 ≤ ps (vd 0 1) x
  have : ps wt x ≤ 2 * ps (vd 0 1) x := by
    rw [ps, ps, ← os_mul]; refine os_le fun i j k => le_trans ?_ (v3_le one_pos (inj_ne h k))
    --> i j : Fin (n ^ 2);  k : i ≠ j  ⊢ wt (x i - x j) ≤ 1 ^ 2 * vv 1 (x i - x j) ^ 3
    rw [one_pow, one_mul]; /-> ⊢ wt (x i - x j) ≤ vv 1 (x i - x j) ^ 3 -/ exact pow_le_pow_left₀ (vv_nn ..) (vv_anti (by simp) (by simp) (by simp)) _
  unfold WW; /-> ⊢ ↑n ^ 2 ≤ 2 * cou n x + 7 * ↑n ^ 2 ∧ QQ n (vv 1) x + ↑n ^ 2 ≤ 2 * cou n x + 7 * ↑n ^ 2 ∧ ps wt x ≤ 2 * (2 * cou n x + 7 * ↑n ^ 2) -/ refine ⟨?_, ?_, ?_⟩ <;> linarith [sq_nonneg (n:ℝ)]
lemma W_nn {x : Cf (n ^ 2)} (h : Function.Injective x) : 0 ≤ WW n x := (sq_nonneg _).trans (W_ge h).1
/-- negligible against the Coulomb energy -/
def Ng (f : ∀ n, Cf (n ^ 2) → ℝ) : Prop := ∀ ε > 0, ∀ᶠ n in atTop, ∀ x, Function.Injective x → f n x ≤ ε * WW n x
lemma Ng.mk {f} (C : ℝ) (h : ∀ ε > 0, ε ≤ 1 → ∀ᶠ n in atTop, ∀ x, Function.Injective x → f n x ≤ C * ε * WW n x) : Ng f := fun ε hε => by
  --> ⊢ ∀ᶠ (n : ℕ) in atTop, ∀ (x : Fin (n ^ 2) → ℂ), Function.Injective x → f n x ≤ ε * WW n x
  obtain ⟨δ, p, q⟩ := exists_pos_mul_lt hε |C|
  --> δ : ℝ;  p : 0 < δ;  q : |C| * δ < ε
  filter_upwards [h _ (lt_min p one_pos) (by simp)] with n h x k
  --> n : ℕ;  h : ∀ (x : Fin (n ^ 2) → ℂ), Function.Injective x → f n x ≤ C * min δ 1 * WW n x
  --> x : Fin (n ^ 2) → ℂ;  k : Function.Injective x
  have := W_nn k; /-> this : 0 ≤ WW n x -/ grw [h x k, le_abs_self C, min_le_left, q]
open Classical in def out (n : ℕ) (z : ℂ) : ℝ := if z ∈ Dp n 2 then 0 else 1
lemma ng_out : Ng fun n x => ∑ i, out n (x i) := .mk 3 fun s p s1 => by
  --> ⊢ ∀ᶠ (n : ℕ) in atTop, ∀ (x : Fin (n ^ 2) → ℂ), Function.Injective x → ∑ i, out n (x i) ≤ 3 * s * WW n x
  have r := rho_pos
  --> r : 0 < rho
  obtain ⟨e, e1, he⟩ : ∃ e, 1 < e ∧ rho * (2 * π * (e - 1)) = 1 / s ^ 2 :=
    ⟨1 + 1 / (2 * π * rho * s ^ 2), lt_add_of_pos_right _ (by positivity), by field_simp; /-> ⊢ rho * 2 * π * s ^ 2 + 1 - rho * 2 * π * s ^ 2 = 1 -/ ring⟩
  have i := vd_int zero_le_one e1
  --> i : Integrable (vd 1 e) volume ∧ ∫ (z : ℂ), vd 1 e z = 2 * π * (e - 1)
  have u := pot_le i.1 fun z _ => sub_nonneg.2 (vv_anti zero_le_one e1.le (.inr one_pos))
  --> u : ∀ (A : Set ℂ) (z : ℂ), pot A (vd 1 e) z ≤ rho * ∫ (y : ℂ), vd 1 e y
  filter_upwards [far i.1 one_pos, BB_lim (vd_ms _ _) i.1 one_pos] with n a b x h
  --> n : ℕ
  --> a : ∀ (A : Set ℂ) (z : ℂ), MeasurableSet A → (∀ y ∈ A, ¬‖z - y‖ ≤ √↑n) → |pot A (vd 1 e) z| ≤ 1
  --> b : |BB (Dp n 3) (Om n) (vd 1 e) - ↑n ^ 2 * (rho * ∫ (y : ℂ), vd 1 e y)| ≤ 1 * ↑n ^ 2 ∧ |BB (Om n) (Om n) (vd 1 e) - ↑n ^ 2 * (rho * ∫ (y : ℂ), vd 1 e y)| ≤ 1 * ↑n ^ 2
  --> x : Fin (n ^ 2) → ℂ;  h : Function.Injective x
  rw [i.2, he] at u b
  --> u : ∀ (A : Set ℂ) (z : ℂ), pot A (vd 1 e) z ≤ 1 / s ^ 2
  --> b : |BB (Dp n 3) (Om n) (vd 1 e) - ↑n ^ 2 * (1 / s ^ 2)| ≤ 1 * ↑n ^ 2 ∧ |BB (Om n) (Om n) (vd 1 e) - ↑n ^ 2 * (1 / s ^ 2)| ≤ 1 * ↑n ^ 2
  have f := (vd_gk one_pos e1).full n 3 x (fun _ => 1) (-1) s
  --> f : 0 ≤ ∑ i, ∑ j, 1 * 1 * vd 1 e (x i - x j) + 2 * -1 * ∑ i, 1 * pot (Om n) (vd 1 e) (x i) + 2 * s * ∑ i, 1 * pot (Dp n 3) (vd 1 e) (x i) + (-1) ^ 2 * BB (Om n) (Om n) (vd 1 e) + 2 * -1 * s * BB (Dp n 3) (Om n) (vd 1 e) + s ^ 2 * BB (Dp n 3) (Dp n 3) (vd 1 e)
  have h1 (z) : pot (Dp n 3) (vd 1 e) z ≤ 1 / s ^ 2 + 1 - 1 / s ^ 2 * out n z := by
    unfold out; split_ifs with k; /-> k : z ∈ Dp n 2  ⊢ pot (Dp n 3) (vd 1 e) z ≤ 1 / s ^ 2 + 1 - 1 / s ^ 2 * 0 -/ linarith [u (Dp n 3) z]
    --> k : z ∉ Dp n 2  ⊢ pot (Dp n 3) (vd 1 e) z ≤ 1 / s ^ 2 + 1 - 1 / s ^ 2 * 1
    linarith [le_of_abs_le (a _ z (Dp_ms n 3) fun y a b => k (Dp_near a (by rwa [norm_sub_rev]) (by norm_num)))]
  have h2 : BB (Dp n 3) (Dp n 3) (vd 1 e) ≤ n ^ 2 * (1 / s ^ 2) := by
    grw [BB, integral_mono (vd_gk one_pos e1).kr.pon (integrable_const _) (u _), setIntegral_const, smul_eq_mul, ← mul_assoc, vol_le (by simp)]
  simp only [one_mul] at f
  --> f : 0 ≤ ∑ x_1, ∑ x_2, vd 1 e (x x_1 - x x_2) + 2 * -1 * ∑ x_1, pot (Om n) (vd 1 e) (x x_1) + 2 * s * ∑ x_1, pot (Dp n 3) (vd 1 e) (x x_1) + … + … + …
  grw [h2, sum_le_sum fun i _ => h1 (x i), sum_sub_distrib, ← mul_sum, sum_const, card_fin, nsmul_eq_mul] at f
  --> f : 0 ≤ … + 2 * s * (↑(n ^ 2) * (1 / s ^ 2 + 1) - 1 / s ^ 2 * ∑ i, out n (x i)) + … + … + s ^ 2 * (↑n ^ 2 * (1 / s ^ 2))
  have q := QQ_vd (n := n) zero_le_one (one_pos.trans e1).le x
  --> q : QQ n (vd 1 e) x = QQ n (vv 1) x - QQ n (vv e) x
  have q2 := (vv_gk (one_pos.trans e1)).Q_nn n x
  --> q2 : 0 ≤ QQ n (vv e) x
  have b := mul_le_mul_of_nonneg_left (abs_le.1 b.1).1 p.le
  --> b : s * -(1 * ↑n ^ 2) ≤ s * (BB (Dp n 3) (Om n) (vd 1 e) - ↑n ^ 2 * (1 / s ^ 2))
  rw [QQ] at q; push_cast at f
  --> q : ∑ i, ∑ j, vd 1 e (x i - x j) - 2 * ∑ i, pot (Om n) (vd 1 e) (x i) + BB (Om n) (Om n) (vd 1 e) = QQ n (vv 1) x - QQ n (vv e) x
  --> f : 0 ≤ … + 2 * s * (↑n ^ 2 * (1 / s ^ 2 + 1) - 1 / s ^ 2 * ∑ i, out n (x i)) + … + … + s ^ 2 * (↑n ^ 2 * (1 / s ^ 2))
  have : s * (1 / s ^ 2) * ∑ i, out n (x i) ≤ 3 * WW n x := by
    have : s ^ 2 * (n ^ 2 * (1 / s ^ 2)) = n ^ 2 := by field_simp
    linarith [(W_ge h).1, (W_ge h).2.1, W_nn h, mul_le_mul_of_nonneg_right s1 (sq_nonneg (n:ℝ))]
  field_simp at this; /-> this : ∑ i, out n (x i) ≤ s * 3 * WW n x -/ linarith
lemma ng_pot (i : Integrable g) : Ng fun n x => ∑ i, |pot (Om n) g (x i) - rho * ∫ y, g y| := .mk (1 + rho * ∫ y, |g y|) fun ε p _ => by
  --> ⊢ ∀ᶠ (n : ℕ) in atTop, ∀ (x : Fin (n ^ 2) → ℂ), Function.Injective x → ∑ i, |pot (Om n) g (x i) - rho * ∫ (y : ℂ), g y| ≤ (1 + rho * ∫ (y : ℂ), |g y|) * ε * WW n x
  filter_upwards [deep i p, ng_out ε p] with n a b x h
  --> n : ℕ;  a : ∀ z ∈ Dp n 1, |pot (Om n) g z - rho * ∫ (y : ℂ), g y| ≤ ε
  --> b : ∀ (x : Fin (n ^ 2) → ℂ), Function.Injective x → ∑ i, out n (x i) ≤ ε * WW n x
  --> x : Fin (n ^ 2) → ℂ;  h : Function.Injective x
  have this (z) : |pot (Om n) g z - rho * ∫ y, g y| ≤ ε + (rho * ∫ y, |g y|) * out n z := by
    unfold out; split_ifs with k; /-> k : z ∈ Dp n 2  ⊢ |pot (Om n) g z - rho * ∫ (y : ℂ), g y| ≤ ε + (rho * ∫ (y : ℂ), |g y|) * 0 -/ linarith [a z (Dp_mono (by simp) k)]
    --> k : z ∉ Dp n 2  ⊢ |pot (Om n) g z - rho * ∫ (y : ℂ), g y| ≤ ε + (rho * ∫ (y : ℂ), |g y|) * 1
    grw [pot_compl i, abs_neg, pot_bd i]; /-> ⊢ rho * ∫ (y : ℂ), |g y| ≤ ε + (rho * ∫ (y : ℂ), |g y|) * 1 -/ linarith
  have r := rho_pos
  --> r : 0 < rho
  grw [sum_le_sum fun i _ => this (x i), sum_add_distrib, ← mul_sum, b x h]
  --> ⊢ ∑ x, ε + (rho * ∫ (y : ℂ), |g y|) * (ε * WW n x) ≤ (1 + rho * ∫ (y : ℂ), |g y|) * ε * WW n x
  simp; grw [(W_ge h).1]; /-> ⊢ WW n x * ε + (rho * ∫ (y : ℂ), |g y|) * (ε * WW n x) ≤ (1 + rho * ∫ (y : ℂ), |g y|) * ε * WW n x -/ linarith
lemma ng_pot' (i : Integrable g) : Ng fun n x => |∑ i, pot (Om n) g (x i) - n ^ 2 * (rho * ∫ y, g y)| := fun ε p => by
  --> ⊢ ∀ᶠ (n : ℕ) in atTop, ∀ (x : Fin (n ^ 2) → ℂ), Function.Injective x → (fun n x => |∑ i, pot (Om n) g (x i) - ↑n ^ 2 * (rho * ∫ (y : ℂ), g y)|) n x ≤ ε * WW n x
  filter_upwards [ng_pot i ε p] with n a x h
  --> n : ℕ
  --> a : ∀ (x : Fin (n ^ 2) → ℂ), Function.Injective x → ∑ i, |pot (Om n) g (x i) - rho * ∫ (y : ℂ), g y| ≤ ε * WW n x
  --> x : Fin (n ^ 2) → ℂ;  h : Function.Injective x
  --> ⊢ |∑ i, pot (Om n) g (x i) - ↑n ^ 2 * (rho * ∫ (y : ℂ), g y)| ≤ ε * WW n x
  simpa using (abs_sum_le_sum_abs ..).trans (a x h)
lemma ng_mean (hc : 0 < c) {C : ℝ} (hC : 0 ≤ C) (w : ∀ n, Cf (n ^ 2) → Fin (n ^ 2) → ℝ) (hw : ∀ n x i, |w n x i| ≤ C) (s : ℝ) :
    Ng fun n x => rho * (π / c) * (2 * s * ∑ i, w n x i - s ^ 2 * n ^ 2) - ∑ i, ∑ j, w n x i * w n x j * ga c (x i - x j) :=
  .mk (2 * |s| * C + s ^ 2) fun ε p _ => by
  --> ⊢ ∀ᶠ (n : ℕ) in atTop, ∀ (x : Fin (n ^ 2) → ℂ), Function.Injective x → rho * (π / c) * (2 * s * ∑ i, w n x i - s ^ 2 * ↑n ^ 2) - ∑ i, ∑ j, w n x i * w n x j * ga c (x i - x j) ≤ (2 * |s| * C + s ^ 2) * ε * WW n x
  have i := ga_int hc
  --> i : Integrable (ga c) volume ∧ ∫ (z : ℂ), ga c z = π / c
  filter_upwards [ng_pot i.1 ε p, BB_lim (ga_ct c).measurable i.1 p] with n a b x h
  --> n : ℕ
  --> a : ∀ (x : Fin (n ^ 2) → ℂ), Function.Injective x → ∑ i, |pot (Om n) (ga c) (x i) - rho * ∫ (y : ℂ), ga c y| ≤ ε * WW n x
  --> b : |BB (Dp n 3) (Om n) (ga c) - ↑n ^ 2 * (rho * ∫ (y : ℂ), ga c y)| ≤ ε * ↑n ^ 2 ∧ |BB (Om n) (Om n) (ga c) - ↑n ^ 2 * (rho * ∫ (y : ℂ), ga c y)| ≤ ε * ↑n ^ 2
  --> x : Fin (n ^ 2) → ℂ;  h : Function.Injective x
  have f := (ga_gk hc).full n 0 x (w n x) (-s) 0
  --> f : 0 ≤ ∑ i, ∑ j, w n x i * w n x j * ga c (x i - x j) + 2 * -s * ∑ i, w n x i * pot (Om n) (ga c) (x i) + 2 * 0 * ∑ i, w n x i * pot (Dp n 0) (ga c) (x i) + (-s) ^ 2 * BB (Om n) (Om n) (ga c) + 2 * -s * 0 * BB (Dp n 0) (Om n) (ga c) + 0 ^ 2 * BB (Dp n 0) (Dp n 0) (ga c)
  rw [← i.2]; generalize rho * ∫ y, ga c y = J at *
  --> J : ℝ
  --> a : ∀ (x : Fin (n ^ 2) → ℂ), Function.Injective x → ∑ i, |pot (Om n) (ga c) (x i) - J| ≤ ε * WW n x
  --> b : |BB (Dp n 3) (Om n) (ga c) - ↑n ^ 2 * J| ≤ ε * ↑n ^ 2 ∧ |BB (Om n) (Om n) (ga c) - ↑n ^ 2 * J| ≤ ε * ↑n ^ 2
  --> ⊢ J * … - … ≤ (2 * |s| * C + s ^ 2) * ε * WW n x
  have : ∑ i, (s * J * w n x i - s * (w n x i * pot (Om n) (ga c) (x i))) ≤ |s| * C * (ε * WW n x) := by
    grw [← a x h, mul_sum]; refine sum_le_sum fun i _ => ?_
    --> i : Fin (n ^ 2);  x✝ : i ∈ univ
    --> ⊢ s * J * w n x i - s * (w n x i * pot (Om n) (ga c) (x i)) ≤ |s| * C * |pot (Om n) (ga c) (x i) - J|
    grw [← hw n x i, ← abs_mul, ← abs_mul, ← neg_le_abs]; /-> ⊢ s * J * w n x i - s * (w n x i * pot (Om n) (ga c) (x i)) ≤ -(s * w n x i * (pot (Om n) (ga c) (x i) - J)) -/ linarith
  rw [sum_sub_distrib, ← mul_sum, ← mul_sum] at this
  --> this : s * J * ∑ i, w n x i - s * ∑ i, w n x i * pot (Om n) (ga c) (x i) ≤ |s| * C * (ε * WW n x)
  have b := (le_of_abs_le b.2).trans (mul_le_mul_of_nonneg_left (W_ge h).1 p.le)
  --> b : BB (Om n) (Om n) (ga c) - ↑n ^ 2 * J ≤ ε * WW n x
  linarith [mul_le_mul_of_nonneg_left b (sq_nonneg s)]
structure Wgt (o : ℕ → ℂ → ℝ) : Prop where
  sm : ∀ n, ContDiff ℝ ∞ (o n)
  nn : ∀ n z, 0 ≤ o n z
  le : ∀ n z, o n z ≤ 1
  one : ∀ᶠ n in atTop, ∀ z, 1 - o n z ≤ out n z
  gr : ∀ ε > 0, ∀ᶠ n in atTop, ∀ z, ‖fderiv ℝ (o n) z‖ ≤ ε
lemma Wgt.ng {o} (w : Wgt o) : Ng fun n x => os fun i j => |o n (x i) - o n (x j)| * wt (x i - x j) := .mk 98 fun ε p e1 => by
  --> ⊢ ∀ᶠ (n : ℕ) in atTop, ∀ (x : Fin (n ^ 2) → ℂ), Function.Injective x → (os fun i j => |o n (x i) - o n (x j)| * wt (x i - x j)) ≤ 98 * ε * WW n x
  filter_upwards [w.gr (ε ^ 2) (by positivity)] with n a x h
  --> n : ℕ;  a : ∀ (z : ℂ), ‖fderiv ℝ (o n) z‖ ≤ ε ^ 2;  x : Fin (n ^ 2) → ℂ;  h : Function.Injective x
  have q : 0 < ε⁻¹ := by positivity
  have this (z y) (k : z - y ≠ 0) : |o n z - o n y| * wt (z - y) ≤ ε * wt (z - y) + 16 * ε ^ 2 * vd 0 ε⁻¹ (z - y) := by
    have l := convex_univ.norm_image_sub_le_of_norm_fderiv_le (fun z _ => smd (w.sm n) z) (fun z _ => a z) (Set.mem_univ y) (Set.mem_univ z)
    --> l : ‖o n z - o n y‖ ≤ ε ^ 2 * ‖z - y‖
    have m : |o n z - o n y| ≤ 1 := abs_sub_le_of_nonneg_of_le (w.nn ..) (w.le ..) (w.nn ..) (w.le ..)
    generalize z - y = u at *
    --> u : ℂ;  k : u ≠ 0;  l : ‖o n z - o n y‖ ≤ ε ^ 2 * ‖u‖
    --> ⊢ |o n z - o n y| * wt u ≤ ε * wt u + 16 * ε ^ 2 * vd 0 ε⁻¹ u
    have := wt_pos u; have := vd_nn q u k
    --> this✝ : 0 < wt u;  this : 0 ≤ vd 0 ε⁻¹ u
    rcases le_total ‖u‖ ε⁻¹ with b | b
    --> b : ‖u‖ ≤ ε⁻¹
    · refine le_add_of_le_of_nonneg ?_ (by positivity)
      --> ⊢ |o n z - o n y| * wt u ≤ ε * wt u
      grw [← norm_eq_abs, l, b]; apply le_of_eq; /-> ⊢ ε ^ 2 * ε⁻¹ * wt u = ε * wt u -/ field_simp
    --> b : ε⁻¹ ≤ ‖u‖
    refine le_add_of_nonneg_of_le (by positivity) ?_
    --> ⊢ |o n z - o n y| * wt u ≤ 16 * ε ^ 2 * vd 0 ε⁻¹ u
    have : vv 20 u ≤ 2 * vv ε⁻¹ u := by
      grw [vv_anti le_rfl (by simp : (0:ℝ) ≤ 20) (.inl k), ← vv_anti q.le b (.inl k), vv0, vv, ns_eq]
      --> ⊢ ‖u‖⁻¹ ≤ 2 * (√(‖u‖ ^ 2 + ‖u‖ ^ 2))⁻¹
      field_simp; rw [sqrt_le_left (by positivity)]; /-> ⊢ ‖u‖ ^ 2 * (1 + 1) ≤ (‖u‖ * 2) ^ 2 -/ nlinarith [sq_nonneg ‖u‖]
    grw [m, wt, pow_le_pow_left₀ (vv_nn ..) this]
    --> ⊢ 1 * (2 * vv ε⁻¹ u) ^ 3 ≤ 16 * ε ^ 2 * vd 0 ε⁻¹ u
    have := v3_le q k; rw [inv_pow, inv_mul_le_iff₀ (by positivity)] at this; /-> this : vv ε⁻¹ u ^ 3 ≤ ε ^ 2 * (2 * vd 0 ε⁻¹ u) -/ linarith
  grw [os_le fun i j k => this _ _ (inj_ne h k), os_add, os_mul, os_mul]
  --> ⊢ ((ε * os fun i j => wt (x i - x j)) + 16 * ε ^ 2 * os fun i j => vd 0 ε⁻¹ (x i - x j)) ≤ 98 * ε * WW n x
  have c := cou_lb q n x; have c2 := (vv_gk q).Q_nn n x
  --> c : ps (vd 0 ε⁻¹) x + QQ n (vv ε⁻¹) x ≤ 2 * cou n x + ↑(n ^ 2) / ε⁻¹ + 5 * ε⁻¹ * ↑(n ^ 2)
  --> c2 : 0 ≤ QQ n (vv ε⁻¹) x
  have q1 : 1 ≤ ε⁻¹ := (one_le_inv₀ p).2 e1
  have : ps (vd 0 ε⁻¹) x ≤ 6 * ε⁻¹ * WW n x := by
    push_cast at c; rw [div_inv_eq_mul] at c
    --> c : ps (vd 0 ε⁻¹) x + QQ n (vv ε⁻¹) x ≤ 2 * cou n x + ↑n ^ 2 * ε + 5 * ε⁻¹ * ↑n ^ 2
    linarith [show WW n x = 2 * cou n x + 7 * n ^ 2 from rfl, mul_le_mul_of_nonneg_left (W_ge h).1 q.le,
      mul_le_mul_of_nonneg_left q1 (W_nn h), mul_le_mul_of_nonneg_left e1 (sq_nonneg (n:ℝ)), sq_nonneg (n:ℝ)]
  change ε * ps wt x + _ * ps _ x ≤ _
  --> ⊢ ε * ps wt x + 16 * ε ^ 2 * ps (vd 0 ε⁻¹) x ≤ 98 * ε * WW n x
  grw [this, (W_ge h).2.2]; apply le_of_eq; field_simp; /-> ⊢ WW n x * (2 + 16 * 6) = WW n x * 98 -/ ring
lemma hd_circ (u : ℝ) : HasDerivAt (fun u => arcsin u + u * √(1 - u ^ 2)) (2 * √(1 - u ^ 2)) u := by
  have c : Continuous fun u : ℝ => 2 * √(1 - u ^ 2) := by fun_prop
  have k (u : ℝ) (h : u ∉ ({-1, 1} : Set ℝ)) : HasDerivAt (fun u => arcsin u + u * √(1 - u ^ 2)) (2 * √(1 - u ^ 2)) u := by
    simp at h
    --> h : ¬u = -1 ∧ ¬u = 1
    have n : 1 - u ^ 2 ≠ 0 := by rw [sub_ne_zero, ne_comm]; /-> ⊢ u ^ 2 ≠ 1 -/ simp [h]
    refine ((hasDerivAt_arcsin h.1 h.2).add ((hasDerivAt_id' u).mul (((hasDerivAt_pow 2 u).const_sub 1).sqrt n))).congr_deriv ?_
    --> ⊢ 1 / √(1 - u ^ 2) + (1 * √(1 - u ^ 2) + u * (-(↑2 * u ^ (2 - 1)) / (2 * √(1 - u ^ 2)))) = 2 * √(1 - u ^ 2)
    rcases le_or_gt (1 - u ^ 2) 0 with p | p; /-> p : 1 - u ^ 2 ≤ 0 -/ simp [sqrt_eq_zero_of_nonpos p]
    --> p : 0 < 1 - u ^ 2
    field_simp; rw [sq_sqrt p.le]; simp; /-> ⊢ 2 + ((1 - u ^ 2) * 2 + -(u * 2 * u)) = (1 - u ^ 2) * 2 ^ 2 -/ ring
  refine (c.integral_hasStrictDerivAt 0 u).hasDerivAt.congr_of_eventuallyEq (.of_forall fun v => ?_)
  --> v : ℝ  ⊢ (fun u => arcsin u + u * √(1 - u ^ 2)) v = (fun u => ∫ (x : ℝ) in 0..u, 2 * √(1 - x ^ 2)) v
  beta_reduce
  --> ⊢ arcsin v + v * √(1 - v ^ 2) = ∫ (x : ℝ) in 0..v, 2 * √(1 - x ^ 2)
  rw [integral_eq_of_hasDerivAt_off_countable _ _ (s := {-1, 1}) (by simp) (by fun_prop) (fun u h => k u h.2) (c.intervalIntegrable ..)]; /-> ⊢ arcsin v + v * √(1 - v ^ 2) = arcsin v + v * √(1 - v ^ 2) - (arcsin 0 + 0 * √(1 - 0 ^ 2)) -/ simp
@[fun_prop] lemma chi_ms : Measurable chi := .ite (measurableSet_lt (by fun_prop) (by fun_prop)) (by fun_prop) (by fun_prop)
lemma chi_int : Integrable chi ∧ ∫ z, chi z = 4 * π := by
  have : ∫ z, chi z = 4 * π := by
    rw [show chi = (Metric.ball 0 2).indicator 1 by ext; simp [chi, Set.indicator], integral_indicator_one measurableSet_ball]
    --> ⊢ volume.real (Metric.ball 0 2) = 4 * π
    norm_num [Measure.real]
  exact ⟨.of_integral_ne_zero (by rw [this]; positivity), this⟩
lemma chi_nn (z) : 0 ≤ chi z := by unfold chi; /-> ⊢ 0 ≤ if ‖z‖ < 2 then 1 else 0 -/ positivity
lemma chi2 (a b : ℂ) : Integrable fun y => chi (a - y) * chi (b - y) :=
  (chi_int.1.comp_sub_left a).mul_bdd (c := 1) (Measurable.aestronglyMeasurable (by fun_prop)) (.of_forall fun _ => by unfold chi; /-> ⊢ ‖if ‖b - x✝‖ < 2 then 1 else 0‖ ≤ 1 -/ split_ifs <;> simp)
lemma lens0 {r : ℝ} (p : 0 ≤ r) : ∫ y, chi ((r / 2 : ℝ) - y) * chi (-(r / 2 : ℝ) - y) = 8 * (π / 2 - arcsin (r / 4) - r / 4 * √(1 - (r / 4) ^ 2)) := by
  have m := Complex.volume_preserving_equiv_real_prod.symm
  --> m : MeasurePreserving (⇑Complex.measurableEquivRealProd.symm) volume volume
  rw [← m.integral_comp']
  --> ⊢ ∫ (x : ℝ × ℝ), chi (↑(r / 2) - Complex.measurableEquivRealProd.symm x) * chi (-↑(r / 2) - Complex.measurableEquivRealProd.symm x) ∂volume = …
  refine (integral_prod _ (m.integrable_comp_of_integrable (chi2 _ _))).trans ?_
  --> ⊢ ∫ (x : ℝ) (y : ℝ), ((fun y => chi (↑(r / 2) - y) * chi (-↑(r / 2) - y)) ∘ ⇑…) (x, y) = …
  trans ∫ x : ℝ, 2 * (2 * √(1 - (|x| / 2 + r / 4) ^ 2))
  --> ⊢ … = ∫ (x : ℝ), 2 * (2 * √(1 - (|x| / 2 + r / 4) ^ 2))
  · congr 1; ext x
    --> x : ℝ  ⊢ ∫ (y : ℝ), … = …
    have e : 2 * √(1 - (|x| / 2 + r / 4) ^ 2) = √(2 ^ 2 * (1 - (|x| / 2 + r / 4) ^ 2)) := by simp
    rw [e]; set s := √(2 ^ 2 * (1 - (|x| / 2 + r / 4) ^ 2))
    --> ⊢ ∫ (y : ℝ), ((fun y => chi (↑(r / 2) - y) * chi (-↑(r / 2) - y)) ∘ ⇑Complex.measurableEquivRealProd.symm) (x, y) = 2 * s
    trans ∫ y, (Metric.ball (0:ℝ) s).indicator 1 y
    swap; /-> ⊢ ∫ (y : ℝ), (Metric.ball 0 s).indicator 1 y = 2 * s -/ rw [integral_indicator_one measurableSet_ball, volume_real_ball (sqrt_nonneg _)]
    --> ⊢ … = ∫ (y : ℝ), (Metric.ball 0 s).indicator 1 y
    congr 1; ext y
    --> y : ℝ  ⊢ … = (Metric.ball 0 s).indicator 1 y
    have this (z : ℂ) : ‖z‖ < 2 ↔ ns z < 2 ^ 2 := by rw [ns_eq, sq_lt_sq₀] <;> simp
    simp only [Function.comp, chi, ite_zero_mul_ite_zero, Set.indicator, mem_ball_zero_iff, s, lt_sqrt (norm_nonneg _), this, mul_one]
    --> ⊢ (if ns (↑(r / 2) - … (x, y)) < 2 ^ 2 ∧ ns (-↑(r / 2) - Complex.measurableEquivRealProd.symm (x, y)) < 2 ^ 2 then 1 else 0) = if ‖y‖ ^ 2 < 2 ^ 2 * (1 - (|x| / 2 + r / 4) ^ 2) then 1 y else 0
    congr 1; simp [ns]
    --> ⊢ (r / 2 - x) ^ 2 + y ^ 2 < 2 ^ 2 ∧ (-(r / 2) - x) ^ 2 + y ^ 2 < 2 ^ 2 ↔ y ^ 2 < 2 ^ 2 * (1 - (|x| / 2 + r / 4) ^ 2)
    rcases abs_cases x with ⟨a, b⟩ | ⟨a, b⟩ <;> rw [a] <;> exact ⟨fun h => by linarith [h.1, h.2], fun h => ⟨by nlinarith, by nlinarith⟩⟩
  --> ⊢ ∫ (x : ℝ), 2 * (2 * √(1 - (|x| / 2 + r / 4) ^ 2)) = 8 * (π / 2 - arcsin (r / 4) - r / 4 * √(1 - (r / 4) ^ 2))
  rw [integral_const_mul, integral_comp_abs (f := fun x => 2 * √(1 - (x / 2 + r / 4) ^ 2)),
    setIntegral_eq_of_subset_of_forall_diff_eq_zero measurableSet_Ioi (Set.Ioc_subset_Ioi_self (a := 2)),
    ← intervalIntegral.integral_of_le (by simp), intervalIntegral.integral_comp_div_add (fun u => 2 * √(1 - u ^ 2)) two_ne_zero,
    intervalIntegral.integral_eq_sub_of_hasDerivAt (fun u _ => hd_circ u) (Continuous.intervalIntegrable (by fun_prop) ..),
    arcsin_of_one_le (by linarith), sqrt_eq_zero_of_nonpos (by nlinarith)]
  --> ⊢ 2 * (2 * 2 • (π / 2 + (2 / 2 + r / 4) * 0 - (arcsin (0 / 2 + r / 4) + (0 / 2 + r / 4) * √(1 - (0 / 2 + r / 4) ^ 2)))) = …
  · simp; /-> ⊢ 2 * (2 * (2 * (π / 2 - (arcsin (r / 4) + r / 4 * √(1 - (r / 4) ^ 2))))) = … -/ ring
  --> ⊢ ∀ x ∈ Set.Ioi 0 \ Set.Ioc 0 2, 2 * √(1 - (x / 2 + r / 4) ^ 2) = 0
  rintro x ⟨a, b⟩; have : 2 < x := not_le.1 fun h => b ⟨a, h⟩
  --> x : ℝ;  a : x ∈ Set.Ioi 0;  b : x ∉ Set.Ioc 0 2
  rw [sqrt_eq_zero_of_nonpos (by nlinarith), mul_zero]
lemma lens (a b : ℂ) : rho * ∫ y, chi (a - y) * chi (b - y) = Kf (ns (a - b)) := by
  rw [Kf, ns_eq, sqrt_sq (norm_nonneg _), mul_comm 8, mul_assoc, ← lens0 (norm_nonneg _), ← integral_add_left_eq_self _ ((a + b) / 2),
    ← (rotation (Circle.exp (a - b).arg)).measurePreserving.integral_comp (rotation _).toHomeomorph.measurableEmbedding]
  --> ⊢ rho * ∫ (x : ℂ), chi (a - ((a + b) / 2 + (rotation (Circle.exp (a - b).arg)) x)) * chi (b - ((a + b) / 2 + (rotation (Circle.exp (a - b).arg)) x)) ∂volume = rho * ∫ (y : ℂ), chi (↑(‖a - b‖ / 2) - y) * chi (-↑(‖a - b‖ / 2) - y)
  have e := Complex.norm_mul_exp_arg_mul_I (a - b)
  --> e : ↑‖a - b‖ * Complex.exp (↑(a - b).arg * I) = a - b
  have this (z w) (h : z = Complex.exp ((a - b).arg * I) * w) : chi z = chi w := by simp [chi, h]
  congr 2; ext y; congr 1 <;> apply this <;> simp only [rotation_apply, Circle.coe_exp] <;> push_cast
  --> y : ℂ
  --> ⊢ a - ((a + b) / 2 + Complex.exp (↑(a - b).arg * I) * y) = Complex.exp (↑(a - b).arg * I) * (↑‖a - b‖ / 2 - y)
  linear_combination -e / 2; /-> y : ℂ  ⊢ b - ((a + b) / 2 + Complex.exp (↑(a - b).arg * I) * y) = Complex.exp (↑(a - b).arg * I) * (-(↑‖a - b‖ / 2) - y) -/ linear_combination e / 2
def ov (n : ℕ) (a b : ℂ) : ℝ := rho * ∫ y in Om n, chi (a - y) * chi (b - y)
lemma ov_nn (n a b) : 0 ≤ ov n a b := mul_nonneg rho_pos.le (integral_nonneg fun _ => mul_nonneg (chi_nn _) (chi_nn _))
lemma ov_le (n a b) : ov n a b ≤ Kf (ns (a - b)) := lens a b ▸ mul_le_mul_of_nonneg_left
  (setIntegral_le_integral (chi2 a b) (.of_forall fun _ => mul_nonneg (chi_nn _) (chi_nn _))) rho_pos.le
lemma ov_eq (h : 2 ≤ √n) (k : z ∈ Dp n 1) (b) : ov n z b = Kf (ns (z - b)) := by
  rw [← lens, ov, setIntegral_eq_integral_of_forall_compl_eq_zero]
  --> ⊢ ∀ x ∉ Om n, chi (z - x) * chi (b - x) = 0
  intro y l; /-> y : ℂ;  l : y ∉ Om n  ⊢ chi (z - y) * chi (b - y) = 0 -/ rw [chi, if_neg fun m => l (Dp_near k (m.le.trans h) (by simp)), zero_mul]
lemma flu_eq (n) (x : Cf N) : flu n x = os (fun i j => ov n (x i) (x j)) - 7 * ∑ i, pot (Om n) chi (x i) + n ^ 2 * 16 := by
  have this (a) : ov n a a = pot (Om n) chi a := by simp +contextual [ov, pot, chi]
  have i1 (a) := (chi_int.1.comp_sub_left a).restrict (s := Om n)
  --> i1 : ∀ (a : ℂ), Integrable (fun t => chi (a - t)) (volume.restrict (Om n))
  have i2 (a b) := (chi2 a b).restrict (s := Om n)
  --> i2 : ∀ (a b : ℂ), Integrable (fun y => chi (a - y) * chi (b - y)) (volume.restrict (Om n))
  have i3 (a) := integrable_finsetSum univ fun i _ => i2 a (x i)
  --> i3 : ∀ (a : ℂ), Integrable (fun a_1 => ∑ i, chi (a - a_1) * chi (x i - a_1)) (volume.restrict (Om n))
  have i4 := integrable_finsetSum univ fun i _ => i3 (x i)
  --> i4 : Integrable (fun a => ∑ i, ∑ i_1, chi (x i - a) * chi (x i_1 - a)) (volume.restrict (Om n))
  have i5 := (integrable_finsetSum univ fun i _ => i1 (x i)).const_mul 8
  --> i5 : Integrable (fun x_1 => 8 * ∑ i, chi (x i - x_1)) (volume.restrict (Om n))
  simp only [os_eq, this, flu, show ∀ s : ℝ, (s - 4) ^ 2 = s * s - 8 * s + 16 from fun _ => by ring, sum_mul_sum]
  --> ⊢ rho * ∫ (y : ℂ) in Om n, ∑ i, ∑ j, chi (x i - y) * chi (x j - y) - 8 * ∑ i, chi (x i - y) + 16 = ∑ i, ∑ j, ov n (x i) (x j) - ∑ x_1, pot (Om n) chi (x x_1) - 7 * ∑ x_1, pot (Om n) chi (x x_1) + ↑n ^ 2 * 16
  rw [integral_add (i4.sub' i5) (integrable_const _), integral_sub i4 i5, mul_add, int_const, integral_const_mul,
    integral_finsetSum _ fun _ _ => i3 _, integral_finsetSum _ fun _ _ => i1 _]
  --> ⊢ rho * ((∑ i, ∫ (a : ℂ) in Om n, ∑ i_1, chi (x i - a) * chi (x i_1 - a)) - 8 * ∑ i, ∫ (a : ℂ) in Om n, chi (x i - a)) + ↑n ^ 2 * 16 = …
  simp only [integral_finsetSum _ fun _ _ => i2 _ _]; simp only [ov, pot, ← mul_sum]; /-> ⊢ rho * ((∑ x_1, ∑ i, ∫ (a : ℂ) in Om n, chi (x x_1 - a) * chi (x i - a)) - …) + ↑n ^ 2 * 16 = ((rho * ∑ i, ∑ i_1, ∫ (y : ℂ) in Om n, chi (x i - y) * chi (x i_1 - y)) - rho * ∑ i, ∫ (y : ℂ) in Om n, chi (x i - y)) - 7 * (rho * ∑ i, ∫ (y : ℂ) in Om n, chi (x i - y)) + ↑n ^ 2 * 16 -/ ring
@[fun_prop] lemma Kf_ct : Continuous Kf := by unfold Kf; /-> ⊢ Continuous fun s => 8 * rho * (π / 2 - arcsin (√s / 4) - √s / 4 * √(1 - (√s / 4) ^ 2)) -/ fun_prop
@[fun_prop] lemma flu_li (n) : LI (flu (N := N) n) := by
  refine .bd ((StronglyMeasurable.integral_prod_right' (f := fun p : Cf N × ℂ => (∑ i, chi (p.1 i - p.2) - 4) ^ 2) (Measurable.stronglyMeasurable (by fun_prop))).measurable.const_mul _)
    fun x => int_bd (n := n) (c := (N + 4) ^ 2) subset_rfl fun z _ => ?_
  --> x : Cf N;  z : ℂ;  x✝ : z ∈ Om n  ⊢ |(∑ i, chi (x i - z) - 4) ^ 2| ≤ (↑N + 4) ^ 2
  rw [abs_pow]; gcongr
  --> ⊢ |∑ i, chi (x i - z) - 4| ≤ ↑N + 4
  grw [abs_sub, abs_sum_le_sum_abs, sum_le_sum (g := fun _ => 1) fun i _ => by unfold chi; split_ifs <;> simp]; /-> ⊢ ∑ i, 1 + |4| ≤ ↑N + 4 -/ simp
end

/-! ## The regularised and perturbed Hamiltonian -/
noncomputable section
open MeasureTheory Filter Topology Finset Real
open scoped ComplexConjugate ContDiff ENNReal
open Complex (I)
variable {N n : ℕ} {f g : ℝ → ℝ} {a b c d A B U : ℝ} {X : Type} [NormedAddCommGroup X] [NormedSpace ℝ X]
def D2 (f : ℝ → ℝ) (a b : ℝ) : Prop := ∃ f' : ℝ → ℝ, (∀ t, HasDerivAt f (f' t) t) ∧ f' 0 = a ∧ HasDerivAt f' b 0
lemma D2.sm {f : X → ℝ} (h : ContDiff ℝ ∞ f) (x u) : D2 (fun t => f (x + t • u)) (fderiv ℝ f x u) (d2 f x u) :=
  ⟨_, hd_sm h x u, by simp, hd_sm0 (fd_sm h u) x u⟩
lemma D2.uniq (h : D2 f a b) (k : D2 f c d) : a = c ∧ b = d := by
  obtain ⟨p, h, rfl, h2⟩ := h; obtain ⟨q, k, rfl, k2⟩ := k
  --> p : ℝ → ℝ;  h : ∀ (t : ℝ), HasDerivAt f (p t) t;  h2 : HasDerivAt p b 0;  q : ℝ → ℝ
  --> k : ∀ (t : ℝ), HasDerivAt f (q t) t;  k2 : HasDerivAt q d 0  ⊢ p 0 = q 0 ∧ b = d
  obtain rfl : p = q := funext fun t => (h t).unique (k t)
  --> ⊢ p 0 = p 0 ∧ b = d
  exact ⟨rfl, h2.unique k2⟩
lemma D2.const (c : ℝ) : D2 (fun _ => c) 0 0 := ⟨_, fun _ => hasDerivAt_const .., rfl, hasDerivAt_const ..⟩
lemma D2.add (h : D2 f a b) (k : D2 g c d) : D2 (fun t => f t + g t) (a + c) (b + d) := by
  obtain ⟨p, h, rfl, h2⟩ := h; obtain ⟨q, k, rfl, k2⟩ := k
  --> p : ℝ → ℝ;  h : ∀ (t : ℝ), HasDerivAt f (p t) t;  h2 : HasDerivAt p b 0;  q : ℝ → ℝ
  --> k : ∀ (t : ℝ), HasDerivAt g (q t) t;  k2 : HasDerivAt q d 0
  --> ⊢ D2 (fun t => f t + g t) (p 0 + q 0) (b + d)
  exact ⟨_, fun t => (h t).add (k t), rfl, h2.add k2⟩
lemma D2.smul (h : D2 f a b) (c) : D2 (fun t => c * f t) (c * a) (c * b) := by
  obtain ⟨p, h, rfl, h2⟩ := h; /-> p : ℝ → ℝ;  h : ∀ (t : ℝ), HasDerivAt f (p t) t;  h2 : HasDerivAt p b 0  ⊢ D2 (fun t => c * f t) (c * p 0) (c * b) -/ exact ⟨_, fun t => (h t).const_mul c, rfl, h2.const_mul c⟩
lemma D2.sum {ι} (s : Finset ι) {f : ι → ℝ → ℝ} {a b : ι → ℝ} (h : ∀ i, D2 (f i) (a i) (b i)) :
    D2 (fun t => ∑ i ∈ s, f i t) (∑ i ∈ s, a i) (∑ i ∈ s, b i) := by
  choose p h e k using h
  --> p : ι → ℝ → ℝ;  h : ∀ (i : ι) (t : ℝ), HasDerivAt (f i) (p i t) t;  e : ∀ (i : ι), p i 0 = a i
  --> k : ∀ (i : ι), HasDerivAt (p i) (b i) 0
  exact ⟨_, fun t => .fun_sum fun i _ => h i t, by simp [e], .fun_sum fun i _ => k i⟩
def LB (f : ℝ → ℝ) (A U : ℝ) : Prop := ∃ a b, D2 f a b ∧ |f 0| ≤ A ∧ |a| ≤ A * U ∧ |b| ≤ A * U ^ 2
lemma amul (h : |a| ≤ A) (k : |b| ≤ B) : |a * b| ≤ A * B := norm_mul_le_of_le (a₁ := a) (a₂ := b) h k
lemma LB.mul (h : LB f A U) (k : LB g B U) : LB (fun t => f t * g t) (4 * A * B) U := by
  obtain ⟨_, _, ⟨p, h, rfl, h2⟩, a0, a1, a2⟩ := h; obtain ⟨_, _, ⟨q, k, rfl, k2⟩, b0, b1, b2⟩ := k
  --> p : ℝ → ℝ;  h : ∀ (t : ℝ), HasDerivAt f (p t) t;  h2 : HasDerivAt p w✝¹ 0;  a0 : |f 0| ≤ A
  --> a1 : |p 0| ≤ A * U;  a2 : |w✝¹| ≤ A * U ^ 2;  q : ℝ → ℝ;  k : ∀ (t : ℝ), HasDerivAt g (q t) t
  --> k2 : HasDerivAt q w✝ 0;  b0 : |g 0| ≤ B;  b1 : |q 0| ≤ B * U;  b2 : |w✝| ≤ B * U ^ 2
  refine ⟨_, _, ⟨_, fun t => (h t).mul (k t), rfl, (h2.mul (k 0)).add ((h 0).mul k2)⟩, ?_, ?_, ?_⟩
  --> ⊢ |(fun t => f t * g t) 0| ≤ 4 * A * B
  · linarith [amul a0 b0, (abs_nonneg _).trans (amul a0 b0)]
  --> ⊢ |p 0 * g 0 + f 0 * q 0| ≤ 4 * A * B * U
  · grw [abs_add_le, amul a1 b0, amul a0 b1]; /-> ⊢ A * U * B + A * (B * U) ≤ 4 * A * B * U -/ linarith [(abs_nonneg _).trans (amul a0 b1)]
  --> ⊢ |w✝¹ * g 0 + p 0 * q 0 + (p 0 * q 0 + f 0 * w✝)| ≤ 4 * A * B * U ^ 2
  · grw [abs_add_le, abs_add_le, abs_add_le, amul a2 b0, amul a0 b2, amul a1 b1]; /-> ⊢ A * U ^ 2 * B + A * U * (B * U) + (A * U * (B * U) + A * (B * U ^ 2)) ≤ 4 * A * B * U ^ 2 -/ linarith
lemma LB.mono (h : LB f A U) (k : A ≤ B) (p : 0 ≤ U) (l : U ≤ c) : LB f B c := by
  obtain ⟨a, b, h, a0, a1, a2⟩ := h
  --> a b : ℝ;  h : D2 f a b;  a0 : |f 0| ≤ A;  a1 : |a| ≤ A * U;  a2 : |b| ≤ A * U ^ 2
  have := (abs_nonneg _).trans a0; have := this.trans k
  --> this✝ : 0 ≤ A;  this : 0 ≤ B
  exact ⟨a, b, h, a0.trans k, by grw [a1, k, l], by grw [a2, k, l]⟩
lemma dom {Y} [NormedAddCommGroup Y] {g : X → Y} (c : Continuous g) (k : HasCompactSupport g) {w : X → ℝ} (wc : Continuous w) (wp : ∀ x, 0 < w x) : ∃ A, ∀ z, ‖g z‖ ≤ A * w z :=
  ((c.norm.mul (wc.inv₀ fun x => (wp x).ne')).bounded_above_of_compact_support k.norm.mul_right).imp
    fun _ c x => (mul_inv_le_iff₀ (wp x)).1 (le_of_abs_le (c x))
lemma dom' {Y} [NormedAddCommGroup Y] [NormedSpace ℝ Y] {g : X → Y} (c : ContDiff ℝ ∞ g) (k : HasCompactSupport g) {w : X → ℝ} (wc : Continuous w) (wp : ∀ x, 0 < w x) : ∃ A, ∀ z u, ‖fderiv ℝ g z u‖ ≤ A * w z * ‖u‖ :=
  (dom (c.continuous_fderiv (by simp)) (k.fderiv ℝ) wc wp).imp fun _ h z => ContinuousLinearMap.le_of_opNorm_le _ (h z)
lemma LB.of {f : X → ℝ} (h : ContDiff ℝ ∞ f) (k : HasCompactSupport (fderiv ℝ f)) {w : X → ℝ} (wc : Continuous w) (wp : ∀ x, 0 < w x)
    (b : ∀ x, |f x| ≤ A * w x) : ∃ C ≥ 0, ∀ x u, LB (fun t => f (x + t • u)) (C * w x) ‖u‖ := by
  have h1 := h.fderiv_right (m := ∞) (by simp)
  --> h1 : ContDiff ℝ ∞ (fderiv ℝ f)
  obtain ⟨C, c⟩ := dom h1.continuous k wc wp
  --> C : ℝ;  c : ∀ (z : X), ‖fderiv ℝ f z‖ ≤ C * w z
  obtain ⟨D, d⟩ := dom' h1 k wc wp
  --> D : ℝ;  d : ∀ (z u : X), ‖(fderiv ℝ (fderiv ℝ f) z) u‖ ≤ D * w z * ‖u‖
  refine ⟨max 0 (max A (max C D)), by simp, fun x u => ?_⟩
  --> x u : X  ⊢ LB (fun t => f (x + t • u)) (max 0 (max A (max C D)) * w x) ‖u‖
  have p := wp x
  --> p : 0 < w x
  have c := c x
  --> c : ‖fderiv ℝ f x‖ ≤ C * w x
  refine ⟨_, _, .sm h x u, ?_, ?_, ?_⟩
  --> ⊢ |(fun t => f (x + t • u)) 0| ≤ max 0 (max A (max C D)) * w x
  · simp only [zero_smul, add_zero]; grw [b]; gcongr; /-> ⊢ A ≤ max 0 (max A (max C D)) -/ simp
  --> ⊢ |(fderiv ℝ f x) u| ≤ max 0 (max A (max C D)) * w x * ‖u‖
  · refine (ContinuousLinearMap.le_of_opNorm_le _ c u).trans ?_; gcongr; /-> ⊢ C ≤ max 0 (max A (max C D)) -/ simp
  --> ⊢ |d2 f x u| ≤ max 0 (max A (max C D)) * w x * ‖u‖ ^ 2
  · rw [show d2 f x u = fderiv ℝ (fderiv ℝ f) x u u by rw [d2, fderiv_clm_apply (smd h1 x) (by fun_prop)]; simp, sq, ← mul_assoc]
    --> ⊢ |((fderiv ℝ (fderiv ℝ f) x) u) u| ≤ max 0 (max A (max C D)) * w x * ‖u‖ * ‖u‖
    refine (ContinuousLinearMap.le_of_opNorm_le _ (d x u) u).trans ?_; gcongr; /-> ⊢ D ≤ max 0 (max A (max C D)) -/ simp
local notation "ST" => Real.smoothTransition
lemma ST_lb : ∃ C ≥ 0, ∀ x u : ℝ, LB (fun t => ST (x + t • u)) (C * 1) ‖u‖ := by
  refine LB.of (A := 1) smoothTransition.contDiff (.intro (isCompact_Icc (a := 0) (b := 1)) fun x h => ?_) continuous_const (by simp)
    fun x => by simp [abs_of_nonneg, smoothTransition.nonneg, smoothTransition.le_one]
  --> x : ℝ;  h : x ∉ Set.Icc 0 1  ⊢ fderiv ℝ ST x = 0
  rcases not_and_or.1 h with h | h <;> rw [not_le] at h
  --> h : x < 0
  · rw [EventuallyEq.fderiv_eq ((eventually_le_nhds h).mono fun _ => smoothTransition.zero_of_nonpos)]; /-> ⊢ fderiv ℝ (fun x => 0) x = 0 -/ simp
  --> h : 1 < x
  · rw [EventuallyEq.fderiv_eq ((eventually_ge_nhds h).mono fun _ => smoothTransition.one_of_one_le)]; /-> ⊢ fderiv ℝ (fun x => 1) x = 0 -/ simp
def om (n : ℕ) (z : ℂ) : ℝ := ST (co0 z / √n - 1) * ST (co1 z / √n - 1) * ST ((n - co0 z) / √n - 1) * ST ((n - co1 z) / √n - 1)
lemma om_lb : ∃ C ≥ 0, ∀ n z u, LB (fun t => om n (z + t • u)) C (‖u‖ / √n) := by
  obtain ⟨C, p, h⟩ := ST_lb
  --> C : ℝ;  p : C ≥ 0;  h : ∀ (x u : ℝ), LB (fun t => ST (x + t • u)) (C * 1) ‖u‖
  refine ⟨4 * (4 * (4 * C * C) * C) * C, by positivity, fun n z u => ?_⟩
  --> n : ℕ;  z u : ℂ  ⊢ LB (fun t => om n (z + t • u)) (4 * (4 * (4 * C * C) * C) * C) (‖u‖ / √↑n)
  have k (x) {v : ℝ} (l : |v| ≤ ‖u‖) := (h (x / √n - 1) (v / √n)).mono (c := ‖u‖ / √n) (mul_one _).le (norm_nonneg _)
    (by grw [norm_eq_abs, abs_div, l, abs_of_nonneg (sqrt_nonneg _)])
  --> k : ∀ (x : ℝ) {v : ℝ}, |v| ≤ ‖u‖ → LB (fun t => ST (x / √↑n - 1 + t • (v / √↑n))) C (‖u‖ / √↑n)
  have a : |co0 u| ≤ ‖u‖ := by simpa [co0, co1] using co0_lip u 0
  have b : |co1 u| ≤ ‖u‖ := by have := co1_lip u 0; simp [co1] at this ⊢; /-> this : |u.im / hh| ≤ 0.7 * ‖u‖  ⊢ |u.im / hh| ≤ ‖u‖ -/ linarith [norm_nonneg u]
  convert (((k (co0 z) a).mul (k (co1 z) b)).mul (k (n - co0 z) ((abs_neg _).trans_le a))).mul (k (n - co1 z) ((abs_neg _).trans_le b)) using 2
  --> ⊢ om n (z + x✝ • u) = ST (co0 z / √↑n - 1 + x✝ • (co0 u / √↑n)) * ST (co1 z / √↑n - 1 + x✝ • (co1 u / √↑n)) * ST ((↑n - co0 z) / √↑n - 1 + x✝ • (-co0 u / √↑n)) * ST ((↑n - co1 z) / √↑n - 1 + x✝ • (-co1 u / √↑n))
  simp [om, co0, co1]; ring_nf
lemma om_wgt : Wgt om := by
  have s (n) : ContDiff ℝ ∞ (om n) := by
    have : ContDiff ℝ ∞ ST := smoothTransition.contDiff
    unfold om co0 co1; /-> ⊢ ContDiff ℝ ∞ fun z => ST ((z.re / aa - z.im / hh / 2) / √↑n - 1) * ST (z.im / hh / √↑n - 1) * ST ((↑n - (z.re / aa - z.im / hh / 2)) / √↑n - 1) * ST ((↑n - z.im / hh) / √↑n - 1) -/ fun_prop
  have a := smoothTransition.nonneg; have b := smoothTransition.le_one
  --> a : ∀ (x : ℝ), 0 ≤ ST x;  b : ∀ (x : ℝ), ST x ≤ 1
  have p (n z) : 0 ≤ om n z := mul_nonneg (mul_nonneg (mul_nonneg (a _) (a _)) (a _)) (a _)
  refine ⟨s, p, fun n z => mul_le_one₀ (mul_le_one₀ (mul_le_one₀ (b _) (a _) (b _)) (a _) (b _)) (a _) (b _), ?_, fun ε hε => ?_⟩
  --> ⊢ ∀ᶠ (n : ℕ) in atTop, ∀ (z : ℂ), 1 - om n z ≤ out n z
  · filter_upwards [sq_top.eventually_gt_atTop 0] with n h z
    --> n : ℕ;  h : 0 < √↑n;  z : ℂ
    unfold out; split_ifs with k; swap; /-> k : z ∉ Dp n 2  ⊢ 1 - om n z ≤ 1 -/ linarith [p n z]
    --> k : z ∈ Dp n 2  ⊢ 1 - om n z ≤ 0
    obtain ⟨⟨_, _⟩, _, _⟩ := k; dsimp at *
    --> left✝¹ : 2 * √↑n ≤ co0 z;  right✝¹ : 2 * √↑n ≤ co1 z;  left✝ : co0 z ≤ ↑n - 2 * √↑n
    --> right✝ : co1 z ≤ ↑n - 2 * √↑n
    have this (x) (k : 2 * √n ≤ x) : ST (x / √n - 1) = 1 := smoothTransition.one_of_one_le (by linarith [(le_div_iff₀ h).2 k])
    rw [om, this, this, this, this] <;> linarith
  --> ε : ℝ;  hε : ε > 0  ⊢ ∀ᶠ (n : ℕ) in atTop, ∀ (z : ℂ), ‖fderiv ℝ (om n) z‖ ≤ ε
  obtain ⟨C, p, h⟩ := om_lb
  --> C : ℝ;  p : C ≥ 0;  h : ∀ (n : ℕ) (z u : ℂ), LB (fun t => om n (z + t • u)) C (‖u‖ / √↑n)
  filter_upwards [(sq_top.const_div_atTop C).eventually_le_const hε] with n k z
  --> n : ℕ;  k : C / √↑n ≤ ε;  z : ℂ
  refine ContinuousLinearMap.opNorm_le_bound _ hε.le fun u => ?_
  --> u : ℂ  ⊢ ‖(fderiv ℝ (om n) z) u‖ ≤ ε * ‖u‖
  obtain ⟨_, _, d, -, l, -⟩ := h n z u
  --> d : D2 (fun t => om n (z + t • u)) w✝¹ w✝;  l : |w✝¹| ≤ C * (‖u‖ / √↑n)
  grw [← (d.uniq (.sm (s n) z u)).1, norm_eq_abs, l, ← k]; apply le_of_eq; /-> ⊢ C * (‖u‖ / √↑n) = C / √↑n * ‖u‖ -/ ring
lemma ex_wgt {σ : ℝ} (h : σ = 1 ∨ σ = -1) : ∃ o, Wgt o ∧ ∃ C ≥ 0, ∀ᶠ n in atTop, (∀ z u, LB (fun t => o n (z + t • u)) C ‖u‖) ∧
    ∀ a b, σ * ov n a b ≤ σ * (o n a * o n b * Kf (ns (a - b))) := by
  rcases h with rfl | rfl
  --> ⊢ ∃ o, Wgt o ∧ ∃ C ≥ 0, ∀ᶠ (n : ℕ) in atTop, … ∧ ∀ (a b : ℂ), 1 * ov n a b ≤ 1 * (o n a * o n b * Kf (ns (a - b)))
  · exact ⟨fun _ _ => 1, ⟨fun _ => contDiff_const, by simp, by simp, .of_forall fun _ _ => by unfold out; /-> x✝¹ : ℕ;  x✝ : ℂ  ⊢ 1 - 1 ≤ if x✝ ∈ Dp x✝¹ 2 then 0 else 1 -/ split_ifs <;> simp,
      fun ε h => by simp [le_of_lt h]⟩, 1, by simp, .of_forall fun n => ⟨fun _ _ => ⟨_, _, .const 1, by simp⟩, by simpa using ov_le n⟩⟩
  --> ⊢ ∃ o, Wgt o ∧ ∃ C ≥ 0, ∀ᶠ (n : ℕ) in atTop, … ∧ ∀ (a b : ℂ), -1 * ov n a b ≤ -1 * (o n a * o n b * Kf (ns (a - b)))
  obtain ⟨C, p, h⟩ := om_lb
  --> C : ℝ;  p : C ≥ 0;  h : ∀ (n : ℕ) (z u : ℂ), LB (fun t => om n (z + t • u)) C (‖u‖ / √↑n)
  refine ⟨om, om_wgt, C, p, ?_⟩
  --> ⊢ ∀ᶠ (n : ℕ) in atTop, (∀ (z u : ℂ), LB (fun t => om n (z + t • u)) C ‖u‖) ∧ ∀ (a b : ℂ), -1 * ov n a b ≤ -1 * (om n a * om n b * Kf (ns (a - b)))
  filter_upwards [sq_top.eventually_ge_atTop 2] with n k
  --> n : ℕ;  k : 2 ≤ √↑n
  refine ⟨fun z u => (h n z u).mono le_rfl (by positivity) (div_le_self (by simp) (by linarith)), fun a b => ?_⟩
  --> a b : ℂ
  by_cases z : om n a = 0; /-> z : om n a = 0 -/ simp [z, ov_nn]
  --> z : ¬om n a = 0
  have q : 0 < √n := by linarith
  have : a ∈ Dp n 1 := by
    simp only [om, mul_eq_zero, smoothTransition.zero_iff_nonpos, not_or, not_le, sub_pos, one_lt_div q] at z
    --> z : ((√↑n < co0 a ∧ √↑n < co1 a) ∧ √↑n < ↑n - co0 a) ∧ √↑n < ↑n - co1 a
    refine ⟨⟨?_, ?_⟩, ?_, ?_⟩ <;> dsimp <;> linarith [z.2, z.1.2, z.1.1.1, z.1.1.2]
  rw [← ov_eq k this]; /-> ⊢ -1 * ov n a b ≤ -1 * (om n a * om n b * ov n a b) -/ nlinarith [ov_nn n a b, mul_le_one₀ (om_wgt.le n a) (om_wgt.nn n b) (om_wgt.le n b)]
lemma wt_dom {g : ℂ → ℝ} (c : Continuous g) (k : HasCompactSupport g) : ∃ A, ∀ z, |g z| ≤ A * wt z :=
  ((c.norm.mul (wt_ct.inv₀ fun x => (wt_pos x).ne')).bounded_above_of_compact_support k.norm.mul_right).imp
    fun _ c x => (mul_inv_le_iff₀ (wt_pos x)).1 (le_of_abs_le (c x))
lemma ex_K (p : 0 < c) : ∃ K : ℂ → ℝ, ContDiff ℝ ∞ K ∧ (∀ z, |K z - Kf (ns z)| ≤ c * wt z) ∧
    ∃ C ≥ 0, ∀ x u, LB (fun t => K (x + t • u)) (C * wt x) ‖u‖ := by
  obtain ⟨K, s, h, k⟩ := (Kf_ct.comp ns_ct).exists_contDiff_approx ⊤ (wt_ct.const_mul c) fun z => mul_pos p (wt_pos z)
  --> K : ℂ → ℝ;  s : ContDiff ℝ ∞ K;  h : ∀ (x : ℂ), dist (K x) ((Kf ∘ ns) x) < c * wt x
  --> k : Function.support K ⊆ Function.support (Kf ∘ ns)
  have cs : HasCompactSupport K := by
    refine .mono (.intro (isCompact_closedBall 0 4) fun z h => ?_) k
    --> z : ℂ;  h : z ∉ Metric.closedBall 0 4  ⊢ (Kf ∘ ns) z = 0
    simp at h; simp only [Function.comp, Kf, ns_eq, sqrt_sq (norm_nonneg z)]
    --> h : 4 < ‖z‖  ⊢ 8 * rho * (π / 2 - arcsin (‖z‖ / 4) - ‖z‖ / 4 * √(1 - (‖z‖ / 4) ^ 2)) = 0
    rw [arcsin_of_one_le (by linarith), sqrt_eq_zero_of_nonpos (by nlinarith)]; /-> ⊢ 8 * rho * (π / 2 - π / 2 - ‖z‖ / 4 * 0) = 0 -/ simp
  obtain ⟨A, b⟩ := wt_dom s.continuous cs
  --> A : ℝ;  b : ∀ (z : ℂ), |K z| ≤ A * wt z
  exact ⟨K, s, fun z => (h z).le, LB.of s (cs.fderiv ℝ) wt_ct wt_pos b⟩
lemma pot_fd {g : ℂ → ℝ} (h : ContDiff ℝ ∞ g) (z) : DifferentiableAt ℝ (pot (Om n) g) z ∧
    ∀ u, fderiv ℝ (pot (Om n) g) z u = pot (Om n) (fun y => fderiv ℝ g y u) z := by
  have c := h.continuous; have c1 := h.continuous_fderiv (by simp)
  --> c : Continuous g;  c1 : Continuous (fderiv ℝ g)
  obtain ⟨C, b⟩ := ((isCompact_closedBall z 1).prod (Dp_cpt n 0)).exists_bound_of_continuousOn (f := fun p => fderiv ℝ g (p.1 - p.2))
    (c1.comp continuous_sub).continuousOn
  --> C : ℝ;  b : ∀ x ∈ Metric.closedBall z 1 ×ˢ Dp n 0, ‖fderiv ℝ g (x.1 - x.2)‖ ≤ C
  have c2 : Continuous fun y => fderiv ℝ g (z - y) := c1.comp (by fun_prop)
  have : HasFDerivAt (pot (Om n) g) _ z := (hasFDerivAt_integral_of_dominated_of_fderiv_le (μ := volume.restrict (Om n))
    (F := fun z y => g (z - y)) (F' := fun z y => fderiv ℝ g (z - y)) (Metric.closedBall_mem_nhds z one_pos)
    (.of_forall fun _ => by fun_prop) (ContinuousOn.integrableOn_compact (Dp_cpt ..) (by fun_prop)) c2.aestronglyMeasurable
    (ae_restrict_of_forall_mem (Dp_ms ..) fun y h x k => b (x, y) ⟨k, h⟩) (integrable_const C)
    (.of_forall fun y x _ => (hasFDerivAt_comp_sub y).2 (smd h _).hasFDerivAt)).const_mul rho
  --> this : HasFDerivAt (pot (Om n) g) (rho • ∫ (a : ℂ) in Om n, fderiv ℝ g (z - a)) z
  refine ⟨this.differentiableAt, fun u => ?_⟩
  --> u : ℂ
  simp [this.fderiv, pot, ContinuousLinearMap.integral_apply (c2.continuousOn.integrableOn_compact (μ := volume) (Dp_cpt n 0))]
lemma pot_sm {g : ℂ → ℝ} (h : ContDiff ℝ ∞ g) : ContDiff ℝ ∞ (pot (Om n) g) := contDiff_infty.2 fun m => by
  --> ⊢ ContDiff ℝ (↑m) (pot (Om n) g)
  induction m generalizing g with
  --> ⊢ ContDiff ℝ (↑0) (pot (Om n) g)
  | zero => exact contDiff_zero.2 (Differentiable.continuous fun z => (pot_fd h z).1)
  | succ m ih =>
    --> ih : ∀ {g : ℂ → ℝ}, ContDiff ℝ ∞ g → ContDiff ℝ (↑m) (pot (Om n) g)
    --> ⊢ ContDiff ℝ (↑(m + 1)) (pot (Om n) g)
    rw [Nat.cast_succ, contDiff_succ_iff_fderiv_apply]
    --> ⊢ Differentiable ℝ (pot (Om n) g) ∧ (↑m = ω → AnalyticOnNhd ℝ (pot (Om n) g) Set.univ) ∧ ∀ (y : ℂ), ContDiff ℝ ↑m fun x => (fderiv ℝ (pot (Om n) g) x) y
    exact ⟨fun z => (pot_fd h z).1, by simp, fun u => by simp only [(pot_fd h _).2]; /-> u : ℂ  ⊢ ContDiff ℝ ↑m fun x => pot (Om n) (fun y => (fderiv ℝ g y) u) x -/ exact ih (fd_sm h u)⟩
lemma vv_fd (h : 0 < d) (z u) : fderiv ℝ (vv d) z u = -vv d z ^ 3 * dot z u := fd_eq (vv_sm h) (hd_vv h z u)
lemma dot_comm (a b) : dot a b = dot b a := by simp [dot, mul_comm]
lemma vv_d2 (h : 0 < d) (z u) : d2 (vv d) z u = 3 * vv d z ^ 5 * dot z u ^ 2 - vv d z ^ 3 * ns u := by
  refine fd_eq (fd_sm (vv_sm h) u) ?_; simp only [vv_fd h, dot_comm _ u]
  --> ⊢ HasDerivAt (fun t => -vv d (z + t • u) ^ 3 * dot u (z + t • u)) (3 * vv d z ^ 5 * dot u z ^ 2 - vv d z ^ 3 * ns u) 0
  refine (((hd_vv h z u).fun_pow 3).fun_neg.mul (hd_dot u z u)).congr_deriv ?_; simp [dot_comm z]; /-> ⊢ 3 * vv d z ^ 2 * (vv d z ^ 3 * dot u z) * dot u z + -(vv d z ^ 3 * ns u) = 3 * vv d z ^ 5 * dot u z ^ 2 - vv d z ^ 3 * ns u -/ ring
lemma vv_nrm (h : 0 < d) (z) : vv d z * ‖z‖ ≤ 1 := by
  have := vv_sq h z; rw [ns_eq] at this; /-> this : vv d z ^ 2 * (‖z‖ ^ 2 + d ^ 2) = 1 -/ exact le_of_sq_le_sq (by linarith [sq_nonneg (vv d z * d)]) (by simp)
lemma pot_d2 (h : 0 < d) (z u) : -d2 (pot (Om n) (vv d)) z u ≤ 3 / d * ns u := by
  have s := vv_sm h; have s1 := fd_sm s u
  --> s : ContDiff ℝ ∞ (vv d);  s1 : ContDiff ℝ ∞ fun x => (fderiv ℝ (vv d) x) u
  have : -d2 (pot (Om n) (vv d)) z u ≤ pot (Om n) (fun z => vv d z ^ 3) z * ns u := by
    simp only [d2, (pot_fd s _).2, (pot_fd s1 _).2]
    --> ⊢ -pot (Om n) (fun y => (fderiv ℝ (fun x => (fderiv ℝ (vv d) x) u) y) u) z ≤ …
    rw [pot, pot, ← mul_neg, ← integral_neg, mul_assoc, ← integral_mul_const]
    --> ⊢ rho * ∫ (a : ℂ) in Om n, -(fderiv ℝ (fun x => (fderiv ℝ (vv d) x) u) (z - a)) u ≤ rho * ∫ (a : ℂ) in Om n, vv d (z - a) ^ 3 * ns u
    refine mul_le_mul_of_nonneg_left (integral_mono (((fd_sm s1 u).continuous.comp (continuous_sub_left z)).neg.continuousOn.integrableOn_compact (Dp_cpt ..))
      (((v3_int h).1.comp_sub_left z).restrict.mul_const _) fun y => ?_) rho_pos.le
    --> y : ℂ  ⊢ -(fderiv ℝ (fun x => (fderiv ℝ (vv d) x) u) (z - y)) u ≤ vv d (z - y) ^ 3 * ns u
    change -d2 _ _ _ ≤ _; have := vv_nn d (z - y); simp [vv_d2 h]; /-> this : 0 ≤ vv d (z - y)  ⊢ 0 ≤ 3 * vv d (z - y) ^ 5 * dot (z - y) u ^ 2 -/ positivity
  have p := ns_nn u
  --> p : 0 ≤ ns u
  grw [this, pot_le (v3_int h).1 fun z _ => pow_nonneg (vv_nn ..) _, (v3_int h).2, ← mul_div_assoc]; gcongr; /-> ⊢ rho * (2 * π) ≤ 3 -/ linarith [rho_pi]
/-- smooth, bounded, uniformly continuous -/
def BU (f : X → ℝ) : Prop := ContDiff ℝ ∞ f ∧ UniformContinuous f ∧ ∃ C, ∀ x, |f x| ≤ C
lemma BU.of {f : X → ℝ} (s : ContDiff ℝ ∞ f) (b : ∀ x, |f x| ≤ A) (l : ∀ x u, |fderiv ℝ f x u| ≤ B * ‖u‖) : BU f :=
  ⟨s, (lipschitzWith_of_nnnorm_fderiv_le (C := ‖B‖₊) (smd s) fun x => ContinuousLinearMap.opNorm_le_bound _ (abs_nonneg B)
    fun u => (l x u).trans (mul_le_mul_of_nonneg_right (le_abs_self B) (norm_nonneg _))).uniformContinuous, A, b⟩
lemma BU.add {f g : X → ℝ} : BU f → BU g → BU fun x => f x + g x :=
  fun ⟨a, b, _, c⟩ ⟨d, e, _, h⟩ => ⟨a.add d, b.add e, _, fun x => (abs_add_le ..).trans (add_le_add (c x) (h x))⟩
lemma BU.smul {f : X → ℝ} (r : ℝ) : BU f → BU fun x => r * f x :=
  fun ⟨a, b, _, c⟩ => ⟨a.const_smul r, b.const_smul r, _, fun x => amul le_rfl (c x)⟩
lemma BU.sum {ι} (s : Finset ι) {f : ι → X → ℝ} (h : ∀ i, BU (f i)) : BU fun x => ∑ i ∈ s, f i x := by
  rw [← sum_fn]; /-> ⊢ BU (∑ c ∈ s, f c) -/ exact sum_induction _ _ (fun _ _ => BU.add) ⟨contDiff_const, uniformContinuous_const, 0, by simp⟩ fun i _ => h i
lemma BU.comp {f : ℂ → ℝ} (L : X →L[ℝ] ℂ) : BU f → BU fun x => f (L x) :=
  fun ⟨a, b, _, c⟩ => ⟨a.comp L.contDiff, b.comp L.uniformContinuous, _, fun _ => c _⟩
lemma vv_lip (h : 0 < d) (z u) : |fderiv ℝ (vv d) z u| ≤ d⁻¹ ^ 2 * ‖u‖ := by
  have := vv_nn d z
  --> this : 0 ≤ vv d z
  grw [vv_fd h, abs_mul, dot_le, abs_neg, abs_pow, abs_of_nonneg this, ← vv_le h z, ← mul_assoc, pow_succ, mul_assoc _ _ ‖z‖, vv_nrm h, mul_one]
def GG (o K : ℂ → ℝ) (x : Cf N) : ℝ := os fun i j => o (x i) * o (x j) * K (x i - x j)
def VR (n : ℕ) (δ d η : ℝ) (o K : ℂ → ℝ) (x : Cf N) : ℝ := 20 * ps (vv δ) x + -40 * ∑ i, pot (Om n) (vv d) (x i) + η * GG o K x
def hv (δ : ℝ) (k z : ℂ) : ℝ := (1 - cos (dot k z)) * (3 * vv δ z ^ 5 * dot z k ^ 2 - vv δ z ^ 3 * ns k)
lemma line_sub (a b u v : ℂ) (t : ℝ) : a - b + t • (u - v) = (a + t • u) - (b + t • v) := by module
section
variable {δ : ℝ} {o K : ℂ → ℝ} (hδ : 0 < δ) (hd : 0 < d) (so : ContDiff ℝ ∞ o) (sK : ContDiff ℝ ∞ K)
  (A0 : 0 ≤ A) (B0 : 0 ≤ B) (lo : ∀ z u, LB (fun t => o (z + t • u)) A ‖u‖) (lK : ∀ z u, LB (fun t => K (z + t • u)) (B * wt z) ‖u‖)
include lo lK
lemma G_lb (x u : Cf N) (i j) : LB (fun t => o (x i + t • u i) * o (x j + t • u j) * K (x i + t • u i - (x j + t • u j)))
    (4 * (4 * A * A) * (B * wt (x i - x j))) (2 * ‖u‖) := by
  have := norm_le_pi_norm u i; have := norm_le_pi_norm u j; have := norm_nonneg u; have := norm_sub_le (u i) (u j)
  --> this✝² : ‖u i‖ ≤ ‖u‖;  this✝¹ : ‖u j‖ ≤ ‖u‖;  this✝ : 0 ≤ ‖u‖;  this : ‖u i - u j‖ ≤ ‖u i‖ + ‖u j‖
  simp only [← line_sub]
  --> ⊢ LB (fun t => … * K (x i - x j + t • (u i - u j))) … (2 * ‖u‖)
  refine .mul (.mul ((lo ..).mono le_rfl (by simp) ?_) ((lo ..).mono le_rfl (by simp) ?_)) ((lK ..).mono le_rfl (by simp) ?_) <;> linarith
include hδ hd so sK A0 B0
lemma VR_bu (n η) : BU (VR (N := N) n δ d η o K) := by
  unfold VR GG ps os
  --> ⊢ BU fun x => 20 * ∑ i, ∑ j ∈ univ.erase i, (fun i j => vv δ (x i - x j)) i j + -40 * ∑ i, pot (Om n) (vv d) (x i) + η * ∑ i, ∑ j ∈ univ.erase i, (fun i j => o (x i) * o (x j) * K (x i - x j)) i j
  refine .add (.add (.smul _ (.sum _ fun i => .sum _ fun j => ?_)) (.smul _ (.sum _ fun i => ?_))) (.smul _ (.sum _ fun i => .sum _ fun j => ?_))
  --> i j : Fin N  ⊢ BU fun x => (fun i j => vv δ (x i - x j)) i j
  · exact .comp (dL i j) (.of (vv_sm hδ) (vv_abs hδ) (vv_lip hδ))
  --> i : Fin N  ⊢ BU fun x => pot (Om n) (vv d) (x i)
  · obtain ⟨C, h⟩ := (vv_kr hd.le).pot_bd n 0
    --> C : ℝ;  h : ∀ (z : ℂ), |pot (Dp n 0) (vv d) z| ≤ C
    refine .comp (X := Cf N) (.proj i) (.of (B := d⁻¹ ^ 2 * n ^ 2) (pot_sm (vv_sm hd)) h fun z u => ?_)
    --> z u : ℂ  ⊢ |(fderiv ℝ (pot (Om n) (vv d)) z) u| ≤ d⁻¹ ^ 2 * ↑n ^ 2 * ‖u‖
    grw [(pot_fd (vv_sm hd) z).2, pot, int_bd subset_rfl fun _ _ => vv_lip hd _ _, vol_Om]; /-> ⊢ d⁻¹ ^ 2 * ‖u‖ * ↑n ^ 2 ≤ d⁻¹ ^ 2 * ↑n ^ 2 * ‖u‖ -/ linarith
  --> i j : Fin N  ⊢ BU fun x => (fun i j => o (x i) * o (x j) * K (x i - x j)) i j
  have s : ContDiff ℝ ∞ fun x : Cf N => o (x i) * o (x j) * K (x i - x j) := by fun_prop
  have this (x u) := (G_lb lo lK x u i j).mono (B := 4 * (4 * A * A) * (B * 1)) (by grw [wt_le]) (by positivity) le_rfl
  --> this : ∀ (x u : Cf N), LB (fun t => o (x i + t • u i) * o (x j + t • u j) * K (x i + t • u i - (x j + t • u j))) (4 * (4 * A * A) * (B * 1)) (2 * ‖u‖)
  generalize 4 * (4 * A * A) * (B * 1) = C at this
  --> C : ℝ;  this : ∀ (x u : Cf N), LB … C (2 * ‖u‖)
  refine .of (A := C) (B := C * 2) s (fun x => ?_) fun x u => ?_
  --> x : Cf N  ⊢ |(fun i j => o (x i) * o (x j) * K (x i - x j)) i j| ≤ C
  · obtain ⟨_, _, -, h, -⟩ := this x 0; /-> h : |(fun t => o (x i + t • 0 i) * o (x j + t • 0 j) * K (x i + t • 0 i - (x j + t • 0 j))) 0| ≤ C -/ simpa using h
  --> x u : Cf N
  --> ⊢ |(fderiv ℝ (fun x => (fun i j => o (x i) * o (x j) * K (x i - x j)) i j) x) u| ≤ C * 2 * ‖u‖
  · obtain ⟨_, _, k, -, h, -⟩ := this x u; /-> k : D2 (fun t => o (x i + t • u i) * o (x j + t • u j) * K (x i + t • u i - (x j + t • u j))) w✝¹ w✝;  h : |w✝¹| ≤ C * (2 * ‖u‖) -/ rwa [((D2.sm s x u).uniq k).1, mul_assoc]
lemma VR_hes (n η k) (x : Cf N) : hes (VR n δ d η o K) k x ≤ 40 * ps (hv δ k) x + ns k * (240 / d * N + |η| * (128 * A ^ 2 * B) * ps wt x) := by
  have this (c) (hc : ns c = 1) : d2 (VR n δ d η o K) x (uf k c x) ≤ 20 * (os fun i j => d2 (vv δ) (x i - x j) (uf k c x i - uf k c x j)) +
      ns k * (120 / d * N) + |η| * (64 * A ^ 2 * B) * ns k * ps wt x := by
    have b : ‖uf k c x‖ ≤ ‖k‖ := (pi_norm_le_iff_of_nonneg (by simp)).2 fun i => by
      --> i : Fin N  ⊢ ‖uf k c x i‖ ≤ ‖k‖
      rw [uf, norm_smul]; /-> ⊢ ‖wv k c (x i)‖ * ‖k‖ ≤ ‖k‖ -/ exact mul_le_of_le_one_left (by simp) (abs_le_of_sq_le_sq (by linarith [wv_sq k c (x i), sq_nonneg (wv k (I * c) (x i))]) (by simp))
    generalize uf k c x = u at *
    --> u : Cf N;  b : ‖u‖ ≤ ‖k‖
    --> ⊢ d2 (VR n δ d η o K) x u ≤ (20 * os fun i j => d2 (vv δ) (x i - x j) (u i - u j)) + ns k * (120 / d * ↑N) + …
    choose p q h _ _ l using G_lb lo lK x u
    --> p q : Fin N → Fin N → ℝ
    --> h : ∀ (i j : Fin N), D2 (fun t => o (x i + t • u i) * o (x j + t • u j) * K (x i + t • u i - (x j + t • u j))) (p i j) (q i j)
    --> h✝¹ : ∀ (i j : Fin N), |(fun t => o (x i + t • u i) * o (x j + t • u j) * K (x i + t • u i - (x j + t • u j))) 0| ≤ 4 * (4 * A * A) * (B * wt (x i - x j))
    --> h✝ : ∀ (i j : Fin N), |p i j| ≤ 4 * (4 * A * A) * (B * wt (x i - x j)) * (2 * ‖u‖)
    --> l : ∀ (i j : Fin N), |q i j| ≤ 4 * (4 * A * A) * (B * wt (x i - x j)) * (2 * ‖u‖) ^ 2
    have h1 := D2.sum univ fun i => .sum (univ.erase i) fun j => .sm (vv_sm hδ) (x i - x j) (u i - u j)
    --> h1 : D2 (fun t => ∑ i, ∑ i_1 ∈ univ.erase i, vv δ (x i - x i_1 + t • (u i - u i_1))) (∑ i, ∑ i_1 ∈ univ.erase i, (fderiv ℝ (vv δ) (x i - x i_1)) (u i - u i_1)) (∑ i, ∑ i_1 ∈ univ.erase i, d2 (vv δ) (x i - x i_1) (u i - u i_1))
    simp only [line_sub] at h1
    --> h1 : D2 (fun t => ∑ x_1, ∑ x_2 ∈ univ.erase x_1, vv δ (x x_1 + t • u x_1 - (x x_2 + t • u x_2))) … …
    have h2 := D2.sum univ fun i => .sm (pot_sm (n := n) (vv_sm hd)) (x i) (u i)
    --> h2 : D2 (fun t => ∑ i, pot (Om n) (vv d) (x i + t • u i)) (∑ i, (fderiv ℝ (pot (Om n) (vv d)) (x i)) (u i)) (∑ i, d2 (pot (Om n) (vv d)) (x i) (u i))
    have h3 := D2.sum univ fun i => .sum (univ.erase i) (h i)
    --> h3 : D2 (fun t => ∑ i, ∑ i_1 ∈ univ.erase i, o (x i + t • u i) * o (x i_1 + t • u i_1) * K (x i + t • u i - (x i_1 + t • u i_1))) (∑ i, ∑ i_1 ∈ univ.erase i, p i i_1) (∑ i, ∑ i_1 ∈ univ.erase i, q i i_1)
    rw [((D2.sm (VR_bu hδ hd so sK A0 B0 lo lK n η).1 x u).uniq (((h1.smul 20).add (h2.smul (-40))).add (h3.smul η))).2]
    --> ⊢ 20 * ∑ i, ∑ i_1 ∈ univ.erase i, d2 (vv δ) (x i - x i_1) (u i - u i_1) + -40 * ∑ i, d2 (pot (Om n) (vv d)) (x i) (u i) + η * ∑ i, ∑ i_1 ∈ univ.erase i, q i i_1 ≤ …
    refine add_le_add (add_le_add le_rfl ?_) ?_
    --> ⊢ -40 * ∑ i, d2 (pot (Om n) (vv d)) (x i) (u i) ≤ ns k * (120 / d * ↑N)
    · have := sum_le_sum (s := univ) (g := fun _ => 3 / d * ns k) fun i _ => (pot_d2 (n := n) hd (x i) (u i)).trans (by grw [ns_eq, ns_eq, norm_le_pi_norm, b])
      --> this : ∑ i, -d2 (pot (Om n) (vv d)) (x i) (u i) ≤ ∑ i, 3 / d * ns k
      simp at this; /-> this : -∑ x_1, d2 (pot (Om n) (vv d)) (x x_1) (u x_1) ≤ ↑N * (3 / d * ns k) -/ linear_combination 40 * this
    --> ⊢ η * ∑ i, ∑ i_1 ∈ univ.erase i, q i i_1 ≤ |η| * (64 * A ^ 2 * B) * ns k * ps wt x
    change η * os q ≤ _; rw [ps, ← os_mul, ← os_mul]; refine os_le fun i j _ => ?_
    --> i j : Fin N;  x✝ : i ≠ j  ⊢ η * q i j ≤ |η| * (64 * A ^ 2 * B) * ns k * wt (x i - x j)
    have := wt_pos (x i - x j)
    --> this : 0 < wt (x i - x j)
    grw [le_abs_self (η * _), abs_mul, l, b, ns_eq]; /-> ⊢ |η| * (4 * (4 * A * A) * (B * wt (x i - x j)) * (2 * ‖k‖) ^ 2) ≤ |η| * (64 * A ^ 2 * B) * ‖k‖ ^ 2 * wt (x i - x j) -/ linarith
  have e : (os fun i j => d2 (vv δ) (x i - x j) (uf k 1 x i - uf k 1 x j)) + (os fun i j => d2 (vv δ) (x i - x j) (uf k I x i - uf k I x j)) = 2 * ps (hv δ k) x := by
    rw [ps, ← os_add, ← os_mul]; congr 1; ext i j
    --> i j : Fin N  ⊢ … + … = 2 * hv δ k (x i - x j)
    rw [vv_d2 hδ, vv_d2 hδ, hv, show dot k (x i - x j) = dot k (x i) - dot k (x j) by simp [dot]; ring, cos_sub]
    generalize x i - x j = z
    --> z : ℂ
    --> ⊢ 3 * vv δ z ^ 5 * dot z (uf k 1 x i - uf k 1 x j) ^ 2 - vv δ z ^ 3 * ns (uf k 1 x i - uf k 1 x j) + (3 * vv δ z ^ 5 * dot z (uf k I x i - uf k I x j) ^ 2 - vv δ z ^ 3 * ns (uf k I x i - uf k I x j)) = 2 * ((1 - (cos (dot k (x i)) * cos (dot k (x j)) + sin (dot k (x i)) * sin (dot k (x j)))) * (3 * vv δ z ^ 5 * dot z k ^ 2 - vv δ z ^ 3 * ns k))
    have a (r : ℝ) : dot z (r • k) = r * dot z k := by simp [dot]; /-> ⊢ z.re * (r * k.re) + z.im * (r * k.im) = r * (z.re * k.re + z.im * k.im) -/ ring
    have b (r : ℝ) : ns (r • k) = r ^ 2 * ns k := by simp [ns]; /-> ⊢ (r * k.re) ^ 2 + (r * k.im) ^ 2 = r ^ 2 * (k.re ^ 2 + k.im ^ 2) -/ ring
    simp only [uf, ← sub_smul, a, b]; simp [wv]
    --> ⊢ 3 * vv δ z ^ 5 * ((cos (dot k (x i)) - cos (dot k (x j))) * dot z k) ^ 2 - vv δ z ^ 3 * ((cos (dot k (x i)) - cos (dot k (x j))) ^ 2 * ns k) + (3 * vv δ z ^ 5 * ((-sin (dot k (x i)) + sin (dot k (x j))) * dot z k) ^ 2 - vv δ z ^ 3 * ((-sin (dot k (x i)) + sin (dot k (x j))) ^ 2 * ns k)) = …
    linear_combination (3 * vv δ z ^ 5 * dot z k ^ 2 - vv δ z ^ 3 * ns k) * (sin_sq_add_cos_sq (dot k (x i)) + sin_sq_add_cos_sq (dot k (x j)))
  rw [hes]; /-> ⊢ d2 (VR n δ d η o K) x (uf k 1 x) + d2 (VR n δ d η o K) x (uf k I x) ≤ … -/ linear_combination this 1 (by simp [ns]) + this I (by simp [ns]) + 20 * e
end
lemma VR_sym (n δ d η o K) : PSym (VR (N := N) n δ d η o K) := fun σ x => by
  --> ⊢ VR n δ d η o K (x ∘ ⇑σ) = VR n δ d η o K x
  simp only [VR, GG, ps_sym _ σ, Function.comp_apply, Equiv.sum_comp σ fun i => pot (Om n) (vv d) (x i),
    os_perm σ fun i j => o (x i) * o (x j) * K (x i - x j)]
lemma hardy0 (a : TS N) (hd : 0 < d) {i j : Fin N} (h : i ≠ j) {up} (s : St up a.f) (hc : 0 < c) :
    Ex a.f (fun x => vv d (x i - x j) - vv (c ^ 2) (x i - x j)) ≤ 2 * c * (2 * kin a.f + Ex a.f fun x => vv d (x i - x j)) := by
  have sv := vv_sm hd; have sr := sv.sqrt fun z => (vv_pos hd z).ne'
  --> sv : ContDiff ℝ ∞ (vv d);  sr : ContDiff ℝ ∞ fun y => √(vv d y)
  have l (d) (p : 0 ≤ d) := (vv_kr p).li h
  --> l : ∀ (d : ℝ), 0 ≤ d → LI fun x => vv d (x i - x j)
  have l1 := l d hd.le; have l2 := l _ (sq_nonneg c)
  --> l1 : LI fun x => vv d (x i - x j);  l2 : LI fun x => vv (c ^ 2) (x i - x j)
  let g (e : ℂ) (x : Cf N) := dot e (x i - x j) * √(vv d (x i - x j)) ^ 3
  have sg (e) : ContDiff ℝ ∞ (g e) := ((dot_sm e).mul (sr.pow 3)).comp (dL i j).contDiff
  let F (e : ℂ) (x : Cf N) := fderiv ℝ (g e) x (Pi.single i e) - g e x ^ 2
  have lF (e) : LI (F e) := .ct ((fd_sm (sg e) _).sub ((sg e).pow 2)).continuous
  have k : Ex a.f (F 1) + Ex a.f (F I) ≤ 2 * kin a.f := by
    refine (add_le_add (square _ _ (sg 1) a) (square _ _ (sg I) a)).trans ?_
    --> ⊢ ‖(pd (Pi.single i 1)) a‖ ^ 2 + ‖(pd (Pi.single i I)) a‖ ^ 2 ≤ 2 * kin a.f
    simpa [kin_eq, Fintype.sum_prod_type, eb] using single_le_sum (f := fun i => ‖pd (Pi.single i 1) a‖ ^ 2 + ‖pd (Pi.single i I) a‖ ^ 2) (fun _ _ => by positivity) (mem_univ i)
  grw [← k, ← s.add (lF _) (lF _), ← s.add ((lF _).add (lF _)) l1, ← Ex_mul]
  --> ⊢ … ≤ Ex a.f fun x => 2 * c * (F 1 x + F I x + vv d (x i - x j))
  refine s.mono (fun x _ => ?_) (l1.sub l2) ((((lF _).add (lF _)).add l1).mul _)
  --> x : Fin N → ℂ;  x✝ : Function.Injective x
  --> ⊢ vv d (x i - x j) - vv (c ^ 2) (x i - x j) ≤ 2 * c * (F 1 x + F I x + vv d (x i - x j))
  have e (e) := (hd_dot e (x i - x j) e).fun_mul (((hd_vv hd (x i - x j) e).sqrt (vv_pos hd _).ne').fun_pow 3)
  --> e : ∀ (e : ℂ), HasDerivAt (fun i_1 => dot e (x i - x j + i_1 • e) * √(vv d (x i - x j + i_1 • e)) ^ 3) (dot e e * √(vv d (x i - x j + 0 • e)) ^ 3 + dot e (x i - x j + 0 • e) * (↑3 * √(vv d (x i - x j + 0 • e)) ^ (3 - 1) * (-vv d (x i - x j) ^ 3 * dot (x i - x j) e / (2 * √(vv d (x i - x j + 0 • e)))))) 0
  have e (u) := fd_eq (sg u) (x := x) (u := Pi.single i u) ((e u).congr_of_eventuallyEq (.of_forall fun t => by simp [g, h.symm, add_sub_right_comm]))
  --> e : ∀ (u : ℂ), (fderiv ℝ (g u) x) (Pi.single i u) = dot u u * √(vv d (x i - x j + 0 • u)) ^ 3 + dot u (x i - x j + 0 • u) * (↑3 * √(vv d (x i - x j + 0 • u)) ^ (3 - 1) * (-vv d (x i - x j) ^ 3 * dot (x i - x j) u / (2 * √(vv d (x i - x j + 0 • u)))))
  simp only [F, e]; simp only [g, zero_smul, add_zero]; clear * - hd hc
  generalize x i - x j = z
  --> z : ℂ
  --> ⊢ vv d z - vv (c ^ 2) z ≤ 2 * c * (dot 1 1 * √(vv d z) ^ 3 + dot 1 z * (↑3 * √(vv d z) ^ (3 - 1) * (-vv d z ^ 3 * dot z 1 / (2 * √(vv d z)))) - (dot 1 z * √(vv d z) ^ 3) ^ 2 + (dot I I * √(vv d z) ^ 3 + dot I z * (↑3 * √(vv d z) ^ (3 - 1) * (-vv d z ^ 3 * dot z I / (2 * √(vv d z)))) - (dot I z * √(vv d z) ^ 3) ^ 2) + vv d z)
  have e1 := vv_sq hd z; have e2 := vv_sq (pow_pos hc 2) z; have p2 := vv_pos (pow_pos hc 2) z
  --> e1 : vv d z ^ 2 * (ns z + d ^ 2) = 1;  e2 : vv (c ^ 2) z ^ 2 * (ns z + (c ^ 2) ^ 2) = 1
  --> p2 : 0 < vv (c ^ 2) z
  obtain ⟨u, p, hu⟩ : ∃ u > 0, vv d z = u ^ 2 := ⟨_, sqrt_pos.2 (vv_pos hd z), (sq_sqrt (vv_nn ..)).symm⟩
  have e3 := vv_nrm hd z
  --> e3 : vv d z * ‖z‖ ≤ 1
  rw [hu] at e1 e3 ⊢; rw [sqrt_sq p.le]; generalize vv (c ^ 2) z = v at *
  --> e1 : (u ^ 2) ^ 2 * (ns z + d ^ 2) = 1;  e3 : u ^ 2 * ‖z‖ ≤ 1;  v : ℝ
  --> e2 : v ^ 2 * (ns z + (c ^ 2) ^ 2) = 1;  p2 : 0 < v
  --> ⊢ u ^ 2 - v ≤ 2 * c * (dot 1 1 * u ^ 3 + dot 1 z * (↑3 * u ^ (3 - 1) * (-(u ^ 2) ^ 3 * dot z 1 / (2 * u))) - (dot 1 z * u ^ 3) ^ 2 + (dot I I * u ^ 3 + dot I z * (↑3 * u ^ (3 - 1) * (-(u ^ 2) ^ 3 * dot z I / (2 * u))) - (dot I z * u ^ 3) ^ 2) + u ^ 2)
  trans 2 * c * (u ^ 3 * (2 - 3 / 2 * (u ^ 4 * ns z)) + u ^ 2 * (1 - u ^ 4 * ns z))
  swap; apply le_of_eq; simp [dot, ns]; left; field_simp; /-> ⊢ u * (2 ^ 2 - u ^ 4 * 3 * (z.re ^ 2 + z.im ^ 2)) + 2 * (1 - u ^ 4 * (z.re ^ 2 + z.im ^ 2)) = u * (2 + -(u ^ 4 * 3 * z.re ^ 2) - u ^ 3 * 2 * z.re ^ 2 + (2 + -(u ^ 4 * 3 * z.im ^ 2) - u ^ 3 * 2 * z.im ^ 2)) + 2 -/ ring
  --> ⊢ u ^ 2 - v ≤ 2 * c * (u ^ 3 * (2 - 3 / 2 * (u ^ 4 * ns z)) + u ^ 2 * (1 - u ^ 4 * ns z))
  grw [show u ^ 4 * ns z ≤ 1 by linarith [sq_nonneg (u ^ 2 * d)]]
  --> ⊢ u ^ 2 - v ≤ 2 * c * (u ^ 3 * (2 - 3 / 2 * 1) + u ^ 2 * (1 - 1))
  have q : 1 ≤ v * (‖z‖ + c ^ 2) := le_of_sq_le_sq (by rw [ns_eq] at e2; linarith [show 0 ≤ v ^ 2 * ‖z‖ * c ^ 2 by positivity]) (by positivity)
  have q : u ^ 2 ≤ v * (1 + (c * u) ^ 2) := by nlinarith [mul_le_mul_of_nonneg_left q (sq_nonneg u)]
  refine le_of_mul_le_mul_right ?_ (show 0 < 1 + (c * u) ^ 2 by positivity)
  --> ⊢ (u ^ 2 - v) * (1 + (c * u) ^ 2) ≤ 2 * c * (u ^ 3 * (2 - 3 / 2 * 1) + u ^ 2 * (1 - 1)) * (1 + (c * u) ^ 2)
  linarith [show 0 ≤ c * u ^ 3 * ((c * u - 1) ^ 2 + c * u) by positivity]
lemma St.sum {ψ : Cf N → ℝ} {up ι} (s : St up ψ) {t : Finset ι} {f : ι → Cf N → ℝ} (h : ∀ i ∈ t, LI (f i)) :
    Ex ψ (fun x => ∑ i ∈ t, f i x) = ∑ i ∈ t, Ex ψ (f i) := by
  simp only [Ex, sum_mul]; /-> ⊢ ∫ (x : Cf N), ∑ i ∈ t, f i x * ψ x ^ 2 = ∑ i ∈ t, ∫ (x : Cf N), f i x * ψ x ^ 2 -/ exact integral_finsetSum _ fun i k => s.int (h i k)
lemma hardy {ψ : Cf N → ℝ} {up} (s : St up ψ) (hc : 0 < c) :
    Ex ψ (ps (vv 0)) - Ex ψ (ps (vv (c ^ 2))) ≤ 2 * c * (2 * kin ψ * N ^ 2 + Ex ψ (ps (vv 0))) := by
  obtain ⟨a, -, -, rfl⟩ := s.ts
  --> a : TS N;  s : St up a.f
  --> ⊢ Ex a.f (ps (vv 0)) - Ex a.f (ps (vv (c ^ 2))) ≤ 2 * c * (2 * kin a.f * ↑N ^ 2 + Ex a.f (ps (vv 0)))
  have e (d) (p : 0 ≤ d) : Ex a.f (ps (vv d)) = os fun i j => Ex a.f fun x => vv d (x i - x j) := by
    have this (i j : Fin N) (h : j ∈ univ.erase i) := (vv_kr p).li (ne_of_mem_erase h).symm
    --> this : ∀ (i j : Fin N), j ∈ univ.erase i → LI fun x => vv d (x i - x j)
    unfold ps os; rw [s.sum fun i _ => .sum (this i)]; /-> ⊢ (∑ i, Ex a.f fun x => ∑ i_1 ∈ univ.erase i, vv d (x i - x i_1)) = ∑ i, ∑ j ∈ univ.erase i, (fun i j => Ex a.f fun x => vv d (x i - x j)) i j -/ simp only [s.sum (this _)]
  have k := kin_nn a.f
  --> k : 0 ≤ kin a.f
  grw [e 0 le_rfl, e _ (sq_nonneg c), ← show (os fun _ _ : Fin N => 2 * kin a.f) ≤ 2 * kin a.f * N ^ 2 by
    simp [os_eq]; nlinarith [mul_nonneg k N.cast_nonneg], ← os_add, ← os_sub, ← os_mul]
  --> ⊢ (os fun i j => (Ex a.f fun x => vv 0 (x i - x j)) - Ex a.f fun x => vv (c ^ 2) (x i - x j)) ≤ os fun i j => 2 * c * (2 * kin a.f + Ex a.f fun x => vv 0 (x i - x j))
  refine os_le fun i j h => ?_
  --> i j : Fin N;  h : i ≠ j  ⊢ ((Ex a.f fun x => vv 0 (x i - x j)) - …) ≤ …
  have l (d) (p : 0 ≤ d) := (vv_kr p).li h
  --> l : ∀ (d : ℝ), 0 ≤ d → LI fun x => vv d (x i - x j)
  have pos : ∀ᶠ d : ℝ in 𝓝[>] 0, 0 < d := self_mem_nhdsWithin
  have t : Tendsto (fun d => Ex a.f fun x => vv d (x i - x j)) (𝓝[>] 0) (𝓝 (Ex a.f fun x => vv 0 (x i - x j))) := by
    refine tendsto_integral_filter_of_dominated_convergence _ (pos.mono fun d p => (s.int (l d p.le)).1)
      (pos.mono fun d p => ae_inj.mono fun x k => ?_) (s.int (l 0 le_rfl)) (ae_inj.mono fun x k => ?_)
    --> d : ℝ;  p : 0 < d;  x : Cf N;  k : Function.Injective x
    --> ⊢ ‖(fun x => vv d (x i - x j)) x * a.f x ^ 2‖ ≤ vv 0 (x i - x j) * a.f x ^ 2
    · grw [norm_of_nonneg (mul_nonneg (vv_nn ..) (sq_nonneg _)), vv_anti le_rfl p.le (.inl (inj_ne k h))]
    --> x : Cf N;  k : Function.Injective x
    --> ⊢ Tendsto (fun n => (fun x => vv n (x i - x j)) x * a.f x ^ 2) (𝓝[>] 0) (𝓝 ((fun x => vv 0 (x i - x j)) x * a.f x ^ 2))
    refine tendsto_nhdsWithin_of_tendsto_nhds (.mul_const _ (.inv₀ (Continuous.tendsto (f := fun d => √(_ + d ^ 2)) (by fun_prop) _) ?_))
    --> ⊢ √(ns (x i - x j) + 0 ^ 2) ≠ 0
    simpa [ns_eq] using inj_ne k h
  refine le_of_tendsto_of_tendsto (t.sub_const _) ((t.const_add _).const_mul _) (pos.mono fun d p => ?_)
  --> d : ℝ;  p : 0 < d
  --> ⊢ (fun x => (Ex a.f fun x_1 => vv x (x_1 i - x_1 j)) - …) d ≤ (fun x => 2 * c * (2 * kin a.f + Ex a.f fun x_1 => vv x (x_1 i - x_1 j))) d
  have := hardy0 a p h s hc; /-> this : (Ex a.f fun x => vv d (x i - x j) - vv (c ^ 2) (x i - x j)) ≤ 2 * c * (2 * kin a.f + Ex a.f fun x => vv d (x i - x j)) -/ rwa [s.sub (l d p.le) (l _ (sq_nonneg c))] at this
end

/-! ## Fourier transforms and collective fields -/
noncomputable section
open MeasureTheory Filter Topology Finset Real
open scoped ComplexConjugate ContDiff ENNReal
open Complex (I)
open scoped RealInnerProductSpace
variable {N : ℕ} {φ φ' : ℝ → ℝ} {Φ Φ' : ℕ → ℝ → ℝ}
section
variable {𝕜 : Type} [RCLike 𝕜] {f g : ℂ → 𝕜} {a b : 𝕜}
def HI (f : ℂ → 𝕜) (a : 𝕜) : Prop := Integrable f ∧ ∫ k, f k = a
lemma HI.add (h : HI f a) (k : HI g b) : HI (fun z => f z + g z) (a + b) := ⟨h.1.add k.1, by rw [integral_add h.1 k.1, h.2, k.2]⟩
lemma HI.mul (h : HI f a) (c) : HI (fun z => c * f z) (c * a) := ⟨h.1.const_mul c, by rw [integral_const_mul, h.2]⟩
lemma HI.cg (h : HI f a) (k : ∀ z, f z = g z) (l : a = b) : HI g b := by rwa [← l, ← funext k]
end
def Tw (Φ : ℕ → ℝ → ℝ) : Prop := ∀ d s, HasDerivAt (Φ d) (Φ (d + 1) s) s
lemma Tw.sm (h : Tw Φ) (d) : ContDiff ℝ ∞ (Φ d) := contDiff_infty.2 fun m => by
  induction m generalizing d with
  | zero => exact contDiff_zero.2 (Differentiable.continuous fun z => (h d z).differentiableAt)
  | succ m ih =>
    rw [Nat.cast_succ, contDiff_succ_iff_deriv, deriv_eq (h d)]
    exact ⟨fun z => (h d z).differentiableAt, by simp, ih _⟩
lemma Tw.hd (h : Tw Φ) (d) (z u : ℂ) : HasDerivAt (fun t : ℝ => Φ d (ns (z + t • u))) (Φ (d + 1) (ns z) * (2 * dot z u)) 0 :=
  ((h d _).comp 0 (hd_ns z u 0)).congr_deriv (by simp)
structure FT (φ : ℝ → ℝ) (Φ : ℕ → ℝ → ℝ) : Prop where
  mom : ∀ o : ℕ, Integrable fun k : ℂ => ‖k‖ ^ o * φ (ns k)
  tw : Tw Φ
  eq : ∀ y, HI (fun k => ee k y * φ (ns k)) (Φ 0 (ns y))
lemma dot_c (k z : ℂ) : (dot k z : ℂ) = (conj k * z + k * conj z) / 2 := by
  apply Complex.ext <;> simp [dot] <;> ring
lemma ns_c (z : ℂ) : (ns z : ℂ) = z * conj z := by rw [← dot_self, dot_c]; ring
lemma FT.int (h : FT φ Φ) {f : ℂ → ℂ} (c : Continuous f) (o : ℕ) (b : ∀ k, ‖f k‖ ≤ ‖k‖ ^ o) : Integrable fun k => f k * φ (ns k) := by
  have m : Integrable fun k => φ (ns k) := by simpa using h.mom 0
  exact (h.mom o).mono (c.aestronglyMeasurable.mul m.ofReal.1) (.of_forall fun k => by simp; /-> k : ℂ  ⊢ ‖f k‖ * |φ (ns k)| ≤ ‖k‖ ^ o * |φ (ns k)| -/ grw [b])
lemma FT.step (h : FT φ Φ) (o : ℕ) (ih : ∀ y, HI (fun k => (I * conj k) ^ o * ee k y * φ (ns k)) ((2 * conj y) ^ o * Φ o (ns y))) (y u) :
    HI (fun k => (I * conj k) ^ o * (ee k y * (dot k u * I)) * φ (ns k))
      (o * (2 * conj y) ^ (o - 1) * (2 * conj u) * Φ o (ns y) + (2 * conj y) ^ o * (Φ (o + 1) (ns y) * (2 * dot y u))) := by
  have m : Integrable fun k => φ (ns k) := by simpa using h.mom 0
  have := hasDerivAt_integral_of_dominated_loc_of_deriv_le (x₀ := (0:ℝ)) (μ := volume) (F := fun t k => (I * conj k) ^ o * ee k (y + t • u) * φ (ns k))
    (F' := fun t k => (I * conj k) ^ o * (ee k (y + t • u) * (dot k u * I)) * φ (ns k)) univ_mem (.of_forall fun _ => (ih _).1.1) (ih _).1
    (.mul (Continuous.aestronglyMeasurable (by fun_prop)) m.ofReal.1) (bound := fun k => ‖u‖ * ‖‖k‖ ^ (o + 1) * φ (ns k)‖)
    (.of_forall fun k t _ => by simp; grw [dot_le]; apply le_of_eq; ring) ((h.mom (o + 1)).norm.const_mul ‖u‖) (.of_forall fun k t _ => by
      --> k : ℂ;  t : ℝ;  x✝ : t ∈ Set.univ
      --> ⊢ HasDerivAt (fun x => (I * (starRingEnd ℂ) k) ^ o * ee k (y + x • u) * ↑(φ (ns k))) ((I * (starRingEnd ℂ) k) ^ o * (ee k (y + t • u) * (↑(dot k u) * I)) * ↑(φ (ns k))) t
      have : HasDerivAt (fun t : ℝ => dot k (y + t • u)) (dot k u) t :=
        (hd_line (dot k y) (dot k u) t).congr_of_eventuallyEq (.of_forall fun t => by simp [dot]; /-> x✝ : t✝ ∈ Set.univ  ⊢ k.re * (y.re + t * u.re) + k.im * (y.im + t * u.im) = k.re * y.re + k.im * y.im + t * (k.re * u.re + k.im * u.im) -/ ring)
      exact ((this.ofReal_comp.mul_const I).cexp.const_mul _).mul_const _)
  --> this : Integrable (fun k => (I * (starRingEnd ℂ) k) ^ o * (ee k (y + 0 • u) * (↑(dot k u) * I)) * ↑(φ (ns k))) volume ∧ HasDerivAt (fun n => ∫ (a : ℂ), (I * (starRingEnd ℂ) a) ^ o * ee a (y + n • u) * ↑(φ (ns a))) (∫ (a : ℂ), (I * (starRingEnd ℂ) a) ^ o * (ee a (y + 0 • u) * (↑(dot a u) * I)) * ↑(φ (ns a))) 0
  simp only [(ih _).2, zero_smul, add_zero] at this
  --> this : Integrable (fun k => (I * (starRingEnd ℂ) k) ^ o * (ee k y * (↑(dot k u) * I)) * ↑(φ (ns k))) volume ∧ HasDerivAt (fun n => (2 * (starRingEnd ℂ) (y + n • u)) ^ o * ↑(Φ o (ns (y + n • u)))) (∫ (k : ℂ), (I * (starRingEnd ℂ) k) ^ o * (ee k y * (↑(dot k u) * I)) * ↑(φ (ns k))) 0
  exact ⟨this.1, (this.2.unique ((((hd_line y u 0).star.const_mul 2).fun_pow o).mul (h.tw.hd o y u).ofReal_comp)).trans (by simp)⟩
lemma FT.ord (h : FT φ Φ) (o : ℕ) (y) : HI (fun k => (I * conj k) ^ o * ee k y * φ (ns k)) ((2 * conj y) ^ o * Φ o (ns y)) := by
  induction o generalizing y with
  --> ⊢ HI (fun k => (I * (starRingEnd ℂ) k) ^ 0 * ee k y * ↑(φ (ns k))) ((2 * (starRingEnd ℂ) y) ^ 0 * ↑(Φ 0 (ns y)))
  | zero => simpa using h.eq y
  | succ o ih =>
    --> ih : ∀ (y : ℂ), HI (fun k => (I * (starRingEnd ℂ) k) ^ o * ee k y * ↑(φ (ns k))) ((2 * (starRingEnd ℂ) y) ^ o * ↑(Φ o (ns y)))
    --> ⊢ HI (fun k => (I * (starRingEnd ℂ) k) ^ (o + 1) * ee k y * ↑(φ (ns k))) ((2 * (starRingEnd ℂ) y) ^ (o + 1) * ↑(Φ (o + 1) (ns y)))
    have e (z : ℂ) : conj z = dot z 1 - I * dot z I := by apply Complex.ext <;> simp [dot]
    refine ((h.step o ih y 1).add ((h.step o ih y I).mul (-I))).cg (fun k => ?_) ?_
    --> k : ℂ
    --> ⊢ (I * (starRingEnd ℂ) k) ^ o * (ee k y * (↑(dot k 1) * I)) * ↑(φ (ns k)) + -I * ((I * (starRingEnd ℂ) k) ^ o * (ee k y * (↑(dot k I) * I)) * ↑(φ (ns k))) = …
    · rw [e]; /-> ⊢ (I * (↑(dot k 1) - I * ↑(dot k I))) ^ o * (ee k y * (↑(dot k 1) * I)) * ↑(φ (ns k)) + -I * ((I * (↑(dot k 1) - I * ↑(dot k I))) ^ o * (ee k y * (↑(dot k I) * I)) * ↑(φ (ns k))) = (I * (↑(dot k 1) - I * ↑(dot k I))) ^ (o + 1) * ee k y * ↑(φ (ns k)) -/ ring
    --> ⊢ ↑o * (2 * (starRingEnd ℂ) y) ^ (o - 1) * (2 * (starRingEnd ℂ) 1) * ↑(Φ o (ns y)) + (2 * (starRingEnd ℂ) y) ^ o * (↑(Φ (o + 1) (ns y)) * (2 * ↑(dot y 1))) + -I * (↑o * (2 * (starRingEnd ℂ) y) ^ (o - 1) * (2 * (starRingEnd ℂ) I) * ↑(Φ o (ns y)) + (2 * (starRingEnd ℂ) y) ^ o * (↑(Φ (o + 1) (ns y)) * (2 * ↑(dot y I)))) = (2 * (starRingEnd ℂ) y) ^ (o + 1) * ↑(Φ (o + 1) (ns y))
    · rw [Complex.conj_I, map_one, e]; /-> ⊢ ↑o * (2 * (↑(dot y 1) - I * ↑(dot y I))) ^ (o - 1) * (2 * 1) * ↑(Φ o (ns y)) + (2 * (↑(dot y 1) - I * ↑(dot y I))) ^ o * … + -I * (↑o * (2 * (↑(dot y 1) - I * ↑(dot y I))) ^ (o - 1) * (2 * -I) * ↑(Φ o (ns y)) + (2 * (↑(dot y 1) - I * ↑(dot y I))) ^ o * …) = (2 * (↑(dot y 1) - I * ↑(dot y I))) ^ (o + 1) * ↑(Φ (o + 1) (ns y)) -/ linear_combination (o * (2 * (dot y 1 - I * dot y I)) ^ (o - 1) * 2 * Φ o (ns y)) * Complex.I_sq
def Lap (Φ : ℕ → ℝ → ℝ) (d : ℕ) (s : ℝ) : ℝ := -4 * (s * Φ (d + 2) s + (d + 1) * Φ (d + 1) s)
lemma FT.lap (h : FT φ Φ) : FT (fun s => s * φ s) (Lap Φ) := by
  refine ⟨fun o => (h.mom (o + 2)).congr (.of_forall fun k => by simp only [ns_eq]; ring), fun d s => ?_, fun y => ?_⟩
  --> d : ℕ;  s : ℝ  ⊢ HasDerivAt (Lap Φ d) (Lap Φ (d + 1) s) s
  · exact ((((hasDerivAt_id' s).mul (h.tw (d + 2) s)).add ((h.tw (d + 1) s).const_mul _)).const_mul _).congr_deriv (by simp only [Lap]; push_cast; /-> ⊢ -4 * (1 * Φ (d + 2) s + s * Φ (d + 2 + 1) s + (↑d + 1) * Φ (d + 1 + 1) s) = -4 * (s * Φ (d + 1 + 2) s + (↑d + 1 + 1) * Φ (d + 1 + 1) s) -/ ring)
  --> y : ℂ  ⊢ HI (fun k => ee k y * ↑(ns k * φ (ns k))) ↑(Lap Φ 0 (ns y))
  have e (z : ℂ) : (dot z 1 + I * dot z I : ℂ) = z := by apply Complex.ext <;> simp [dot]
  refine (((h.step 1 (h.ord 1) y 1).add ((h.step 1 (h.ord 1) y I).mul I)).mul (-1)).cg (fun k => ?_) ?_
  --> k : ℂ
  --> ⊢ -1 * ((I * (starRingEnd ℂ) k) ^ 1 * (ee k y * (↑(dot k 1) * I)) * ↑(φ (ns k)) + I * ((I * (starRingEnd ℂ) k) ^ 1 * (ee k y * (↑(dot k I) * I)) * ↑(φ (ns k)))) = ee k y * ↑(ns k * φ (ns k))
  · push_cast; rw [ns_c]; have := e k; have := Complex.I_sq; /-> this✝ : ↑(dot k 1) + I * ↑(dot k I) = k;  this : I ^ 2 = -1  ⊢ … = ee k y * (k * (starRingEnd ℂ) k * ↑(φ (ns k))) -/ grind
  --> ⊢ -1 * (↑1 * (2 * (starRingEnd ℂ) y) ^ (1 - 1) * (2 * (starRingEnd ℂ) 1) * ↑(Φ 1 (ns y)) + (2 * (starRingEnd ℂ) y) ^ 1 * (↑(Φ (1 + 1) (ns y)) * (2 * ↑(dot y 1))) + I * (↑1 * (2 * (starRingEnd ℂ) y) ^ (1 - 1) * (2 * (starRingEnd ℂ) I) * ↑(Φ 1 (ns y)) + (2 * (starRingEnd ℂ) y) ^ 1 * (↑(Φ (1 + 1) (ns y)) * (2 * ↑(dot y I))))) = ↑(Lap Φ 0 (ns y))
  · simp [Lap, ns_c]; have := e y; have := Complex.I_sq; /-> this✝ : ↑(dot y 1) + I * ↑(dot y I) = y;  this : I ^ 2 = -1  ⊢ -(I * (-(2 * I * ↑(Φ 1 (ns y))) + 2 * (starRingEnd ℂ) y * (↑(Φ 2 (ns y)) * (2 * ↑(dot y I))))) + (-(2 * (starRingEnd ℂ) y * (↑(Φ 2 (ns y)) * (2 * ↑(dot y 1)))) + -(2 * ↑(Φ 1 (ns y)))) = -(4 * (y * (starRingEnd ℂ) y * ↑(Φ 2 (ns y)) + ↑(Φ 1 (ns y)))) -/ grind
lemma FT.add (h : FT φ Φ) (k : FT φ' Φ') : FT (fun s => φ s + φ' s) fun d s => Φ d s + Φ' d s :=
  ⟨fun o => by simpa only [mul_add] using (h.mom o).fun_add (k.mom o), fun d s => (h.tw d s).add (k.tw d s),
    fun y => ((h.eq y).add (k.eq y)).cg (by simp [mul_add]) (by simp)⟩
lemma FT.mul (h : FT φ Φ) (c) : FT (fun s => c * φ s) fun d s => c * Φ d s :=
  ⟨fun o => by simpa only [mul_left_comm] using (h.mom o).const_mul c, fun d s => (h.tw d s).const_mul c,
    fun y => ((h.eq y).mul c).cg (by simp [mul_left_comm]) (by simp)⟩
lemma FT.sum (n : ℕ) {φ : ℕ → ℝ → ℝ} {Φ : ℕ → ℕ → ℝ → ℝ} (h : ∀ i < n, FT (φ i) (Φ i)) :
    FT (fun s => ∑ i ∈ range n, φ i s) fun d s => ∑ i ∈ range n, Φ i d s := by
  induction n with
  --> h : ∀ i < 0, FT (φ i) (Φ i)  ⊢ FT (fun s => ∑ i ∈ range 0, φ i s) fun d s => ∑ i ∈ range 0, Φ i d s
  | zero => exact ⟨by simp, fun _ _ => hasDerivAt_const .., by simp [HI]⟩
  --> ih : (∀ i < n, FT (φ i) (Φ i)) → FT (fun s => ∑ i ∈ range n, φ i s) fun d s => ∑ i ∈ range n, Φ i d s
  --> h : ∀ i < n + 1, FT (φ i) (Φ i)
  --> ⊢ FT (fun s => ∑ i ∈ range (n + 1), φ i s) fun d s => ∑ i ∈ range (n + 1), Φ i d s
  | succ n ih => simpa only [sum_range_succ] using (ih fun i k => h i (by omega)).add (h n (by simp))
def ak (φ : ℝ → ℝ) (o : ℕ) (Z y k : ℂ) : ℝ := φ (ns k) * ((Z * conj k ^ o).re * (I ^ o * ee k y).re)
def ar (Φ : ℕ → ℝ → ℝ) (o : ℕ) (Z y : ℂ) : ℝ := (Z * ((2 * conj y) ^ o * Φ o (ns y))).re
lemma ee_neg (k y) : ee k (-y) = conj (ee k y) := by simp [ee, ← Complex.exp_conj, dot]; congr 1; /-> ⊢ (-(↑k.re * ↑y.re) + -(↑k.im * ↑y.im)) * I = -((↑k.re * ↑y.re + ↑k.im * ↑y.im) * I) -/ ring
lemma ee_sub (k x y) : ee k (x - y) = ee k x * conj (ee k y) := by
  rw [← ee_neg]; simp [ee, ← Complex.exp_add, dot]; congr 1; ring
@[simp] lemma ee_zero (k) : ee k 0 = 1 := by simp [ee]
lemma FT.at (h : FT φ Φ) (o Z y) : HI (ak φ o Z y) (ar Φ o Z y) := by
  have := ((h.ord o y).add ((h.ord o (-y)).mul ((-1) ^ o))).mul (Z / 2)
  --> this : HI (fun z => Z / 2 * ((I * (starRingEnd ℂ) z) ^ o * ee z y * ↑(φ (ns z)) + (-1) ^ o * ((I * (starRingEnd ℂ) z) ^ o * ee z (-y) * ↑(φ (ns z))))) (Z / 2 * ((2 * (starRingEnd ℂ) y) ^ o * ↑(Φ o (ns y)) + (-1) ^ o * ((2 * (starRingEnd ℂ) (-y)) ^ o * ↑(Φ o (ns (-y))))))
  have : HI (fun k => Z * conj k ^ o * (I ^ o * ee k y).re * φ (ns k)) (Z * ((2 * conj y) ^ o * Φ o (ns y))) := by
    refine this.cg (fun k => ?_) ?_
    --> k : ℂ
    --> ⊢ Z / 2 * ((I * (starRingEnd ℂ) k) ^ o * ee k y * ↑(φ (ns k)) + (-1) ^ o * ((I * (starRingEnd ℂ) k) ^ o * ee k (-y) * ↑(φ (ns k)))) = …
    · simp only [Complex.re_eq_add_conj, map_mul, map_pow, Complex.conj_I, ee_neg]; /-> ⊢ Z / 2 * (… + (-1) ^ o * ((I * (starRingEnd ℂ) k) ^ o * (starRingEnd ℂ) (ee k y) * ↑(φ (ns k)))) = Z * (starRingEnd ℂ) k ^ o * ((I ^ o * ee k y + (-I) ^ o * (starRingEnd ℂ) (ee k y)) / 2) * ↑(φ (ns k)) -/ ring
    --> ⊢ Z / 2 * ((2 * (starRingEnd ℂ) y) ^ o * ↑(Φ o (ns y)) + (-1) ^ o * ((2 * (starRingEnd ℂ) (-y)) ^ o * ↑(Φ o (ns (-y))))) = Z * …
    · rw [← mul_assoc ((-1) ^ o), ← mul_pow]; simp; /-> ⊢ Z / 2 * (… + (2 * (starRingEnd ℂ) y) ^ o * ↑(Φ o (ns y))) = … -/ ring
  exact HI.cg ⟨this.1.re, integral_re this.1⟩ (fun k => by simp only [RCLike.re_to_complex, Complex.re_mul_ofReal, ak]; ring) (by rw [this.2]; /-> ⊢ RCLike.re (Z * ((2 * (starRingEnd ℂ) y) ^ o * ↑(Φ o (ns y)))) = ar Φ o Z y -/ rfl)
section
variable {a : TS N} {f f' : ℂ → Cf N → ℝ} {g g' : Cf N → ℝ}
lemma Ex_add (a : TS N) (c : Continuous g) (d : Continuous g') : Ex a.f (fun x => g x + g' x) = Ex a.f g + Ex a.f g' := by
  simp only [Ex, add_mul, integral_add ((LI.ct c).int a.ct a.cs) ((LI.ct d).int a.ct a.cs)]
structure KI (a : TS N) (f : ℂ → Cf N → ℝ) (g : Cf N → ℝ) : Prop where
  c : ∀ k, Continuous (f k)
  d : Continuous g
  h : HI (fun k => Ex a.f (f k)) (Ex a.f g)
lemma KI.add (h : KI a f g) (k : KI a f' g') : KI a (fun k x => f k x + f' k x) fun x => g x + g' x :=
  ⟨fun z => (h.c z).add (k.c z), h.d.add k.d, (h.h.add k.h).cg (fun z => (Ex_add a (h.c z) (k.c z)).symm) (Ex_add a h.d k.d).symm⟩
lemma KI.mul (h : KI a f g) (c) : KI a (fun k x => c * f k x) fun x => c * g x :=
  ⟨fun z => (h.c z).const_mul c, h.d.const_mul c, by simpa only [Ex_mul] using h.h.mul c⟩
lemma KI.cg (h : KI a f g) (k : ∀ k x, f k x = f' k x) (l : ∀ x, g x = g' x) : KI a f' g' := by rwa [← funext l, ← funext₂ k]
lemma KI.sub (h : KI a f g) (k : KI a f' g') : KI a (fun k x => f k x - f' k x) fun x => g x - g' x :=
  (h.add (k.mul (-1))).cg (by intros; ring) (by intros; /-> x✝ : Cf N  ⊢ g x✝ + -1 * g' x✝ = g x✝ - g' x✝ -/ ring)
lemma KI.sum {ι} {s : Finset ι} {f : ι → ℂ → Cf N → ℝ} {g : ι → Cf N → ℝ} (h : ∀ i, KI a (f i) (g i)) :
    KI a (fun k x => ∑ i ∈ s, f i k x) fun x => ∑ i ∈ s, g i x := by
  induction s using Finset.cons_induction with
  --> ⊢ KI a (fun k x => ∑ i ∈ ∅, f i k x) fun x => ∑ i ∈ ∅, g i x
  | empty => exact ⟨fun _ => continuous_const, continuous_const, by simp [Ex, HI]⟩
  --> i : ι;  h✝ : i ∉ s;  ih : KI a (fun k x => ∑ i ∈ s, f i k x) fun x => ∑ i ∈ s, g i x
  --> ⊢ KI a (fun k x => ∑ i ∈ cons i s h✝, f i k x) fun x => ∑ i ∈ cons i s h✝, g i x
  | cons i s _ ih => simpa only [sum_cons] using (h i).add ih
lemma KI.at (h : FT φ Φ) {o} {Z y : Cf N → ℂ} (c : Continuous Z) (d : Continuous y) :
    KI a (fun k x => ak φ o (Z x) (y x) k) fun x => ar Φ o (Z x) (y x) := by
  have := (h.tw.sm o).continuous
  --> this : Continuous (Φ o)
  have m : Integrable fun k => φ (ns k) := by simpa using h.mom 0
  have i : Integrable (fun p : ℂ × Cf N => ak φ o (Z p.2) (y p.2) p.1 * a.f p.2 ^ 2) (volume.prod volume) := by
    refine ((h.mom o).mul_prod ((LI.ct c.norm).int a.ct a.cs)).mono
      (.mul (.mul m.1.comp_fst (Continuous.aestronglyMeasurable (by fun_prop))) (Continuous.aestronglyMeasurable (by fun_prop))) (.of_forall fun p => ?_)
    --> p : ℂ × Cf N
    --> ⊢ ‖ak φ o (Z p.2) (y p.2) p.1 * a.f p.2 ^ 2‖ ≤ ‖‖p.1‖ ^ o * φ (ns p.1) * (‖Z p.2‖ * a.f p.2 ^ 2)‖
    simp only [ak, norm_eq_abs, abs_mul]; grw [Complex.abs_re_le_norm, Complex.abs_re_le_norm]; simp; /-> ⊢ |φ (ns p.1)| * (‖Z p.2‖ * ‖p.1‖ ^ o) * a.f p.2 ^ 2 ≤ ‖p.1‖ ^ o * |φ (ns p.1)| * (‖Z p.2‖ * a.f p.2 ^ 2) -/ linarith
  exact ⟨fun k => by unfold ak; fun_prop, by unfold ar; fun_prop, i.integral_prod_left,
    (integral_integral_swap i).trans (by simp only [integral_mul_const, (h.at ..).2, Ex])⟩
def bk (φ : ℝ → ℝ) (m : ℕ) (P Q y k : ℂ) : ℝ := -φ (ns k) * ((P * k + Q * conj k) * conj k ^ m).re * (I ^ m * ee k y).im
def br (Φ : ℕ → ℝ → ℝ) (m : ℕ) (P Q y : ℂ) : ℝ := match m with
  | 0 => ar Φ 1 (Q + conj P) y
  | m + 1 => ar Φ (m + 2) Q y - ar (Lap Φ) m P y
lemma KI.bt (h : FT φ Φ) {m} {P Q y : Cf N → ℂ} (c : Continuous P) (e : Continuous Q) (d : Continuous y) :
    KI a (fun k x => bk φ m (P x) (Q x) (y x) k) fun x => br Φ m (P x) (Q x) (y x) := by
  cases m
  --> ⊢ KI a (fun k x => bk φ 0 (P x) (Q x) (y x) k) fun x => br Φ 0 (P x) (Q x) (y x)
  · exact (KI.at h (o := 1) (Z := fun x => Q x + conj (P x)) (by fun_prop) d).cg (fun k x => by simp [ak, bk]; ring) fun _ => rfl
  --> ⊢ KI a (fun k x => bk φ (n✝ + 1) (P x) (Q x) (y x) k) fun x => br Φ (n✝ + 1) (P x) (Q x) (y x)
  rename_i m
  --> ⊢ KI a (fun k x => bk φ (m + 1) (P x) (Q x) (y x) k) fun x => br Φ (m + 1) (P x) (Q x) (y x)
  refine ((KI.at h (o := m + 2) e d).sub (.at h.lap (o := m) c d)).cg (fun k x => ?_) fun _ => rfl
  --> k : ℂ;  x : Cf N
  --> ⊢ ak φ (m + 2) (Q x) (y x) k - ak (fun s => s * φ s) m (P x) (y x) k = bk φ (m + 1) (P x) (Q x) (y x) k
  simp [ak, bk, pow_succ, ns]; ring
end
def fl (m : ℕ) (a : Fin N → ℂ) (u k : ℂ) (x : Cf N) : ℂ := ∑ i, (a i * conj u ^ m).re * (I ^ m * ee k (x i))
lemma fl_dot (m l a b u k) (x : Cf N) : dot (fl m a u k x) (fl l b u k x) =
    ∑ i, ∑ j, (a i * conj u ^ m).re * (b j * conj u ^ l).re * (I ^ m * (-I) ^ l * ee k (x i - x j)).re := by
  rw [show ∀ a b, dot a b = (a * conj b).re by simp [dot], fl, fl, map_sum, sum_mul_sum]
  --> ⊢ (∑ i, ∑ j, ↑(a i * (starRingEnd ℂ) u ^ m).re * (I ^ m * ee k (x i)) * (starRingEnd ℂ) (↑(b j * (starRingEnd ℂ) u ^ l).re * (I ^ l * ee k (x j)))).re = …
  simp only [Complex.re_sum]; congr! 2; rw [← Complex.re_ofReal_mul]; congr 1
  --> x✝¹ : Fin N;  a✝¹ : x✝¹ ∈ univ;  x✝ : Fin N;  a✝ : x✝ ∈ univ
  --> ⊢ ↑(a x✝¹ * (starRingEnd ℂ) u ^ m).re * (I ^ m * ee k (x x✝¹)) * (starRingEnd ℂ) (↑(b x✝ * (starRingEnd ℂ) u ^ l).re * (I ^ l * ee k (x x✝))) = ↑((a x✝¹ * (starRingEnd ℂ) u ^ m).re * (b x✝ * (starRingEnd ℂ) u ^ l).re) * (I ^ m * (-I) ^ l * ee k (x x✝¹ - x x✝))
  simp only [ee_sub, map_mul, map_pow, Complex.conj_I, Complex.conj_ofReal, Complex.ofReal_mul]; /-> ⊢ … * (↑(b x✝ * (starRingEnd ℂ) u ^ l).re * ((-I) ^ l * (starRingEnd ℂ) (ee k (x x✝)))) = ↑(a x✝¹ * (starRingEnd ℂ) u ^ m).re * ↑(b x✝ * (starRingEnd ℂ) u ^ l).re * (I ^ m * (-I) ^ l * (ee k (x x✝¹) * (starRingEnd ℂ) (ee k (x x✝)))) -/ ring
lemma re_sc {r : ℝ} {u k : ℂ} (h : k = r * u) (Z : ℂ) (o : ℕ) : (Z * conj k ^ o).re = r ^ o * (Z * conj u ^ o).re := by
  rw [← Complex.re_ofReal_mul, h]; congr 1; simp; /-> ⊢ Z * (↑r * (starRingEnd ℂ) u) ^ o = ↑r ^ o * (Z * (starRingEnd ℂ) u ^ o) -/ ring
section
variable {r : ℝ} {u k : ℂ} (h : k = r * u) (x : Cf N)
include h
lemma fl_sc (m a) : fl m a k k x = (r ^ m : ℝ) * fl m a u k x := by
  simp only [fl, re_sc h, mul_sum, Complex.ofReal_mul, mul_assoc]
lemma flA (n : ns u = 1) (φ o l) (a b : Fin N → ℂ) : ∑ i, ∑ j, ak φ o (a i * conj (b j)) (x i - x j) k = φ (ns k) * r ^ o *
    (dot (fl (o + l) a u k x) (fl l b u k x) + dot (fl (o + l) (-I • a) u k x) (fl l (-I • b) u k x)) := by
  simp only [fl_dot, ← sum_add_distrib, mul_sum, ak, re_sc h]; congr! 2 with i _ j
  --> i : Fin N;  a✝¹ : i ∈ univ;  j : Fin N;  a✝ : j ∈ univ
  --> ⊢ φ (ns k) * (r ^ o * (a i * (starRingEnd ℂ) (b j) * (starRingEnd ℂ) u ^ o).re * (I ^ o * ee k (x i - x j)).re) = φ (ns k) * r ^ o * ((a i * (starRingEnd ℂ) u ^ (o + l)).re * (b j * (starRingEnd ℂ) u ^ l).re * (I ^ (o + l) * (-I) ^ l * ee k (x i - x j)).re + ((-I • a) i * (starRingEnd ℂ) u ^ (o + l)).re * ((-I • b) j * (starRingEnd ℂ) u ^ l).re * (I ^ (o + l) * (-I) ^ l * ee k (x i - x j)).re)
  have e : a i * conj (b j) * conj u ^ o * (u * conj u) ^ l = a i * conj u ^ (o + l) * conj (b j * conj u ^ l) := by simp; /-> ⊢ … = a i * (starRingEnd ℂ) u ^ (o + l) * ((starRingEnd ℂ) (b j) * u ^ l) -/ ring
  rw [← ns_c, n, Complex.ofReal_one, one_pow, mul_one] at e
  --> e : a i * (starRingEnd ℂ) (b j) * (starRingEnd ℂ) u ^ o = a i * (starRingEnd ℂ) u ^ (o + l) * (starRingEnd ℂ) (b j * (starRingEnd ℂ) u ^ l)
  rw [e, show I ^ (o + l) * (-I) ^ l = I ^ o by simp [pow_add, mul_assoc, ← mul_pow]]
  --> ⊢ φ (ns k) * (r ^ o * (a i * (starRingEnd ℂ) u ^ (o + l) * (starRingEnd ℂ) (b j * (starRingEnd ℂ) u ^ l)).re * (I ^ o * ee k (x i - x j)).re) = φ (ns k) * r ^ o * (… * (I ^ o * ee k (x i - x j)).re + … * (I ^ o * ee k (x i - x j)).re)
  generalize conj u ^ l = v; simp; /-> v : ℂ  ⊢ (long) -/ ring
lemma flB (φ m l) (a b : Fin N → ℂ) : ∑ i, ∑ j, ak φ (m + l) (a i * b j) (x i - x j) k = φ (ns k) * r ^ (m + l) * (-1) ^ l *
    (dot (fl m a u k x) (fl l b u k x) - dot (fl m (-I • a) u k x) (fl l (-I • b) u k x)) := by
  simp only [fl_dot, ← sum_sub_distrib, mul_sum, ak, re_sc h]; congr! 2 with i _ j
  --> i : Fin N;  a✝¹ : i ∈ univ;  j : Fin N;  a✝ : j ∈ univ
  --> ⊢ φ (ns k) * (r ^ (m + l) * (a i * b j * (starRingEnd ℂ) u ^ (m + l)).re * (I ^ (m + l) * ee k (x i - x j)).re) = φ (ns k) * r ^ (m + l) * (-1) ^ l * ((a i * (starRingEnd ℂ) u ^ m).re * (b j * (starRingEnd ℂ) u ^ l).re * (I ^ m * (-I) ^ l * ee k (x i - x j)).re - ((-I • a) i * (starRingEnd ℂ) u ^ m).re * ((-I • b) j * (starRingEnd ℂ) u ^ l).re * (I ^ m * (-I) ^ l * ee k (x i - x j)).re)
  rw [show I ^ (m + l) = I ^ m * (((-1) ^ l : ℝ) * (-I) ^ l) by simp [pow_add, ← mul_pow]]
  --> ⊢ φ (ns k) * (… * (I ^ m * (↑((-1) ^ l) * (-I) ^ l) * ee k (x i - x j)).re) = …
  generalize (-1 : ℝ) ^ l = v; simp [pow_add]; /-> v : ℝ  ⊢ (long) -/ ring
lemma flC (φ m) (a : Fin N → ℂ) (b : Fin N → ℂ) (hb : ∀ j, (b j).im = 0) : ∑ i, ∑ j, ak φ m (a i * b j) (x i - x j) k = φ (ns k) * r ^ m *
    dot (fl m a u k x) (fl 0 b u k x) := by
  simp only [fl_dot, mul_sum, ak, re_sc h]; congr! 2 with i _ j; simp [hb]; ring
end
/-- `c` is the commutator of the field `F` with the longitudinal current -/
def CR (k : ℂ) (F : Cf N → ℂ) (c : Cf N → ℝ) : Prop :=
  ContDiff ℝ ∞ F ∧ ∀ x, (fderiv ℝ F x (uf k I x)).re + (fderiv ℝ F x (uf k 1 x)).im = c x
lemma CR.add {k} {F G : Cf N → ℂ} {c d} (h : CR k F c) (l : CR k G d) : CR k (fun x => F x + G x) fun x => c x + d x :=
  ⟨h.1.add l.1, fun x => by simp [fderiv_fun_add (smd h.1 x) (smd l.1 x), ← h.2, ← l.2]; /-> ⊢ ((fderiv ℝ F x) (uf k I x)).re + ((fderiv ℝ G x) (uf k I x)).re + (((fderiv ℝ F x) (uf k 1 x)).im + ((fderiv ℝ G x) (uf k 1 x)).im) = ((fderiv ℝ F x) (uf k I x)).re + ((fderiv ℝ F x) (uf k 1 x)).im + (((fderiv ℝ G x) (uf k I x)).re + ((fderiv ℝ G x) (uf k 1 x)).im) -/ ring⟩
lemma hd_re {f : ℝ → ℂ} {a t} (h : HasDerivAt f a t) : HasDerivAt (fun t => (f t).re) a.re t := Complex.reCLM.hasFDerivAt.comp_hasDerivAt t h
lemma hd_im {f : ℝ → ℂ} {a t} (h : HasDerivAt f a t) : HasDerivAt (fun t => (f t).im) a.im t := Complex.imCLM.hasFDerivAt.comp_hasDerivAt t h
lemma CR.fl (φ k m) {a G H : Cf N → Fin N → ℂ} {P Q : Cf N → Fin N → Fin N → ℂ} (s : ∀ i, ContDiff ℝ ∞ (a · i))
    (h : ∀ x u i, HasDerivAt (fun t : ℝ => a (x + t • u) i) (G x i * u i + H x i * conj (u i) +
      ∑ j ∈ univ.erase i, (P x i j * (u i - u j) + Q x i j * conj (u i - u j))) 0) :
    CR k (fun x => (φ (ns k) : ℝ) * fl m (a x) k k x) fun x => ∑ i, (ak (fun s => s * φ s) m (a x i) 0 k - bk φ m (G x i) (H x i) 0 k +
      ∑ j ∈ univ.erase i, (bk φ m (P x i j) (Q x i j) (x i - x j) k - bk φ m (P x i j) (Q x i j) 0 k)) := by
  have sm : ContDiff ℝ ∞ fun x => (φ (ns k) : ℝ) * WC.fl m (a x) k k x := by unfold WC.fl ee; /-> ⊢ ContDiff ℝ ∞ fun x => ↑(φ (ns k)) * ∑ i, ↑(a x i * (starRingEnd ℂ) k ^ m).re * (I ^ m * Complex.exp (↑(dot k (x i)) * I)) -/ fun_prop
  refine ⟨sm, fun x => ?_⟩
  --> x : Cf N
  --> ⊢ ((fderiv ℝ … x) (uf k I x)).re + ((fderiv ℝ (fun x => ↑(φ (ns k)) * WC.fl m (a x) k k x) x) (uf k 1 x)).im = (fun x => …) x
  have d (u : Cf N) (i) : HasDerivAt (fun t : ℝ => ee k (x i + t • u i)) (ee k (x i) * (dot k (u i) * I)) 0 := ((hd_dot ..).ofReal_comp.mul_const I).cexp.congr_deriv (by simp [ee])
  have e (u) := fd_eq sm (x := x) (u := u) (.const_mul _ (.fun_sum fun i _ => (hd_re ((h x u i).mul_const (conj k ^ m))).ofReal_comp.mul ((d u i).const_mul (I ^ m))))
  --> e : ∀ (u : Cf N), (fderiv ℝ (fun x => ↑(φ (ns k)) * WC.fl m (a x) k k x) x) u = ↑(φ (ns k)) * ∑ i, (↑((G x i * u i + H x i * (starRingEnd ℂ) (u i) + ∑ j ∈ univ.erase i, (P x i j * (u i - u j) + Q x i j * (starRingEnd ℂ) (u i - u j))) * (starRingEnd ℂ) k ^ m).re * (I ^ m * ee k ((x + 0 • u) i)) + ↑(a (x + 0 • u) i * (starRingEnd ℂ) k ^ m).re * (I ^ m * (ee k (x i) * (↑(dot k (u i)) * I))))
  simp only [e, Complex.re_ofReal_mul, Complex.im_ofReal_mul, Complex.re_sum, Complex.im_sum, zero_smul, add_zero, Complex.add_re, Complex.add_im]
  simp only [mul_sum, ← sum_add_distrib]; congr! 1 with i
  --> i : Fin N;  a✝ : i ∈ univ  ⊢ (long)
  have alg (p A B C D E F G H : ℝ) : p * ((A + B) * C + D) + p * ((E + F) * G + H) = p * (A * C + D + E * G + H) + p * (C * B + G * F) := by ring
  rw [add_mul _ (∑ _ ∈ _, _), add_mul _ (∑ _ ∈ _, _), Complex.add_re, Complex.add_re, alg]
  simp only [sum_mul, Complex.re_sum, mul_sum, ← sum_add_distrib]
  have w (c z) : wv k c z = (c * ee k z).re := by simp [wv, ee]
  have n : (ee k (x i)).re ^ 2 = 1 - (ee k (x i)).im ^ 2 := by simp [ee, cos_sq']
  congr 1; swap; congr! 1 with j
  --> j : Fin N;  a✝ : j ∈ univ.erase i
  --> ⊢ φ (ns k) * ((I ^ m * ee k (x i)).re * ((P x i j * (uf k I x i - uf k I x j) + Q x i j * (starRingEnd ℂ) (uf k I x i - uf k I x j)) * (starRingEnd ℂ) k ^ m).re + (I ^ m * ee k (x i)).im * ((P x i j * (uf k 1 x i - uf k 1 x j) + Q x i j * (starRingEnd ℂ) (uf k 1 x i - uf k 1 x j)) * (starRingEnd ℂ) k ^ m).re) = … - bk φ m (P x i j) (Q x i j) 0 k
  all_goals simp [ak, bk, uf, w, dot, ee_sub]; ring_nf; simp only [n, ns]; ring
lemma CR.use {k} {F : Cf N → ℂ} {c P : Cf N → ℝ} (h : CR k F c) (hP : Continuous P) {z : ℝ} (z0 : 0 ≤ z)
    (q : ∀ x y, 0 ≤ P x + 2 * dot (F x) y + z * ns y) (a : TS N) : 0 ≤ Ex a.f P + Ex a.f c + z * Jq a k := by
  have s1 : ContDiff ℝ ∞ fun x => (F x).re := re_sm.comp h.1
  have s2 : ContDiff ℝ ∞ fun x => (F x).im := im_sm.comp h.1
  have e : c = fun x => du k I (fun x => (F x).re) x + du k 1 (fun x => (F x).im) x := by
    ext x; /-> x : Cf N  ⊢ c x = du k I (fun x => (F x).re) x + du k 1 (fun x => (F x).im) x -/ rw [← h.2, du, du, fd_eq s1 (hd_re (hd_sm0 h.1 ..)), fd_eq s2 (hd_im (hd_sm0 h.1 ..))]
  rw [e, Ex_add a (du_sm _ _ s1).continuous (du_sm _ _ s2).continuous, Jq]
  --> ⊢ 0 ≤ Ex a.f P + (Ex a.f (du k I fun x => (F x).re) + Ex a.f (du k 1 fun x => (F x).im)) + z * (‖(Dk k 1) a‖ ^ 2 + ‖(Dk k I) a‖ ^ 2)
  have : ⟪(2:ℝ) • ml _ s1 a - z • Dk k I a, Dk k I a⟫ + ⟪(2:ℝ) • ml _ s2 a - z • Dk k 1 a, Dk k 1 a⟫ ≤ Ex a.f P := by
    rw [ip_def, ip_def, ← integral_add (TS.int ..) (TS.int ..)]
    --> ⊢ ∫ (a_1 : Cf N), (2 • (ml (fun x => (F x).re) s1) a - z • (Dk k I) a).f a_1 * ((Dk k I) a).f a_1 + (2 • (ml (fun x => (F x).im) s2) a - z • (Dk k 1) a).f a_1 * ((Dk k 1) a).f a_1 ≤ Ex a.f P
    refine integral_mono ((TS.int ..).add (TS.int ..)) ((LI.ct hP).int a.ct a.cs) fun x => ?_
    --> x : Cf N  ⊢ … x * ((Dk k I) a).f x + … x * ((Dk k 1) a).f x ≤ P x * a.f x ^ 2
    simp only [Pi.add_apply, TS.sub_f, TS.smul_f, ml_f]
    --> ⊢ (2 * ((F x).re * a.f x) - z * ((Dk k I) a).f x) * ((Dk k I) a).f x + (2 * ((F x).im * a.f x) - z * ((Dk k 1) a).f x) * ((Dk k 1) a).f x ≤ P x * a.f x ^ 2
    generalize (Dk k I a).f x = u; generalize (Dk k 1 a).f x = v; generalize a.f x = w
    --> u v w : ℝ  ⊢ (2 * ((F x).re * w) - z * u) * u + (2 * ((F x).im * w) - z * v) * v ≤ P x * w ^ 2
    by_cases n : w = 0
    --> n : w = 0
    · subst n; /-> ⊢ (2 * ((F x).re * 0) - z * u) * u + (2 * ((F x).im * 0) - z * v) * v ≤ P x * 0 ^ 2 -/ linarith [show 0 ≤ z * (u ^ 2 + v ^ 2) by positivity]
    --> n : ¬w = 0
    have := q x ⟨-u / w, -v / w⟩; simp only [dot, ns] at this; have := mul_nonneg this (sq_nonneg w); field_simp at this; /-> this✝ : 0 ≤ P x + 2 * ((F x).re * (-u / w) + (F x).im * (-v / w)) + z * ((-u / w) ^ 2 + (-v / w) ^ 2);  this : 0 ≤ w * (P x * w + 2 * (-((F x).re * u) + -((F x).im * v))) + z * (u ^ 2 + v ^ 2) -/ linarith
  --> this : ⟪2 • (ml (fun x => (F x).re) s1) a - z • (Dk k I) a, (Dk k I) a⟫ + ⟪2 • (ml (fun x => (F x).im) s2) a - z • (Dk k 1) a, (Dk k 1) a⟫ ≤ Ex a.f P
  simp only [inner_sub_left, real_inner_smul_left, ml_Dk, real_inner_self_eq_norm_sq] at this; /-> this : 2 * (-Ex a.f (du k I fun x => (F x).re) / 2) - z * ‖(Dk k I) a‖ ^ 2 + (2 * (-Ex a.f (du k 1 fun x => (F x).im) / 2) - z * ‖(Dk k 1) a‖ ^ 2) ≤ Ex a.f P -/ linarith
end

/-! ## What a certificate is -/
noncomputable section
open MeasureTheory Filter Topology Finset Real
open scoped ComplexConjugate ContDiff ENNReal
open Complex (I)
structure Mk where
  t : ℝ
  q : ℂ
  τ : ℂ
structure Dat where
  φ : ℕ → ℝ → ℝ
  Φ : ℕ → ℕ → ℝ → ℝ
  p : ℕ → ℝ
  σ : ℝ
def spin : Fin 4 → ℕ := ![0, 0, 1, 2]
def Mk.fe (m : Mk) : Fin 4 → ℂ := ![1, m.t, m.q, m.τ]
def Mk.va (m : Mk) (d e e' b b' : ℂ) : Fin 4 → ℂ := ![0,
  -(m.t * (m.t * d + conj m.τ * e + m.τ * e') + m.τ * (conj m.τ * d)),
  m.t * (b - m.q * d - conj m.q * e) + m.τ * (b' - conj m.q * d - m.q * e'),
  -(m.t * (m.τ * d + m.t * e) + m.τ * (m.t * d + m.τ * e'))]
/-- the positive definite part, over atoms `A f o Z` -/
def pdf (A : ℕ → ℕ → ℂ → ℝ) (a b : Fin 4 → ℂ) : ℝ :=
  A 3 0 (a 0 * b 0) + A 4 0 (a 1 * b 0) + A 5 0 (a 1 * b 1) + A 6 1 (a 2 * b 0) + A 7 1 (a 2 * b 1) +
  A 8 0 (a 2 * conj (b 2)) + A 9 2 (a 2 * b 2) + A 10 2 (a 3 * b 0) + A 11 2 (a 3 * b 1) +
  A 12 1 (a 3 * conj (b 2)) + A 13 3 (a 3 * b 2) + A 14 0 (a 3 * conj (b 3)) + A 15 4 (a 3 * b 3)
namespace Dat
variable (D : Dat) (z v w : ℂ) (m m' : Mk)
def h0 : ℝ := D.Φ 1 0 (ns z) + 3 / 10 * wt z
def mn (f d a b : ℕ) (z : ℂ) : ℂ := D.Φ f d (ns z) * z ^ a * conj z ^ b
def h1 : ℂ := D.mn 1 1 1 0 z - 9 / 20 * ((vv 20 z ^ 5 : ℝ) * z)
def e0 : ℂ := v * conj (D.h1 z) + w * D.h1 z
def e2 : ℂ := v * (D.mn 2 1 2 1 z + 2 * D.mn 2 0 1 0 z) + w * D.mn 2 1 3 0 z
def eB : ℂ := v * (D.mn 0 1 1 1 z + D.mn 0 0 0 0 z) + w * D.mn 0 1 2 0 z
def va : Fin 4 → ℂ := m.va (D.e0 z v w) (D.e2 z v w) (conj (D.e2 z w v)) (D.eB z v w) (conj (D.eB z w v))
def mu : ℝ := D.p 0 - 24 * D.Φ 22 2 0
def ww : ℝ := (D.Φ 22 1 (ns z) - D.Φ 22 1 0) * vv 0 z ^ 3 + 4 * D.Φ 22 2 (ns z) * vv 0 z
def sp : ℝ := 40 * (D.p 0 * vd 0 20 z - D.ww z)
def Pd : ℝ := pdf (fun f o Z => ar (D.Φ f) o Z z) m.fe m'.fe
def Cx (α : Fin 4) : ℝ := br (D.Φ (16 + α)) (spin α) (D.va z 1 0 m α) (D.va z 0 1 m α) z -
  br (D.Φ (16 + α)) (spin α) (D.va z 1 0 m α) (D.va z 0 1 m α) 0
def Cs (α : Fin 4) : ℝ := ar (Lap (D.Φ (16 + α))) (spin α) (m.fe α) 0
def idf (h g b : ℂ) : ℂ := D.p 2 * (conj m.q * (m.q * h + conj m.q * g - b)) + D.p 3 * (m.t * h + conj m.τ * g) +
  D.p 4 * (m.t * (m.t * h + conj m.τ * g)) + D.p 5 * (conj m.τ * (m.τ * h + m.t * g))
def Ide : ℝ := (D.idf m (D.h0 z) (D.mn 2 0 2 0 z) (D.mn 0 0 1 0 z)).re
def Ids : ℝ := (D.idf m 1 0 0).re - D.p 3 - D.p 4 * m.t
def Rg : ℝ := 2 * D.mu * (D.va z 1 0 m 2).re + D.Ide z m - D.Pd z m m' - ∑ α, D.Cx z m α
def Pr : ℝ := D.sp z - 2 * D.σ * Kf (ns z) + D.Rg z m m'
def S1 : ℝ := D.p 1 - D.mu * ns m.q + rho * (π / D.p 9) * (2 * D.p 8 * (D.p 6 + D.p 7 * m.t) - D.p 8 ^ 2) * D.p 10
def Sf : ℝ := D.S1 m + D.Ids m - D.Pd 0 m m - ∑ α, D.Cs m α
def Fo (r w0 w1 w2 w3 w4 w5 w6 : ℝ) : ℝ :=
  D.φ 3 (r ^ 2) * (w0 * w0) + D.φ 4 (r ^ 2) * (w1 * w0) + D.φ 5 (r ^ 2) * (w1 * w1) + D.φ 6 (r ^ 2) * r * (w2 * w0) +
  D.φ 7 (r ^ 2) * r * (w2 * w1) + D.φ 8 (r ^ 2) * (w2 * w2 + w3 * w3) - D.φ 9 (r ^ 2) * r ^ 2 * (w2 * w2 - w3 * w3) +
  D.φ 10 (r ^ 2) * r ^ 2 * (w4 * w0) + D.φ 11 (r ^ 2) * r ^ 2 * (w4 * w1) + D.φ 12 (r ^ 2) * r * (w4 * w2 + w5 * w3) -
  D.φ 13 (r ^ 2) * r ^ 3 * (w4 * w2 - w5 * w3) + D.φ 14 (r ^ 2) * (w4 * w4 + w5 * w5) + D.φ 15 (r ^ 2) * r ^ 4 * (w4 * w4 - w5 * w5) +
  2 * w6 * (D.φ 16 (r ^ 2) * w0 + D.φ 17 (r ^ 2) * w1 + D.φ 18 (r ^ 2) * r * w2 + D.φ 19 (r ^ 2) * r ^ 2 * w4) +
  D.φ 20 (r ^ 2) * w6 ^ 2 - D.φ 23 (r ^ 2) * (D.p 6 * w0 + D.p 7 * w1) ^ 2
end Dat
structure Cert (D : Dat) : Prop where
  ft : ∀ f, FT (D.φ f) (D.Φ f)
  dec : ∀ f d e : ℕ, ∃ C, ∀ z, |D.Φ f d (ns z)| * ‖z‖ ^ e ≤ C * wt z
  gau : ∀ z, D.Φ 23 0 (ns z) = D.p 10 * ga (D.p 9) z
  pos : 0 < D.p 0 ∧ 0 ≤ D.mu ∧ 0 < D.p 9 ∧ 0 < D.p 10
  hp : ∃ ε > 0, ∀ z, ‖D.mn 2 0 2 0 z‖ + ε * wt z ≤ D.h0 z
  sp : ∀ z ≠ 0, 0 ≤ D.sp z
  pr : ∀ z ≠ 0, ∀ m m', 0 ≤ D.Pr z m m' + D.Pr (-z) m' m
  sf : ∀ m, 0 ≤ D.Sf m
  fo : ∀ r > 0, ∀ w0 w1 w2 w3 w4 w5 w6 u v, 0 ≤ D.Fo r w0 w1 w2 w3 w4 w5 w6 +
    (D.φ 21 (r ^ 2) * u ^ 2 - D.φ 20 (r ^ 2) * u * v + D.φ 22 (r ^ 2) * v ^ 2)
lemma polar {z : ℂ} (h : z ≠ 0) : ∃ r > (0:ℝ), ∃ u, z = r * u ∧ ns u = 1 ∧ ns z = r ^ 2 :=
  ⟨‖z‖, by simpa, _, (Complex.norm_mul_exp_arg_mul_I z).symm, by simp [ns_eq], ns_eq z⟩
/-- the bound on `σ` times the fluctuation that follows from a trial energy `e` -/
def Dat.val (D : Dat) (e : ℝ) : ℝ := D.σ * (16 - 28 * π * rho) + D.p 1 / 2 - D.Φ 21 1 0 - 24 * D.Φ 22 3 0 + D.p 0 * (e + 1 + 800 * π * rho)
end

/-! ## Bounded marks that describe the neighbourhood of each electron -/
noncomputable section
open MeasureTheory Filter Topology Finset Real
open scoped ComplexConjugate ContDiff ENNReal
open Complex (I)
variable {N : ℕ} {D : Dat}
def mkm (h : ℝ) (g b : ℂ) : Mk := ⟨h * (h ^ 2 - ns g)⁻¹, (h * b - g * conj b) * ((h ^ 2 - ns g)⁻¹ : ℝ), -g * ((h ^ 2 - ns g)⁻¹ : ℝ)⟩
lemma mkm_hd {h : ℝ → ℝ} {g b : ℝ → ℂ} {h' g' b'} (a : HasDerivAt h h' 0) (c : HasDerivAt g g' 0) (d : HasDerivAt b b' 0)
    (n : h 0 ^ 2 - ns (g 0) ≠ 0) (α) :
    HasDerivAt (fun t => (mkm (h t) (g t) (b t)).fe α) ((mkm (h 0) (g 0) (b 0)).va h' g' (conj g') b' (conj b') α) 0 := by
  have n := Complex.ofReal_ne_zero.2 n
  --> n : ↑(h 0 ^ 2 - ns (g 0)) ≠ 0
  have a := a.ofReal_comp
  --> a : HasDerivAt (fun y => ↑(h y)) (↑h') 0
  simp only [mkm, Mk.fe, Mk.va]; push_cast [ns_c] at n ⊢
  --> n : ↑(h 0) ^ 2 - g 0 * (starRingEnd ℂ) (g 0) ≠ 0  ⊢ (long)
  have i := ((a.fun_pow 2).fun_sub (c.fun_mul c.star)).fun_inv n
  --> i : HasDerivAt (fun i => (↑(h i) ^ 2 - g i * star (g i))⁻¹) (-(↑2 * ↑(h 0) ^ (2 - 1) * ↑h' - (g' * star (g 0) + g 0 * star g')) / (↑(h 0) ^ 2 - g 0 * star (g 0)) ^ 2) 0
  --> ⊢ (long)
  fin_cases α
  exact hasDerivAt_const ..
  refine (a.mul i).congr_deriv ?_; rotate_left
  refine (((a.fun_mul d).fun_sub (c.fun_mul d.star)).mul i).congr_deriv ?_; rotate_left
  refine (c.fun_neg.mul i).congr_deriv ?_
  all_goals simp [mul_comm (conj (g 0)) (g 0)]; field_simp; ring
lemma mkm_id (D : Dat) {h g} (b) (n : h ^ 2 - ns g ≠ 0) : D.idf (mkm h g b) h g b = D.p 3 + D.p 4 * (mkm h g b).t := by
  have n := Complex.ofReal_ne_zero.2 n; push_cast [ns_c] at n
  --> n : ↑h ^ 2 - g * (starRingEnd ℂ) g ≠ 0
  simp [mkm, Dat.idf, ns_c, mul_comm (conj g) g]
  generalize e : (h : ℂ) ^ 2 - g * conj g = d at *; field_simp; rw [← e]; /-> d : ℂ;  e : ↑h ^ 2 - g * (starRingEnd ℂ) g = d;  n : d ≠ 0  ⊢ (long) -/ ring
namespace Dat
variable (D) (x : Cf N) (i : Fin N)
def H0 : ℝ := 1 + ∑ j ∈ univ.erase i, D.h0 (x i - x j)
def H2 : ℂ := ∑ j ∈ univ.erase i, D.mn 2 0 2 0 (x i - x j)
def HB : ℂ := ∑ j ∈ univ.erase i, D.mn 0 0 1 0 (x i - x j)
def M : Mk := mkm (D.H0 x i) (D.H2 x i) (D.HB x i)
end Dat
section
variable {X E : Type} [NormedRing E] {w v : X → ℝ} {f g : X → E}
def Dm (w : X → ℝ) (f : X → E) : Prop := ∃ C, ∀ x, ‖f x‖ ≤ C * w x
abbrev Bd (f : X → E) := Dm (fun _ => 1) f
lemma Dm.add : Dm w f → Dm w g → Dm w fun x => f x + g x := fun ⟨a, h⟩ ⟨b, k⟩ => ⟨a + b, fun x => by grw [norm_add_le, h, k, add_mul]⟩
lemma Dm.sub : Dm w f → Dm w g → Dm w fun x => f x - g x := fun ⟨a, h⟩ ⟨b, k⟩ => ⟨a + b, fun x => by grw [norm_sub_le, h, k, add_mul]⟩
lemma Dm.neg : Dm w f → Dm w fun x => -f x := by simp only [Dm, norm_neg]; /-> ⊢ (∃ C, ∀ (x : X), ‖f x‖ ≤ C * w x) → ∃ C, ∀ (x : X), ‖f x‖ ≤ C * w x -/ exact id
lemma Dm.mul : Dm w f → Dm v g → Dm (fun x => w x * v x) fun x => f x * g x :=
  fun ⟨a, h⟩ ⟨b, k⟩ => ⟨a * b, fun x => (norm_mul_le_of_le (h x) (k x)).trans_eq (by ring)⟩
lemma Dm.bmul (h : Bd f) (k : Dm w g) : Dm w fun x => f x * g x := by simpa using h.mul k
lemma Dm.mulb (k : Dm w g) (h : Bd f) : Dm w fun x => g x * f x := by simpa using k.mul h
lemma Dm.const (c : E) : Bd fun _ : X => c := ⟨‖c‖, by simp⟩
lemma Dm.cmul (c : E) (k : Dm w g) : Dm w fun x => c * g x := (Dm.const c).bmul k
lemma Dm.zero : Dm w fun _ => (0:E) := ⟨0, by simp⟩
lemma Dm.cj {f : X → ℂ} (h : Dm w f) : Dm w fun x => conj (f x) := by simpa [Dm] using h
lemma Dm.ofR {f : X → ℝ} (h : Dm w f) : Dm w fun x => (f x : ℂ) := by simpa [Dm] using h
lemma Dm.re {f : X → ℂ} (h : Dm w f) : Dm w fun x => (f x).re := h.imp fun _ h x => (Complex.abs_re_le_norm _).trans (h x)
lemma Dm.comp {Y} (h : Dm w f) (p : Y → X) : Dm (fun y => w (p y)) fun y => f (p y) := h.imp fun _ h _ => h _
lemma Dm.nn (h : Dm w f) (p : ∀ x, 0 ≤ w x) : ∃ C ≥ 0, ∀ x, ‖f x‖ ≤ C * w x :=
  h.elim fun C h => ⟨|C|, by simp, fun x => by have := p x; /-> this : 0 ≤ w x  ⊢ ‖f x‖ ≤ |C| * w x -/ grw [h, ← le_abs_self C]⟩
lemma Dm.bd (h : Dm w f) (p : ∀ x, 0 ≤ w x) (q : ∀ x, w x ≤ 1) : Bd f := (h.nn p).imp fun _ ⟨_, h⟩ x => by grw [h, q]
lemma Dm.sum {f : Fin 4 → X → E} (h : ∀ i, Dm w (f i)) : Dm w fun x => ∑ i, f i x := by
  simp only [Fin.sum_univ_four]; /-> ⊢ Dm w fun x => f 0 x + f 1 x + f 2 x + f 3 x -/ exact (((h 0).add (h 1)).add (h 2)).add (h 3)
end
macro "dm" : tactic => `(tactic| repeat' with_reducible (first | assumption | apply Dm.add | apply Dm.sub | apply Dm.neg | apply Dm.cj | apply Dm.cmul | refine Dm.mul (by assumption) ?_ | refine Dm.bmul (by assumption) ?_ | refine Dm.bmul (Dm.cj (by assumption)) ?_ | apply Dm.const))
structure Pt where
  N : ℕ
  x : Cf N
  i : Fin N
  z : ℂ
def uu (x : Cf N) (i : Fin N) : ℝ := ∑ j ∈ univ.erase i, wt (x i - x j)
lemma uu_nn (x : Cf N) (i) : 0 ≤ uu x i := sum_nonneg fun _ _ => (wt_pos _).le
def th (p : Pt) : ℝ := (1 + uu p.x p.i)⁻¹
lemma th_nn (p) : 0 ≤ th p := by have := uu_nn p.x p.i; unfold th; /-> this : 0 ≤ uu p.x p.i  ⊢ 0 ≤ (1 + uu p.x p.i)⁻¹ -/ positivity
lemma th_le (p) : th p ≤ 1 := inv_le_one_of_one_le₀ (by simp [uu_nn])
def Dat.m (D : Dat) (p : Pt) := D.M p.x p.i
namespace Cert
variable (c : Cert D)
include c
lemma mn_dm (f d a b) : Dm wt (D.mn f d a b) := (c.dec f d (a + b)).imp fun _ h z => by simpa [Dat.mn, pow_add, mul_assoc] using h z
lemma mn_bd (f d a b) : Bd (D.mn f d a b) := (c.mn_dm ..).bd (fun _ => (wt_pos _).le) wt_le
lemma h0_dm : Dm wt D.h0 := .add (by simpa [Dm] using c.dec 1 0 0) (.cmul _ ⟨1, fun z => by simp [abs_of_pos (wt_pos z)]⟩)
lemma h1_dm : Dm wt D.h1 := .sub (c.mn_dm ..) (.cmul _ ⟨20⁻¹ * 1, fun z => by
  --> ⊢ ‖(fun x => ↑(vv 20 x ^ 5) * x) z‖ ≤ 20⁻¹ * 1 * wt z
  have := vv_nn 20 z; have w := wt_pos z
  --> this : 0 ≤ vv 20 z;  w : 0 < wt z
  grw [← vv_nrm (d := 20) (by simp) z, ← vv_le (by simp) z]; simp [wt, abs_of_nonneg this]; /-> ⊢ vv 20 z ^ 5 * ‖z‖ ≤ vv 20 z * (vv 20 z * ‖z‖) * vv 20 z ^ 3 -/ linarith⟩)
lemma mn_sm (f d a b) : ContDiff ℝ ∞ (D.mn f d a b) := by have := (c.ft f).tw.sm d; unfold Dat.mn; /-> this : ContDiff ℝ ∞ (D.Φ f d)  ⊢ ContDiff ℝ ∞ fun z => ↑(D.Φ f d (ns z)) * z ^ a * (starRingEnd ℂ) z ^ b -/ fun_prop
lemma gap : ∃ ε > 0, ∀ {N} (x : Cf N) i, ε * (1 + uu x i) ≤ D.H0 x i - ‖D.H2 x i‖ := by
  obtain ⟨ε, p, h⟩ := c.hp
  --> ε : ℝ;  p : ε > 0;  h : ∀ (z : ℂ), ‖D.mn 2 0 2 0 z‖ + ε * wt z ≤ D.h0 z
  refine ⟨min ε 1, by positivity, fun x i => ?_⟩
  --> N✝ : ℕ;  x : Cf N✝;  i : Fin N✝  ⊢ min ε 1 * (1 + uu x i) ≤ D.H0 x i - ‖D.H2 x i‖
  have := sum_le_sum (s := univ.erase i) fun j _ => h (x i - x j)
  --> this : ∑ i_1 ∈ univ.erase i, (‖D.mn 2 0 2 0 (x i - x i_1)‖ + ε * wt (x i - x i_1)) ≤ ∑ i_1 ∈ univ.erase i, D.h0 (x i - x i_1)
  rw [sum_add_distrib, ← mul_sum, ← uu] at this
  --> this : ∑ x_1 ∈ univ.erase i, ‖D.mn 2 0 2 0 (x i - x x_1)‖ + ε * uu x i ≤ ∑ i_1 ∈ univ.erase i, D.h0 (x i - x i_1)
  grw [Dat.H2, norm_sum_le, Dat.H0]; /-> ⊢ min ε 1 * (1 + uu x i) ≤ 1 + ∑ j ∈ univ.erase i, D.h0 (x i - x j) - ∑ i_1 ∈ univ.erase i, ‖D.mn 2 0 2 0 (x i - x i_1)‖ -/ nlinarith [min_le_left ε 1, min_le_right ε 1, uu_nn x i]
lemma H_lt (x : Cf N) (i) : ‖D.H2 x i‖ < D.H0 x i := by
  obtain ⟨ε, p, h⟩ := c.gap; /-> ε : ℝ;  p : ε > 0;  h : ∀ {N : ℕ} (x : Cf N) (i : Fin N), ε * (1 + uu x i) ≤ D.H0 x i - ‖D.H2 x i‖ -/ nlinarith [h x i, uu_nn x i]
lemma det (x : Cf N) (i) : D.H0 x i ^ 2 - ns (D.H2 x i) ≠ 0 := by
  rw [ns_eq]; refine (sub_pos.2 ?_).ne'; gcongr; /-> ⊢ ‖D.H2 x i‖ < D.H0 x i -/ exact c.H_lt x i
lemma t_dm : Dm th (fun p => (D.m p).t) ∧ Dm th fun p => (D.m p).τ := by
  obtain ⟨ε, e, h⟩ := c.gap
  --> ε : ℝ;  e : ε > 0;  h : ∀ {N : ℕ} (x : Cf N) (i : Fin N), ε * (1 + uu x i) ≤ D.H0 x i - ‖D.H2 x i‖
  have k (p : Pt) (a) (l : a ≤ D.H0 p.x p.i) : a * |D.H0 p.x p.i ^ 2 - ns (D.H2 p.x p.i)|⁻¹ ≤ ε⁻¹ * th p := by
    have := uu_nn p.x p.i; have q := (norm_nonneg _).trans (c.H_lt p.x p.i).le
    --> this : 0 ≤ uu p.x p.i;  q : 0 ≤ D.H0 p.x p.i
    rw [mul_inv_le_iff₀ (abs_pos.2 (c.det _ _)), th]
    --> ⊢ a ≤ ε⁻¹ * (1 + uu p.x p.i)⁻¹ * |D.H0 p.x p.i ^ 2 - ns (D.H2 p.x p.i)|
    grw [← le_abs_self, ns_eq, sq_sub_sq, ← h]; field_simp; /-> ⊢ a ≤ D.H0 p.x p.i + ‖D.H2 p.x p.i‖ -/ linarith [norm_nonneg (D.H2 p.x p.i)]
  refine ⟨⟨ε⁻¹, fun p => ?_⟩, ε⁻¹, fun p => ?_⟩ <;>
    simp only [Dat.m, Dat.M, mkm, norm_mul, norm_neg, Complex.norm_real, norm_inv] <;> apply k
  --> p : Pt  ⊢ ‖D.H0 p.x p.i‖ ≤ D.H0 p.x p.i
  exacts [(abs_of_nonneg ((norm_nonneg _).trans (c.H_lt ..).le)).le, (c.H_lt ..).le]
lemma q_bd : Bd fun p => (D.m p).q := by
  have b : Dm (fun p : Pt => 1 + uu p.x p.i) fun p => D.HB p.x p.i :=
    ((c.mn_dm 0 0 1 0).nn fun _ => (wt_pos _).le).imp fun C ⟨_, h⟩ p => (norm_sum_le_of_le _ fun _ _ => h _).trans (by rw [← mul_sum, ← uu]; /-> C : ℝ;  x✝ : C ≥ 0 ∧ ∀ (x : ℂ), ‖D.mn 0 0 1 0 x‖ ≤ C * wt x;  p : Pt;  left✝ : C ≥ 0;  h : ∀ (x : ℂ), ‖D.mn 0 0 1 0 x‖ ≤ C * wt x  ⊢ C * uu p.x p.i ≤ C * (fun p => 1 + uu p.x p.i) p -/ linarith)
  refine ((c.t_dm.1.ofR.mul b).add (c.t_dm.2.mul b.cj)).imp fun C h p => ?_
  --> C : ℝ
  --> h : ∀ (x : Pt), ‖(fun x => ↑(D.m x).t * D.HB x.x x.i + (D.m x).τ * (starRingEnd ℂ) (D.HB x.x x.i)) x‖ ≤ C * (fun x => th x * (1 + uu x.x x.i)) x
  --> p : Pt  ⊢ ‖(fun p => (D.m p).q) p‖ ≤ C * (fun x => 1) p
  have := uu_nn p.x p.i
  --> this : 0 ≤ uu p.x p.i
  convert h p using 2 <;> simp only [th, Dat.m, Dat.M, mkm]
  --> ⊢ (↑(D.H0 p.x p.i) * D.HB p.x p.i - D.H2 p.x p.i * (starRingEnd ℂ) (D.HB p.x p.i)) * ↑(D.H0 p.x p.i ^ 2 - ns (D.H2 p.x p.i))⁻¹ = ↑(D.H0 p.x p.i * (D.H0 p.x p.i ^ 2 - ns (D.H2 p.x p.i))⁻¹) * D.HB p.x p.i + -D.H2 p.x p.i * ↑(D.H0 p.x p.i ^ 2 - ns (D.H2 p.x p.i))⁻¹ * (starRingEnd ℂ) (D.HB p.x p.i)
  push_cast; ring; /-> ⊢ 1 = (1 + uu p.x p.i)⁻¹ * (1 + uu p.x p.i) -/ field_simp
lemma va_dm (v w α) : Dm (fun p => th p * wt p.z) fun p => D.va p.z v w (D.m p) α := by
  have e0 : Dm wt (D.e0 · v w) := by have := c.h1_dm; unfold Dat.e0; /-> this : Dm wt D.h1  ⊢ Dm wt fun x => v * (starRingEnd ℂ) (D.h1 x) + w * D.h1 x -/ dm
  have e2 (v w) : Dm wt (D.e2 · v w) := by unfold Dat.e2; dm; /-> ⊢ Dm wt (D.mn 2 1 2 1) -/ all_goals apply c.mn_dm
  have eB (v w) : Dm wt (D.eB · v w) := by unfold Dat.eB; dm; /-> ⊢ Dm wt (D.mn 0 1 1 1) -/ all_goals apply c.mn_dm
  have := e0.comp Pt.z; have := (e2 v w).comp Pt.z; have := (e2 w v).comp Pt.z; have := (eB v w).comp Pt.z; have := (eB w v).comp Pt.z
  --> this✝³ : Dm (fun y => wt y.z) fun y => D.e0 y.z v w
  --> this✝² : Dm (fun y => wt y.z) fun y => D.e2 y.z v w
  --> this✝¹ : Dm (fun y => wt y.z) fun y => D.e2 y.z w v
  --> this✝ : Dm (fun y => wt y.z) fun y => D.eB y.z v w;  this : Dm (fun y => wt y.z) fun y => D.eB y.z w v
  have := c.t_dm.1.ofR; have := this.bd th_nn th_le; have := c.t_dm.2; have := this.bd th_nn th_le; have := c.q_bd
  --> this✝³ : Dm th fun x => ↑(D.m x).t;  this✝² : Bd fun x => ↑(D.m x).t
  --> this✝¹ : Dm th fun p => (D.m p).τ;  this✝ : Bd fun p => (D.m p).τ;  this : Bd fun p => (D.m p).q
  fin_cases α <;> dsimp only [Dat.va, Mk.va, Fin.reduceFinMk, Matrix.cons_val]
  --> ⊢ Dm (fun p => th p * wt p.z) fun p => 0
  exact .zero
  --> ⊢ Dm (fun p => th p * wt p.z) fun p => -(↑(D.m p).t * (↑(D.m p).t * D.e0 p.z v w + (starRingEnd ℂ) (D.m p).τ * D.e2 p.z v w + (D.m p).τ * (starRingEnd ℂ) (D.e2 p.z w v)) + (D.m p).τ * ((starRingEnd ℂ) (D.m p).τ * D.e0 p.z v w))
  dm
lemma fe_bd (α) : Bd fun p => (D.m p).fe α := by
  fin_cases α; /-> ⊢ Bd fun p => (D.m p).fe ((fun i => i) ⟨0, ⋯⟩) -/ exacts [.const 1, c.t_dm.1.ofR.bd th_nn th_le, c.q_bd, c.t_dm.2.bd th_nn th_le]
lemma ar_dm {X w} {Z : X → ℂ} (h : Dm w Z) (f o) (y : X → ℂ) : Dm w fun x => ar (D.Φ f) o (Z x) (y x) := by
  refine (h.mulb ?_).re
  --> ⊢ Bd fun x => (2 * (starRingEnd ℂ) (y x)) ^ o * ↑(D.Φ f o (ns (y x)))
  convert ((c.mn_bd f o 0 o).cmul (2 ^ o)).comp y using 2; simp [Dat.mn]; /-> x✝ : X  ⊢ (2 * (starRingEnd ℂ) (y x✝)) ^ o * ↑(D.Φ f o (ns (y x✝))) = 2 ^ o * (↑(D.Φ f o (ns (y x✝))) * (starRingEnd ℂ) (y x✝) ^ o) -/ ring
lemma al_dm {X w} {Z : X → ℂ} (h : Dm w Z) (f o) (y : X → ℂ) : Dm w fun x => ar (Lap (D.Φ f)) o (Z x) (y x) := by
  refine (h.mulb ?_).re
  --> ⊢ Bd fun x => (2 * (starRingEnd ℂ) (y x)) ^ o * ↑(Lap (D.Φ f) o (ns (y x)))
  convert (((c.mn_bd f (o + 2) 1 (o + 1)).add ((c.mn_bd f (o + 1) 0 o).cmul ((o:ℂ) + 1))).cmul (-4 * 2 ^ o)).comp y using 2
  --> x✝ : X
  --> ⊢ (2 * (starRingEnd ℂ) (y x✝)) ^ o * ↑(Lap (D.Φ f) o (ns (y x✝))) = -4 * 2 ^ o * (D.mn f (o + 2) 1 (o + 1) (y x✝) + (↑o + 1) * D.mn f (o + 1) 0 o (y x✝))
  simp [Dat.mn, Lap, ns_c]; /-> ⊢ (2 * (starRingEnd ℂ) (y x✝)) ^ o * (4 * (y x✝ * (starRingEnd ℂ) (y x✝) * ↑(D.Φ f (o + 2) (ns (y x✝))) + (↑o + 1) * ↑(D.Φ f (o + 1) (ns (y x✝))))) = 4 * 2 ^ o * (↑(D.Φ f (o + 2) (ns (y x✝))) * y x✝ * (starRingEnd ℂ) (y x✝) ^ (o + 1) + (↑o + 1) * (↑(D.Φ f (o + 1) (ns (y x✝))) * (starRingEnd ℂ) (y x✝) ^ o)) -/ ring
lemma br_dm {X w} {P Q : X → ℂ} (h : Dm w P) (k : Dm w Q) (f o) (y : X → ℂ) : Dm w fun x => br (D.Φ f) o (P x) (Q x) (y x) := by
  cases o; /-> ⊢ Dm w fun x => br (D.Φ f) 0 (P x) (Q x) (y x) -/ exacts [c.ar_dm (k.add h.cj) .., (c.ar_dm k ..).sub (c.al_dm h ..)]
lemma fe_sm (i : Fin N) (α) : ContDiff ℝ ∞ fun x => (D.M x i).fe α := by
  have := c.mn_sm; have := (c.ft 1).tw.sm 0; have := vv_sm (d := 20) (by simp)
  --> this✝¹ : ∀ (f d a b : ℕ), ContDiff ℝ ∞ (D.mn f d a b);  this✝ : ContDiff ℝ ∞ (D.Φ 1 0)
  --> this : ContDiff ℝ ∞ (vv 20)
  have a : ContDiff ℝ ∞ (D.H0 · i) := by unfold Dat.H0 Dat.h0 wt; /-> ⊢ ContDiff ℝ ∞ fun x => 1 + ∑ j ∈ univ.erase i, (D.Φ 1 0 (ns (x i - x j)) + 3 / 10 * vv 20 (x i - x j) ^ 3) -/ fun_prop
  have b : ContDiff ℝ ∞ (D.H2 · i) := by unfold Dat.H2; /-> ⊢ ContDiff ℝ ∞ fun x => ∑ j ∈ univ.erase i, D.mn 2 0 2 0 (x i - x j) -/ fun_prop
  have d : ContDiff ℝ ∞ (D.HB · i) := by unfold Dat.HB; /-> ⊢ ContDiff ℝ ∞ fun x => ∑ j ∈ univ.erase i, D.mn 0 0 1 0 (x i - x j) -/ fun_prop
  have e := ((a.pow 2).sub (ns_sm.comp b)).inv (c.det · i)
  --> e : ContDiff ℝ ∞ (fun x => D.H0 x i ^ 2 - (ns ∘ fun x => D.H2 x i) x)⁻¹
  fin_cases α
  --> ⊢ ContDiff ℝ ∞ fun x => (D.M x i).fe ((fun i => i) ⟨0, ⋯⟩)
  exacts [contDiff_const, ofR_sm.comp (a.mul e), (((ofR_sm.comp a).mul d).sub (b.mul (conj_sm.comp d))).mul (ofR_sm.comp e), b.neg.mul (ofR_sm.comp e)]
lemma va_ct (i j : Fin N) (v w α) : Continuous fun x : Cf N => D.va (x i - x j) v w (D.M x i) α := by
  have this (f d a b) := (c.mn_sm f d a b).continuous
  --> this : ∀ (f d a b : ℕ), Continuous (D.mn f d a b)
  have := (vv_sm (d := 20) (by simp)).continuous
  --> this : Continuous (vv 20)
  have : Continuous fun x => ((D.M x i).t : ℂ) := (c.fe_sm i 1).continuous
  have : Continuous fun x => (D.M x i).q := (c.fe_sm i 2).continuous
  have : Continuous fun x => (D.M x i).τ := (c.fe_sm i 3).continuous
  have h1 : Continuous fun x : Cf N => D.e0 (x i - x j) v w := by unfold Dat.e0 Dat.h1; /-> ⊢ Continuous fun x => v * (starRingEnd ℂ) (D.mn 1 1 1 0 (x i - x j) - 9 / 20 * (↑(vv 20 (x i - x j) ^ 5) * (x i - x j))) + w * (D.mn 1 1 1 0 (x i - x j) - 9 / 20 * (↑(vv 20 (x i - x j) ^ 5) * (x i - x j))) -/ fun_prop
  have h2 (v w) : Continuous fun x : Cf N => D.e2 (x i - x j) v w := by unfold Dat.e2; /-> ⊢ Continuous fun x => v * (D.mn 2 1 2 1 (x i - x j) + 2 * D.mn 2 0 1 0 (x i - x j)) + w * D.mn 2 1 3 0 (x i - x j) -/ fun_prop
  have h3 (v w) : Continuous fun x : Cf N => D.eB (x i - x j) v w := by unfold Dat.eB; /-> ⊢ Continuous fun x => v * (D.mn 0 1 1 1 (x i - x j) + D.mn 0 0 0 0 (x i - x j)) + w * D.mn 0 1 2 0 (x i - x j) -/ fun_prop
  fin_cases α <;> dsimp only [Dat.va, Mk.va, Fin.reduceFinMk, Matrix.cons_val]
  --> ⊢ Continuous fun x => 0
  fun_prop
  --> ⊢ Continuous fun x => -(↑(D.M x i).t * (↑(D.M x i).t * D.e0 (x i - x j) v w + (starRingEnd ℂ) (D.M x i).τ * D.e2 (x i - x j) v w + (D.M x i).τ * (starRingEnd ℂ) (D.e2 (x i - x j) w v)) + (D.M x i).τ * ((starRingEnd ℂ) (D.M x i).τ * D.e0 (x i - x j) v w))
  repeat' with_reducible (first | assumption | apply h2 | apply h3 | apply Continuous.fun_add | apply Continuous.fun_sub | apply Continuous.fun_mul | apply Continuous.fun_neg | apply Complex.continuous_conj.comp')
lemma fe_hd (x u : Cf N) (i α) : HasDerivAt (fun t : ℝ => (D.M (x + t • u) i).fe α)
    (∑ j ∈ univ.erase i, (D.va (x i - x j) 1 0 (D.M x i) α * (u i - u j) + D.va (x i - x j) 0 1 (D.M x i) α * conj (u i - u j))) 0 := by
  have a := (HasDerivAt.fun_sum (u := univ.erase i) fun j _ => ((c.ft 1).tw.hd 0 (x i - x j) (u i - u j)).fun_add
    (((hd_vv (d := 20) (by simp) (x i - x j) (u i - u j)).fun_pow 3).const_mul (3 / 10))).const_add 1
  --> a : HasDerivAt (fun x_1 => 1 + ∑ i_1 ∈ univ.erase i, (D.Φ 1 0 (ns (x i - x i_1 + x_1 • (u i - u i_1))) + 3 / 10 * vv 20 (x i - x i_1 + x_1 • (u i - u i_1)) ^ 3)) (∑ i_1 ∈ univ.erase i, (D.Φ 1 (0 + 1) (ns (x i - x i_1)) * (2 * dot (x i - x i_1) (u i - u i_1)) + 3 / 10 * (↑3 * vv 20 (x i - x i_1 + 0 • (u i - u i_1)) ^ (3 - 1) * (-vv 20 (x i - x i_1) ^ 3 * dot (x i - x i_1) (u i - u i_1))))) 0
  have b (f a) := HasDerivAt.fun_sum (u := univ.erase i) fun j _ => (((c.ft f).tw.hd 0 (x i - x j) (u i - u j)).ofReal_comp.fun_mul
    ((hd_line (x i - x j) (u i - u j) 0).fun_pow a)).mul_const 1
  --> b : ∀ (f a : ℕ), HasDerivAt (fun y => ∑ i_1 ∈ univ.erase i, ↑(D.Φ f 0 (ns (x i - x i_1 + y • (u i - u i_1)))) * (x i - x i_1 + y • (u i - u i_1)) ^ a * 1) (∑ i_1 ∈ univ.erase i, (↑(D.Φ f (0 + 1) (ns (x i - x i_1)) * (2 * dot (x i - x i_1) (u i - u i_1))) * (x i - x i_1 + 0 • (u i - u i_1)) ^ a + ↑(D.Φ f 0 (ns (x i - x i_1 + 0 • (u i - u i_1)))) * (↑a * (x i - x i_1 + 0 • (u i - u i_1)) ^ (a - 1) * (u i - u i_1))) * 1) 0
  simp only [zero_smul, add_zero] at a b; simp only [line_sub] at a b
  --> a : HasDerivAt (fun x_1 => 1 + ∑ x_2 ∈ univ.erase i, (D.Φ 1 0 (ns (x i + x_1 • u i - (x x_2 + x_1 • u x_2))) + 3 / 10 * vv 20 (x i + x_1 • u i - (x x_2 + x_1 • u x_2)) ^ 3)) (∑ x_1 ∈ univ.erase i, (D.Φ 1 (0 + 1) (ns (x i - x x_1)) * (2 * dot (x i - x x_1) (u i - u x_1)) + 3 / 10 * (↑3 * vv 20 (x i - x x_1) ^ (3 - 1) * (-vv 20 (x i - x x_1) ^ 3 * dot (x i - x x_1) (u i - u x_1))))) 0
  --> b : ∀ (f a : ℕ), HasDerivAt (fun y => ∑ x_1 ∈ univ.erase i, ↑(D.Φ f 0 (ns (x i + y • u i - (x x_1 + y • u x_1)))) * (x i + y • u i - (x x_1 + y • u x_1)) ^ a * 1) (∑ x_1 ∈ univ.erase i, (↑(D.Φ f (0 + 1) (ns (x i - x x_1)) * (2 * dot (x i - x x_1) (u i - u x_1))) * (x i - x x_1) ^ a + ↑(D.Φ f 0 (ns (x i - x x_1))) * (↑a * (x i - x x_1) ^ (a - 1) * (u i - u x_1))) * 1) 0
  refine (mkm_hd (h := fun t => D.H0 (x + t • u) i) (g := fun t => D.H2 (x + t • u) i) (b := fun t => D.HB (x + t • u) i) a (b 2 2) (b 0 1) (c.det _ _) α).congr_deriv ?_
  simp only [zero_smul, add_zero]; rw [← Dat.M]; generalize D.M x i = m; generalize univ.erase i = s
  --> m : Mk;  s : Finset (Fin N)  ⊢ (long)
  have l (a b d e f : Fin N → ℂ) : m.va (∑ i ∈ s, a i) (∑ i ∈ s, b i) (∑ i ∈ s, d i) (∑ i ∈ s, e i) (∑ i ∈ s, f i) α = ∑ i ∈ s, m.va (a i) (b i) (d i) (e i) (f i) α := by
    fin_cases α <;> simp [Mk.va, sum_add_distrib, ← mul_sum]
  rw [map_sum, map_sum, Complex.ofReal_sum, l]; congr! 1 with j
  --> j : Fin N;  a✝ : j ∈ s  ⊢ (long)
  generalize x i - x j = z; generalize u i - u j = v
  --> z v : ℂ  ⊢ (long)
  fin_cases α <;> simp [Mk.va, Dat.va, Dat.e0, Dat.e2, Dat.eB, Dat.h1, Dat.mn, dot_c, map_ofNat] <;> ring
lemma ident (x : Cf N) (i) : D.Ids (D.M x i) + ∑ j ∈ univ.erase i, D.Ide (x i - x j) (D.M x i) = 0 := by
  have := mkm_id D (D.HB x i) (c.det x i); rw [← Dat.M] at this
  --> this : D.idf (D.M x i) (↑(D.H0 x i)) (D.H2 x i) (D.HB x i) = ↑(D.p 3) + ↑(D.p 4) * ↑(D.M x i).t
  generalize D.M x i = m at *
  --> m : Mk;  this : D.idf m (↑(D.H0 x i)) (D.H2 x i) (D.HB x i) = ↑(D.p 3) + ↑(D.p 4) * ↑m.t
  --> ⊢ D.Ids m + ∑ j ∈ univ.erase i, D.Ide (x i - x j) m = 0
  simp only [Dat.Ide, ← Complex.re_sum]
  --> ⊢ D.Ids m + (∑ i_1 ∈ univ.erase i, D.idf m (↑(D.h0 (x i - x i_1))) (D.mn 2 0 2 0 (x i - x i_1)) (D.mn 0 0 1 0 (x i - x i_1))).re = 0
  rw [show ∑ j ∈ _, D.idf m _ _ _ = D.p 3 + D.p 4 * m.t - D.idf m 1 0 0 from ?_]
  --> ⊢ D.Ids m + (↑(D.p 3) + ↑(D.p 4) * ↑m.t - D.idf m 1 0 0).re = 0
  · simp [Dat.Ids]; /-> ⊢ (D.idf m 1 0 0).re - D.p 3 - D.p 4 * m.t + (D.p 3 + D.p 4 * m.t - (D.idf m 1 0 0).re) = 0 -/ ring
  --> ⊢ ∑ j ∈ univ.erase i, D.idf m (↑(D.h0 (x i - x j))) (D.mn 2 0 2 0 (x i - x j)) (D.mn 0 0 1 0 (x i - x j)) = ↑(D.p 3) + ↑(D.p 4) * ↑m.t - D.idf m 1 0 0
  rw [← this]; simp only [Dat.idf, sum_add_distrib, sum_sub_distrib, ← mul_sum, Dat.H0, Dat.H2, Dat.HB]; push_cast; ring
end Cert
end

/-! ## The bootstrap inequality -/
noncomputable section
open MeasureTheory Filter Topology Finset Real
open scoped ComplexConjugate ContDiff ENNReal
open Complex (I)
open scoped RealInnerProductSpace
variable {N : ℕ} {D : Dat} {o : ℂ → ℝ}
def gw (o : ℂ → ℝ) (z : ℂ) : ℂ := (fderiv ℝ o z 1 - I * fderiv ℝ o z I) / 2
namespace Dat
variable (D o) (x : Cf N)
def fa (α : Fin 4) (i : Fin N) : ℂ := o (x i) * (D.M x i).fe α
def zz (i : Fin N) : ℝ := o (x i) * (D.p 6 + D.p 7 * (D.M x i).t)
def PX (A : ℕ → ℕ → ℂ → ℂ → ℝ) : ℝ := ∑ i, ∑ j, pdf (fun f m Z => A f m Z (x i - x j)) (D.fa o x · i) (D.fa o x · j) -
  ∑ i, ∑ j, A 23 0 (D.zz o x i * D.zz o x j) (x i - x j)
def CX (A : ℕ → ℂ → ℂ → ℝ) (B : ℕ → ℂ → ℂ → ℂ → ℝ) (α : Fin 4) (i : Fin N) : ℝ :=
  A (spin α) (D.fa o x α i) 0 - B (spin α) (gw o (x i) * (D.M x i).fe α) (conj (gw o (x i)) * (D.M x i).fe α) 0 +
  ∑ j ∈ univ.erase i, (B (spin α) (o (x i) * D.va (x i - x j) 1 0 (D.M x i) α) (o (x i) * D.va (x i - x j) 0 1 (D.M x i) α) (x i - x j) -
    B (spin α) (o (x i) * D.va (x i - x j) 1 0 (D.M x i) α) (o (x i) * D.va (x i - x j) 0 1 (D.M x i) α) 0)
def PK (k : ℂ) (x : Cf N) : ℝ := D.PX o x fun f m Z y => ak (D.φ f) m Z y k
def PR : ℝ := D.PX o x fun f => ar (D.Φ f)
def CK (k : ℂ) (x : Cf N) : ℝ := ∑ α : Fin 4, ∑ i, D.CX o x (fun m Z y => ak (fun s => s * D.φ (16 + α) s) m Z y k) (fun m P Q y => bk (D.φ (16 + α)) m P Q y k) α i
def CC : ℝ := ∑ α : Fin 4, ∑ i, D.CX o x (ar (Lap (D.Φ (16 + α)))) (br (D.Φ (16 + α))) α i
def DV : ℝ := ∑ i, (2 * ∑ j ∈ univ.erase i, (D.va (x i - x j) 1 0 (D.M x i) 2).re - ns (D.M x i).q)
def wd (δ : ℝ) (z : ℂ) : ℝ := (6 * vv δ z ^ 5 * ns z - 4 * vv δ z ^ 3) * (D.Φ 22 1 (ns z) - D.Φ 22 1 0) +
  (12 * vv δ z ^ 5 * ns z - 4 * vv δ z ^ 3) * (D.Φ 22 2 (ns z) * ns z)
end Dat
lemma ar_mul (Φ m) (r : ℝ) (Z y) : ar Φ m (r * Z) y = r * ar Φ m Z y := by rw [ar, mul_assoc, Complex.re_ofReal_mul, ar]
lemma br_mul (Φ m) (r : ℝ) (P Q y) : br Φ m (r * P) (r * Q) y = r * br Φ m P Q y := by
  cases m <;> simp [br, ← mul_add, ar_mul, mul_sub]
lemma FT.zero {φ Φ} (h : FT φ Φ) : HI (fun k => φ (ns k)) (Φ 0 0) := (h.at 0 1 0).cg (by simp [ak]) (by simp [ar])
@[fun_prop] lemma ps0_li : LI (ps (N := N) (vv 0)) := (vv_kr le_rfl).ps
lemma GG_li {K} (a : Continuous o) (b : Continuous K) : LI (GG (N := N) o K) := .ct (by unfold GG os; /-> ⊢ Continuous fun x => ∑ i, ∑ j ∈ univ.erase i, (fun i j => o (x i) * o (x j) * K (x i - x j)) i j -/ fun_prop)
namespace Cert
variable (c : Cert D)
include c
lemma kiP (s : ContDiff ℝ ∞ o) (a : TS N) : KI a (D.PK o) (D.PR o) := by
  have := s.continuous
  --> this : Continuous o
  have this (i : Fin N) (α) := (c.fe_sm i α).continuous
  --> this : ∀ (i : Fin N) (α : Fin 4), Continuous fun x => (D.M x i).fe α
  have this (i : Fin N) : Continuous fun x => (D.M x i).t := Complex.continuous_re.comp (this i 1)
  unfold Dat.PK Dat.PR Dat.PX pdf Dat.fa Dat.zz
  refine .sub (.sum fun i => .sum fun j => ?_) (.sum fun i => .sum fun j => ?_)
  --> i j : Fin N  ⊢ (long)
  repeat' with_reducible apply KI.add
  --> ⊢ KI a (fun k x => (fun f m Z => (fun f m Z y => ak (D.φ f) m Z y k) f m Z (x i - x j)) 3 0 ((fun x_1 => ↑(o (x i)) * (D.M x i).fe x_1) 0 * (fun x_1 => ↑(o (x j)) * (D.M x j).fe x_1) 0)) fun x => (fun f m Z => (fun f => ar (D.Φ f)) f m Z (x i - x j)) 3 0 ((fun x_1 => ↑(o (x i)) * (D.M x i).fe x_1) 0 * (fun x_1 => ↑(o (x j)) * (D.M x j).fe x_1) 0)
  all_goals exact .at (c.ft _) (by fun_prop) (by fun_prop)
lemma kiC (s : ContDiff ℝ ∞ o) (a : TS N) : KI a (D.CK o) (D.CC o) := by
  refine .sum fun α => .sum fun i => ?_
  --> α : Fin 4;  i : Fin N
  --> ⊢ KI a (fun k x => D.CX o x (fun m Z y => ak (fun s => s * D.φ (16 + ↑α) s) m Z y k) (fun m P Q y => bk (D.φ (16 + ↑α)) m P Q y k) α i) fun x => D.CX o x (ar (Lap (D.Φ (16 + ↑α)))) (br (D.Φ (16 + ↑α))) α i
  have := s.continuous; have this (u) := Complex.continuous_ofReal.comp ((fd_sm s u).continuous.comp (continuous_apply (A := fun _ => ℂ) i))
  --> this✝ : Continuous o
  --> this : ∀ (u : ℂ), Continuous (Complex.ofReal ∘ (fun x => (fderiv ℝ o x) u) ∘ fun p => p i)
  have g : Continuous fun x : Cf N => gw o (x i) := ((this 1).sub ((this I).const_mul I)).div_const 2
  have w : Continuous fun x : Cf N => (o (x i) : ℂ) := by fun_prop
  have f := (c.fe_sm i α).continuous
  --> f : Continuous fun x => (D.M x i).fe α
  refine .add (.sub (.at (c.ft _).lap (w.mul f) continuous_const) (.bt (c.ft _) (g.mul f) (g.star.mul f) continuous_const)) (.sum fun j => .sub ?_ ?_) <;>
    exact .bt (c.ft _) (w.mul (c.va_ct ..)) (w.mul (c.va_ct ..)) (by fun_prop)
lemma qf {k : ℂ} (h : k ≠ 0) (u v) : 0 ≤ D.φ 21 (ns k) * u ^ 2 - D.φ 20 (ns k) * u * v + D.φ 22 (ns k) * v ^ 2 := by
  simpa [Dat.Fo, ns_eq] using c.fo ‖k‖ (by simpa) 0 0 0 0 0 0 0 u v
lemma gram (s : ContDiff ℝ ∞ o) (a : TS N) {k : ℂ} (h : k ≠ 0) : 0 ≤ Ex a.f (D.PK o k) + Ex a.f (D.CK o k) + D.φ 20 (ns k) * Jq a k := by
  have cr (α : Fin 4) := CR.fl (N := N) (D.φ (16 + α)) k (spin α) (a := (D.fa o · α)) (G := fun x i => gw o (x i) * (D.M x i).fe α)
    (H := fun x i => conj (gw o (x i)) * (D.M x i).fe α) (P := fun x i j => o (x i) * D.va (x i - x j) 1 0 (D.M x i) α)
    (Q := fun x i j => o (x i) * D.va (x i - x j) 0 1 (D.M x i) α) (fun i => .mul (by fun_prop) (c.fe_sm i α)) fun x u i => by
      --> α : Fin 4;  x u : Cf N;  i : Fin N
      --> ⊢ HasDerivAt (fun t => D.fa o (x + t • u) α i) (gw o (x i) * (D.M x i).fe α * u i + (starRingEnd ℂ) (gw o (x i)) * (D.M x i).fe α * (starRingEnd ℂ) (u i) + ∑ j ∈ univ.erase i, (↑(o (x i)) * D.va (x i - x j) 1 0 (D.M x i) α * (u i - u j) + ↑(o (x i)) * D.va (x i - x j) 0 1 (D.M x i) α * (starRingEnd ℂ) (u i - u j))) 0
      refine ((hd_sm0 s (x i) (u i)).ofReal_comp.mul (c.fe_hd x u i α)).congr_deriv ?_
      --> ⊢ ↑((fderiv ℝ o (x i)) (u i)) * (D.M (x + 0 • u) i).fe α + ↑(o (x i + 0 • u i)) * ∑ j ∈ univ.erase i, (D.va (x i - x j) 1 0 (D.M x i) α * (u i - u j) + D.va (x i - x j) 0 1 (D.M x i) α * (starRingEnd ℂ) (u i - u j)) = … + …
      have this (z v : ℂ) : (fderiv ℝ o z v : ℂ) = gw o z * v + conj (gw o z) * conj v := by
        conv_lhs => rw [show v = v.re • 1 + v.im • I by simp, map_add, map_smul, map_smul]
        --> ⊢ ↑(v.re • (fderiv ℝ o z) 1 + v.im • (fderiv ℝ o z) I) = …
        apply Complex.ext <;> simp [gw, map_ofNat] <;> ring
      simp only [zero_smul, add_zero, this, mul_sum, mul_add, mul_assoc]; ring
  obtain ⟨r, p, u, e, n, nk⟩ := polar h
  --> r : ℝ;  p : r > 0;  u : ℂ;  e : k = ↑r * u;  n : ns u = 1;  nk : ns k = r ^ 2
  have := (((cr 0).add (cr 1)).add (cr 2)).add (cr 3)
  refine CR.use ⟨this.1, fun x => (this.2 x).trans (by rw [Dat.CK, Fin.sum_univ_four]; rfl)⟩ ((c.kiP s a).c k)
    (by simpa [Dat.Fo, nk] using c.fo r p 0 0 0 0 0 0 1 0 0) (fun x y => ?_) a
  --> x : Cf N;  y : ℂ
  --> ⊢ 0 ≤ D.PK o k x + 2 * dot (↑(D.φ (16 + ↑0) (ns k)) * fl (spin 0) (D.fa o x 0) k k x + ↑(D.φ (16 + ↑1) (ns k)) * fl (spin 1) (D.fa o x 1) k k x + ↑(D.φ (16 + ↑2) (ns k)) * fl (spin 2) (D.fa o x 2) k k x + ↑(D.φ (16 + ↑3) (ns k)) * fl (spin 3) (D.fa o x 3) k k x) y + D.φ 20 (ns k) * ns y
  clear this cr
  have q (g : ℂ → ℝ) := c.fo r p (g (fl 0 (D.fa o x 0) u k x)) (g (fl 0 (D.fa o x 1) u k x)) (g (fl 1 (D.fa o x 2) u k x))
    (g (fl 1 (-I • D.fa o x 2) u k x)) (g (fl 2 (D.fa o x 3) u k x)) (g (fl 2 (-I • D.fa o x 3) u k x)) (g y) 0 0
  --> q : ∀ (g : ℂ → ℝ), 0 ≤ D.Fo r (g (fl 0 (D.fa o x 0) u k x)) (g (fl 0 (D.fa o x 1) u k x)) (g (fl 1 (D.fa o x 2) u k x)) (g (fl 1 (-I • D.fa o x 2) u k x)) (g (fl 2 (D.fa o x 3) u k x)) (g (fl 2 (-I • D.fa o x 3) u k x)) (g y) + (D.φ 21 (r ^ 2) * 0 ^ 2 - D.φ 20 (r ^ 2) * 0 * 0 + D.φ 22 (r ^ 2) * 0 ^ 2)
  have c0 (φ m a) := flC e x φ m a (D.fa o x 0) (by simp [Dat.fa, Mk.fe])
  --> c0 : ∀ (φ : ℝ → ℝ) (m : ℕ) (a : Fin N → ℂ), ∑ i, ∑ j, ak φ m (a i * D.fa o x 0 j) (x i - x j) k = φ (ns k) * r ^ m * dot (fl m a u k x) (fl 0 (D.fa o x 0) u k x)
  have c1 (φ m a) := flC e x φ m a (D.fa o x 1) (by simp [Dat.fa, Mk.fe])
  --> c1 : ∀ (φ : ℝ → ℝ) (m : ℕ) (a : Fin N → ℂ), ∑ i, ∑ j, ak φ m (a i * D.fa o x 1 j) (x i - x j) k = φ (ns k) * r ^ m * dot (fl m a u k x) (fl 0 (D.fa o x 1) u k x)
  have c2 (φ m a) := flC e x φ m a (fun j => D.zz o x j) (by simp)
  --> c2 : ∀ (φ : ℝ → ℝ) (m : ℕ) (a : Fin N → ℂ), ∑ i, ∑ j, ak φ m (a i * ↑(D.zz o x j)) (x i - x j) k = φ (ns k) * r ^ m * dot (fl m a u k x) (fl 0 (fun j => ↑(D.zz o x j)) u k x)
  have z : fl 0 (fun j => D.zz o x j) u k x = D.p 6 * fl 0 (D.fa o x 0) u k x + D.p 7 * fl 0 (D.fa o x 1) u k x := by
    simp only [fl, mul_sum, ← sum_add_distrib]; congr! 1; simp [Dat.zz, Dat.fa, Mk.fe]; /-> x✝ : Fin N;  a✝ : x✝ ∈ univ  ⊢ ↑(o (x x✝)) * (↑(D.p 6) + ↑(D.p 7) * ↑(D.M x x✝).t) * ee k (x x✝) = ↑(D.p 6) * (↑(o (x x✝)) * ee k (x x✝)) + ↑(D.p 7) * (↑(o (x x✝)) * ↑(D.M x x✝).t * ee k (x x✝)) -/ ring
  simp only [Dat.PK, Dat.PX, pdf, sum_add_distrib, c0, c1, c2, z]
  rw [flA e x n _ 0 1, flA e x n _ 1 1, flA e x n _ 0 2, flB e x _ 1 1, flB e x _ 2 1, flB e x _ 2 2]
  refine (add_nonneg (q Complex.re) (q Complex.im)).trans_eq ?_
  simp [fl_sc e, nk, Dat.Fo, dot, spin, -Complex.ofReal_pow, ns.eq_1 y]; ring
lemma kiW {δ} (p : 0 < δ) (a : TS N) : KI a (fun k x => D.φ 22 (ns k) * ps (hv δ k) x) (ps (D.wd δ)) := by
  unfold ps os; simp only [mul_sum]; refine .sum fun i => .sum fun j => ?_
  --> i j : Fin N  ⊢ KI a (fun k x => D.φ 22 (ns k) * hv δ k (x i - x j)) fun x => D.wd δ (x i - x j)
  have := (vv_sm p).continuous
  --> this : Continuous (vv δ)
  have y : Continuous fun x : Cf N => x i - x j := by fun_prop
  have z : Continuous fun x : Cf N => (0:ℂ) := by fun_prop
  have A {y} := KI.at (a := a) (o := 0) (y := y) (Z := fun x => (3 / 2 * vv δ (x i - x j) ^ 5 * ns (x i - x j) - vv δ (x i - x j) ^ 3 : ℝ)) (c.ft 22).lap (by fun_prop)
  --> A : ∀ {y : Cf N → ℂ}, Continuous y → KI a (fun k x => ak (fun s => s * D.φ 22 s) 0 (↑(3 / 2 * vv δ (x i - x j) ^ 5 * ns (x i - x j) - vv δ (x i - x j) ^ 3)) (y x) k) fun x => ar (Lap (D.Φ 22)) 0 (↑(3 / 2 * vv δ (x i - x j) ^ 5 * ns (x i - x j) - vv δ (x i - x j) ^ 3)) (y x)
  have B {y} := KI.at (a := a) (o := 2) (y := y) (Z := fun x => (3 / 2 * vv δ (x i - x j) ^ 5 : ℝ) * (x i - x j) ^ 2) (c.ft 22) (by fun_prop)
  --> B : ∀ {y : Cf N → ℂ}, Continuous y → KI a (fun k x => ak (D.φ 22) 2 (↑(3 / 2 * vv δ (x i - x j) ^ 5) * (x i - x j) ^ 2) (y x) k) fun x => ar (D.Φ 22) 2 (↑(3 / 2 * vv δ (x i - x j) ^ 5) * (x i - x j) ^ 2) (y x)
  refine (((A z).sub (A y)).add ((B y).sub (B z))).cg (fun k x => ?_) fun x => ?_ <;> generalize x i - x j = z
  --> k : ℂ;  x : Cf N;  z : ℂ
  --> ⊢ ak (fun s => s * D.φ 22 s) 0 (↑(3 / 2 * vv δ z ^ 5 * ns z - vv δ z ^ 3)) 0 k - ak (fun s => s * D.φ 22 s) 0 (↑(3 / 2 * vv δ z ^ 5 * ns z - vv δ z ^ 3)) z k + (ak (D.φ 22) 2 (↑(3 / 2 * vv δ z ^ 5) * z ^ 2) z k - ak (D.φ 22) 2 (↑(3 / 2 * vv δ z ^ 5) * z ^ 2) 0 k) = D.φ 22 (ns k) * hv δ k z
  · simp [ak, hv, -Complex.ofReal_pow, sq, ee]; simp only [dot, ns]; ring
  --> x : Cf N;  z : ℂ
  --> ⊢ ar (Lap (D.Φ 22)) 0 (↑(3 / 2 * vv δ z ^ 5 * ns z - vv δ z ^ 3)) 0 - ar (Lap (D.Φ 22)) 0 (↑(3 / 2 * vv δ z ^ 5 * ns z - vv δ z ^ 3)) z + (ar (D.Φ 22) 2 (↑(3 / 2 * vv δ z ^ 5) * z ^ 2) z - ar (D.Φ 22) 2 (↑(3 / 2 * vv δ z ^ 5) * z ^ 2) 0) = D.wd δ z
  · simp [ar, Dat.wd, -Complex.ofReal_pow, sq, Lap]; simp only [ns]; ring
lemma hiT (a : TS N) : HI (fun k => ns k * D.φ 22 (ns k) * Tq a k) (32 * D.Φ 22 2 0 * kin a.f) := by
  refine (((c.ft 22).lap.lap.zero.mul (kin a.f)).add ((c.ft 22).lap.at 2 ⟨(∑ i, ‖pd (eb (i, 1)) a‖ ^ 2 - ∑ i, ‖pd (eb (i, 0)) a‖ ^ 2) / 2,
    -∑ i, ⟪pd (eb (i, 0)) a, pd (eb (i, 1)) a⟫⟩ 0)).cg (fun k => ?_) (by simp [Lap, ar]; /-> ⊢ kin a.f * (4 * (4 * ((1 + 1) * D.Φ 22 2 0))) = 32 * D.Φ 22 2 0 * kin a.f -/ ring)
  --> k : ℂ
  --> ⊢ kin a.f * (ns k * (ns k * D.φ 22 (ns k))) + ak (fun s => s * D.φ 22 s) 2 { re := (∑ i, ‖(pd (eb (i, 1))) a‖ ^ 2 - ∑ i, ‖(pd (eb (i, 0))) a‖ ^ 2) / 2, im := -∑ i, ⟪(pd (eb (i, 0))) a, (pd (eb (i, 1))) a⟫ } 0 k = ns k * D.φ 22 (ns k) * Tq a k
  simp [ak, Tq, pd_single, norm_add_sq_real, norm_smul, mul_pow, real_inner_smul_left, real_inner_smul_right, kin_eq, Fintype.sum_prod_type, sum_add_distrib, ← mul_sum, ns, sq (conj k)]; ring
lemma div (a : TS N) : Continuous (D.DV (N := N)) ∧ Ex a.f D.DV ≤ 2 * kin a.f := by
  let g (p : Fin N × Fin 2) (x : Cf N) := ![Complex.reCLM, Complex.imCLM] p.2 ((D.M x p.1).fe 2)
  have s (p) : ContDiff ℝ ∞ (g p) := (ContinuousLinearMap.contDiff _).comp (c.fe_sm ..)
  have t (p) := ((fd_sm (s p) (eb p)).sub ((s p).pow 2)).continuous
  --> t : ∀ (p : Fin N × Fin 2), Continuous fun x => (fderiv ℝ (g p) x) (eb p) - g p x ^ 2
  have : D.DV = fun x => ∑ p, (fderiv ℝ (g p) x (eb p) - g p x ^ 2) := by
    ext x
    --> x : Cf N  ⊢ D.DV x = ∑ p, ((fderiv ℝ (g p) x) (eb p) - g p x ^ 2)
    have this (p u) := fd_eq (s p) ((![Complex.reCLM, Complex.imCLM] p.2).hasFDerivAt.comp_hasDerivAt 0 (c.fe_hd x u p.1 2))
    --> this : ∀ (p : Fin N × Fin 2) (u : Cf N), (fderiv ℝ (g p) x) u = (![Complex.reCLM, Complex.imCLM] p.2) (∑ j ∈ univ.erase p.1, (D.va (x p.1 - x j) 1 0 (D.M x p.1) 2 * (u p.1 - u j) + D.va (x p.1 - x j) 0 1 (D.M x p.1) 2 * (starRingEnd ℂ) (u p.1 - u j)))
    simp only [this, Fintype.sum_prod_type, Dat.DV]; congr! 1 with i
    --> i : Fin N;  a✝ : i ∈ univ
    --> ⊢ 2 * ∑ j ∈ univ.erase i, (D.va (x i - x j) 1 0 (D.M x i) 2).re - ns (D.M x i).q = ∑ x_1, ((![Complex.reCLM, Complex.imCLM] x_1) (∑ x_2 ∈ univ.erase i, (D.va (x i - x x_2) 1 0 (D.M x i) 2 * (eb (i, x_1) i - eb (i, x_1) x_2) + D.va (x i - x x_2) 0 1 (D.M x i) 2 * (starRingEnd ℂ) (eb (i, x_1) i - eb (i, x_1) x_2))) - g (i, x_1) x ^ 2)
    simp only [Fin.sum_univ_two, map_sum, sub_add_sub_comm, ← sum_add_distrib, mul_sum]
    refine congrArg₂ _ (sum_congr rfl fun j h => ?_) rfl
    --> j : Fin N;  h : j ∈ univ.erase i
    --> ⊢ 2 * … = (![Complex.reCLM, Complex.imCLM] 0) (D.va (x i - x j) 1 0 (D.M x i) 2 * (eb (i, 0) i - eb (i, 0) j) + D.va (x i - x j) 0 1 (D.M x i) 2 * (starRingEnd ℂ) (eb (i, 0) i - eb (i, 0) j)) + (![Complex.reCLM, Complex.imCLM] 1) (D.va (x i - x j) 1 0 (D.M x i) 2 * (eb (i, 1) i - eb (i, 1) j) + D.va (x i - x j) 0 1 (D.M x i) 2 * (starRingEnd ℂ) (eb (i, 1) i - eb (i, 1) j))
    simp [eb, ne_of_mem_erase h]; /-> ⊢ … = (D.va (x i - x j) 1 0 (D.M x i) 2).re + (D.va (x i - x j) 0 1 (D.M x i) 2).re + ((D.va (x i - x j) 1 0 (D.M x i) 2).re + -(D.va (x i - x j) 0 1 (D.M x i) 2).re) -/ ring
  rw [this]; refine ⟨continuous_finsetSum _ fun p _ => t p, ?_⟩
  --> ⊢ (Ex a.f fun x => ∑ p, ((fderiv ℝ (g p) x) (eb p) - g p x ^ 2)) ≤ 2 * kin a.f
  simp only [Ex, sum_mul]; rw [integral_finsetSum _ fun p _ => (LI.ct (t p)).int a.ct a.cs]
  --> ⊢ ∑ i, ∫ (a_1 : Cf N), ((fderiv ℝ (g i) a_1) (eb i) - g i a_1 ^ 2) * a.f a_1 ^ 2 ≤ 2 * kin a.f
  exact (sum_le_sum fun p _ => square (eb p) _ (s p) a).trans (by simp [kin_eq])
lemma wd_le : ∃ C ≥ 0, ∀ δ > 0, ∀ z ≠ 0, 20 * D.wd δ z + D.sp z ≤ 40 * D.p 0 * vd 0 20 z + C * (vv 0 z - vv δ z) := by
  obtain ⟨C, C0, h⟩ := (c.mn_bd 22 2 0 0).nn (by simp)
  --> C : ℝ;  C0 : C ≥ 0;  h : ∀ (x : ℂ), ‖D.mn 22 2 0 0 x‖ ≤ C * 1
  have b (s) (p : 0 ≤ s) : |D.Φ 22 2 s| ≤ C := by simpa [Dat.mn, ns, p] using h (√s)
  refine ⟨2280 * C, by positivity, fun δ p z n => ?_⟩
  --> δ : ℝ;  p : δ > 0;  z : ℂ;  n : z ≠ 0
  --> ⊢ 20 * D.wd δ z + D.sp z ≤ 40 * D.p 0 * vd 0 20 z + 2280 * C * (vv 0 z - vv δ z)
  have b1 := norm_image_sub_le_of_norm_deriv_le_segment' (fun s _ => ((c.ft 22).tw 1 s).hasDerivWithinAt) (fun s h => b s h.1) (ns z) ⟨ns_nn z, le_rfl⟩
  --> b1 : ‖D.Φ 22 1 (ns z) - D.Φ 22 1 0‖ ≤ C * (ns z - 0)
  have b2 := b _ (ns_nn z)
  --> b2 : |D.Φ 22 2 (ns z)| ≤ C
  have r := norm_pos_iff.2 n
  --> r : 0 < ‖z‖
  rw [sub_zero] at b1; simp only [Dat.wd, Dat.sp, Dat.ww, vv0, ns_eq] at b1 b2 ⊢
  --> b1 : ‖D.Φ 22 1 (‖z‖ ^ 2) - D.Φ 22 1 0‖ ≤ C * ‖z‖ ^ 2;  b2 : |D.Φ 22 2 (‖z‖ ^ 2)| ≤ C
  --> ⊢ 20 * ((6 * vv δ z ^ 5 * ‖z‖ ^ 2 - 4 * vv δ z ^ 3) * (D.Φ 22 1 (‖z‖ ^ 2) - D.Φ 22 1 0) + (12 * vv δ z ^ 5 * ‖z‖ ^ 2 - 4 * vv δ z ^ 3) * (D.Φ 22 2 (‖z‖ ^ 2) * ‖z‖ ^ 2)) + 40 * (D.p 0 * vd 0 20 z - ((D.Φ 22 1 (‖z‖ ^ 2) - D.Φ 22 1 0) * ‖z‖⁻¹ ^ 3 + 4 * D.Φ 22 2 (‖z‖ ^ 2) * ‖z‖⁻¹)) ≤ 40 * D.p 0 * vd 0 20 z + 2280 * C * (‖z‖⁻¹ - vv δ z)
  obtain ⟨A, e, hA⟩ : ∃ A, D.Φ 22 1 (‖z‖ ^ 2) - D.Φ 22 1 0 = A * ‖z‖ ^ 2 ∧ |A| ≤ C :=
    ⟨_, (div_mul_cancel₀ _ (by positivity)).symm, by rwa [abs_div, abs_sq, div_le_iff₀ (by positivity)]⟩
  obtain ⟨y, f, y0, y1⟩ : ∃ y, vv δ z = y / ‖z‖ ∧ 0 ≤ y ∧ y ≤ 1 := ⟨_, by field_simp, mul_nonneg (vv_nn δ z) r.le, vv_nrm p z⟩
  rw [e, f]; generalize D.Φ 22 2 _ = B at b2
  --> B : ℝ;  b2 : |B| ≤ C
  --> ⊢ 20 * ((6 * (y / ‖z‖) ^ 5 * ‖z‖ ^ 2 - 4 * (y / ‖z‖) ^ 3) * (A * ‖z‖ ^ 2) + (12 * (y / ‖z‖) ^ 5 * ‖z‖ ^ 2 - 4 * (y / ‖z‖) ^ 3) * (B * ‖z‖ ^ 2)) + 40 * (D.p 0 * vd 0 20 z - (A * ‖z‖ ^ 2 * ‖z‖⁻¹ ^ 3 + 4 * B * ‖z‖⁻¹)) ≤ 40 * D.p 0 * vd 0 20 z + 2280 * C * (‖z‖⁻¹ - y / ‖z‖)
  have : 0 ≤ (6 * A + 12 * B) * (1 + y + y ^ 2 + y ^ 3 + y ^ 4) - 4 * (A + B) * (1 + y + y ^ 2) + 114 * C := by
    rw [abs_le] at hA b2
    --> hA : -C ≤ A ∧ A ≤ C;  b2 : -C ≤ B ∧ B ≤ C
    grw [← show -(18 * C) ≤ 6 * A + 12 * B by linarith [hA.1, b2.1], hA.2, b2.2]
    --> ⊢ 0 ≤ -(18 * C) * (1 + y + y ^ 2 + y ^ 3 + y ^ 4) - 4 * (C + C) * (1 + y + y ^ 2) + 114 * C
    have this (n) := mul_le_mul_of_nonneg_left (pow_le_one₀ (n := n) y0 y1) C0
    --> this : ∀ (n : ℕ), C * y ^ n ≤ C * 1
    linarith [this 1, this 2, this 3, this 4]
  have := mul_nonneg this (sub_nonneg.2 y1)
  --> this : 0 ≤ ((6 * A + 12 * B) * (1 + y + y ^ 2 + y ^ 3 + y ^ 4) - 4 * (A + B) * (1 + y + y ^ 2) + 114 * C) * (1 - y)
  field_simp; /-> ⊢ 20 * y ^ 3 * ((6 * y ^ 2 - 4) * A + (y ^ 2 * 12 - 4) * B) + 40 * (‖z‖ * D.p 0 * vd 0 20 z - (A + 4 * B)) ≤ ‖z‖ * 40 * D.p 0 * vd 0 20 z + 2280 * C * (1 - y) -/ linarith
lemma pair_le : ∃ C ≥ 0, ∀ {N} (x : Cf N) i j z (a b : ℝ), 0 ≤ a → a ≤ 1 →
    a * b * D.Rg z (D.M x i) (D.M x j) + a * b * D.Pd z (D.M x i) (D.M x j) + a * ∑ α, D.Cx z (D.M x i) α ≤
    2 * D.mu * (D.va z 1 0 (D.M x i) 2).re + a ^ 2 * D.Ide z (D.M x i) + C * (|a - b| * wt z) + C * (1 - a) * ((1 + uu x i)⁻¹ * wt z) := by
  have nn (p) := mul_nonneg (th_nn p) (wt_pos p.z).le
  --> nn : ∀ (p : Pt), 0 ≤ th p * wt p.z
  obtain ⟨A, A0, hA⟩ := ((c.va_dm 1 0 2).re.cmul (2 * D.mu)).nn nn
  --> A : ℝ;  A0 : A ≥ 0;  hA : ∀ (x : Pt), ‖2 * D.mu * (D.va x.z 1 0 (D.m x) 2).re‖ ≤ A * (th x * wt x.z)
  have : Dm (fun p => th p * wt p.z) fun p => ∑ α, D.Cx p.z (D.m p) α :=
    .sum fun α => .sub (c.br_dm (c.va_dm ..) (c.va_dm ..) ..) (c.br_dm (c.va_dm ..) (c.va_dm ..) ..)
  obtain ⟨B, B0, hB⟩ := this.nn nn
  --> B : ℝ;  B0 : B ≥ 0;  hB : ∀ (x : Pt), ‖∑ α, D.Cx x.z (D.m x) α‖ ≤ B * (th x * wt x.z)
  have : Dm (fun p : Pt => wt p.z) fun p => D.Ide p.z (D.m p) := by
    have := c.t_dm.1.ofR.bd th_nn th_le; have := c.t_dm.2.bd th_nn th_le; have := c.q_bd
    --> this✝¹ : Bd fun x => ↑(D.m x).t;  this✝ : Bd fun p => (D.m p).τ;  this : Bd fun p => (D.m p).q
    have := (c.h0_dm.comp Pt.z).ofR; have := (c.mn_dm 2 0 2 0).comp Pt.z; have := (c.mn_dm 0 0 1 0).comp Pt.z
    --> this✝¹ : Dm (fun y => wt y.z) fun x => ↑(D.h0 x.z)
    --> this✝ : Dm (fun y => wt y.z) fun y => D.mn 2 0 2 0 y.z
    --> this : Dm (fun y => wt y.z) fun y => D.mn 0 0 1 0 y.z
    refine .re ?_; unfold Dat.idf; dm
  obtain ⟨E, E0, hE⟩ := this.nn fun _ => (wt_pos _).le
  --> E : ℝ;  E0 : E ≥ 0;  hE : ∀ (x : Pt), ‖D.Ide x.z (D.m x)‖ ≤ E * wt x.z
  refine ⟨2 * A + B + E, by positivity, fun x i j z a b a0 a1 => ?_⟩
  --> N✝ : ℕ;  x : Cf N✝;  i j : Fin N✝;  z : ℂ;  a b : ℝ;  a0 : 0 ≤ a;  a1 : a ≤ 1
  --> ⊢ … ≤ … + (2 * A + B + E) * (|a - b| * wt z) + (2 * A + B + E) * (1 - a) * ((1 + uu x i)⁻¹ * wt z)
  have hA := hA ⟨_, x, i, z⟩; have hB := hB ⟨_, x, i, z⟩; have hE := hE ⟨_, x, i, z⟩
  --> hA : ‖2 * D.mu * (D.va { N := N✝, x := x, i := i, z := z }.z 1 0 (D.m { N := N✝, x := x, i := i, z := z }) 2).re‖ ≤ A * (th { N := N✝, x := x, i := i, z := z } * wt { N := N✝, x := x, i := i, z := z }.z)
  --> hB : ‖∑ α, D.Cx { N := N✝, x := x, i := i, z := z }.z (D.m { N := N✝, x := x, i := i, z := z }) α‖ ≤ B * (th { N := N✝, x := x, i := i, z := z } * wt { N := N✝, x := x, i := i, z := z }.z)
  --> hE : ‖D.Ide { N := N✝, x := x, i := i, z := z }.z (D.m { N := N✝, x := x, i := i, z := z })‖ ≤ E * wt { N := N✝, x := x, i := i, z := z }.z
  have t0 := th_nn ⟨_, x, i, z⟩; have t1 := th_le ⟨_, x, i, z⟩; have := wt_pos z
  --> t0 : 0 ≤ th { N := N✝, x := x, i := i, z := z };  t1 : th { N := N✝, x := x, i := i, z := z } ≤ 1
  --> this : 0 < wt z
  simp only [th, Dat.m, norm_eq_abs] at hA hB hE t0 t1
  --> hA : |2 * D.mu * (D.va z 1 0 (D.M x i) 2).re| ≤ A * ((1 + uu x i)⁻¹ * wt z)
  --> hB : |∑ α, D.Cx z (D.M x i) α| ≤ B * ((1 + uu x i)⁻¹ * wt z);  hE : |D.Ide z (D.M x i)| ≤ E * wt z
  --> t0 : 0 ≤ (1 + uu x i)⁻¹;  t1 : (1 + uu x i)⁻¹ ≤ 1
  generalize (1 + uu x i)⁻¹ = t at *
  --> t : ℝ;  hA : |2 * D.mu * (D.va z 1 0 (D.M x i) 2).re| ≤ A * (t * wt z)
  --> hB : |∑ α, D.Cx z (D.M x i) α| ≤ B * (t * wt z);  t0 : 0 ≤ t;  t1 : t ≤ 1
  --> ⊢ … ≤ … + (2 * A + B + E) * (1 - a) * (t * wt z)
  have k1 : |a * (b - a)| ≤ 1 * |a - b| := amul (by rwa [abs_of_nonneg a0]) (abs_sub_comm ..).le
  have k2 : |a ^ 2 - 1| ≤ 2 * (1 - a) := abs_le.2 ⟨by nlinarith only [sq_nonneg (a - 1)], by nlinarith only [a0, a1]⟩
  have k3 : |a - a ^ 2| ≤ 1 - a := abs_le.2 ⟨by nlinarith only [a0, a1], by nlinarith only [sq_nonneg (a - 1)]⟩
  rw [← sub_nonneg] at a1 t1; rw [Dat.Rg]
  --> a1 : 0 ≤ 1 - a;  t1 : 0 ≤ 1 - t
  --> ⊢ a * b * (… + D.Ide z (D.M x i) - D.Pd z (D.M x i) (D.M x j) - ∑ α, D.Cx z (D.M x i) α) + a * b * D.Pd z (D.M x i) (D.M x j) + a * ∑ α, D.Cx z (D.M x i) α ≤ 2 * D.mu * (D.va z 1 0 (D.M x i) 2).re + a ^ 2 * D.Ide z (D.M x i) + (2 * A + B + E) * (|a - b| * wt z) + …
  linarith only [le_of_abs_le (amul k1 hA), le_of_abs_le (amul k2 hA), neg_le_of_abs_le (amul k1 hB), le_of_abs_le (amul k3 hB), le_of_abs_le (amul k1 hE),
    show 0 ≤ wt z * (|a - b| * (A + (1 - t) * (A + B)) + E * (1 - a) * t) by positivity]
lemma self_le : ∃ C ≥ 0, ∀ {N} (x : Cf N) i (g : ℂ) (a : ℝ), 0 ≤ a → a ≤ 1 →
    a * ∑ α, D.Cs (D.M x i) α - ∑ α : Fin 4, br (D.Φ (16 + α)) (spin α) (g * (D.M x i).fe α) (conj g * (D.M x i).fe α) 0 + a * a * D.Pd 0 (D.M x i) (D.M x i) ≤
    D.p 1 - D.mu * ns (D.M x i).q + D.p 10 * (rho * (π / D.p 9) * (2 * D.p 8 * (a * (D.p 6 + D.p 7 * (D.M x i).t)) - D.p 8 ^ 2)) +
      a ^ 2 * D.Ids (D.M x i) + C * (1 - a + ‖g‖) := by
  have z : Dm (fun p : Pt => ‖p.z‖) Pt.z := ⟨1, by simp⟩
  obtain ⟨A, A0, hA⟩ := (Dm.sum fun α => c.br_dm (z.mulb (c.fe_bd α)) (z.cj.mulb (c.fe_bd α)) (16 + α) (spin α) fun _ => 0).nn (by simp)
  --> A : ℝ;  A0 : A ≥ 0
  --> hA : ∀ (x : Pt), ‖∑ i, br (D.Φ (16 + ↑i)) (spin i) (x.z * (D.m x).fe i) ((starRingEnd ℂ) x.z * (D.m x).fe i) 0‖ ≤ A * ‖x.z‖
  have t := c.t_dm.1.bd th_nn th_le
  --> t : Bd fun p => (D.m p).t
  have q : Bd fun p => ns (D.m p).q := by simpa only [← ns_c, Complex.ofReal_re] using (c.q_bd.bmul c.q_bd.cj).re
  have : Bd fun p => ∑ α, D.Cs (D.m p) α := .sum fun α => c.al_dm (c.fe_bd α) ..
  have : Bd fun p => ∑ α, D.Cs (D.m p) α - D.p 10 * rho * (π / D.p 9) * 2 * D.p 8 * (D.p 6 + D.p 7 * (D.m p).t) := by dm
  obtain ⟨B, B0, hB⟩ := this.nn (by simp)
  --> B : ℝ;  B0 : B ≥ 0
  --> hB : ∀ (x : Pt), ‖∑ α, D.Cs (D.m x) α - D.p 10 * rho * (π / D.p 9) * 2 * D.p 8 * (D.p 6 + D.p 7 * (D.m x).t)‖ ≤ B * 1
  have : Bd fun p => D.p 1 - D.mu * ns (D.m p).q - D.p 10 * rho * (π / D.p 9) * D.p 8 ^ 2 := by dm
  obtain ⟨E, E0, hE⟩ := this.nn (by simp)
  --> E : ℝ;  E0 : E ≥ 0
  --> hE : ∀ (x : Pt), ‖D.p 1 - D.mu * ns (D.m x).q - D.p 10 * rho * (π / D.p 9) * D.p 8 ^ 2‖ ≤ E * 1
  refine ⟨A + B + 2 * E, by positivity, fun x i z a a0 a1 => ?_⟩
  --> N✝ : ℕ;  x : Cf N✝;  i : Fin N✝;  z : ℂ;  a : ℝ;  a0 : 0 ≤ a;  a1 : a ≤ 1
  --> ⊢ a * ∑ α, D.Cs (D.M x i) α - ∑ α, br (D.Φ (16 + ↑α)) (spin α) (z * (D.M x i).fe α) ((starRingEnd ℂ) z * (D.M x i).fe α) 0 + a * a * D.Pd 0 (D.M x i) (D.M x i) ≤ … + (A + B + 2 * E) * (1 - a + ‖z‖)
  have hA := hA ⟨_, x, i, z⟩; have hB := hB ⟨_, x, i, z⟩; have hE := hE ⟨_, x, i, z⟩
  --> hA : ‖∑ i_1, br (D.Φ (16 + ↑i_1)) (spin i_1) ({ N := N✝, x := x, i := i, z := z }.z * (D.m { N := N✝, x := x, i := i, z := z }).fe i_1) ((starRingEnd ℂ) { N := N✝, x := x, i := i, z := z }.z * (D.m { N := N✝, x := x, i := i, z := z }).fe i_1) 0‖ ≤ A * ‖{ N := N✝, x := x, i := i, z := z }.z‖
  --> hB : ‖∑ α, D.Cs (D.m { N := N✝, x := x, i := i, z := z }) α - … * (D.p 6 + D.p 7 * (D.m { N := N✝, x := x, i := i, z := z }).t)‖ ≤ B * 1
  --> hE : ‖D.p 1 - D.mu * ns (D.m { N := N✝, x := x, i := i, z := z }).q - …‖ ≤ E * 1
  simp only [Dat.m, norm_eq_abs, Dat.S1] at hA hB hE
  --> hA : |∑ i_1, br (D.Φ (16 + ↑i_1)) (spin i_1) (z * (D.M x i).fe i_1) ((starRingEnd ℂ) z * (D.M x i).fe i_1) 0| ≤ A * ‖z‖
  --> hB : |∑ α, D.Cs (D.M x i) α - D.p 10 * rho * (π / D.p 9) * 2 * D.p 8 * (D.p 6 + D.p 7 * (D.M x i).t)| ≤ B * 1
  --> hE : |D.p 1 - D.mu * ns (D.M x i).q - D.p 10 * rho * (π / D.p 9) * D.p 8 ^ 2| ≤ E * 1
  have k2 : |a ^ 2 - 1| ≤ 2 * (1 - a) := abs_le.2 ⟨by nlinarith only [sq_nonneg (a - 1)], by nlinarith only [a0, a1]⟩
  have k3 : |a - a ^ 2| ≤ 1 - a := abs_le.2 ⟨by nlinarith only [a0, a1], by nlinarith only [sq_nonneg (a - 1)]⟩
  have := mul_nonneg (sq_nonneg a) (c.sf (D.M x i)); rw [Dat.Sf, Dat.S1] at this; rw [← sub_nonneg] at a1
  --> a1 : 0 ≤ 1 - a
  --> this : 0 ≤ a ^ 2 * (D.p 1 - D.mu * ns (D.M x i).q + rho * (π / D.p 9) * (2 * D.p 8 * (D.p 6 + D.p 7 * (D.M x i).t) - D.p 8 ^ 2) * D.p 10 + D.Ids (D.M x i) - D.Pd 0 (D.M x i) (D.M x i) - ∑ α, D.Cs (D.M x i) α)
  linarith only [this, neg_le_of_abs_le hA, le_of_abs_le (amul k3 hB), le_of_abs_le (amul k2 hE), show 0 ≤ A * (1 - a) + (B + 2 * E) * ‖z‖ by positivity]
lemma total : ∃ C ≥ 0, ∀ {N} (x : Cf N) (o : ℂ → ℝ), Function.Injective x → (∀ z, 0 ≤ o z) → (∀ z, o z ≤ 1) →
    D.PR o x + D.CC o x + 2 * D.σ * GG o (Kf ∘ ns) x ≤ ps D.sp x + D.mu * D.DV x + N * D.p 1 +
    D.p 10 * (rho * (π / D.p 9) * (2 * D.p 8 * ∑ i, D.zz o x i - D.p 8 ^ 2 * N) - ∑ i, ∑ j, D.zz o x i * D.zz o x j * ga (D.p 9) (x i - x j)) +
    C * ((os fun i j => |o (x i) - o (x j)| * wt (x i - x j)) + ∑ i, (1 - o (x i)) + ∑ i, ‖gw o (x i)‖) := by
  obtain ⟨A, A0, hA⟩ := c.pair_le; obtain ⟨B, B0, hB⟩ := c.self_le
  --> A : ℝ;  A0 : A ≥ 0
  --> hA : ∀ {N : ℕ} (x : Cf N) (i j : Fin N) (z : ℂ) (a b : ℝ), 0 ≤ a → a ≤ 1 → a * b * D.Rg z (D.M x i) (D.M x j) + a * b * D.Pd z (D.M x i) (D.M x j) + a * ∑ α, D.Cx z (D.M x i) α ≤ 2 * D.mu * (D.va z 1 0 (D.M x i) 2).re + a ^ 2 * D.Ide z (D.M x i) + A * (|a - b| * wt z) + A * (1 - a) * ((1 + uu x i)⁻¹ * wt z)
  --> B : ℝ;  B0 : B ≥ 0
  --> hB : ∀ {N : ℕ} (x : Cf N) (i : Fin N) (g : ℂ) (a : ℝ), 0 ≤ a → a ≤ 1 → a * ∑ α, D.Cs (D.M x i) α - ∑ α, br (D.Φ (16 + ↑α)) (spin α) (g * (D.M x i).fe α) ((starRingEnd ℂ) g * (D.M x i).fe α) 0 + a * a * D.Pd 0 (D.M x i) (D.M x i) ≤ D.p 1 - D.mu * ns (D.M x i).q + D.p 10 * (rho * (π / D.p 9) * (2 * D.p 8 * (a * (D.p 6 + D.p 7 * (D.M x i).t)) - D.p 8 ^ 2)) + a ^ 2 * D.Ids (D.M x i) + B * (1 - a + ‖g‖)
  refine ⟨A + B, by positivity, fun {N} x o inj o0 o1 => ?_⟩
  --> N : ℕ;  x : Cf N;  o : ℂ → ℝ;  inj : Function.Injective x;  o0 : ∀ (z : ℂ), 0 ≤ o z
  --> o1 : ∀ (z : ℂ), o z ≤ 1  ⊢ … ≤ … + (A + B) * …
  have h1 : 0 ≤ os fun i j => o (x i) * o (x j) * D.Pr (x i - x j) (D.M x i) (D.M x j) := by
    rw [← nonneg_add_self_iff]; nth_rw 2 [os_comm]; rw [← os_add]; refine os_nn fun i j h => ?_
    --> i j : Fin N;  h : i ≠ j  ⊢ 0 ≤ … + o (x j) * o (x i) * D.Pr (x j - x i) (D.M x j) (D.M x i)
    have := mul_nonneg (mul_nonneg (o0 (x i)) (o0 (x j))) (c.pr _ (inj_ne inj h) (D.M x i) (D.M x j))
    --> this : 0 ≤ o (x i) * o (x j) * (D.Pr (x i - x j) (D.M x i) (D.M x j) + D.Pr (-(x i - x j)) (D.M x j) (D.M x i))
    rw [neg_sub] at this; /-> this : 0 ≤ o (x i) * o (x j) * (D.Pr (x i - x j) (D.M x i) (D.M x j) + D.Pr (x j - x i) (D.M x j) (D.M x i)) -/ linarith only [this]
  have h2 : 0 ≤ ps D.sp x - 2 * D.σ * GG o (Kf ∘ ns) x + os fun i j => o (x i) * o (x j) * D.Rg (x i - x j) (D.M x i) (D.M x j) := by
    rw [ps, GG, ← os_mul, ← os_sub, ← os_add]; refine h1.trans (os_le fun i j h => ?_)
    --> i j : Fin N;  h : i ≠ j
    --> ⊢ o (x i) * o (x j) * D.Pr (x i - x j) (D.M x i) (D.M x j) ≤ D.sp (x i - x j) - 2 * D.σ * (o (x i) * o (x j) * (Kf ∘ ns) (x i - x j)) + …
    simp only [Dat.Pr, Function.comp]; /-> ⊢ o (x i) * o (x j) * (D.sp (x i - x j) - 2 * D.σ * Kf (ns (x i - x j)) + …) ≤ D.sp (x i - x j) - 2 * D.σ * (o (x i) * o (x j) * Kf (ns (x i - x j))) + o (x i) * o (x j) * D.Rg (x i - x j) (D.M x i) (D.M x j) -/ linarith only [mul_le_mul_of_nonneg_right (mul_le_one₀ (o1 (x i)) (o0 _) (o1 (x j))) (c.sp _ (inj_ne inj h))]
  have e1 (i j) : pdf (fun f m Z => ar (D.Φ f) m Z (x i - x j)) (D.fa o x · i) (D.fa o x · j) = o (x i) * o (x j) * D.Pd (x i - x j) (D.M x i) (D.M x j) := by
    simp only [Dat.Pd, pdf, Dat.fa, map_mul, Complex.conj_ofReal, mul_mul_mul_comm (o (x i) : ℂ) (Mk.fe _ _), ← Complex.ofReal_mul, ar_mul]; ring
  have e2 (a b : ℝ) (z) : ar (D.Φ 23) 0 (a * b) z = D.p 10 * (a * b * ga (D.p 9) z) := by simp [ar, c.gau]; /-> ⊢ a * b * (D.p 10 * ga (D.p 9) z) = D.p 10 * (a * b * ga (D.p 9) z) -/ ring
  have h3 (i) : ∑ j, o (x i) * o (x j) * D.Pd (x i - x j) (D.M x i) (D.M x j) + ∑ α : Fin 4, D.CX o x (ar (Lap (D.Φ (16 + α)))) (br (D.Φ (16 + α))) α i +
      ∑ j ∈ univ.erase i, o (x i) * o (x j) * D.Rg (x i - x j) (D.M x i) (D.M x j) ≤
      D.mu * (2 * ∑ j ∈ univ.erase i, (D.va (x i - x j) 1 0 (D.M x i) 2).re - ns (D.M x i).q) + (D.p 1 - D.p 10 * rho * (π / D.p 9) * D.p 8 ^ 2) +
      D.p 10 * rho * (π / D.p 9) * 2 * D.p 8 * D.zz o x i + (A + B) * (∑ j ∈ univ.erase i, |o (x i) - o (x j)| * wt (x i - x j) + (1 - o (x i)) + ‖gw o (x i)‖) := by
    have a := sum_le_sum (s := univ.erase i) fun j _ => hA x i j (x i - x j) (o (x i)) (o (x j)) (o0 _) (o1 _)
    have b := hB x i (gw o (x i)) (o (x i)) (o0 _) (o1 _)
    --> b : o (x i) * ∑ α, D.Cs (D.M x i) α - ∑ α, br (D.Φ (16 + ↑α)) (spin α) (gw o (x i) * (D.M x i).fe α) ((starRingEnd ℂ) (gw o (x i)) * (D.M x i).fe α) 0 + o (x i) * o (x i) * D.Pd 0 (D.M x i) (D.M x i) ≤ D.p 1 - D.mu * ns (D.M x i).q + D.p 10 * (rho * (π / D.p 9) * (2 * D.p 8 * (o (x i) * (D.p 6 + D.p 7 * (D.M x i).t)) - D.p 8 ^ 2)) + o (x i) ^ 2 * D.Ids (D.M x i) + B * (1 - o (x i) + ‖gw o (x i)‖)
    have u := uu_nn x i; have p := sub_nonneg.2 (o1 (x i))
    --> u : 0 ≤ uu x i;  p : 0 ≤ 1 - o (x i)
    have q : 0 ≤ ∑ j ∈ univ.erase i, |o (x i) - o (x j)| * wt (x i - x j) := by unfold wt vv; /-> ⊢ 0 ≤ ∑ j ∈ univ.erase i, |o (x i) - o (x j)| * (√(ns (x i - x j) + 20 ^ 2))⁻¹ ^ 3 -/ positivity
    simp only [sum_add_distrib, ← mul_sum] at a
    grw [← uu, inv_mul_le_one_of_le₀ (by simp) (by positivity), sum_comm] at a
    rw [← add_sum_erase _ _ (mem_univ i), sub_self]
    --> ⊢ o (x i) * o (x i) * D.Pd 0 (D.M x i) (D.M x i) + ∑ x_1 ∈ univ.erase i, o (x i) * o (x x_1) * D.Pd (x i - x x_1) (D.M x i) (D.M x x_1) + … + … ≤ …
    simp only [Dat.CX, Dat.fa, ar_mul, br_mul, ← mul_sub, ← Dat.Cx.eq_1, ← Dat.Cs.eq_1, sum_add_distrib, Dat.zz]
    --> ⊢ … + (∑ x_1, (o (x i) * D.Cs (D.M x i) x_1 - br (D.Φ (16 + ↑x_1)) (spin x_1) (gw o (x i) * (D.M x i).fe x_1) ((starRingEnd ℂ) (gw o (x i)) * (D.M x i).fe x_1) 0) + ∑ x_1, ∑ x_2 ∈ univ.erase i, o (x i) * D.Cx (x i - x x_2) (D.M x i) x_1) + … ≤ … + … * (o (x i) * (D.p 6 + D.p 7 * (D.M x i).t)) + …
    simp only [sum_sub_distrib, ← mul_sum]
    --> ⊢ … + (o (x i) * ∑ i_1, D.Cs (D.M x i) i_1 - ∑ x_1, … + o (x i) * ∑ i_1, ∑ i_2 ∈ univ.erase i, D.Cx (x i - x i_2) (D.M x i) i_1) + … ≤ …
    linear_combination a + b + o (x i) ^ 2 * c.ident x i + mul_nonneg B0 q + mul_nonneg A0 (norm_nonneg (gw o (x i)))
  have := sum_le_sum (s := univ) fun i _ => h3 i
  simp only [sum_add_distrib, ← mul_sum, sum_const, card_fin, nsmul_eq_mul] at this
  rw [Dat.CC, sum_comm]; simp only [Dat.PR, Dat.PX, e1, e2, ← mul_sum, Dat.DV, os] at h2 ⊢
  --> h2 : 0 ≤ … + ∑ x_1, ∑ x_2 ∈ univ.erase x_1, o (x x_1) * o (x x_2) * D.Rg (x x_1 - x x_2) (D.M x x_1) (D.M x x_2)
  --> ⊢ (long)
  linarith only [this, h2]
lemma ng {o} (w : Wgt o) : Ng fun n x => D.PR (o n) x + D.CC (o n) x + 2 * D.σ * GG (o n) (Kf ∘ ns) x - (ps D.sp x + D.mu * D.DV x + n ^ 2 * D.p 1) := by
  obtain ⟨C, C0, h⟩ := c.total
  --> C : ℝ;  C0 : C ≥ 0
  obtain ⟨B, B0, b⟩ := ((Dm.const (D.p 6)).add ((c.t_dm.1.bd th_nn th_le).cmul (D.p 7))).nn (by simp)
  --> B : ℝ;  B0 : B ≥ 0;  b : ∀ (x : Pt), ‖D.p 6 + D.p 7 * (D.m x).t‖ ≤ B * 1
  refine .mk (D.p 10 + 3 * C) fun ε p _ => ?_
  --> ε : ℝ;  p : ε > 0;  x✝ : ε ≤ 1
  --> ⊢ ∀ᶠ (n : ℕ) in atTop, ∀ (x : Fin (n ^ 2) → ℂ), Function.Injective x → … ≤ (D.p 10 + 3 * C) * ε * WW n x
  filter_upwards [w.ng ε p, w.one, w.gr ε p, ng_out ε p, ng_mean c.pos.2.2.1 (C := 1 * (B * 1)) (by positivity) (fun n => D.zz (o n))
    (fun n x i => amul ((abs_of_nonneg (w.nn ..)).trans_le (w.le ..)) (b ⟨_, x, i, 0⟩)) (D.p 8) ε p] with n h1 h2 h3 h4 h5 x k
  --> n : ℕ
  --> h1 : ∀ (x : Fin (n ^ 2) → ℂ), Function.Injective x → (os fun i j => |o n (x i) - o n (x j)| * wt (x i - x j)) ≤ ε * WW n x
  --> h2 : ∀ (z : ℂ), 1 - o n z ≤ out n z;  h3 : ∀ (z : ℂ), ‖fderiv ℝ (o n) z‖ ≤ ε
  --> h4 : ∀ (x : Fin (n ^ 2) → ℂ), Function.Injective x → ∑ i, out n (x i) ≤ ε * WW n x
  --> h5 : ∀ (x : Fin (n ^ 2) → ℂ), Function.Injective x → rho * (π / D.p 9) * (2 * D.p 8 * ∑ i, D.zz (o n) x i - D.p 8 ^ 2 * ↑n ^ 2) - ∑ i, ∑ j, D.zz (o n) x i * D.zz (o n) x j * ga (D.p 9) (x i - x j) ≤ ε * WW n x
  --> x : Fin (n ^ 2) → ℂ;  k : Function.Injective x
  have g (z) : ‖gw (o n) z‖ ≤ ε := by
    have a := ContinuousLinearMap.le_of_opNorm_le _ (h3 z) 1; have b := ContinuousLinearMap.le_of_opNorm_le _ (h3 z) I
    --> a : ‖(fderiv ℝ (o n) z) 1‖ ≤ ε * ‖1‖;  b : ‖(fderiv ℝ (o n) z) I‖ ≤ ε * ‖I‖
    grw [gw, norm_div, norm_sub_le]; simp at a b ⊢; /-> a : |(fderiv ℝ (o n) z) 1| ≤ ε;  b : |(fderiv ℝ (o n) z) I| ≤ ε  ⊢ (|(fderiv ℝ (o n) z) 1| + |(fderiv ℝ (o n) z) I|) / 2 ≤ ε -/ linarith
  have q := c.pos.2.2.2
  --> q : 0 < D.p 10
  have := h x (o n) k (w.nn n) (w.le n); push_cast at this
  --> this : D.PR (o n) x + D.CC (o n) x + 2 * D.σ * GG (o n) (Kf ∘ ns) x ≤ ps D.sp x + D.mu * D.DV x + ↑n ^ 2 * D.p 1 + D.p 10 * (rho * (π / D.p 9) * (2 * D.p 8 * ∑ i, D.zz (o n) x i - D.p 8 ^ 2 * ↑n ^ 2) - ∑ i, ∑ j, D.zz (o n) x i * D.zz (o n) x j * ga (D.p 9) (x i - x j)) + C * ((os fun i j => |o n (x i) - o n (x j)| * wt (x i - x j)) + ∑ i, (1 - o n (x i)) + ∑ i, ‖gw (o n) (x i)‖)
  grw [h5 x k, h1 x k, sum_le_sum fun i _ => h2 (x i), h4 x k, sum_le_sum fun i _ => g (x i), sum_const, card_fin, nsmul_eq_mul] at this
  --> this : … ≤ … + D.p 10 * (ε * WW n x) + C * (ε * WW n x + ε * WW n x + ↑(n ^ 2) * ε)
  push_cast at this; /-> this : … ≤ … + C * (ε * WW n x + ε * WW n x + ↑n ^ 2 * ε) -/ linarith only [this, mul_le_mul_of_nonneg_left (W_ge k).1 (mul_nonneg C0 p.le)]
lemma core {o} (w : Wgt o) : ∃ C, ∀ ε > 0, ∀ᶠ n : ℕ in atTop, ∀ δ > 0, ∀ up V hV M, ∀ a ∈ asub (n ^ 2) up,
    (∀ b ∈ asub (n ^ 2) up, 0 ≤ ⟪b, Hm V hV b⟫) → ‖a‖ = 1 → Hb 2 a M →
    (∀ k x, Function.Injective x → hes V k x ≤ 40 * ps (hv δ k) x + ns k * ε * WW n x) →
    Ex a.f (ps (vv 0)) - Ex a.f (ps (vv δ)) ≤ ε * Ex a.f (WW n) → n ^ 2 * (n ^ 2 + 1) * M * ‖Hm V hV a‖ ≤ ε * Ex a.f (WW n) →
    D.σ * (Ex a.f (GG (o n) (Kf ∘ ns)) + (16 - 28 * π * rho) * n ^ 2) ≤ D.p 0 * En n a.f + D.val 0 * n ^ 2 + C * (ε * Ex a.f (WW n)) := by
  obtain ⟨C, C0, hC⟩ := c.wd_le
  --> C : ℝ;  C0 : C ≥ 0
  --> hC : ∀ δ > 0, ∀ (z : ℂ), z ≠ 0 → 20 * D.wd δ z + D.sp z ≤ 40 * D.p 0 * vd 0 20 z + C * (vv 0 z - vv δ z)
  have m (f) : ∃ J, HI (fun k => (1 + ‖k‖) ^ 5 * D.φ f (ns k)) J := by
    refine ⟨_, ?_, rfl⟩; simp only [add_pow, sum_mul]
    --> ⊢ Integrable (fun k => ∑ i ∈ range (5 + 1), 1 ^ i * ‖k‖ ^ (5 - i) * ↑(Nat.choose 5 i) * D.φ f (ns k)) volume
    exact integrable_finsetSum _ fun i _ => (((c.ft f).mom (5 - i)).const_mul (Nat.choose 5 i)).congr (.of_forall fun _ => by simp; /-> i : ℕ;  x✝¹ : i ∈ range (5 + 1);  x✝ : ℂ  ⊢ ↑(Nat.choose 5 i) * (‖x✝‖ ^ (5 - i) * D.φ f (ns x✝)) = ‖x✝‖ ^ (5 - i) * ↑(Nat.choose 5 i) * D.φ f (ns x✝) -/ ring)
  obtain ⟨J1, j1⟩ := m 21; obtain ⟨J2, j2⟩ := m 22
  --> J1 : ℝ;  j1 : HI (fun k => (1 + ‖k‖) ^ 5 * D.φ 21 (ns k)) J1;  J2 : ℝ
  --> j2 : HI (fun k => (1 + ‖k‖) ^ 5 * D.φ 22 (ns k)) J2
  have i := vd_int le_rfl (show (0:ℝ) < 20 by simp)
  --> i : Integrable (vd 0 20) volume ∧ ∫ (z : ℂ), vd 0 20 z = 2 * π * (20 - 0)
  refine ⟨(1 + C + 120 * D.p 0 - 2 * D.Φ 22 1 0 + 4 * (J1 + J2)) / 2, fun ε p => ?_⟩
  --> ε : ℝ;  p : ε > 0
  --> ⊢ ∀ᶠ (n : ℕ) in atTop, ∀ δ > 0, ∀ (up : ℕ) (V : Cf (n ^ 2) → ℝ) (hV : ContDiff ℝ ∞ V) (M : ℝ), ∀ a ∈ asub (n ^ 2) up, … → ‖a‖ = 1 → Hb 2 a M → … → … → … → … ≤ D.p 0 * En n a.f + D.val 0 * ↑n ^ 2 + (1 + C + 120 * D.p 0 - 2 * D.Φ 22 1 0 + 4 * (J1 + J2)) / 2 * (ε * Ex a.f (WW n))
  filter_upwards [c.ng w ε p, ng_pot' i.1 ε p, BB_lim (vd_ms ..) i.1 p] with n h1 h2 h3 δ d up V hV M a ha pos nr hb hs e1 e2
  --> n : ℕ
  --> h1 : ∀ (x : Fin (n ^ 2) → ℂ), Function.Injective x → D.PR (o n) x + D.CC (o n) x + 2 * D.σ * GG (o n) (Kf ∘ ns) x - (ps D.sp x + D.mu * D.DV x + ↑n ^ 2 * D.p 1) ≤ ε * WW n x
  --> h2 : ∀ (x : Fin (n ^ 2) → ℂ), Function.Injective x → |∑ i, pot (Om n) (vd 0 20) (x i) - ↑n ^ 2 * (rho * ∫ (y : ℂ), vd 0 20 y)| ≤ ε * WW n x
  --> h3 : |BB (Dp n 3) (Om n) (vd 0 20) - ↑n ^ 2 * (rho * ∫ (y : ℂ), vd 0 20 y)| ≤ ε * ↑n ^ 2 ∧ |BB (Om n) (Om n) (vd 0 20) - ↑n ^ 2 * (rho * ∫ (y : ℂ), vd 0 20 y)| ≤ ε * ↑n ^ 2
  --> δ : ℝ;  d : δ > 0;  up : ℕ;  V : Cf (n ^ 2) → ℝ;  hV : ContDiff ℝ ∞ V;  M : ℝ;  a : TS (n ^ 2)
  --> ha : a ∈ asub (n ^ 2) up;  pos : ∀ b ∈ asub (n ^ 2) up, 0 ≤ ⟪b, (Hm V hV) b⟫;  nr : ‖a‖ = 1
  --> hb : Hb 2 a M
  --> hs : ∀ (k : ℂ) (x : Fin (n ^ 2) → ℂ), Function.Injective x → hes V k x ≤ 40 * ps (hv δ k) x + ns k * ε * WW n x
  --> e1 : Ex a.f (ps (vv 0)) - Ex a.f (ps (vv δ)) ≤ ε * Ex a.f (WW n)
  --> e2 : ↑n ^ 2 * (↑n ^ 2 + 1) * M * ‖(Hm V hV) a‖ ≤ ε * Ex a.f (WW n)
  have s := TS.st ha nr
  --> s : St up a.f
  have kP := c.kiP (w.sm n) a; have kC := c.kiC (w.sm n) a; have kW := c.kiW d a
  --> kP : KI a (D.PK (o n)) (D.PR (o n));  kC : KI a (D.CK (o n)) (D.CC (o n))
  --> kW : KI a (fun k x => D.φ 22 (ns k) * ps (hv δ k) x) (ps (D.wd δ))
  have H := ((((((kP.h.add kC.h).add ((c.ft 21).lap.zero.mul (n ^ 2 / 2))).add ((c.hiT a).mul (3 / 2))).add ((c.ft 22).lap.lap.lap.zero.mul (n ^ 2 / 8))).add
    (kW.h.mul 20)).add ((c.ft 22).lap.zero.mul (ε * Ex a.f (WW n) / 2))).add ((j1.add j2).mul (4 * (ε * Ex a.f (WW n))))
  have H := (integral_nonneg_of_ae ((volume.ae_ne (0:ℂ)).mono fun k h => by
    --> k : ℂ;  h : k ≠ 0
    --> ⊢ 0 k ≤ (Ex a.f (D.PK (o n) k) + Ex a.f (D.CK (o n) k) + ↑n ^ 2 / 2 * (ns k * D.φ 21 (ns k)) + 3 / 2 * (ns k * D.φ 22 (ns k) * Tq a k) + ↑n ^ 2 / 8 * (ns k * (ns k * (ns k * D.φ 22 (ns k)))) + 20 * Ex a.f fun x => D.φ 22 (ns k) * ps (hv δ k) x) + ε * Ex a.f (WW n) / 2 * (ns k * D.φ 22 (ns k)) + 4 * (ε * Ex a.f (WW n)) * ((1 + ‖k‖) ^ 5 * D.φ 21 (ns k) + (1 + ‖k‖) ^ 5 * D.φ 22 (ns k))
    have Y0 : 0 ≤ D.φ 21 (ns k) := by simpa using c.qf h 1 0
    have B0 : 0 ≤ D.φ 22 (ns k) := by simpa using c.qf h 0 1
    have := (vv_sm d).continuous
    --> this : Continuous (vv δ)
    have : LI (ps (N := n ^ 2) (hv δ k)) := .ct (by unfold ps os hv; /-> ⊢ Continuous fun x => ∑ i, ∑ j ∈ univ.erase i, (fun i j => (1 - cos (dot k (x i - x j))) * (3 * vv δ (x i - x j) ^ 5 * dot (x i - x j) k ^ 2 - vv δ (x i - x j) ^ 3 * ns k)) i j -/ fun_prop)
    have q := s.mono (hs k) (.ct (hes_ct hV k)); exs s at q
    --> q : Ex a.f (hes V k) ≤ 40 * Ex a.f (ps (hv δ k)) + ns k * ε * Ex a.f (WW n)
    have r := sumrule ha V hV pos nr hb k (c.qf h); push_cast at r
    --> r : D.φ 20 (ns k) * Jq a k ≤ D.φ 21 (ns k) * (↑n ^ 2 * ns k / 2) + D.φ 22 (ns k) * (3 / 2 * ns k * Tq a k + ↑n ^ 2 * ns k ^ 3 / 8 + Ex a.f (hes V k) / 2) + 4 * (↑n ^ 2 * (↑n ^ 2 + 1) * M) * ‖(Hm V hV) a‖ * ((1 + ‖k‖) ^ 5 * (D.φ 21 (ns k) + D.φ 22 (ns k)))
    simp only [Pi.zero_apply, Ex_mul]
    --> ⊢ 0 ≤ … + 20 * (D.φ 22 (ns k) * Ex a.f (ps (hv δ k))) + … + …
    linarith only [r, c.gram (w.sm n) a h, mul_le_mul_of_nonneg_left q B0,
      mul_le_mul_of_nonneg_left e2 (show 0 ≤ (1 + ‖k‖) ^ 5 * (D.φ 21 (ns k) + D.φ 22 (ns k)) by positivity)])).trans_eq H.2
  --> H : 0 ≤ Ex a.f (D.PR (o n)) + Ex a.f (D.CC (o n)) + ↑n ^ 2 / 2 * Lap (D.Φ 21) 0 0 + 3 / 2 * (32 * D.Φ 22 2 0 * kin a.f) + ↑n ^ 2 / 8 * Lap (Lap (Lap (D.Φ 22))) 0 0 + 20 * Ex a.f (ps (D.wd δ)) + ε * Ex a.f (WW n) / 2 * Lap (D.Φ 22) 0 0 + 4 * (ε * Ex a.f (WW n)) * (J1 + J2)
  norm_num [Lap] at H
  --> H : 0 ≤ … + -(↑n ^ 2 / 2 * (4 * D.Φ 21 1 0)) + 3 / 2 * (32 * D.Φ 22 2 0 * kin a.f) + -(↑n ^ 2 / 8 * (4 * (4 * (2 * (4 * (3 * D.Φ 22 3 0)))))) + 20 * Ex a.f (ps (D.wd δ)) + -(ε * Ex a.f (WW n) / 2 * (4 * D.Φ 22 1 0)) + 4 * (ε * Ex a.f (WW n)) * (J1 + J2)
  have := LI.ct kP.d; have := LI.ct kC.d; have := LI.ct kW.d; have := LI.ct (c.div a).1
  --> this✝² : LI (D.PR (o n));  this✝¹ : LI (D.CC (o n));  this✝ : LI (ps (D.wd δ));  this : LI D.DV
  have := GG_li (N := n ^ 2) (w.sm n).continuous (Kf_ct.comp ns_ct); have := (vv_kr d.le).ps (N := n ^ 2)
  --> this✝ : LI (GG (o n) (Kf ∘ ns));  this : LI (ps (vv δ))
  have q := s.mono (f := fun x => D.PR (o n) x + D.CC (o n) x + 2 * D.σ * GG (o n) (Kf ∘ ns) x + 20 * ps (D.wd δ) x)
    (g := fun x => D.mu * D.DV x + 80 * D.p 0 * cou n x + (D.p 1 + D.p 0 * (2 + 1600 * π * rho)) * n ^ 2 + C * (ps (vv 0) x - ps (vv δ) x) + (1 + 120 * D.p 0) * ε * WW n x) fun x k => by
    --> x : Fin (n ^ 2) → ℂ;  k : Function.Injective x
    --> ⊢ D.PR (o n) x + D.CC (o n) x + 2 * D.σ * GG (o n) (Kf ∘ ns) x + 20 * ps (D.wd δ) x ≤ D.mu * D.DV x + 80 * D.p 0 * cou n x + (D.p 1 + D.p 0 * (2 + 1600 * π * rho)) * ↑n ^ 2 + C * (ps (vv 0) x - ps (vv δ) x) + (1 + 120 * D.p 0) * ε * WW n x
    have a := os_le fun i j h => hC δ d _ (inj_ne k h)
    --> ha : a✝ ∈ asub (n ^ 2) up;  nr : ‖a✝‖ = 1;  hb : Hb 2 a✝ M
    --> e1 : Ex a✝.f (ps (vv 0)) - Ex a✝.f (ps (vv δ)) ≤ ε * Ex a✝.f (WW n)
    --> e2 : ↑n ^ 2 * (↑n ^ 2 + 1) * M * ‖(Hm V hV) a✝‖ ≤ ε * Ex a✝.f (WW n);  s : St up a✝.f
    --> kP : KI a✝ (D.PK (o n)) (D.PR (o n));  kC : KI a✝ (D.CK (o n)) (D.CC (o n))
    --> kW : KI a✝ (fun k x => D.φ 22 (ns k) * ps (hv δ k) x) (ps (D.wd δ))
    --> H : 0 ≤ Ex a✝.f (D.PR (o n)) + Ex a✝.f (D.CC (o n)) + -(↑n ^ 2 / 2 * (4 * D.Φ 21 1 0)) + 3 / 2 * (32 * D.Φ 22 2 0 * kin a✝.f) + … + 20 * Ex a✝.f (ps (D.wd δ)) + -(ε * Ex a✝.f (WW n) / 2 * (4 * D.Φ 22 1 0)) + 4 * (ε * Ex a✝.f (WW n)) * (J1 + J2)
    --> a : (os fun i j => 20 * D.wd δ (x i - x j) + D.sp (x i - x j)) ≤ os fun i j => 40 * D.p 0 * vd 0 20 (x i - x j) + C * (vv 0 (x i - x j) - vv δ (x i - x j))
    simp only [os_add, os_mul, os_sub, ← ps.eq_1] at a
    --> a : 20 * ps (D.wd δ) x + ps D.sp x ≤ 40 * D.p 0 * ps (vd 0 20) x + C * (ps (vv 0) x - ps (vv δ) x)
    have b : ps (vd 0 20) x ≤ 2 * cou n x + (1 / 20 + 40 * π * rho) * n ^ 2 + 3 * ε * WW n x := by
      have a := le_of_abs_le (h2 x k); have b := neg_le_of_abs_le h3.2; have e := cou_split (d := 20) (by simp) n x
      --> ha : a✝¹ ∈ asub (n ^ 2) up;  nr : ‖a✝¹‖ = 1;  hb : Hb 2 a✝¹ M
      --> e1 : Ex a✝¹.f (ps (vv 0)) - Ex a✝¹.f (ps (vv δ)) ≤ ε * Ex a✝¹.f (WW n)
      --> e2 : ↑n ^ 2 * (↑n ^ 2 + 1) * M * ‖(Hm V hV) a✝¹‖ ≤ ε * Ex a✝¹.f (WW n);  s : St up a✝¹.f
      --> kP : KI a✝¹ (D.PK (o n)) (D.PR (o n));  kC : KI a✝¹ (D.CK (o n)) (D.CC (o n))
      --> kW : KI a✝¹ (fun k x => D.φ 22 (ns k) * ps (hv δ k) x) (ps (D.wd δ))
      --> H : 0 ≤ Ex a✝¹.f (D.PR (o n)) + Ex a✝¹.f (D.CC (o n)) + -(↑n ^ 2 / 2 * (4 * D.Φ 21 1 0)) + 3 / 2 * (32 * D.Φ 22 2 0 * kin a✝¹.f) + … + 20 * Ex a✝¹.f (ps (D.wd δ)) + -(ε * Ex a✝¹.f (WW n) / 2 * (4 * D.Φ 22 1 0)) + 4 * (ε * Ex a✝¹.f (WW n)) * (J1 + J2)
      --> a : ∑ i, pot (Om n) (vd 0 20) (x i) - ↑n ^ 2 * (rho * ∫ (y : ℂ), vd 0 20 y) ≤ ε * WW n x
      --> b : -(ε * ↑n ^ 2) ≤ BB (Om n) (Om n) (vd 0 20) - ↑n ^ 2 * (rho * ∫ (y : ℂ), vd 0 20 y)
      --> e : 2 * cou n x = ps (vd 0 20) x + QQ n (vv 20) x - ↑(n ^ 2) / 20 - 2 * ∑ i, pot (Om n) (vd 0 20) (x i) + BB (Om n) (Om n) (vd 0 20)
      push_cast [i.2] at a b e; /-> a : ∑ i, pot (Om n) (vd 0 20) (x i) - ↑n ^ 2 * (rho * (2 * π * (20 - 0))) ≤ ε * WW n x;  b : -(ε * ↑n ^ 2) ≤ BB (Om n) (Om n) (vd 0 20) - ↑n ^ 2 * (rho * (2 * π * (20 - 0)));  e : 2 * cou n x = ps (vd 0 20) x + QQ n (vv 20) x - ↑n ^ 2 / 20 - 2 * ∑ i, pot (Om n) (vd 0 20) (x i) + BB (Om n) (Om n) (vd 0 20) -/ linarith only [a, b, e, (vv_gk (d := 20) (by simp)).Q_nn n x, mul_le_mul_of_nonneg_left (W_ge k).1 p.le]
    linarith only [a, h1 x k, mul_le_mul_of_nonneg_left b c.pos.1.le]
  --> q : (Ex a.f fun x => D.PR (o n) x + D.CC (o n) x + 2 * D.σ * GG (o n) (Kf ∘ ns) x + 20 * ps (D.wd δ) x) ≤ Ex a.f fun x => D.mu * D.DV x + 80 * D.p 0 * cou n x + (D.p 1 + D.p 0 * (2 + 1600 * π * rho)) * ↑n ^ 2 + C * (ps (vv 0) x - ps (vv δ) x) + (1 + 120 * D.p 0) * ε * WW n x
  exs s at q
  --> q : Ex a.f (D.PR (o n)) + Ex a.f (D.CC (o n)) + 2 * D.σ * Ex a.f (GG (o n) (Kf ∘ ns)) + 20 * Ex a.f (ps (D.wd δ)) ≤ D.mu * Ex a.f D.DV + 80 * D.p 0 * Ex a.f (cou n) + … + C * (Ex a.f (ps (vv 0)) - Ex a.f (ps (vv δ))) + (1 + 120 * D.p 0) * ε * Ex a.f (WW n)
  have r := mul_le_mul_of_nonneg_left (c.div a).2 c.pos.2.1
  --> r : D.mu * Ex a.f D.DV ≤ D.mu * (2 * kin a.f)
  rw [Dat.mu] at q r; rw [Dat.val, En]; /-> q : … ≤ (D.p 0 - 24 * D.Φ 22 2 0) * Ex a.f D.DV + 80 * D.p 0 * Ex a.f (cou n) + … + … + …;  r : (D.p 0 - 24 * D.Φ 22 2 0) * Ex a.f D.DV ≤ (D.p 0 - 24 * D.Φ 22 2 0) * (2 * kin a.f)  ⊢ … ≤ D.p 0 * (kin a.f + 40 * Ex a.f (cou n)) + (D.σ * (16 - 28 * π * rho) + D.p 1 / 2 - D.Φ 21 1 0 - 24 * D.Φ 22 3 0 + D.p 0 * (0 + 1 + 800 * π * rho)) * ↑n ^ 2 + … -/ linarith only [H, q, r, mul_le_mul_of_nonneg_left e1 C0]
end Cert
end

/-! ## From a certificate and a trial energy to a bound -/
noncomputable section
open MeasureTheory Filter Topology Finset Real
open scoped ComplexConjugate ContDiff ENNReal
open Complex (I)
variable {N n up : ℕ} {D : Dat}
lemma St.abs {ψ f g : Cf N → ℝ} (s : St up ψ) (k : ∀ x, Function.Injective x → |f x| ≤ g x) (hf : LI f := by fun_prop) (hg : LI g := by fun_prop) :
    -1 * Ex ψ g ≤ Ex ψ f ∧ Ex ψ f ≤ Ex ψ g :=
  ⟨by rw [← Ex_mul]; exact s.mono fun x h => by linarith [neg_le_of_abs_le (k x h)], s.mono fun x h => le_of_abs_le (k x h)⟩
lemma St.W {ψ : Cf (n ^ 2) → ℝ} (s : St up ψ) : (n:ℝ) ^ 2 ≤ Ex ψ (WW n) ∧ kin ψ + 20 * Ex ψ (WW n) = En n ψ + 140 * n ^ 2 := by
  have a := s.mono fun x h => (W_ge h).1
  --> a : (Ex ψ fun x => ↑n ^ 2) ≤ Ex ψ (WW n)
  have b : Ex ψ (WW n) = Ex ψ fun x => 2 * cou n x + 7 * n ^ 2 := rfl
  exs s at a; exs s at b; /-> a : ↑n ^ 2 ≤ Ex ψ (WW n);  b : Ex ψ (WW n) = 2 * Ex ψ (cou n) + 7 * ↑n ^ 2 -/ exact ⟨a, by rw [b, En]; /-> ⊢ kin ψ + 20 * (2 * Ex ψ (cou n) + 7 * ↑n ^ 2) = kin ψ + 40 * Ex ψ (cou n) + 140 * ↑n ^ 2 -/ ring⟩
lemma ex_delta (n) {ε : ℝ} (p : 0 < ε) : ∃ δ > 0, ∀ ψ : Cf (n ^ 2) → ℝ, St (n ^ 2 / 2) ψ →
    Ex ψ (ps (vv 0)) - Ex ψ (ps (vv δ)) ≤ ε * (En n ψ + 140 * n ^ 2) := by
  obtain ⟨c, c0, h⟩ := exists_pos_mul_lt p (2 * (2 * (n:ℝ) ^ 4 + 1 + n ^ 2))
  --> c : ℝ;  c0 : 0 < c;  h : 2 * (2 * ↑n ^ 4 + 1 + ↑n ^ 2) * c < ε
  refine ⟨c ^ 2, by positivity, fun ψ s => ?_⟩
  --> ψ : Cf (n ^ 2) → ℝ;  s : St (n ^ 2 / 2) ψ
  --> ⊢ Ex ψ (ps (vv 0)) - Ex ψ (ps (vv (c ^ 2))) ≤ ε * (En n ψ + 140 * ↑n ^ 2)
  have a := s.mono (f := ps (vv 0)) (g := fun x => (1 + n ^ 2) * WW n x) fun x k => by
    --> x : Fin (n ^ 2) → ℂ;  k : Function.Injective x  ⊢ ps (vv 0) x ≤ (1 + ↑n ^ 2) * WW n x
    have a := cou_lb one_pos n x; have b := (vv_gk one_pos).Q_nn n x
    --> a : ps (vd 0 1) x + QQ n (vv 1) x ≤ 2 * cou n x + ↑(n ^ 2) / 1 + 5 * 1 * ↑(n ^ 2)
    --> b : 0 ≤ QQ n (vv 1) x
    have d := os_le fun i j _ => vv_le one_pos (x i - x j)
    --> d : (os fun i j => vv 1 (x i - x j)) ≤ os fun i j => 1⁻¹
    rw [os_eq fun _ _ => _⁻¹] at d; simp [ps, vd, os_sub] at a d ⊢
    --> a : ((os fun i j => vv 0 (x i - x j)) - os fun i j => vv 1 (x i - x j)) + QQ n (vv 1) x ≤ 2 * cou n x + ↑n ^ 2 + 5 * ↑n ^ 2
    --> d : (os fun i j => vv 1 (x i - x j)) ≤ ↑n ^ 2 * ↑n ^ 2 - ↑n ^ 2
    --> ⊢ (os fun i j => vv 0 (x i - x j)) ≤ (1 + ↑n ^ 2) * WW n x
    linarith [mul_le_mul_of_nonneg_left (W_ge k).1 (sq_nonneg (n:ℝ)), WW.eq_1 n x, sq_nonneg (n:ℝ)]
  --> a : Ex ψ (ps (vv 0)) ≤ Ex ψ fun x => (1 + ↑n ^ 2) * WW n x
  have w := (sq_nonneg _).trans s.W.1; have k := kin_nn ψ
  --> w : 0 ≤ Ex ψ (WW n);  k : 0 ≤ kin ψ
  grw [hardy s c0, a, Ex_mul, ← s.W.2, ← h, ← sub_nonneg]; push_cast; ring_nf; /-> ⊢ 0 ≤ ↑n ^ 2 * c * kin ψ * 2 + ↑n ^ 2 * c * Ex ψ (WW n) * 38 + ↑n ^ 4 * c * Ex ψ (WW n) * 80 + c * kin ψ * 2 + c * Ex ψ (WW n) * 38 -/ positivity
theorem Cert.bound (c : Cert D) (hσ : D.σ = 1 ∨ D.σ = -1) {e U : ℝ} (e0 : e ≤ 0) (tr : Trial e) (hU : D.val e < U) :
    ∃ ε > 0, ∀ᶠ n : ℕ in atTop, ∀ ψ : Cf (n ^ 2) → ℝ, St (n ^ 2 / 2) ψ →
      (∀ φ : Cf (n ^ 2) → ℝ, St (n ^ 2 / 2) φ → En n ψ ≤ En n φ + ε * n ^ 2) → D.σ * Ex ψ (flu n) ≤ U * n ^ 2 := by
  obtain ⟨o, w, A, A0, ho⟩ := ex_wgt hσ
  --> o : ℕ → ℂ → ℝ;  w : Wgt o;  A : ℝ;  A0 : A ≥ 0
  --> ho : ∀ᶠ (n : ℕ) in atTop, (∀ (z u : ℂ), LB (fun t => o n (z + t • u)) A ‖u‖) ∧ ∀ (a b : ℂ), D.σ * ov n a b ≤ D.σ * (o n a * o n b * Kf (ns (a - b)))
  obtain ⟨C, hC⟩ := c.core w
  --> C : ℝ
  have sm (a : ℝ) {b : ℝ} (p : 0 < b) : ∀ᶠ t in 𝓝[>] 0, a * t ≤ b :=
    nhdsWithin_le_nhds (((continuous_const_mul a).tendsto 0).eventually_le_const (by simpa))
  obtain ⟨ε, p : 0 < ε, p1, p2⟩ := (eventually_mem_nhdsWithin.and ((sm 100 one_pos).and (sm (3000 * |C| + 10000 * D.p 0 + 10000) (sub_pos.2 hU)))).exists
  --> ε : ℝ;  p : 0 < ε;  p1 : 100 * ε ≤ 1;  p2 : (3000 * |C| + 10000 * D.p 0 + 10000) * ε ≤ U - D.val e
  obtain ⟨K, sK, aK, B, B0, lK⟩ := ex_K p
  --> K : ℂ → ℝ;  sK : ContDiff ℝ ∞ K;  aK : ∀ (z : ℂ), |K z - Kf (ns z)| ≤ ε * wt z;  B : ℝ;  B0 : B ≥ 0
  --> lK : ∀ (x u : ℂ), LB (fun t => K (x + t • u)) (B * wt x) ‖u‖
  obtain ⟨η, q : 0 < η, q1, q2, q3⟩ := (eventually_mem_nhdsWithin.and ((sm 1 one_pos).and ((sm B p).and (sm (240 + 256 * A ^ 2 * B) p)))).exists
  --> η : ℝ;  q : 0 < η;  q1 : 1 * η ≤ 1;  q2 : B * η ≤ ε;  q3 : (240 + 256 * A ^ 2 * B) * η ≤ ε
  have d : 0 < η⁻¹ := by positivity
  have pq := mul_pos q p
  --> pq : 0 < η * ε
  refine ⟨η * ε, pq, ?_⟩
  --> ⊢ ∀ᶠ (n : ℕ) in atTop, ∀ (ψ : Cf (n ^ 2) → ℝ), St (n ^ 2 / 2) ψ → (∀ (φ : Cf (n ^ 2) → ℝ), St (n ^ 2 / 2) φ → En n ψ ≤ En n φ + η * ε * ↑n ^ 2) → D.σ * Ex ψ (flu n) ≤ U * ↑n ^ 2
  filter_upwards [ho, hC (240 * ε) (by positivity), tr, ng_pot' (vd_int le_rfl d).1 _ pq, ng_pot' chi_int.1 _ p, eventually_gt_atTop 0] with n ho hC tr h1 h2 n0 ψ s mi
  --> n : ℕ
  --> ho : (∀ (z u : ℂ), LB (fun t => o n (z + t • u)) A ‖u‖) ∧ ∀ (a b : ℂ), D.σ * ov n a b ≤ D.σ * (o n a * o n b * Kf (ns (a - b)))
  --> tr : ∀ (E : ℝ), (∀ (ψ : Cf (n ^ 2) → ℝ), St (n ^ 2 / 2) ψ → E ≤ En n ψ) → E ≤ e * ↑n ^ 2
  --> h1 : ∀ (x : Fin (n ^ 2) → ℂ), Function.Injective x → |∑ i, pot (Om n) (vd 0 η⁻¹) (x i) - ↑n ^ 2 * (rho * ∫ (y : ℂ), vd 0 η⁻¹ y)| ≤ η * ε * WW n x
  --> h2 : ∀ (x : Fin (n ^ 2) → ℂ), Function.Injective x → |∑ i, pot (Om n) chi (x i) - ↑n ^ 2 * (rho * ∫ (y : ℂ), chi y)| ≤ ε * WW n x
  --> n0 : 0 < n;  ψ : Cf (n ^ 2) → ℝ;  s : St (n ^ 2 / 2) ψ
  --> mi : ∀ (φ : Cf (n ^ 2) → ℝ), St (n ^ 2 / 2) φ → En n ψ ≤ En n φ + η * ε * ↑n ^ 2
  have N0 : 0 < (n:ℝ) ^ 2 := by positivity
  obtain ⟨δ, d0, hδ⟩ := ex_delta n pq
  --> δ : ℝ;  d0 : δ > 0
  --> hδ : ∀ (ψ : Cf (n ^ 2) → ℝ), St (n ^ 2 / 2) ψ → Ex ψ (ps (vv 0)) - Ex ψ (ps (vv δ)) ≤ η * ε * (En n ψ + 140 * ↑n ^ 2)
  obtain ⟨sV, uV, _, bV⟩ := VR_bu (N := n ^ 2) d0 d (w.sm n) sK A0 B0 ho.1 lK n (-D.σ * η)
  --> sV : ContDiff ℝ ∞ (VR n δ η⁻¹ (-D.σ * η) (o n) K)
  --> uV : UniformContinuous (VR n δ η⁻¹ (-D.σ * η) (o n) K)
  --> bV : ∀ (x : Cf (n ^ 2)), |VR n δ η⁻¹ (-D.σ * η) (o n) K x| ≤ w✝
  obtain ⟨E, hE, M, pos, ex⟩ := weyl _ sV (VR_sym _ _ _ _ _ _) uV bV s
  --> E : ℝ;  hE : ContDiff ℝ ∞ fun x => VR n δ η⁻¹ (-D.σ * η) (o n) K x - E;  M : ℝ
  --> pos : ∀ b ∈ asub (n ^ 2) (n ^ 2 / 2), 0 ≤ inner ℝ b ((Hm (fun x => VR n δ η⁻¹ (-D.σ * η) (o n) K x - E) hE) b)
  --> ex : ∀ ε > 0, ∃ a ∈ asub (n ^ 2) (n ^ 2 / 2), ‖a‖ = 1 ∧ Hb 2 a M ∧ ‖(Hm (fun x => VR n δ η⁻¹ (-D.σ * η) (o n) K x - E) hE) a‖ ≤ ε ∧ kin a.f + Ex a.f (VR n δ η⁻¹ (-D.σ * η) (o n) K) ≤ kin ψ + Ex ψ (VR n δ η⁻¹ (-D.σ * η) (o n) K) + ε
  obtain ⟨γ, g0 : 0 < γ, g1, g2⟩ := (eventually_mem_nhdsWithin.and ((sm 1 (mul_pos pq N0)).and (sm (n ^ 2 * (n ^ 2 + 1) * M) (mul_pos p N0)))).exists
  --> γ : ℝ;  g0 : 0 < γ;  g1 : 1 * γ ≤ η * ε * ↑n ^ 2;  g2 : ↑n ^ 2 * (↑n ^ 2 + 1) * M * γ ≤ ε * ↑n ^ 2
  obtain ⟨a, ha, nr, hb, hn, le⟩ := ex γ g0
  --> a : TS (n ^ 2);  ha : a ∈ asub (n ^ 2) (n ^ 2 / 2);  nr : ‖a‖ = 1;  hb : Hb 2 a M
  --> hn : ‖(Hm (fun x => VR n δ η⁻¹ (-D.σ * η) (o n) K x - E) hE) a‖ ≤ γ
  --> le : kin a.f + Ex a.f (VR n δ η⁻¹ (-D.σ * η) (o n) K) ≤ kin ψ + Ex ψ (VR n δ η⁻¹ (-D.σ * η) (o n) K) + γ
  have t := TS.st ha nr
  --> t : St (n ^ 2 / 2) a.f
  have := GG_li (N := n ^ 2) (w.sm n).continuous (Kf_ct.comp ns_ct); have := GG_li (N := n ^ 2) (w.sm n).continuous sK.continuous
  --> this✝ : LI (GG (o n) (Kf ∘ ns));  this : LI (GG (o n) K)
  have := (vv_kr d0.le).ps (N := n ^ 2); have := LI.ct sV.continuous
  --> this✝ : LI (ps (vv δ));  this : LI (VR n δ η⁻¹ (-D.σ * η) (o n) K)
  have gb {K B} (B0 : 0 ≤ B) (h : ∀ z, |K z| ≤ B * wt z) (x) (k : Function.Injective x) : |GG (o n) K x| ≤ B * (2 * WW n x) := by
    have this (z) := (abs_of_nonneg (w.nn n z)).trans_le (w.le ..)
    --> this : ∀ (z : ℂ), |o n z| ≤ 1
    grw [← (W_ge k).2.2, ps, ← os_mul]
    --> ⊢ |GG (o n) K x| ≤ os fun i j => B * wt (x i - x j)
    rw [GG, os, os, ← norm_eq_abs]
    --> ⊢ ‖∑ i, ∑ j ∈ univ.erase i, o n (x i) * o n (x j) * K (x i - x j)‖ ≤ ∑ i, ∑ j ∈ univ.erase i, B * wt (x i - x j)
    exact norm_sum_le_of_le (E := ℝ) _ fun i _ => norm_sum_le_of_le _ fun j _ => (amul (amul (this _) (this _)) (h _)).trans (by simp)
  obtain ⟨Z, all⟩ : ∃ Z, ∀ φ : Cf (n ^ 2) → ℝ, St (n ^ 2 / 2) φ → ∀ Y, En n φ + 140 * n ^ 2 ≤ Y →
      |kin φ + Ex φ (VR n δ η⁻¹ (-D.σ * η) (o n) K) + η * (D.σ * Ex φ (GG (o n) K)) - En n φ + Z| ≤ 22 * (η * ε * Y) ∧
      |η * (D.σ * Ex φ (GG (o n) K))| ≤ ε * Y ∧ |D.σ * (Ex φ (GG (o n) K) - Ex φ (GG (o n) (Kf ∘ ns)))| ≤ ε * Y := by
    obtain ⟨Z, hZ⟩ : ∃ Z, Z = 20 * BB (Om n) (Om n) (vv 0) - 40 * n ^ 2 * (rho * ∫ y, vd 0 η⁻¹ y) := ⟨_, rfl⟩
    refine ⟨Z, fun φ s Y y => ?_⟩
    --> φ : Cf (n ^ 2) → ℝ;  s : St (n ^ 2 / 2) φ;  Y : ℝ;  y : En n φ + 140 * ↑n ^ 2 ≤ Y
    have a := s.abs (f := fun x => VR n δ η⁻¹ (-D.σ * η) (o n) K x + D.σ * η * GG (o n) K x - 40 * cou n x + Z + 20 * (ps (vv 0) x - ps (vv δ) x))
      (g := fun x => 40 * (η * ε) * WW n x) fun x k => by
      --> x : Fin (n ^ 2) → ℂ;  k : Function.Injective x
      --> ⊢ |VR n δ η⁻¹ (-D.σ * η) (o n) K x + D.σ * η * GG (o n) K x - 40 * cou n x + Z + 20 * (ps (vv 0) x - ps (vv δ) x)| ≤ 40 * (η * ε) * WW n x
      have := abs_le.1 (h1 x k); have e (z) : pot (Om n) (vd 0 η⁻¹) z = _ := pot_sub (vv_kr le_rfl) (vv_kr d.le) z
      --> e0 : e✝ ≤ 0;  tr✝ : Trial e✝;  hU : D.val e✝ < U
      --> p2 : (3000 * |C| + 10000 * D.p 0 + 10000) * ε ≤ U - D.val e✝
      --> tr : ∀ (E : ℝ), (∀ (ψ : Cf (n ^ 2) → ℝ), St (n ^ 2 / 2) ψ → E ≤ En n ψ) → E ≤ e✝ * ↑n ^ 2
      --> this : -(η * ε * WW n x) ≤ ∑ i, pot (Om n) (vd 0 η⁻¹) (x i) - ↑n ^ 2 * (rho * ∫ (y : ℂ), vd 0 η⁻¹ y) ∧ ∑ i, pot (Om n) (vd 0 η⁻¹) (x i) - ↑n ^ 2 * (rho * ∫ (y : ℂ), vd 0 η⁻¹ y) ≤ η * ε * WW n x
      --> e : ∀ (z : ℂ), pot (Om n) (vd 0 η⁻¹) z = pot (Dp n 0) (vv 0) z - pot (Dp n 0) (vv η⁻¹) z
      simp only [e, sum_sub_distrib] at this
      --> this : -(η * ε * WW n x) ≤ ∑ x_1, pot (Dp n 0) (vv 0) (x x_1) - ∑ x_1, pot (Dp n 0) (vv η⁻¹) (x x_1) - … ∧ ∑ x_1, pot (Dp n 0) (vv 0) (x x_1) - ∑ x_1, pot (Dp n 0) (vv η⁻¹) (x x_1) - … ≤ η * ε * WW n x
      rw [abs_le, VR, cou]; constructor <;> linarith only [this.1, this.2, hZ]
    --> ha : a✝ ∈ asub (n ^ 2) (n ^ 2 / 2);  nr : ‖a✝‖ = 1;  hb : Hb 2 a✝ M
    --> hn : ‖(Hm (fun x => VR n δ η⁻¹ (-D.σ * η) (o n) K x - E) hE) a✝‖ ≤ γ
    --> le : kin a✝.f + Ex a✝.f (VR n δ η⁻¹ (-D.σ * η) (o n) K) ≤ kin ψ + Ex ψ (VR n δ η⁻¹ (-D.σ * η) (o n) K) + γ
    --> t : St (n ^ 2 / 2) a✝.f
    --> a : ((-1 * Ex φ fun x => 40 * (η * ε) * WW n x) ≤ Ex φ fun x => VR n δ η⁻¹ (-D.σ * η) (o n) K x + D.σ * η * GG (o n) K x - 40 * cou n x + Z + 20 * (ps (vv 0) x - ps (vv δ) x)) ∧ (Ex φ fun x => VR n δ η⁻¹ (-D.σ * η) (o n) K x + D.σ * η * GG (o n) K x - 40 * cou n x + Z + 20 * (ps (vv 0) x - ps (vv δ) x)) ≤ Ex φ fun x => 40 * (η * ε) * WW n x
    have b := s.abs (gb (K := K) B0 fun z => by obtain ⟨_, _, -, h, -⟩ := lK z 0; /-> bV : ∀ (x : Cf (n ^ 2)), |VR n δ η⁻¹ (-D.σ * η) (o n) K x| ≤ w✝²;  z : ℂ;  h : |(fun t => K (z + t • 0)) 0| ≤ B * wt z  ⊢ |K z| ≤ B * wt z -/ simpa using h)
    --> b : (-1 * Ex φ fun x => B * (2 * WW n x)) ≤ Ex φ (GG (o n) K) ∧ Ex φ (GG (o n) K) ≤ Ex φ fun x => B * (2 * WW n x)
    have e := s.abs (f := fun x => GG (o n) K x - GG (o n) (Kf ∘ ns) x) (g := fun x => ε * (2 * WW n x)) (by simpa only [GG, mul_sub, os_sub, Function.comp] using gb p.le aK)
    --> e0 : e✝ ≤ 0;  tr✝ : Trial e✝;  hU : D.val e✝ < U
    --> p2 : (3000 * |C| + 10000 * D.p 0 + 10000) * ε ≤ U - D.val e✝
    --> tr : ∀ (E : ℝ), (∀ (ψ : Cf (n ^ 2) → ℝ), St (n ^ 2 / 2) ψ → E ≤ En n ψ) → E ≤ e✝ * ↑n ^ 2
    --> e : ((-1 * Ex φ fun x => ε * (2 * WW n x)) ≤ Ex φ fun x => GG (o n) K x - GG (o n) (Kf ∘ ns) x) ∧ (Ex φ fun x => GG (o n) K x - GG (o n) (Kf ∘ ns) x) ≤ Ex φ fun x => ε * (2 * WW n x)
    have f := s.mono (f := ps (vv δ)) (g := ps (vv 0)) fun x k => os_le fun i j h => vv_anti le_rfl d0.le (.inl (inj_ne k h))
    --> f : Ex φ (ps (vv δ)) ≤ Ex φ (ps (vv 0))
    exs s at a; exs s at b; exs s at e
    --> a : -1 * (40 * (η * ε) * Ex φ (WW n)) ≤ Ex φ (VR n δ η⁻¹ (-D.σ * η) (o n) K) + D.σ * η * Ex φ (GG (o n) K) - 40 * Ex φ (cou n) + Z + 20 * (Ex φ (ps (vv 0)) - Ex φ (ps (vv δ))) ∧ Ex φ (VR n δ η⁻¹ (-D.σ * η) (o n) K) + D.σ * η * Ex φ (GG (o n) K) - 40 * Ex φ (cou n) + Z + 20 * (Ex φ (ps (vv 0)) - Ex φ (ps (vv δ))) ≤ 40 * (η * ε) * Ex φ (WW n)
    --> b : -1 * (B * (2 * Ex φ (WW n))) ≤ Ex φ (GG (o n) K) ∧ Ex φ (GG (o n) K) ≤ B * (2 * Ex φ (WW n))
    --> e : -1 * (ε * (2 * Ex φ (WW n))) ≤ Ex φ (GG (o n) K) - Ex φ (GG (o n) (Kf ∘ ns)) ∧ Ex φ (GG (o n) K) - Ex φ (GG (o n) (Kf ∘ ns)) ≤ ε * (2 * Ex φ (WW n))
    have y1 : 20 * Ex φ (WW n) ≤ Y := by linarith only [y, s.W.2, kin_nn φ]
    have y0 := N0.trans_le s.W.1
    --> y0 : 0 < Ex φ (WW n)
    have y2 : 2 * Ex φ (WW n) ≤ Y := by linarith only [y0, y1]
    have sg : |D.σ| = 1 := by rcases hσ with h | h <;> simp [h]
    rw [neg_one_mul, ← abs_le] at b e
    --> b : |Ex φ (GG (o n) K)| ≤ B * (2 * Ex φ (WW n))
    --> e : |Ex φ (GG (o n) K) - Ex φ (GG (o n) (Kf ∘ ns))| ≤ ε * (2 * Ex φ (WW n))
    refine ⟨?_, ?_, ?_⟩
    --> ⊢ |kin φ + Ex φ (VR n δ η⁻¹ (-D.σ * η) (o n) K) + η * (D.σ * Ex φ (GG (o n) K)) - En n φ + Z| ≤ 22 * (η * ε * Y)
    · rw [abs_le]; /-> ⊢ -(22 * (η * ε * Y)) ≤ … ∧ kin φ + Ex φ (VR n δ η⁻¹ (-D.σ * η) (o n) K) + η * (D.σ * Ex φ (GG (o n) K)) - En n φ + Z ≤ 22 * (η * ε * Y) -/ constructor <;> linarith only [a.1, a.2, f, hδ φ s, En.eq_1 n φ, mul_le_mul_of_nonneg_left y pq.le, mul_le_mul_of_nonneg_left y1 pq.le]
    --> ⊢ |η * (D.σ * Ex φ (GG (o n) K))| ≤ ε * Y
    · grw [abs_mul, abs_mul, sg, b, ← y2, ← q2, abs_of_pos q]; /-> ⊢ η * (1 * (B * (2 * Ex φ (WW n)))) ≤ B * η * (2 * Ex φ (WW n)) -/ linarith only
    --> ⊢ |D.σ * (Ex φ (GG (o n) K) - Ex φ (GG (o n) (Kf ∘ ns)))| ≤ ε * Y
    · grw [abs_mul, sg, e, y2, one_mul]
  have tr := tr (En n ψ - η * ε * n ^ 2) fun φ h => by linarith only [mi φ h]
  --> tr : En n ψ - η * ε * ↑n ^ 2 ≤ e * ↑n ^ 2
  rw [one_mul] at q1 g1
  --> q1 : η ≤ 1;  g1 : γ ≤ η * ε * ↑n ^ 2
  have r1 : η * ε ≤ ε := mul_le_of_le_one_left p.le q1
  have r2 := mul_le_mul_of_nonneg_right r1 N0.le; have r3 := mul_le_mul_of_nonneg_right p1 N0.le
  --> r2 : η * ε * ↑n ^ 2 ≤ ε * ↑n ^ 2;  r3 : 100 * ε * ↑n ^ 2 ≤ 1 * ↑n ^ 2
  have y1 : En n ψ + 140 * n ^ 2 ≤ 141 * n ^ 2 := by linarith only [tr, r2, r3, N0, mul_le_mul_of_nonneg_right e0 N0.le]
  simp only [abs_le] at all
  --> all : ∀ (φ : Cf (n ^ 2) → ℝ), St (n ^ 2 / 2) φ → ∀ (Y : ℝ), En n φ + 140 * ↑n ^ 2 ≤ Y → (-(22 * (η * ε * Y)) ≤ … ∧ kin φ + Ex φ (VR n δ η⁻¹ (-D.σ * η) (o n) K) + η * (D.σ * Ex φ (GG (o n) K)) - En n φ + Z ≤ 22 * (η * ε * Y)) ∧ (-(ε * Y) ≤ η * (D.σ * Ex φ (GG (o n) K)) ∧ η * (D.σ * Ex φ (GG (o n) K)) ≤ ε * Y) ∧ -(ε * Y) ≤ … ∧ D.σ * (Ex φ (GG (o n) K) - Ex φ (GG (o n) (Kf ∘ ns))) ≤ ε * Y
  obtain ⟨a1, a2, a3⟩ := all ψ s _ y1
  --> a1 : -(22 * (η * ε * (141 * ↑n ^ 2))) ≤ kin ψ + Ex ψ (VR n δ η⁻¹ (-D.σ * η) (o n) K) + η * (D.σ * Ex ψ (GG (o n) K)) - En n ψ + Z ∧ kin ψ + Ex ψ (VR n δ η⁻¹ (-D.σ * η) (o n) K) + η * (D.σ * Ex ψ (GG (o n) K)) - En n ψ + Z ≤ 22 * (η * ε * (141 * ↑n ^ 2))
  --> a2 : -(ε * (141 * ↑n ^ 2)) ≤ η * (D.σ * Ex ψ (GG (o n) K)) ∧ η * (D.σ * Ex ψ (GG (o n) K)) ≤ ε * (141 * ↑n ^ 2)
  --> a3 : -(ε * (141 * ↑n ^ 2)) ≤ D.σ * (Ex ψ (GG (o n) K) - Ex ψ (GG (o n) (Kf ∘ ns))) ∧ D.σ * (Ex ψ (GG (o n) K) - Ex ψ (GG (o n) (Kf ∘ ns))) ≤ ε * (141 * ↑n ^ 2)
  have y2 : En n a.f + 140 * n ^ 2 ≤ 240 * n ^ 2 := by
    obtain ⟨b1, b2, -⟩ := all _ t _ le_rfl
    --> b1 : -(22 * (η * ε * (En n a.f + 140 * ↑n ^ 2))) ≤ kin a.f + Ex a.f (VR n δ η⁻¹ (-D.σ * η) (o n) K) + η * (D.σ * Ex a.f (GG (o n) K)) - En n a.f + Z ∧ kin a.f + Ex a.f (VR n δ η⁻¹ (-D.σ * η) (o n) K) + η * (D.σ * Ex a.f (GG (o n) K)) - En n a.f + Z ≤ 22 * (η * ε * (En n a.f + 140 * ↑n ^ 2))
    --> b2 : -(ε * (En n a.f + 140 * ↑n ^ 2)) ≤ η * (D.σ * Ex a.f (GG (o n) K)) ∧ η * (D.σ * Ex a.f (GG (o n) K)) ≤ ε * (En n a.f + 140 * ↑n ^ 2)
    have y0 : 0 ≤ En n a.f + 140 * n ^ 2 := by linarith only [t.W.1, t.W.2, kin_nn a.f, N0]
    linarith only [le, g1, a1.2, a2.1, b1.1, b2.2, y1, r2, r3, N0, mul_le_mul_of_nonneg_right r1 y0, mul_le_mul_of_nonneg_right p1 y0]
  obtain ⟨b1, b2, b3⟩ := all _ t _ y2
  --> b1 : -(22 * (η * ε * (240 * ↑n ^ 2))) ≤ kin a.f + Ex a.f (VR n δ η⁻¹ (-D.σ * η) (o n) K) + η * (D.σ * Ex a.f (GG (o n) K)) - En n a.f + Z ∧ kin a.f + Ex a.f (VR n δ η⁻¹ (-D.σ * η) (o n) K) + η * (D.σ * Ex a.f (GG (o n) K)) - En n a.f + Z ≤ 22 * (η * ε * (240 * ↑n ^ 2))
  --> b2 : -(ε * (240 * ↑n ^ 2)) ≤ η * (D.σ * Ex a.f (GG (o n) K)) ∧ η * (D.σ * Ex a.f (GG (o n) K)) ≤ ε * (240 * ↑n ^ 2)
  --> b3 : -(ε * (240 * ↑n ^ 2)) ≤ D.σ * (Ex a.f (GG (o n) K) - Ex a.f (GG (o n) (Kf ∘ ns))) ∧ D.σ * (Ex a.f (GG (o n) K) - Ex a.f (GG (o n) (Kf ∘ ns))) ≤ ε * (240 * ↑n ^ 2)
  have M0 : 0 ≤ M := (norm_nonneg _).trans hb.1.1
  have eN := mul_pos p N0
  --> eN : 0 < ε * ↑n ^ 2
  have H := hC δ d0 _ _ hE M a ha pos nr hb (fun k x h => by
    --> k : ℂ;  x : Fin (n ^ 2) → ℂ;  h : Function.Injective x
    --> ⊢ hes (fun x => VR n δ η⁻¹ (-D.σ * η) (o n) K x - E) k x ≤ 40 * ps (hv δ k) x + ns k * (240 * ε) * WW n x
    have := VR_hes d0 d (w.sm n) sK A0 B0 ho.1 lK n (-D.σ * η) k x
    --> this : hes (VR n δ η⁻¹ (-D.σ * η) (o n) K) k x ≤ 40 * ps (hv δ k) x + ns k * (240 / η⁻¹ * ↑(n ^ 2) + |-D.σ * η| * (128 * A ^ 2 * B) * ps wt x)
    simp only [hes, d2, fderiv_sub_const] at this ⊢
    --> this : (fderiv ℝ (fun y => (fderiv ℝ (VR n δ η⁻¹ (-D.σ * η) (o n) K) y) (uf k 1 x)) x) (uf k 1 x) + (fderiv ℝ (fun y => (fderiv ℝ (VR n δ η⁻¹ (-D.σ * η) (o n) K) y) (uf k I x)) x) (uf k I x) ≤ …
    --> ⊢ (fderiv ℝ (fun y => (fderiv ℝ (VR n δ η⁻¹ (-D.σ * η) (o n) K) y) (uf k 1 x)) x) (uf k 1 x) + (fderiv ℝ (fun y => (fderiv ℝ (VR n δ η⁻¹ (-D.σ * η) (o n) K) y) (uf k I x)) x) (uf k I x) ≤ …
    have k0 := ns_nn k; have w0 := W_nn h
    --> k0 : 0 ≤ ns k;  w0 : 0 ≤ WW n x
    rw [show |-D.σ * η| = η by rcases hσ with h | h <;> simp [h, q.le], div_inv_eq_mul, Nat.cast_pow] at this
    --> this : … ≤ 40 * ps (hv δ k) x + ns k * (240 * η * ↑n ^ 2 + η * (128 * A ^ 2 * B) * ps wt x)
    grw [this, (W_ge h).2.2, (W_ge h).1]
    --> ⊢ 40 * ps (hv δ k) x + ns k * (240 * η * WW n x + η * (128 * A ^ 2 * B) * (2 * WW n x)) ≤ …
    linarith only [mul_le_mul_of_nonneg_left q3 (mul_nonneg k0 w0), mul_nonneg p.le (mul_nonneg k0 w0)])
    (by grw [hδ _ t, y2, ← t.W.1]; linarith only [r2]) (by grw [hn, g2, ← t.W.1]; /-> ⊢ ε * ↑n ^ 2 ≤ 240 * ε * ↑n ^ 2 -/ linarith only [eN])
  --> H : D.σ * (Ex a.f (GG (o n) (Kf ∘ ns)) + (16 - 28 * π * rho) * ↑n ^ 2) ≤ D.p 0 * En n a.f + D.val 0 * ↑n ^ 2 + C * (240 * ε * Ex a.f (WW n))
  have w0 := N0.trans_le t.W.1
  --> w0 : 0 < Ex a.f (WW n)
  have w1 : Ex a.f (WW n) ≤ 12 * n ^ 2 := by linarith only [y2, t.W.2, kin_nn a.f]
  have w2 : Ex ψ (WW n) ≤ 12 * n ^ 2 := by linarith only [y1, s.W.2, kin_nn ψ, N0]
  have en : En n a.f ≤ e * n ^ 2 + 9000 * ε * n ^ 2 := by linarith only [le, g1, a1.2, a2.1, b1.1, b2.2, tr, r2, eN]
  have m0 := c.pos.1
  --> m0 : 0 < D.p 0
  grw [le_abs_self C, w1, en] at H
  --> H : … ≤ D.p 0 * (e * ↑n ^ 2 + 9000 * ε * ↑n ^ 2) + D.val 0 * ↑n ^ 2 + |C| * (240 * ε * (12 * ↑n ^ 2))
  have cmp : D.σ * Ex ψ (GG (o n) K) ≤ D.σ * Ex a.f (GG (o n) K) + 9000 * ε * n ^ 2 :=
    le_of_mul_le_mul_left (by linarith only [le, g1, a1.2, b1.1, mi _ t, mul_pos pq N0]) q
  have f := s.mono (f := fun x => D.σ * flu n x) (g := fun x => D.σ * GG (o n) (Kf ∘ ns) x + D.σ * (16 - 28 * π * rho) * n ^ 2 + 7 * ε * WW n x) fun x k => by
    --> x : Fin (n ^ 2) → ℂ;  k : Function.Injective x
    --> ⊢ D.σ * flu n x ≤ D.σ * GG (o n) (Kf ∘ ns) x + D.σ * (16 - 28 * π * rho) * ↑n ^ 2 + 7 * ε * WW n x
    have a := os_le fun i j _ => ho.2 (x i) (x j); rw [os_mul, os_mul] at a
    --> ha : a✝ ∈ asub (n ^ 2) (n ^ 2 / 2);  nr : ‖a✝‖ = 1;  hb : Hb 2 a✝ M
    --> hn : ‖(Hm (fun x => VR n δ η⁻¹ (-D.σ * η) (o n) K x - E) hE) a✝‖ ≤ γ
    --> le : kin a✝.f + Ex a✝.f (VR n δ η⁻¹ (-D.σ * η) (o n) K) ≤ kin ψ + Ex ψ (VR n δ η⁻¹ (-D.σ * η) (o n) K) + γ
    --> t : St (n ^ 2 / 2) a✝.f;  y2 : En n a✝.f + 140 * ↑n ^ 2 ≤ 240 * ↑n ^ 2
    --> b1 : -(22 * (η * ε * (240 * ↑n ^ 2))) ≤ kin a✝.f + Ex a✝.f (VR n δ η⁻¹ (-D.σ * η) (o n) K) + η * (D.σ * Ex a✝.f (GG (o n) K)) - En n a✝.f + Z ∧ kin a✝.f + Ex a✝.f (VR n δ η⁻¹ (-D.σ * η) (o n) K) + η * (D.σ * Ex a✝.f (GG (o n) K)) - En n a✝.f + Z ≤ 22 * (η * ε * (240 * ↑n ^ 2))
    --> b2 : -(ε * (240 * ↑n ^ 2)) ≤ η * (D.σ * Ex a✝.f (GG (o n) K)) ∧ η * (D.σ * Ex a✝.f (GG (o n) K)) ≤ ε * (240 * ↑n ^ 2)
    --> b3 : -(ε * (240 * ↑n ^ 2)) ≤ D.σ * (Ex a✝.f (GG (o n) K) - Ex a✝.f (GG (o n) (Kf ∘ ns))) ∧ D.σ * (Ex a✝.f (GG (o n) K) - Ex a✝.f (GG (o n) (Kf ∘ ns))) ≤ ε * (240 * ↑n ^ 2)
    --> H : D.σ * (Ex a✝.f (GG (o n) (Kf ∘ ns)) + (16 - 28 * π * rho) * ↑n ^ 2) ≤ …;  w0 : 0 < Ex a✝.f (WW n)
    --> w1 : Ex a✝.f (WW n) ≤ 12 * ↑n ^ 2;  en : En n a✝.f ≤ e * ↑n ^ 2 + 9000 * ε * ↑n ^ 2
    --> cmp : D.σ * Ex ψ (GG (o n) K) ≤ D.σ * Ex a✝.f (GG (o n) K) + 9000 * ε * ↑n ^ 2
    --> a : (D.σ * os fun i j => ov n (x i) (x j)) ≤ D.σ * os fun i j => o n (x i) * o n (x j) * Kf (ns (x i - x j))
    have b := abs_le.1 (h2 x k); rw [chi_int.2] at b
    --> b : -(ε * WW n x) ≤ ∑ i, pot (Om n) chi (x i) - ↑n ^ 2 * (rho * (4 * π)) ∧ ∑ i, pot (Om n) chi (x i) - ↑n ^ 2 * (rho * (4 * π)) ≤ ε * WW n x
    simp only [flu_eq, GG, Function.comp]; /-> ⊢ D.σ * ((os fun i j => ov n (x i) (x j)) - 7 * ∑ i, pot (Om n) chi (x i) + ↑n ^ 2 * 16) ≤ (D.σ * os fun i j => o n (x i) * o n (x j) * Kf (ns (x i - x j))) + D.σ * (16 - 28 * π * rho) * ↑n ^ 2 + 7 * ε * WW n x -/ rcases hσ with h | h <;> rw [h] at a ⊢ <;> linarith only [a, b.1, b.2]
  --> f : (Ex ψ fun x => D.σ * flu n x) ≤ Ex ψ fun x => D.σ * GG (o n) (Kf ∘ ns) x + D.σ * (16 - 28 * π * rho) * ↑n ^ 2 + 7 * ε * WW n x
  exs s at f; grw [w2] at f
  --> f : D.σ * Ex ψ (flu n) ≤ D.σ * Ex ψ (GG (o n) (Kf ∘ ns)) + D.σ * (16 - 28 * π * rho) * ↑n ^ 2 + 7 * ε * (12 * ↑n ^ 2)
  rw [Dat.val] at H p2
  --> p2 : … ≤ U - (D.σ * (16 - 28 * π * rho) + D.p 1 / 2 - D.Φ 21 1 0 - 24 * D.Φ 22 3 0 + D.p 0 * (e + 1 + 800 * π * rho))
  --> H : … ≤ … + (D.σ * (16 - 28 * π * rho) + D.p 1 / 2 - D.Φ 21 1 0 - 24 * D.Φ 22 3 0 + D.p 0 * (0 + 1 + 800 * π * rho)) * ↑n ^ 2 + |C| * (240 * ε * (12 * ↑n ^ 2))
  linarith only [f, H, cmp, a3.1, b3.2, mul_le_mul_of_nonneg_right p2 N0.le, eN, mul_pos m0 eN, mul_nonneg (abs_nonneg C) eN.le]
lemma ex_near {e : ℝ} (tr : Trial e) : ∀ᶠ n : ℕ in atTop, ∀ ε > 0, ∃ ψ : Cf (n ^ 2) → ℝ, St (n ^ 2 / 2) ψ ∧
    ∀ φ : Cf (n ^ 2) → ℝ, St (n ^ 2 / 2) φ → En n ψ ≤ En n φ + ε := by
  filter_upwards [tr] with n h ε p
  --> n : ℕ;  h : ∀ (E : ℝ), (∀ (ψ : Cf (n ^ 2) → ℝ), St (n ^ 2 / 2) ψ → E ≤ En n ψ) → E ≤ e * ↑n ^ 2
  --> ε : ℝ;  p : ε > 0
  obtain ⟨ψ, s⟩ : ∃ ψ : Cf (n ^ 2) → ℝ, St (n ^ 2 / 2) ψ := by
    by_contra! k; /-> k : ∀ (ψ : Cf (n ^ 2) → ℝ), ¬St (n ^ 2 / 2) ψ  ⊢ False -/ linarith [h (e * n ^ 2 + 1) fun ψ s => (k ψ s).elim]
  obtain ⟨E, hE⟩ := Real.exists_isGLB (s := En n '' {ψ : Cf (n ^ 2) → ℝ | St (n ^ 2 / 2) ψ}) ⟨_, ψ, s, rfl⟩ ⟨-120 * n ^ 2, by
    --> ⊢ -120 * ↑n ^ 2 ∈ lowerBounds (En n '' {ψ | St (n ^ 2 / 2) ψ})
    rintro _ ⟨φ, h : St _ φ, rfl⟩; /-> φ : Cf (n ^ 2) → ℝ;  h : St (n ^ 2 / 2) φ  ⊢ -120 * ↑n ^ 2 ≤ En n φ -/ linarith [h.W.1, h.W.2, kin_nn φ]⟩
  --> E : ℝ;  hE : IsGLB (En n '' {ψ | St (n ^ 2 / 2) ψ}) E
  obtain ⟨_, ⟨ψ, k, rfl⟩, -, l⟩ := hE.exists_between_self_add p
  --> s : St (n ^ 2 / 2) ψ✝;  k : ψ ∈ {ψ | St (n ^ 2 / 2) ψ};  l : En n ψ < E + ε
  exact ⟨ψ, k, fun φ s => by linarith [hE.1 ⟨φ, s, rfl⟩]⟩
end

/-! ## The terms of the two quadratic forms -/
noncomputable section
open MeasureTheory Filter Topology Finset Real
open scoped ComplexConjugate ContDiff ENNReal
open Complex (I)
def tl0 : List (ℕ × ℕ × ℕ × ℕ × ℕ × ℕ) := [(1999998, 0, 3, 50, 0, 0), (1999999, 0, 4, 50, 1, 0), (1999999, 0, 4, 50, 6, 0), (2000002, 0, 8, … (a table of numbers)
open Numerics in
lemma tl0_eq : (List.range (NT 0)).map (fun n => (TT 0 n / 8388608, te (TT 0 n), tx (TT 0 n), ty (TT 0 n), ta (TT 0 n), tb (TT 0 n))) = tl0 := by decide +kernel
def tl1 : List (ℕ × ℕ × ℕ × ℕ × ℕ × ℕ) := [(2000001, 0, 3, 50, 0, 0), (2000001, 0, 5, 50, 1, 1), (2000001, 0, 8, 50, 2, 2), (2000001, 0, 8, … (a table of numbers)
open Numerics in
lemma tl1_eq : (List.range (NT 1)).map (fun n => (TT 1 n / 8388608, te (TT 1 n), tx (TT 1 n), ty (TT 1 n), ta (TT 1 n), tb (TT 1 n))) = tl1 := by decide +kernel
end

/-! ## Polynomials times Gaussians, and enclosures -/
noncomputable section
open MeasureTheory Filter Topology Finset Real
open scoped ComplexConjugate ContDiff ENNReal
open Complex (I)
open Numerics
variable {n u sd f d m : ℕ} {c : ℕ → ℝ} {b s : ℝ}
def gp (n : ℕ) (c : ℕ → ℝ) (b s : ℝ) : ℝ := (∑ p ∈ range n, c p * s ^ p) * exp (-b * s)
def dc (n : ℕ) (c : ℕ → ℝ) (b : ℝ) (p : ℕ) : ℝ := (if p + 1 < n then (p + 1 : ℕ) * c (p + 1) else 0) - b * c p
lemma gp_hd (n c b s) : HasDerivAt (gp n c b) (gp n (dc n c b) b s) s := by
  refine ((HasDerivAt.fun_sum fun p _ => (hasDerivAt_pow p s).const_mul (c p)).mul (hasDerivAt_const_mul (-b)).exp).congr_deriv ?_
  --> ⊢ (∑ i ∈ range n, c i * (↑i * s ^ (i - 1))) * rexp (-b * s) + (∑ i ∈ range n, c i * s ^ i) * (rexp (-b * s) * -b) = gp n (dc n c b) b s
  have : ∑ p ∈ range n, c p * (p * s ^ (p - 1)) = ∑ p ∈ range n, (if p + 1 < n then (p + 1 : ℕ) * c (p + 1) else 0) * s ^ p := by
    cases n; /-> ⊢ ∑ p ∈ range 0, c p * (↑p * s ^ (p - 1)) = ∑ p ∈ range 0, (if p + 1 < 0 then ↑(p + 1) * c (p + 1) else 0) * s ^ p -/ simp
    --> ⊢ ∑ p ∈ range (n✝ + 1), c p * (↑p * s ^ (p - 1)) = ∑ p ∈ range (n✝ + 1), (if p + 1 < n✝ + 1 then ↑(p + 1) * c (p + 1) else 0) * s ^ p
    rw [sum_range_succ', sum_range_succ]; refine congrArg₂ _ (sum_congr rfl fun p h => ?_) (by simp)
    --> p : ℕ;  h : p ∈ range n✝
    --> ⊢ c (p + 1) * (↑(p + 1) * s ^ (p + 1 - 1)) = (if p + 1 < n✝ + 1 then ↑(p + 1) * c (p + 1) else 0) * s ^ p
    simp [mem_range.1 h]; /-> ⊢ c (p + 1) * ((↑p + 1) * s ^ p) = (↑p + 1) * c (p + 1) * s ^ p -/ ring
  simp only [this, gp, dc, sub_mul, sum_sub_distrib, mul_assoc b, ← mul_sum]; /-> ⊢ (∑ p ∈ range n, (if p + 1 < n then ↑(p + 1) * c (p + 1) else 0) * s ^ p) * rexp (-b * s) + … = (∑ x ∈ range n, (if x + 1 < n then ↑(x + 1) * c (x + 1) else 0) * s ^ x) * rexp (-b * s) - b * ((∑ i ∈ range n, c i * s ^ i) * rexp (-b * s)) -/ ring
lemma pe_bd (p : 0 < b) (e : ℕ) : ∃ C, ∀ z : ℂ, ‖z‖ ^ e * exp (-b * ns z) ≤ C * wt z := by
  refine ⟨exp (b * 400) * (e + 3).factorial / b ^ (e + 3), fun z => ?_⟩
  --> z : ℂ  ⊢ ‖z‖ ^ e * rexp (-b * ns z) ≤ rexp (b * 400) * ↑(e + 3).factorial / b ^ (e + 3) * wt z
  have n := ns_nn z
  --> n : 0 ≤ ns z
  have h := pow_div_factorial_le_exp (b * (ns z + 400)) (by positivity) (e + 3)
  --> h : (b * (ns z + 400)) ^ (e + 3) / ↑(e + 3).factorial ≤ rexp (b * (ns z + 400))
  have a : ‖z‖ ≤ ns z + 400 := by rw [ns_eq]; /-> ⊢ ‖z‖ ≤ ‖z‖ ^ 2 + 400 -/ nlinarith [sq_nonneg (‖z‖ - 1)]
  have c : √(ns z + 20 ^ 2) ≤ ns z + 400 := (sqrt_le_left (by positivity)).2 (by nlinarith)
  grw [a, wt, vv, c]; rw [mul_pow, mul_add, exp_add, pow_add (_ + _)] at h
  --> h : b ^ (e + 3) * ((ns z + 400) ^ e * (ns z + 400) ^ 3) / ↑(e + 3).factorial ≤ rexp (b * ns z) * rexp (b * 400)
  --> ⊢ (ns z + 400) ^ e * rexp (-b * ns z) ≤ rexp (b * 400) * ↑(e + 3).factorial / b ^ (e + 3) * (ns z + 400)⁻¹ ^ 3
  rw [neg_mul, exp_neg]; field_simp at h ⊢; /-> h : b ^ (e + 3) * (ns z + 400) ^ 3 * (ns z + 400) ^ e ≤ ↑(e + 3).factorial * rexp (ns z * b) * rexp (400 * b)  ⊢ b ^ (e + 3) * (ns z + 400) ^ 3 * (ns z + 400) ^ e ≤ ↑(e + 3).factorial * rexp (ns z * b) * rexp (400 * b) -/ linarith
lemma FT.cg {φ φ' Φ Φ'} (h : FT φ Φ) (t : Tw Φ') (a : ∀ s, φ s = φ' s) (b : ∀ s, Φ 0 s = Φ' 0 s) : FT φ' Φ' :=
  ⟨by simpa only [a] using h.mom, t, by simpa only [a, b] using h.eq⟩
lemma gp_tw (n c b) : Tw fun d => gp n ((dc n · b)^[d] c) b := fun d s => by
  --> ⊢ HasDerivAt ((fun d => gp n ((fun x => dc n x b)^[d] c) b) d) ((fun d => gp n ((fun x => dc n x b)^[d] c) b) (d + 1) s) s
  simp only [Function.iterate_succ_apply']; /-> ⊢ HasDerivAt (gp n ((fun x => dc n x b)^[d] c) b) (gp n (dc n ((fun x => dc n x b)^[d] c) b) b s) s -/ exact gp_hd ..
lemma np_pos (m) : 0 < np m ∨ np m = 0 := by omega
lemma LG_d {i} (h : i % 3 ≠ 1) : LG u m (i + 1) = dc (np m) (LG u m i) (bb u 0 m) := by
  ext p; rw [LG, if_neg (by omega), if_neg (by omega)]; /-> p : ℕ  ⊢ (if p + 1 < np m then ↑(p + 1) * LG u m (i + 1 - 1) (p + 1) else 0) - bb u 0 m * LG u m (i + 1 - 1) p = dc (np m) (LG u m i) (bb u 0 m) p -/ rfl
lemma LG_z {i p} (h : i + 1 < 3 * p) : LG u m i p = 0 := by
  induction i generalizing p with
  --> h : 0 + 1 < 3 * p  ⊢ LG u m 0 p = 0
  | zero => rw [LG, if_pos rfl, if_neg (by omega)]
  | succ i ih =>
    --> ih : ∀ {p : ℕ}, i + 1 < 3 * p → LG u m i p = 0;  h : i + 1 + 1 < 3 * p  ⊢ LG u m (i + 1) p = 0
    rw [LG, if_neg (by omega), Nat.add_sub_cancel, ih (p := p) (by omega), ih (p := p + 1) (by omega)]
    --> ⊢ (if (i + 1) % 3 = 2 then if p = 0 then 0 else -4 * LG u m i (p - 1) else (if p + 1 < np m then ↑(p + 1) * 0 else 0) - bb u 0 m * 0) = 0
    simp; intro _ _; /-> a✝¹ : (i + 1) % 3 = 2;  a✝ : ¬p = 0  ⊢ LG u m i (p - 1) = 0 -/ exact ih (by omega)
lemma LG_0 (h : 0 < np m) (s) : gp (np m) (LG u m 0) b s = π / sig u m * exp (-b * s) := by
  unfold gp LG; /-> ⊢ (∑ x ∈ range (np m), (if 0 = 0 then if x = 0 then π / sig u m else 0 else if 0 % 3 = 2 then if x = 0 then 0 else -4 * LG u m (0 - 1) (x - 1) else (if x + 1 < np m then ↑(x + 1) * LG u m (0 - 1) (x + 1) else 0) - bb u 0 m * LG u m (0 - 1) x) * s ^ x) * rexp (-b * s) = π / sig u m * rexp (-b * s) -/ simp [h]
lemma LG_ft (h : 0 < sig u m) {p} (k : p < np m) : ∃ Φ, FT (fun s => s ^ p * exp (-sig u m * s)) Φ ∧ Φ 0 = gp (np m) (LG u m (3 * p)) (bb u 0 m) := by
  induction p with
  | zero =>
    --> k : 0 < np m
    --> ⊢ ∃ Φ, FT (fun s => s ^ 0 * rexp (-sig u m * s)) Φ ∧ Φ 0 = gp (np m) (LG u m (3 * 0)) (bb u 0 m)
    refine ⟨_, ⟨fun o => ?_, gp_tw (np m) (LG u m 0) (bb u 0 m), fun y => ?_⟩, rfl⟩
    --> o : ℕ  ⊢ Integrable (fun k => ‖k‖ ^ o * (ns k ^ 0 * rexp (-sig u m * ns k))) volume
    · obtain ⟨C, b⟩ := pe_bd h o
      --> C : ℝ;  b : ∀ (z : ℂ), ‖z‖ ^ o * rexp (-sig u m * ns z) ≤ C * wt z
      exact ((v3_int (d := 20) (by simp)).1.const_mul C).mono' (by fun_prop) (.of_forall fun z => by simpa [wt] using b z)
    --> y : ℂ
    --> ⊢ HI (fun k => ee k y * ↑(ns k ^ 0 * rexp (-sig u m * ns k))) ↑(gp (np m) ((fun x => dc (np m) x (bb u 0 m))^[0] (LG u m 0)) (bb u 0 m) (ns y))
    exact HI.cg ⟨(ga_int h).1.ofReal.bdd_mul (f := (ee · y)) (c := 1) (by fun_prop) (by simp), ga_ft h y⟩
      (fun z => by simp [ga]) (by simp [LG_0 k, ga, bb])
  | succ p ih =>
    --> ih : p < np m → ∃ Φ, FT (fun s => s ^ p * rexp (-sig u m * s)) Φ ∧ Φ 0 = gp (np m) (LG u m (3 * p)) (bb u 0 m)
    --> k : p + 1 < np m
    --> ⊢ ∃ Φ, FT (fun s => s ^ (p + 1) * rexp (-sig u m * s)) Φ ∧ Φ 0 = gp (np m) (LG u m (3 * (p + 1))) (bb u 0 m)
    obtain ⟨Φ, f, e⟩ := ih (by omega)
    --> Φ : ℕ → ℝ → ℝ;  f : FT (fun s => s ^ p * rexp (-sig u m * s)) Φ
    --> e : Φ 0 = gp (np m) (LG u m (3 * p)) (bb u 0 m)
    refine ⟨_, f.lap.cg f.lap.tw (fun s => by ring) fun _ => rfl, ?_⟩
    --> ⊢ Lap Φ 0 = gp (np m) (LG u m (3 * (p + 1))) (bb u 0 m)
    have e1 (s) : Φ 1 s = gp (np m) (LG u m (3 * p + 1)) (bb u 0 m) s := (f.tw 0 s).unique (by rw [e, LG_d (by omega)]; /-> s : ℝ  ⊢ HasDerivAt (gp (np m) (LG u m (3 * p)) (bb u 0 m)) (gp (np m) (dc (np m) (LG u m (3 * p)) (bb u 0 m)) (bb u 0 m) s) s -/ exact gp_hd ..)
    have e2 : gp (np m) (LG u m (3 * p + 2)) (bb u 0 m) = fun s => -4 * (s * Φ 1 s) := by
      have this (j) : LG u m (3 * p + 2) j = if j = 0 then 0 else -4 * LG u m (3 * p + 1) (j - 1) := by rw [LG]; /-> ⊢ (if 3 * p + 2 = 0 then if j = 0 then π / sig u m else 0 else if (3 * p + 2) % 3 = 2 then if j = 0 then 0 else -4 * LG u m (3 * p + 2 - 1) (j - 1) else (if j + 1 < np m then ↑(j + 1) * LG u m (3 * p + 2 - 1) (j + 1) else 0) - bb u 0 m * LG u m (3 * p + 2 - 1) j) = … -/ simp
      ext s; obtain ⟨n, hn⟩ := Nat.exists_eq_add_of_lt k
      --> s : ℝ;  n : ℕ;  hn : np m = p + 1 + n + 1
      --> ⊢ gp (np m) (LG u m (3 * p + 2)) (bb u 0 m) s = -4 * (s * Φ 1 s)
      rw [e1, gp, gp, hn, sum_range_succ', sum_range_succ, LG_z (p := p + 1 + n) (by omega)]
      --> ⊢ (∑ k ∈ range (p + 1 + n), LG u m (3 * p + 2) (k + 1) * s ^ (k + 1) + LG u m (3 * p + 2) 0 * s ^ 0) * rexp (-bb u 0 m * s) = -4 * (s * ((∑ x ∈ range (p + 1 + n), LG u m (3 * p + 1) x * s ^ x + 0 * s ^ (p + 1 + n)) * rexp (-bb u 0 m * s)))
      simp only [this, ← mul_assoc]; simp only [Nat.succ_ne_zero, if_false, if_true, zero_mul, add_zero, mul_sum, Nat.add_sub_cancel]; congr! 2; /-> a✝ : x✝ ∈ range (p + 1 + n)  ⊢ -4 * LG u m (3 * p + 1) x✝ * s ^ (x✝ + 1) = -4 * s * (LG u m (3 * p + 1) x✝ * s ^ x✝) -/ ring
    have := gp_hd (np m) (LG u m (3 * p + 2)) (bb u 0 m); rw [← LG_d (by omega), e2] at this
    --> this : ∀ (s : ℝ), HasDerivAt (fun s => -4 * (s * Φ 1 s)) (gp (np m) (LG u m (3 * p + 2 + 1)) (bb u 0 m) s) s
    ext s; /-> s : ℝ  ⊢ Lap Φ 0 s = gp (np m) (LG u m (3 * (p + 1))) (bb u 0 m) s -/ exact Eq.trans (by simp [Lap, add_comm]) ((((hasDerivAt_id' s).mul (f.tw 1 s)).const_mul (-4)).unique (this s))
lemma GS_tw (u sd f) : Tw (GS u sd f) := fun d s => by
  --> ⊢ HasDerivAt (GS u sd f d) (GS u sd f (d + 1) s) s
  have this (m) : CF u sd f m (d + 1) = dc (np m) (CF u sd f m d) (bb u sd m) := by ext p; rw [CF, if_neg (by omega)]; /-> p : ℕ  ⊢ (if p + 1 < np m then ↑(p + 1) * CF u sd f m (d + 1 - 1) (p + 1) else 0) - bb u sd m * CF u sd f m (d + 1 - 1) p = dc (np m) (CF u sd f m d) (bb u sd m) p -/ rfl
  unfold GS; simp only [this]; /-> ⊢ HasDerivAt (fun s => ∑ m ∈ range (mc f), (∑ p ∈ range (np m), CF u sd f m d p * s ^ p) * rexp (-bb u sd m * s)) (∑ x ∈ range (mc f), (∑ x_1 ∈ range (np x), dc (np x) (CF u sd f x d) (bb u sd x) x_1 * s ^ x_1) * rexp (-bb u sd x * s)) s -/ exact .fun_sum fun m _ => gp_hd ..
lemma mc_le (f) : 8 ≤ mc f ∧ mc f ≤ 62 := by unfold mc; /-> ⊢ (8 ≤ if f = 3 then 62 else 8) ∧ (if f = 3 then 62 else 8) ≤ 62 -/ split_ifs <;> simp
lemma GS_ft (h : ∀ m < 62, 0 < sig u m) (f) : FT (GS u 1 f 0) (GS u 0 f) := by
  choose! Φ a b using fun m (k : m < mc f) p => LG_ft (p := p) (h m (k.trans_le (mc_le f).2))
  --> Φ : ℕ → ℕ → ℕ → ℝ → ℝ;  a : ∀ m < mc f, ∀ p < np m, FT (fun s => s ^ p * rexp (-sig u m * s)) (Φ m p)
  --> b : ∀ m < mc f, ∀ p < np m, Φ m p 0 = gp (np m) (LG u m (3 * p)) (bb u 0 m)
  refine (FT.sum (mc f) fun m k => .sum (np m) fun p l => (a m k p l).mul (ch u f m p)).cg (GS_tw _ _ _) (fun s => ?_) fun s => ?_ <;>
    refine sum_congr rfl fun m k => ?_ <;> unfold CF
  --> s : ℝ;  m : ℕ;  k : m ∈ range (mc f)
  --> ⊢ ∑ i ∈ range (np m), ch u f m i * (s ^ i * rexp (-sig u m * s)) = (∑ x ∈ range (np m), (if 0 = 0 then if 1 = 0 then ∑ n ∈ range (np m), ch u f m n * LG u m (3 * n) x else ch u f m x else (if x + 1 < np m then ↑(x + 1) * CF u 1 f m (0 - 1) (x + 1) else 0) - bb u 1 m * CF u 1 f m (0 - 1) x) * s ^ x) * rexp (-bb u 1 m * s)
  · simp [bb, sum_mul, mul_assoc]
  --> s : ℝ;  m : ℕ;  k : m ∈ range (mc f)
  --> ⊢ ∑ i ∈ range (np m), ch u f m i * Φ m i 0 s = (∑ x ∈ range (np m), (if 0 = 0 then if 0 = 0 then ∑ n ∈ range (np m), ch u f m n * LG u m (3 * n) x else ch u f m x else (if x + 1 < np m then ↑(x + 1) * CF u 0 f m (0 - 1) (x + 1) else 0) - bb u 0 m * CF u 0 f m (0 - 1) x) * s ^ x) * rexp (-bb u 0 m * s)
  simp only [if_true, sum_mul]; rw [sum_comm]; refine sum_congr rfl fun p l => ?_
  --> p : ℕ;  l : p ∈ range (np m)
  --> ⊢ ch u f m p * Φ m p 0 s = ∑ x ∈ range (np m), ch u f m p * LG u m (3 * p) x * s ^ x * rexp (-bb u 0 m * s)
  simp only [b m (mem_range.1 k) p (mem_range.1 l), gp, sum_mul, mul_sum, mul_assoc]
lemma GS_crude {a b} (h : 0 ≤ s) (k : a ≤ s) (l : s ≤ b) (p : ∀ m < 62, 0 < sig u m) : |GS u sd f d s| ≤ crude u sd f d a b := by
  refine norm_sum_le_of_le (E := ℝ) _ fun m q => norm_mul_le_of_le (norm_sum_le_of_le _ fun p _ => ?_) ?_
  --> m : ℕ;  q : m ∈ range (mc f);  p : ℕ;  x✝ : p ∈ range (np m)
  --> ⊢ ‖CF u sd f m d p * s ^ p‖ ≤ |CF u sd f m d p| * b ^ p
  · simp [abs_of_nonneg h]; /-> ⊢ |CF u sd f m d p| * s ^ p ≤ |CF u sd f m d p| * b ^ p -/ gcongr
  --> m : ℕ;  q : m ∈ range (mc f)  ⊢ ‖rexp (-bb u sd m * s)‖ ≤ rexp (-bb u sd m * a)
  have := p m ((mem_range.1 q).trans_le (mc_le f).2)
  --> this : 0 < sig u m
  have : 0 < bb u sd m := by unfold bb; /-> ⊢ 0 < if sd = 0 then 1 / (4 * sig u m) else sig u m -/ positivity
  simp; /-> ⊢ bb u sd m * a ≤ bb u sd m * s -/ gcongr
lemma GS_dec (p : ∀ m < 62, 0 < sig u m) (f d e) : ∃ C, ∀ z, |GS u 0 f d (ns z)| * ‖z‖ ^ (e:ℕ) ≤ C * wt z := by
  choose! C h using fun m (k : m ∈ range (mc f)) j => pe_bd (b := bb u 0 m) (by
    --> m : ℕ;  k : m ∈ range (mc f);  j : ℕ  ⊢ 0 < bb u 0 m
    have := p m ((mem_range.1 k).trans_le (mc_le f).2); unfold bb; positivity) (2 * j + e)
  --> C : ℕ → ℕ → ℝ
  --> h : ∀ m ∈ range (mc f), ∀ (j : ℕ) (z : ℂ), ‖z‖ ^ (2 * j + e) * rexp (-bb u 0 m * ns z) ≤ C m j * wt z
  refine ⟨∑ m ∈ range (mc f), ∑ j ∈ range (np m), |CF u 0 f m d j| * C m j, fun z => ?_⟩
  --> z : ℂ
  --> ⊢ |GS u 0 f d (ns z)| * ‖z‖ ^ e ≤ (∑ m ∈ range (mc f), ∑ j ∈ range (np m), |CF u 0 f m d j| * C m j) * wt z
  grw [GS_crude (ns_nn z) le_rfl le_rfl p]; simp only [crude, sum_mul, mul_assoc]
  --> ⊢ ∑ x ∈ range (mc f), ∑ x_1 ∈ range (np x), |CF u 0 f x d x_1| * (ns z ^ x_1 * (rexp (-bb u 0 x * ns z) * ‖z‖ ^ e)) ≤ ∑ x ∈ range (mc f), ∑ x_1 ∈ range (np x), |CF u 0 f x d x_1| * (C x x_1 * wt z)
  refine sum_le_sum fun m k => sum_le_sum fun j _ => ?_
  --> m : ℕ;  k : m ∈ range (mc f);  j : ℕ;  x✝ : j ∈ range (np m)
  --> ⊢ |CF u 0 f m d j| * (ns z ^ j * (rexp (-bb u 0 m * ns z) * ‖z‖ ^ e)) ≤ |CF u 0 f m d j| * (C m j * wt z)
  grw [← h m k, ns_eq]; apply le_of_eq; /-> ⊢ |CF u 0 f m d j| * ((‖z‖ ^ 2) ^ j * (rexp (-bb u 0 m * ‖z‖ ^ 2) * ‖z‖ ^ e)) = |CF u 0 f m d j| * (‖z‖ ^ (2 * j + e) * rexp (-bb u 0 m * ‖z‖ ^ 2)) -/ ring
lemma GS_23 (p : 0 < sig u 7) (z) : GS u 0 23 0 (ns z) = 1 * ga (bb u 0 7) z := by
  unfold GS CF; simp [ch, mc, np, ga]; rw [LG]; /-> ⊢ (sig u 7 / π * if 0 = 0 then if 0 = 0 then π / sig u 7 else 0 else if 0 % 3 = 2 then if 0 = 0 then 0 else -4 * LG u 7 (0 - 1) (0 - 1) else (if 0 + 1 < np 7 then ↑(0 + 1) * LG u 7 (0 - 1) (0 + 1) else 0) - bb u 0 7 * LG u 7 (0 - 1) 0) = 1 -/ simp [p.ne']
lemma Tw.tay {Φ} (t : Tw Φ) {a b M : ℝ} (K d) (h : ∀ s ∈ Set.Icc a b, |Φ (d + K) s| ≤ M) : ∀ s ∈ Set.Icc a b,
    |Φ d s| ≤ ∑ i ∈ range K, |Φ (d + i) a| * ((s - a) ^ i / i.factorial) + M * ((s - a) ^ K / K.factorial) := by
  induction K generalizing d with
  --> h : ∀ s ∈ Set.Icc a b, |Φ (d + 0) s| ≤ M
  --> ⊢ ∀ s ∈ Set.Icc a b, |Φ d s| ≤ ∑ i ∈ range 0, … + M * ((s - a) ^ 0 / ↑(Nat.factorial 0))
  | zero => simpa using h
  | succ K ih =>
    --> ih : ∀ (d : ℕ), (∀ s ∈ Set.Icc a b, |Φ (d + K) s| ≤ M) → ∀ s ∈ Set.Icc a b, |Φ d s| ≤ ∑ i ∈ range K, |Φ (d + i) a| * ((s - a) ^ i / ↑i.factorial) + M * ((s - a) ^ K / ↑K.factorial)
    --> h : ∀ s ∈ Set.Icc a b, |Φ (d + (K + 1)) s| ≤ M
    --> ⊢ ∀ s ∈ Set.Icc a b, |Φ d s| ≤ ∑ i ∈ range (K + 1), … + M * ((s - a) ^ (K + 1) / ↑(K + 1).factorial)
    have e (i : ℕ) (s : ℝ) : HasDerivAt (fun s => (s - a) ^ (i + 1) / (i + 1).factorial) ((s - a) ^ i / i.factorial) s :=
      ((((hasDerivAt_id' s).sub_const a).fun_pow _).div_const _).congr_deriv (by simp [Nat.factorial_succ]; /-> i : ℕ;  s : ℝ  ⊢ (↑i + 1) * (s - a) ^ i / ((↑i + 1) * ↑i.factorial) = (s - a) ^ i / ↑i.factorial -/ field_simp)
    have z (i) : d + (i + 1) = d + 1 + i := by omega
    have td := t d; have ih := ih (d + 1); generalize d + 1 = d' at z td ih
    --> d' : ℕ;  z : ∀ (i : ℕ), d + (i + 1) = d' + i;  td : ∀ (s : ℝ), HasDerivAt (Φ d) (Φ d' s) s
    --> ih : (∀ s ∈ Set.Icc a b, |Φ (d' + K) s| ≤ M) → ∀ s ∈ Set.Icc a b, |Φ d' s| ≤ ∑ i ∈ range K, |Φ (d' + i) a| * ((s - a) ^ i / ↑i.factorial) + M * ((s - a) ^ K / ↑K.factorial)
    simp only [sum_range_succ', z, pow_zero] at h ⊢
    --> h : ∀ s ∈ Set.Icc a b, |Φ (d' + K) s| ≤ M
    --> ⊢ ∀ s ∈ Set.Icc a b, |Φ d s| ≤ ∑ x ∈ range K, |Φ (d' + x) a| * ((s - a) ^ (x + 1) / ↑(x + 1).factorial) + |Φ (d + 0) a| * (1 / ↑(Nat.factorial 0)) + …
    exact image_norm_le_of_norm_deriv_right_le_deriv_boundary (t.sm d).continuous.continuousOn (fun s _ => (td s).hasDerivWithinAt) (by simp)
      (fun s => ((HasDerivAt.fun_sum fun i _ => (e i s).const_mul _).add_const _).fun_add ((e K s).const_mul M)) fun s k => ih h s ⟨k.1, k.2.le⟩
lemma BD_ok (p : ∀ m < 62, 0 < sig u m) {J} (h : 0 ≤ SS u sd (64 * J)) (k : SS u sd (64 * J) ≤ s) (l : s ≤ SS u sd (64 * J + 64)) (x) :
    |GS u sd (x % 24) (xd sd x + 2) s| ≤ BD u sd J x := by
  refine ((GS_tw _ _ _).tay 30 _ (fun s k => GS_crude (h.trans k.1) k.1 k.2 p) s ⟨k, l⟩).trans ?_
  --> ⊢ ∑ i ∈ range 30, |GS u sd (x % 24) (xd sd x + 2 + i) (SS u sd (64 * J))| * ((s - SS u sd (64 * J)) ^ i / ↑i.factorial) + crude u sd (x % 24) (xd sd x + 2 + 30) (SS u sd (64 * J)) (SS u sd (64 * J + 64)) * ((s - SS u sd (64 * J)) ^ 30 / ↑(Nat.factorial 30)) ≤ BD u sd J x
  have := sub_nonneg.2 k; have := h.trans (k.trans l)
  --> this✝ : 0 ≤ s - SS u sd (64 * J);  this : 0 ≤ SS u sd (64 * J + 64)
  simp only [BD, GC]; gcongr; unfold crude; /-> ⊢ 0 ≤ ∑ m ∈ range (mc (x % 24)), (∑ p ∈ range (np m), |CF u sd (x % 24) m (xd sd x + 2 + 30) p| * SS u sd (64 * J + 64) ^ p) * rexp (-bb u sd m * SS u sd (64 * J)) -/ positivity
lemma pexp_anti {S : ℝ} (h : 0 < S) (k : S ≤ s) (l : n ≤ b * S) : s ^ n * exp (-b * s) ≤ S ^ n * exp (-b * S) := by
  obtain ⟨t, p, rfl⟩ : ∃ t ≥ 0, s = S * (t + 1) := ⟨s / S - 1, sub_nonneg.2 ((one_le_div h).2 k), by field_simp; /-> ⊢ s = s - S + S -/ ring⟩
  --> ⊢ (S * (t + 1)) ^ n * rexp (-b * (S * (t + 1))) ≤ S ^ n * rexp (-b * S)
  rw [mul_pow, mul_assoc]; gcongr _ * ?_
  --> ⊢ (t + 1) ^ n * rexp (-b * (S * (t + 1))) ≤ rexp (-b * S)
  grw [pow_le_pow_left₀ (by positivity) (add_one_le_exp t), ← exp_nat_mul, ← exp_add, l]; gcongr; /-> ⊢ b * S * t + -b * (S * (t + 1)) ≤ -b * S -/ linarith
def env (u sd : ℕ) (s : ℝ) : ℝ := if sd = 0 then 3 / 10 * (1 / √(s + 400)) ^ 3 else exp (-bb u sd 0 * s)
lemma env_pos (h : 0 ≤ s) : 0 < env u sd s := by unfold env; /-> ⊢ 0 < if sd = 0 then 3 / 10 * (1 / √(s + 400)) ^ 3 else rexp (-bb u sd 0 * s) -/ positivity
lemma env_le (h : 0 ≤ s) (p : 0 < sig u 0) : env u sd s ≤ 1 := by
  unfold env bb; split_ifs
  --> h✝ : sd = 0  ⊢ 3 / 10 * (1 / √(s + 400)) ^ 3 ≤ 1
  · grw [← one_le_sqrt.2 (by linarith : 1 ≤ s + 400)]; /-> ⊢ 3 / 10 * (1 / 1) ^ 3 ≤ 1 -/ norm_num
  --> h✝ : ¬sd = 0  ⊢ rexp (-sig u 0 * s) ≤ 1
  simp; /-> ⊢ 0 ≤ sig u 0 * s -/ positivity
lemma env_ge (h : 1000 ≤ s) : exp (-b0 u sd * s) ≤ s ^ 2 * env u sd s := by
  unfold env b0; split_ifs
  --> h✝ : sd = 0  ⊢ rexp (-0 * s) ≤ s ^ 2 * (3 / 10 * (1 / √(s + 400)) ^ 3)
  · have : √(s + 400) ≤ s / 10 := (sqrt_le_left (by positivity)).2 (by nlinarith)
    rw [pow_succ _ 2, div_pow, sq_sqrt (by positivity)]; grw [this]; simp; field_simp; /-> ⊢ s + 400 ≤ s * 3 -/ linarith
  --> h✝ : ¬sd = 0  ⊢ rexp (-bb u sd 0 * s) ≤ s ^ 2 * rexp (-bb u sd 0 * s)
  exact le_mul_of_one_le_left (by positivity) (by nlinarith)
lemma tail_ok {x e : ℕ} (h : 1000 ≤ SS u sd NF) (k : SS u sd NF ≤ s)
    (l : ∀ m < 62, sd ≠ 0 ∧ m = 0 ∨ (np m + 6 : ℕ) ≤ (bb u sd m - b0 u sd) * SS u sd NF)
    (a : x < 48 ∨ sd = 0 ∧ x < 50 ∧ e < 2) (b : e = 0 ∨ lead u sd x = 0) (c : e ≤ 8) :
    |√s ^ e * VF u sd x s - lead u sd x * env u sd s| ≤ TB u sd x * env u sd s := by
  have s1 := h.trans k; have s0 : 0 < s := by linarith
  --> s1 : 1000 ≤ s
  have r1 : 1 ≤ √s := one_le_sqrt.2 (by linarith)
  rw [show _ - _ = √s ^ e * (VF u sd x s - lead u sd x * env u sd s) by rcases b with b | b <;> simp [b], abs_mul, abs_of_pos (by positivity)]
  --> ⊢ √s ^ e * |VF u sd x s - lead u sd x * env u sd s| ≤ TB u sd x * env u sd s
  by_cases q : x < 48
  --> q : x < 48
  · have e1 : lead u sd x * env u sd s = ∑ m ∈ range (mc (x % 24)), if sd ≠ 0 ∧ m = 0 then gp (np m) (CF u sd (x % 24) m (xd sd x)) (bb u sd m) s else 0 := by
      by_cases z : sd = 0 <;> simp [lead, env, z, q, q.ne, show 0 < mc (x % 24) by linarith [(mc_le (x % 24)).1], gp, np]
    rw [e1]; simp only [VF, TB, q, if_true, GS, ← sum_sub_distrib]
    grw [abs_sum_le_sum_abs, mul_sum, sum_mul]; refine sum_le_sum fun m z => ?_
    --> m : ℕ;  z : m ∈ range (mc (x % 24))
    --> ⊢ √s ^ e * |(∑ p ∈ range (np m), CF u sd (x % 24) m (xd sd x) p * s ^ p) * rexp (-bb u sd m * s) - if sd ≠ 0 ∧ m = 0 then gp (np m) (CF u sd (x % 24) m (xd sd x)) (bb u sd m) s else 0| ≤ (if sd ≠ 0 ∧ m = 0 then 0 else ∑ p ∈ range (np m), |CF u sd (x % 24) m (xd sd x) p| * (SS u sd NF ^ (p + 6) * rexp (-(bb u sd m - b0 u sd) * SS u sd NF))) * env u sd s
    split_ifs with y; /-> y : sd ≠ 0 ∧ m = 0  ⊢ √s ^ e * |… - …| ≤ 0 * env u sd s -/ simp [gp]
    --> y : ¬(sd ≠ 0 ∧ m = 0)  ⊢ √s ^ e * |… - 0| ≤ (∑ p ∈ range (np m), …) * env u sd s
    have l := (l m ((mem_range.1 z).trans_le (mc_le _).2)).resolve_left y
    --> l : ↑(np m + 6) ≤ (bb u sd m - b0 u sd) * SS u sd NF
    grw [sub_zero, sum_mul, abs_sum_le_sum_abs, mul_sum, sum_mul]; refine sum_le_sum fun p z => ?_
    --> p : ℕ;  z : p ∈ range (np m)  ⊢ √s ^ e * |… * rexp (-bb u sd m * s)| ≤ … * env u sd s
    have := env_pos (u := u) (sd := sd) s0.le
    --> this : 0 < env u sd s
    grw [← pexp_anti (by linarith) k (le_trans (by gcongr; exact (mem_range.1 z).le) l), pow_le_pow_right₀ r1 c, pow_mul _ 2 4, sq_sqrt s0.le,
      abs_mul, abs_mul, abs_exp, abs_pow, abs_of_pos s0, show -bb u sd m * s = -(bb u sd m - b0 u sd) * s + -b0 u sd * s by ring, exp_add, env_ge s1]
    --> ⊢ s ^ 4 * (|CF u sd (x % 24) m (xd sd x) p| * s ^ p * (rexp (-(bb u sd m - b0 u sd) * s) * (s ^ 2 * env u sd s))) ≤ |CF u sd (x % 24) m (xd sd x) p| * (s ^ (p + 6) * rexp (-(bb u sd m - b0 u sd) * s)) * env u sd s
    apply le_of_eq; /-> ⊢ s ^ 4 * (|CF u sd (x % 24) m (xd sd x) p| * s ^ p * (rexp (-(bb u sd m - b0 u sd) * s) * (s ^ 2 * env u sd s))) = |CF u sd (x % 24) m (xd sd x) p| * (s ^ (p + 6) * rexp (-(bb u sd m - b0 u sd) * s)) * env u sd s -/ ring
  --> q : ¬x < 48
  obtain ⟨rfl, a, c⟩ := a.resolve_left q
  --> h : 1000 ≤ SS u 0 NF;  k : SS u 0 NF ≤ s
  --> l : ∀ m < 62, 0 ≠ 0 ∧ m = 0 ∨ ↑(np m + 6) ≤ (bb u 0 m - b0 u 0) * SS u 0 NF
  --> a✝ : x < 48 ∨ 0 = 0 ∧ x < 50 ∧ e < 2;  b : e = 0 ∨ lead u 0 x = 0;  a : x < 50;  c : e < 2
  --> ⊢ √s ^ e * |VF u 0 x s - lead u 0 x * env u 0 s| ≤ TB u 0 x * env u 0 s
  obtain rfl | rfl : x = 48 ∨ x = 49 := by omega
  --> ⊢ √s ^ e * |VF u 0 48 s - lead u 0 48 * env u 0 s| ≤ TB u 0 48 * env u 0 s
  · simp [VF, TB, lead, env]
  --> ⊢ √s ^ e * |VF u 0 49 s - lead u 0 49 * env u 0 s| ≤ TB u 0 49 * env u 0 s
  have : 0 < SS u 0 NF := by linarith
  grw [pow_le_pow_right₀ r1 (show e ≤ 1 by omega)]
  --> ⊢ √s ^ 1 * |VF u 0 49 s - lead u 0 49 * env u 0 s| ≤ TB u 0 49 * env u 0 s
  norm_num [VF, TB, lead, env, abs_of_nonneg (sqrt_nonneg _)]; grw [k]; field_simp
  --> ⊢ √s ^ 2 * 9 * 10 ≤ 20 * √(s + 400) ^ 2 * 2 * 3
  rw [sq_sqrt s0.le, sq_sqrt (by positivity)]; /-> ⊢ s * 9 * 10 ≤ 20 * (s + 400) * 2 * 3 -/ linarith
section
def Enc (τ v a b e : ℝ) : Prop := (0 ≤ τ ∧ 0 ≤ 1 - τ) ∧ |v - ((1 - τ) * a + τ * b)| ≤ e
variable {τ v a b e w c d f : ℝ}
lemma quart (h : 0 ≤ τ ∧ 0 ≤ 1 - τ) : |τ * (1 - τ)| ≤ 1 / 4 := by rw [abs_of_nonneg (mul_nonneg h.1 h.2)]; /-> ⊢ τ * (1 - τ) ≤ 1 / 4 -/ linarith [sq_nonneg (2 * τ - 1)]
lemma am (h : |a| ≤ c) (k : |b| ≤ d) : |a * b| ≤ c * d := norm_mul_le_of_le (a₁ := a) (a₂ := b) h k
lemma Enc.const (h : 0 ≤ τ ∧ 0 ≤ 1 - τ) (c) : Enc τ c c c 0 := ⟨h, by simp [sub_mul]⟩
lemma Enc.add (h : Enc τ v a b e) (k : Enc τ w c d f) : Enc τ (v + w) (a + c) (b + d) (e + f) :=
  ⟨h.1, by grw [← h.2, ← k.2, ← abs_add_le]; apply le_of_eq; congr 1; /-> ⊢ v + w - ((1 - τ) * (a + c) + τ * (b + d)) = v - ((1 - τ) * a + τ * b) + (w - ((1 - τ) * c + τ * d)) -/ ring⟩
lemma Enc.subc (h : Enc τ v a b e) (c) : Enc τ (v - c) (a - c) (b - c) e := by simpa [sub_eq_add_neg] using h.add (.const h.1 (-c))
lemma Enc.smul (h : Enc τ v a b e) (c) : Enc τ (c * v) (c * a) (c * b) (|c| * e) := ⟨h.1, by convert! am (le_refl |c|) h.2 using 2; /-> ⊢ c * v - ((1 - τ) * (c * a) + τ * (c * b)) = c * (v - ((1 - τ) * a + τ * b)) -/ ring⟩
lemma Enc.mul (h : Enc τ v a b e) (k : Enc τ w c d f) : Enc τ (v * w) (a * c) (b * d) (pe a b e c d f) := by
  obtain ⟨p, q⟩ := h.1
  --> p : 0 ≤ τ;  q : 0 ≤ 1 - τ
  have m (a b) : |(1 - τ) * a + τ * b| ≤ max |a| |b| := by
    grw [abs_add_le, am (abs_of_nonneg q).le (le_max_left |a| |b|), am (abs_of_nonneg p).le (le_max_right |a| |b|)]; /-> ⊢ (1 - τ) * max |a| |b| + τ * max |a| |b| ≤ max |a| |b| -/ linarith
  refine ⟨h.1, ?_⟩
  --> ⊢ |v * w - ((1 - τ) * (a * c) + τ * (b * d))| ≤ pe a b e c d f
  have h1 := abs_le.1 (am (le_refl |(b - a) * (d - c)|) (quart h.1)); have h2 := abs_le.1 (am h.2 (m c d))
  --> h1 : -(|(b - a) * (d - c)| * (1 / 4)) ≤ (b - a) * (d - c) * (τ * (1 - τ)) ∧ (b - a) * (d - c) * (τ * (1 - τ)) ≤ |(b - a) * (d - c)| * (1 / 4)
  --> h2 : -(e * max |c| |d|) ≤ (v - ((1 - τ) * a + τ * b)) * ((1 - τ) * c + τ * d) ∧ (v - ((1 - τ) * a + τ * b)) * ((1 - τ) * c + τ * d) ≤ e * max |c| |d|
  have h3 := abs_le.1 (am k.2 (m a b)); have h4 := abs_le.1 (am h.2 k.2)
  --> h3 : -(f * max |a| |b|) ≤ (w - ((1 - τ) * c + τ * d)) * ((1 - τ) * a + τ * b) ∧ (w - ((1 - τ) * c + τ * d)) * ((1 - τ) * a + τ * b) ≤ f * max |a| |b|
  --> h4 : -(e * f) ≤ (v - ((1 - τ) * a + τ * b)) * (w - ((1 - τ) * c + τ * d)) ∧ (v - ((1 - τ) * a + τ * b)) * (w - ((1 - τ) * c + τ * d)) ≤ e * f
  rw [pe, abs_le]; constructor; linarith only [h1.2, h2.1, h3.1, h4.1]; /-> ⊢ v * w - ((1 - τ) * (a * c) + τ * (b * d)) ≤ |(b - a) * (d - c)| / 4 + e * (max |c| |d| + f) + max |a| |b| * f -/ linarith only [h1.1, h2.2, h3.2, h4.2]
lemma Enc.pow (h : Enc τ v a b e) (n : ℕ) : Enc τ (v ^ n) (a ^ n) (b ^ n) (pwe n a b e) := by
  induction n with
  --> ⊢ Enc τ (v ^ 0) (a ^ 0) (b ^ 0) (pwe 0 a b e)
  | zero => rw [pwe]; /-> ⊢ Enc τ (v ^ 0) (a ^ 0) (b ^ 0) (if 0 = 0 then 0 else pe (a ^ (0 - 1)) (b ^ (0 - 1)) (pwe (0 - 1) a b e) a b e) -/ simpa using Enc.const h.1 1
  --> ih : Enc τ (v ^ n) (a ^ n) (b ^ n) (pwe n a b e)
  --> ⊢ Enc τ (v ^ (n + 1)) (a ^ (n + 1)) (b ^ (n + 1)) (pwe (n + 1) a b e)
  | succ n ih => rw [pwe]; /-> ⊢ Enc τ (v ^ (n + 1)) (a ^ (n + 1)) (b ^ (n + 1)) (if n + 1 = 0 then 0 else pe (a ^ (n + 1 - 1)) (b ^ (n + 1 - 1)) (pwe (n + 1 - 1) a b e) a b e) -/ simpa [pow_succ] using ih.mul h
lemma Enc.lin (h : Enc τ v a b 0) : v = (1 - τ) * a + τ * b := by simpa [sub_eq_zero] using h.2
lemma Enc.mem (h : Enc τ v a b 0) (l : a ≤ b) : a ≤ v ∧ v ≤ b := by rw [h.lin]; /-> ⊢ a ≤ (1 - τ) * a + τ * b ∧ (1 - τ) * a + τ * b ≤ b -/ constructor <;> nlinarith [h.1.1, h.1.2]
lemma Enc.sqrt (h : Enc τ v a b 0) (p : 0 ≤ a) (l : a < b) : Enc τ √v √a √b (rte √a √b) := by
  have e := h.lin; obtain ⟨t0, t1⟩ := h.1
  --> e : v = (1 - τ) * a + τ * b;  t0 : 0 ≤ τ;  t1 : 0 ≤ 1 - τ
  rw [← sq_sqrt p, ← sq_sqrt (p.trans l.le), ← sq_sqrt (p.trans (h.mem l.le).1)] at e
  --> e : √v ^ 2 = (1 - τ) * √a ^ 2 + τ * √b ^ 2
  have b0 := sqrt_pos.2 (p.trans_lt l); have a0 := sqrt_nonneg a; have v0 := sqrt_nonneg v
  --> b0 : 0 < √b;  a0 : 0 ≤ √a;  v0 : 0 ≤ √v
  refine ⟨h.1, ?_⟩; clear h p l; generalize √v = v at *; generalize √a = a at *; generalize √b = b at *
  --> v0 : 0 ≤ v;  a0 : 0 ≤ a;  b0 : 0 < b;  e : v ^ 2 = (1 - τ) * a ^ 2 + τ * b ^ 2
  --> ⊢ |v - ((1 - τ) * a + τ * b)| ≤ rte a b
  rw [abs_of_nonneg (sub_nonneg.2 (le_of_sq_le_sq (by linarith [show 0 ≤ τ * (1 - τ) * (b - a) ^ 2 by positivity]) v0)), sub_le_iff_le_add]
  --> ⊢ v ≤ rte a b + ((1 - τ) * a + τ * b)
  have q : 0 ≤ rte a b := by unfold rte; /-> ⊢ 0 ≤ (b - a) ^ 2 / b -/ positivity
  have r : rte a b * b = (b - a) ^ 2 := div_mul_cancel₀ _ b0.ne'
  refine le_of_sq_le_sq ?_ (by positivity)
  --> ⊢ v ^ 2 ≤ (rte a b + ((1 - τ) * a + τ * b)) ^ 2
  have : 0 ≤ rte a b ^ 2 + 2 * rte a b * (1 - τ) * a + (τ + τ ^ 2) * (b - a) ^ 2 := by positivity
  linear_combination e - 2 * τ * r + this
lemma Enc.inv (h : Enc τ v a b e) (p : 0 < a) (l : a ≤ b) (k : a ≤ v) : Enc τ (1 / v) (1 / a) (1 / b) (ive a b e) := by
  have m : a ≤ (1 - τ) * a + τ * b := by nlinarith [h.1.1]
  have i {x} (k : a ≤ x) : |1 / x| ≤ 1 / a := by rw [abs_of_pos (one_div_pos.2 (p.trans_le k))]; /-> ⊢ 1 / x ≤ 1 / a -/ gcongr
  refine ⟨h.1, ?_⟩
  --> ⊢ |1 / v - ((1 - τ) * (1 / a) + τ * (1 / b))| ≤ ive a b e
  convert! (abs_add_le _ _).trans (add_le_add (am h.2 (am (i k) (i m))) (am (am (quart h.1) (abs_sq (b - a)).le) (am (i m) (am (i l) (i le_rfl))))) using 1
  --> ⊢ … = |(v - ((1 - τ) * a + τ * b)) * (1 / v * (1 / ((1 - τ) * a + τ * b))) + τ * (1 - τ) * (b - a) ^ 2 * (1 / ((1 - τ) * a + τ * b) * (1 / b * (1 / a)))|
  · have := p.trans_le l; have := p.trans_le k; have := p.trans_le m
    --> this✝¹ : 0 < b;  this✝ : 0 < v;  this : 0 < (1 - τ) * a + τ * b
    rw [abs_sub_comm]; congr 1; generalize e : (1 - τ) * a + τ * b = y at *; field_simp; rw [← e]; /-> h : Enc τ v a b e✝;  y : ℝ;  e : (1 - τ) * a + τ * b = y;  m : a ≤ y;  this : 0 < y  ⊢ (((1 - τ) * b + τ * a) * v - a * b) * ((1 - τ) * a + τ * b) = a * b * (v - ((1 - τ) * a + τ * b)) + τ * (1 - τ) * v * (b - a) ^ 2 -/ ring
  --> ⊢ ive a b e = e * (1 / a * (1 / a)) + 1 / 4 * (b - a) ^ 2 * (1 / a * (1 / a * (1 / a)))
  rw [ive]; /-> ⊢ e / a ^ 2 + (b - a) ^ 2 / a ^ 3 / 4 = … -/ ring
lemma Enc.ipow (h : Enc τ v a b 0) (p : 0 < a) (l : a < b) (n) : Enc τ ((1 / √v) ^ n) ((1 / √a) ^ n) ((1 / √b) ^ n) (ipe n √a √b) :=
  ((h.sqrt p.le l).inv (sqrt_pos.2 p) (sqrt_le_sqrt l.le) (sqrt_le_sqrt (h.mem l.le).1)).pow n
lemma Enc.fn (h : Enc τ v a b 0) (l : a ≤ b) {f g : ℝ → ℝ} (d : ∀ s, HasDerivAt f (g s) s)
    (o : ∀ x y, a ≤ x → x ≤ y → y ≤ b → |g y - g x| ≤ e) : Enc τ (f v) (f a) (f b) ((b - a) * e / 4) := by
  have m {a b} (l : a ≤ b) : ∃ x, a ≤ x ∧ x ≤ b ∧ g x * (b - a) = f b - f a := by
    rcases l.eq_or_lt with rfl | l; /-> h : Enc τ v a✝ b 0;  l✝ : a✝ ≤ b;  o : ∀ (x y : ℝ), a✝ ≤ x → x ≤ y → y ≤ b → |g y - g x| ≤ e;  l : a ≤ a  ⊢ ∃ x, a ≤ x ∧ x ≤ a ∧ g x * (a - a) = f a - f a -/ exact ⟨a, by simp⟩
    --> l : a < b
    obtain ⟨x, k, e⟩ := exists_hasDerivAt_eq_slope f g l (HasDerivAt.continuousOn fun s _ => d s) fun s _ => d s
    --> o : ∀ (x y : ℝ), a✝ ≤ x → x ≤ y → y ≤ b✝ → |g y - g x| ≤ e✝;  x : ℝ;  k : x ∈ Set.Ioo a b
    --> e : g x = (f b - f a) / (b - a)
    exact ⟨x, k.1.le, k.2.le, (eq_div_iff (by linarith)).1 e⟩
  obtain ⟨x, x0, x1, ex⟩ := m (h.mem l).1; obtain ⟨y, y0, y1, ey⟩ := m (h.mem l).2
  --> x : ℝ;  x0 : a ≤ x;  x1 : x ≤ v;  ex : g x * (v - a) = f v - f a;  y : ℝ;  y0 : v ≤ y;  y1 : y ≤ b
  --> ey : g y * (b - v) = f b - f v
  refine ⟨h.1, ?_⟩; rw [abs_sub_comm]
  --> ⊢ |(1 - τ) * f a + τ * f b - f v| ≤ (b - a) * e / 4
  convert! am (quart h.1) (am (abs_of_nonneg (sub_nonneg.2 l)).le (o x y x0 (x1.trans y0) y1)) using 1
  --> ⊢ |(1 - τ) * f a + τ * f b - f v| = |τ * (1 - τ) * ((b - a) * (g y - g x))|
  · congr 1; /-> ⊢ (1 - τ) * f a + τ * f b - f v = τ * (1 - τ) * ((b - a) * (g y - g x)) -/ linear_combination (1 - τ) * ex - τ * ey - ((1 - τ) * g x + τ * g y) * h.lin
  --> ⊢ (b - a) * e / 4 = 1 / 4 * ((b - a) * e)
  ring
lemma Enc.term (h : Enc τ v a b e) (p : 0 < c) (q : 0 < d) (x y : ℝ) :
    (1 - τ) * (x * a * y) + τ * (x * b * y) - (x * (e * (c / d) / 2) * x + y * (e * (d / c) / 2) * y) ≤ v * x * y := by
  have : |x * y| ≤ (c / d * x ^ 2 + d / c * y ^ 2) / 2 := by
    rw [abs_le]; /-> ⊢ -((c / d * x ^ 2 + d / c * y ^ 2) / 2) ≤ x * y ∧ x * y ≤ (c / d * x ^ 2 + d / c * y ^ 2) / 2 -/ constructor <;> field_simp <;> linarith [sq_nonneg (c * x + d * y), sq_nonneg (c * x - d * y)]
  linarith [neg_le_of_abs_le (am h.2 this)]
end
end

/-! ## From the grid to all distances and wave numbers -/
noncomputable section
open MeasureTheory Filter Topology Finset Real
open scoped ComplexConjugate ContDiff ENNReal
open Complex (I)
open Numerics
variable {u sd j : ℕ} {s τ : ℝ}
def tv (u sd : ℕ) (s : ℝ) (t : ℕ) : ℝ := tc t * (√s ^ te t * VF u sd (tx t) s * VF u sd (ty t) s)
def form (u sd : ℕ) (s : ℝ) (w : ℕ → ℝ) : ℝ := ∑ n ∈ range (NT sd), tv u sd s (TT sd n) * w (ta (TT sd n)) * w (tb (TT sd n))
def spv (u : ℕ) (s : ℝ) : ℝ := 40 * (PP u 0 * (1 / √s - 1 / √(s + 400)) - ((GS u 0 22 1 s - GS u 0 22 1 0) * (1 / √s) ^ 3 + 4 * GS u 0 22 2 s * (1 / √s)))
lemma VN_eq (x) : VN u sd j x = VF u sd x (SS u sd j) := by unfold VN VT; /-> ⊢ (if 26 < x ∧ x < 42 ∨ 49 < x then VF u sd x (SS u sd j) else if 26 < x ∧ x < 42 then 0 else VF u sd x (SS u sd j)) = VF u sd x (SS u sd j) -/ split_ifs <;> first | rfl | omega
lemma V_eq (h : 0 < s) : 1 / √s - 1 / √(s + 400) = 400 * (1 / (√s * √(s + 400) * (√s + √(s + 400)))) := by
  field_simp; /-> ⊢ (√(s + 400) - √s) * (√s + √(s + 400)) = 400 -/ linarith [sq_sqrt h.le, sq_sqrt (show 0 ≤ s + 400 by positivity)]
lemma rh_eq : rh = rho := rfl
lemma KR_eq (r) : KR r = 8 * rho * (π / 2 - (arcsin (r / 4) + r / 4 * √(1 - (r / 4) ^ 2))) := by
  unfold KR; split_ifs; swap; /-> h✝ : ¬4 ≤ r  ⊢ 8 * rh * (π / 2 - arcsin (r / 4) - r / 4 * √(1 - (r / 4) ^ 2)) = … -/ rw [rh_eq, sub_sub]
  --> h✝ : 4 ≤ r  ⊢ 0 = 8 * rho * (π / 2 - (arcsin (r / 4) + r / 4 * √(1 - (r / 4) ^ 2)))
  rw [arcsin_of_one_le (by linarith), sqrt_eq_zero_of_nonpos (by nlinarith)]; /-> ⊢ 0 = 8 * rho * (π / 2 - (π / 2 + r / 4 * 0)) -/ simp
lemma KD_eq (r) : KD r = -(4 * rho * √(1 - (r / 4) ^ 2)) := by
  unfold KD; split_ifs; swap; /-> h✝ : ¬4 ≤ r  ⊢ -4 * rh * √(1 - (r / 4) ^ 2) = -(4 * rho * √(1 - (r / 4) ^ 2)) -/ simp [rh_eq]
  --> h✝ : 4 ≤ r  ⊢ 0 = -(4 * rho * √(1 - (r / 4) ^ 2))
  rw [sqrt_eq_zero_of_nonpos (by nlinarith)]; /-> ⊢ 0 = -(4 * rho * 0) -/ simp
lemma Enc.K {v a b e} (h : Enc τ v a b e) (p : 0 ≤ a) (l : a ≤ b) : Enc τ (KR v) (KR a) (KR b) (4 * rh * e + (b - a) * (KD b - KD a) / 4) := by
  have r := rho_pos
  --> r : 0 < rho
  have d (r) : HasDerivAt KR (KD r) r := by
    rw [funext KR_eq, KD_eq]; /-> ⊢ HasDerivAt (fun x => 8 * rho * (π / 2 - (arcsin (x / 4) + x / 4 * √(1 - (x / 4) ^ 2)))) (-(4 * rho * √(1 - (r / 4) ^ 2))) r -/ exact ((((hd_circ _).comp r ((hasDerivAt_id' r).div_const 4)).const_sub _).const_mul _).congr_deriv (by ring)
  have m {x y} (p : 0 ≤ x) (l : x ≤ y) : KD x ≤ KD y := by simp only [KD_eq]; /-> ⊢ -(4 * rho * √(1 - (x / 4) ^ 2)) ≤ -(4 * rho * √(1 - (y / 4) ^ 2)) -/ gcongr
  have k := Enc.fn (v := (1 - τ) * a + τ * b) (e := KD b - KD a) ⟨h.1, by simp⟩ l d fun x y a b c => by
    --> h : Enc τ v a✝ b✝ e;  p : 0 ≤ a✝;  l : a✝ ≤ b✝;  x y : ℝ;  a : a✝ ≤ x;  b : x ≤ y;  c : y ≤ b✝
    --> ⊢ |KD y - KD x| ≤ KD b✝ - KD a✝
    rw [abs_of_nonneg (sub_nonneg.2 (m (p.trans a) b))]; /-> ⊢ KD y - KD x ≤ KD b✝ - KD a✝ -/ linarith [m p a, m (by linarith) c]
  --> k : Enc τ (KR ((1 - τ) * a + τ * b)) (KR a) (KR b) ((b - a) * (KD b - KD a) / 4)
  refine ⟨h.1, (abs_sub_le ..).trans (add_le_add ?_ k.2)⟩
  --> ⊢ |KR v - KR ((1 - τ) * a + τ * b)| ≤ 4 * rh * e
  grw [rh_eq, ← h.2]
  --> ⊢ |KR v - KR ((1 - τ) * a + τ * b)| ≤ 4 * rho * |v - ((1 - τ) * a + τ * b)|
  refine convex_univ.norm_image_sub_le_of_norm_hasDerivWithin_le (fun x _ => (d x).hasDerivWithinAt) (fun x _ => ?_) trivial trivial
  --> x : ℝ;  x✝ : x ∈ Set.univ  ⊢ ‖KD x‖ ≤ 4 * rho
  grw [KD_eq, norm_neg, norm_of_nonneg (by positivity), sqrt_le_one.2 (by simp [sq_nonneg]), mul_one]
section
variable (F : Facts) (hu : u < 2) (hs : sd < 2)
include F hu hs
lemma assemble (hj : j < NF + 1) (t : 0 ≤ τ ∧ 0 ≤ 1 - τ) {c : ℝ}
    (h : ∀ n < NT sd, Enc τ (c * tv u sd s (TT sd n)) (UV u sd j 0 (TT sd n)) (UV u sd j 1 (TT sd n)) (UE u sd j (TT sd n))) (w : ℕ → ℝ) :
    0 ≤ c * form u sd s w + ((1 - τ) * ∑ a ∈ range (nv sd), w a * SD u sd j 0 a * w a + τ * ∑ a ∈ range (nv sd), w a * SD u sd j 1 a * w a) := by
  have p := F.2.2.2.2.2.1 u hu sd hs j hj; have q := F.2.2.2.2.1 u hu sd hs; have g := (F.2.2.1 u hu sd hs).2.2.1
  --> p : ∀ k < 2, psd (nv sd) fun a b => ENT u sd j k a b
  --> q : ∀ n < NT sd, ta (TT sd n) < nv sd ∧ tb (TT sd n) < nv sd ∧ (tx (TT sd n) < 48 ∨ sd = 0 ∧ tx (TT sd n) < 50 ∧ te (TT sd n) < 2) ∧ (te (TT sd n) = 0 ∨ lead u sd (tx (TT sd n)) = 0) ∧ (ty (TT sd n) < 48 ∨ sd = 0 ∨ 50 ≤ ty (TT sd n))
  --> g : ∀ a < nv sd, 0 < WG u sd a
  have k := sum_le_sum (s := range (NT sd)) fun n l => (h n (mem_range.1 l)).term (g _ (q n (mem_range.1 l)).1) (g _ (q n (mem_range.1 l)).2.1) (w (ta (TT sd n))) (w (tb (TT sd n)))
  rw [sum_sub_distrib, sum_add_distrib, ← mul_sum, ← mul_sum] at k; simp only [mul_assoc c, ← mul_sum] at k
  have e1 (k) : ∑ a ∈ range (nv sd), ∑ b ∈ range (nv sd), w a * ENT u sd j k a b * w b = ∑ n ∈ range (NT sd), w (ta (TT sd n)) * UV u sd j k (TT sd n) * w (tb (TT sd n)) +
      (∑ a ∈ range (nv sd), w a * SD u sd j k a * w a - ∑ a ∈ range (nv sd), w a * DG u sd j a * w a) := by
    have this (a b) : (if used sd a b = 0 then 0 else ∑ n ∈ range (NT sd), if tb (TT sd n) = b ∧ ta (TT sd n) = a then UV u sd j k (TT sd n) else 0) = _ :=
      ite_eq_right_iff.2 fun h => (sum_eq_zero fun n l => if_neg fun e => by simpa [e] using sum_eq_zero_iff.1 h n l).symm
    --> this : ∀ (a b : ℕ), (if used sd a b = 0 then 0 else ∑ n ∈ range (NT sd), if tb (TT sd n) = b ∧ ta (TT sd n) = a then UV u sd j k (TT sd n) else 0) = ∑ n ∈ range (NT sd), if tb (TT sd n) = b ∧ ta (TT sd n) = a then UV u sd j k (TT sd n) else 0
    simp only [ENT, this, mul_add, add_mul, sum_add_distrib, mul_sum, sum_mul]; congr 1
    --> ⊢ ∑ x ∈ range (nv sd), ∑ x_1 ∈ range (nv sd), ∑ i ∈ range (NT sd), (w x * if tb (TT sd i) = x_1 ∧ ta (TT sd i) = x then UV u sd j k (TT sd i) else 0) * w x_1 = …
    · rw [sum_comm_cycle]; refine sum_congr rfl fun n l => ?_; /-> n : ℕ;  l : n ∈ range (NT sd)  ⊢ ∑ x ∈ range (nv sd), ∑ y ∈ range (nv sd), (w x * if tb (TT sd n) = y ∧ ta (TT sd n) = x then UV u sd j k (TT sd n) else 0) * w y = … -/ simp [ite_and, (q n (mem_range.1 l)).1, (q n (mem_range.1 l)).2.1]
    --> ⊢ ∑ x ∈ range (nv sd), ∑ x_1 ∈ range (nv sd), (w x * if x = x_1 then SD u sd j k x - DG u sd j x else 0) * w x_1 = … - …
    rw [← sum_sub_distrib]; refine sum_congr rfl fun n l => ?_; simp [mem_range.1 l]; /-> n : ℕ;  l : n ∈ range (nv sd)  ⊢ w n * (SD u sd j k n - DG u sd j n) * w n = w n * SD u sd j k n * w n - w n * DG u sd j n * w n -/ ring
  have e2 : ∑ a ∈ range (nv sd), w a * DG u sd j a * w a = ∑ n ∈ range (NT sd), (fun t => w (ta t) * (UE u sd j t * (WG u sd (ta t) / WG u sd (tb t)) / 2) * w (ta t) +
      w (tb t) * (UE u sd j t * (WG u sd (tb t) / WG u sd (ta t)) / 2) * w (tb t)) (TT sd n) := by
    simp only [DG, mul_sum, sum_mul]; rw [sum_comm]; refine sum_congr rfl fun n l => ?_
    --> n : ℕ;  l : n ∈ range (NT sd)  ⊢ (long)
    simp [mul_add, add_mul, sum_add_distrib, (q n (mem_range.1 l)).1, (q n (mem_range.1 l)).2.1]
  have p0 := mul_nonneg t.2 (p 0 (by simp) w); have p1 := mul_nonneg t.1 (p 1 (by simp) w)
  --> p0 : 0 ≤ (1 - τ) * ∑ i ∈ range (nv sd), ∑ j_1 ∈ range (nv sd), w i * (fun a b => ENT u sd j 0 a b) i j_1 * w j_1
  --> p1 : 0 ≤ τ * ∑ i ∈ range (nv sd), ∑ j_1 ∈ range (nv sd), w i * (fun a b => ENT u sd j 1 a b) i j_1 * w j_1
  simp only [e1, e2] at p0 p1; rw [form]; linarith only [p0, p1, k]
lemma cover (p : 0 ≤ s) (l : s < SS u sd NF) : ∃ j < NF, ∃ τ, Enc τ s (SS u sd j) (SS u sd (j + 1)) 0 := by
  generalize NF = n at l
  --> n : ℕ;  l : s < SS u sd n  ⊢ ∃ j < n, ∃ τ, Enc τ s (SS u sd j) (SS u sd (j + 1)) 0
  induction n with
  --> l : s < SS u sd 0  ⊢ ∃ j < 0, ∃ τ, Enc τ s (SS u sd j) (SS u sd (j + 1)) 0
  | zero => linarith [(F.2.2.1 u hu sd hs).1]
  | succ n ih =>
    --> ih : s < SS u sd n → ∃ j < n, ∃ τ, Enc τ s (SS u sd j) (SS u sd (j + 1)) 0;  l : s < SS u sd (n + 1)
    --> ⊢ ∃ j < n + 1, ∃ τ, Enc τ s (SS u sd j) (SS u sd (j + 1)) 0
    rcases lt_or_ge s (SS u sd n) with h | h; /-> h : s < SS u sd n -/ exact (ih h).imp fun j h => ⟨by omega, h.2⟩
    --> h : SS u sd n ≤ s
    have d : 0 < SS u sd (n + 1) - SS u sd n := by linarith
    refine ⟨n, by simp, _, ⟨div_nonneg (sub_nonneg.2 h) d.le, sub_nonneg.2 ((div_le_one d).2 (by linarith))⟩, ?_⟩
    --> ⊢ |s - ((1 - (s - SS u sd n) / (SS u sd (n + 1) - SS u sd n)) * SS u sd n + (s - SS u sd n) / (SS u sd (n + 1) - SS u sd n) * SS u sd (n + 1))| ≤ 0
    rw [abs_nonpos_iff]; field_simp; /-> ⊢ s * (SS u sd (n + 1) - SS u sd n) - (SS u sd n * (SS u sd (n + 1) - SS u sd n - (s - SS u sd n)) + (s - SS u sd n) * SS u sd (n + 1)) = (SS u sd (n + 1) - SS u sd n) * 0 -/ ring
lemma VF_enc (hj : j < NF) (h : Enc τ s (SS u sd j) (SS u sd (j + 1)) 0) (x) : Enc τ (VF u sd x s) (VN u sd j x) (VN u sd (j + 1) x) (VE u sd j x) := by
  obtain ⟨a, b, c, d, -⟩ := F.2.2.2.1 u hu sd hs j hj
  --> a : 0 ≤ SS u sd (64 * (j / 64));  b : SS u sd (64 * (j / 64)) ≤ SS u sd j
  --> c : SS u sd j < SS u sd (j + 1);  d : SS u sd (j + 1) ≤ SS u sd (64 * (j / 64) + 64)
  have k := h.add (.const h.1 400); rw [add_zero] at k
  --> k : Enc τ (s + 400) (SS u sd j + 400) (SS u sd (j + 1) + 400) 0
  have k := k.ipow (by linarith) (by linarith)
  --> k : ∀ (n : ℕ), Enc τ ((1 / √(s + 400)) ^ n) ((1 / √(SS u sd j + 400)) ^ n) ((1 / √(SS u sd (j + 1) + 400)) ^ n) (ipe n √(SS u sd j + 400) √(SS u sd (j + 1) + 400))
  simp only [VN_eq, VF, VE]; split_ifs
  --> h✝ : x < 48
  --> ⊢ Enc τ (GS u sd (x % 24) (xd sd x) s) (GS u sd (x % 24) (xd sd x) (SS u sd j)) (GS u sd (x % 24) (xd sd x) (SS u sd (j + 1))) ((SS u sd (j + 1) - SS u sd j) * (BD u sd (j / 64) x * (SS u sd (j + 1) - SS u sd j)) / 4)
  · refine h.fn c.le (GS_tw _ _ _ _) fun y z p q r => ?_
    --> y z : ℝ;  p : SS u sd j ≤ y;  q : y ≤ z;  r : z ≤ SS u sd (j + 1)
    --> ⊢ |GS u sd (x % 24) (xd sd x + 1) z - GS u sd (x % 24) (xd sd x + 1) y| ≤ BD u sd (j / 64) x * (SS u sd (j + 1) - SS u sd j)
    have B (s) (k : s ∈ Set.Icc y z) := BD_ok (F.1 u hu) a (b.trans (p.trans k.1)) (k.2.trans (r.trans d)) x
    --> B : ∀ s ∈ Set.Icc y z, |GS u sd (x % 24) (xd sd x + 2) s| ≤ BD u sd (j / 64) x
    refine (norm_image_sub_le_of_norm_deriv_le_segment' (fun s _ => (GS_tw _ _ _ _ s).hasDerivWithinAt) (fun s h => B s ⟨h.1, h.2.le⟩) z ⟨q, le_rfl⟩).trans ?_
    --> ⊢ BD u sd (j / 64) x * (z - y) ≤ BD u sd (j / 64) x * (SS u sd (j + 1) - SS u sd j)
    have := (abs_nonneg _).trans (B z ⟨q, le_rfl⟩); /-> this : 0 ≤ BD u sd (j / 64) x -/ gcongr
  --> h✝¹ : ¬x < 48;  h✝ : x = 48
  --> ⊢ Enc τ (3 / 10 * (1 / √(s + 400)) ^ 3) (3 / 10 * (1 / √(SS u sd j + 400)) ^ 3) (3 / 10 * (1 / √(SS u sd (j + 1) + 400)) ^ 3) (|3 / 10| * AE u sd j 0)
  exacts [(k 3).smul _, (k 5).smul _, .const h.1 _]
lemma bulk (hj : j < NF) (h : Enc τ s (SS u sd j) (SS u sd (j + 1)) 0) (t) : Enc τ (1 * tv u sd s t) (UV u sd j 0 t) (UV u sd j 1 t) (UE u sd j t) := by
  obtain ⟨a, b, c, -⟩ := F.2.2.2.1 u hu sd hs j hj
  --> a : 0 ≤ SS u sd (64 * (j / 64));  b : SS u sd (64 * (j / 64)) ≤ SS u sd j
  --> c : SS u sd j < SS u sd (j + 1)
  simp only [UV, UE, hj, if_true, one_mul]
  --> ⊢ Enc τ (tv u sd s t) (TV u sd (j + 0) t) (TV u sd (j + 1) t) (TE u sd j t)
  exact ((((h.sqrt (a.trans b) c).pow _).mul (VF_enc F hu hs hj h _)).mul (VF_enc F hu hs hj h _)).smul _
lemma tail (h : SS u sd NF ≤ s) (n) (k : n < NT sd) :
    Enc 0 ((env u sd s)⁻¹ * tv u sd s (TT sd n)) (UV u sd NF 0 (TT sd n)) (UV u sd NF 1 (TT sd n)) (UE u sd NF (TT sd n)) := by
  obtain ⟨-, -, a, b, c⟩ := F.2.2.2.2.1 u hu sd hs n k
  --> a : tx (TT sd n) < 48 ∨ sd = 0 ∧ tx (TT sd n) < 50 ∧ te (TT sd n) < 2
  --> b : te (TT sd n) = 0 ∨ lead u sd (tx (TT sd n)) = 0
  --> c : ty (TT sd n) < 48 ∨ sd = 0 ∨ 50 ≤ ty (TT sd n)
  obtain ⟨-, p, -, q⟩ := F.2.2.1 u hu sd hs
  --> p : 1000 ≤ SS u sd NF
  --> q : ∀ m < 62, sd ≠ 0 ∧ m = 0 ∨ ↑(np m + 6) ≤ (bb u sd m - b0 u sd) * SS u sd NF
  generalize TT sd n = t at *
  --> t : ℕ;  a : tx t < 48 ∨ sd = 0 ∧ tx t < 50 ∧ te t < 2;  b : te t = 0 ∨ lead u sd (tx t) = 0
  --> c : ty t < 48 ∨ sd = 0 ∨ 50 ≤ ty t
  --> ⊢ Enc 0 ((env u sd s)⁻¹ * tv u sd s t) (UV u sd NF 0 t) (UV u sd NF 1 t) (UE u sd NF t)
  have s0 : 0 ≤ s := by linarith
  have e := env_pos (u := u) (sd := sd) s0
  --> e : 0 < env u sd s
  simp only [UV, UE, lt_irrefl, if_false, tv, mul_left_comm _ (tc t), ← mul_assoc (_⁻¹) (_ * _)]
  --> ⊢ Enc 0 (tc t * ((env u sd s)⁻¹ * (√s ^ te t * VF u sd (tx t) s) * VF u sd (ty t) s)) (tc t * (lead u sd (tx t) * par u (ty t))) (tc t * (lead u sd (tx t) * par u (ty t))) (|tc t| * pe (lead u sd (tx t)) (lead u sd (tx t)) (TB u sd (tx t)) (par u (ty t)) (par u (ty t)) (|lead u sd (ty t)| + TB u sd (ty t)))
  refine .smul (.mul ⟨by simp, ?_⟩ ⟨by simp, ?_⟩) _ <;> simp only [sub_zero, one_mul, zero_mul, add_zero]
  --> ⊢ |(env u sd s)⁻¹ * (√s ^ te t * VF u sd (tx t) s) - lead u sd (tx t)| ≤ TB u sd (tx t)
  · convert! am (abs_of_pos (inv_pos.2 e)).le (tail_ok p h q a b (by unfold te; omega)) using 1
    --> ⊢ … = |(env u sd s)⁻¹ * (√s ^ te t * VF u sd (tx t) s - lead u sd (tx t) * env u sd s)|
    congr 1; field_simp; /-> ⊢ TB u sd (tx t) = (env u sd s)⁻¹ * (TB u sd (tx t) * env u sd s) -/ field_simp
  --> ⊢ |VF u sd (ty t) s - par u (ty t)| ≤ |lead u sd (ty t)| + TB u sd (ty t)
  rcases lt_or_ge (ty t) 50 with l | l
  --> l : ty t < 50
  · have := tail_ok (x := ty t) (e := 0) p h q (by omega) (by simp) (by simp)
    --> this : |√s ^ 0 * VF u sd (ty t) s - lead u sd (ty t) * env u sd s| ≤ TB u sd (ty t) * env u sd s
    rw [pow_zero, one_mul] at this
    --> this : |VF u sd (ty t) s - lead u sd (ty t) * env u sd s| ≤ TB u sd (ty t) * env u sd s
    have z := nonneg_of_mul_nonneg_left ((abs_nonneg _).trans this) e
    --> z : 0 ≤ TB u sd (ty t)
    grw [par, if_pos l, abs_sub_le _ (lead u sd (ty t) * env u sd s), this, sub_zero, abs_mul, abs_of_pos e, env_le s0 (F.1 u hu 0 (by simp))]; /-> ⊢ TB u sd (ty t) * 1 + |lead u sd (ty t)| * 1 ≤ |lead u sd (ty t)| + TB u sd (ty t) -/ linarith
  --> l : 50 ≤ ty t
  simp [VF, TB, show ¬ty t < 48 by omega, show ty t ≠ 48 by omega, show ty t ≠ 49 by omega]
omit hs
lemma four_ok (p : 0 ≤ s) (w) : 0 ≤ form u 1 s w := by
  rcases lt_or_ge s (SS u 1 NF) with l | l
  --> l : s < SS u 1 NF
  · obtain ⟨j, hj, τ, h⟩ := cover F hu one_lt_two p l
    --> j : ℕ;  hj : j < NF;  τ : ℝ;  h : Enc τ s (SS u 1 j) (SS u 1 (j + 1)) 0
    simpa [SD] using assemble F hu one_lt_two (by omega) h.1 (fun n _ => bulk F hu one_lt_two hj h _) w
  --> l : SS u 1 NF ≤ s
  simpa [SD, env_pos p] using assemble F hu one_lt_two (by omega) (by simp) (tail F hu one_lt_two l) w
lemma SL_ok (hj : j < NF) (h : Enc τ s (SS u 0 j) (SS u 0 (j + 1)) 0) (p : 0 < s) : (1 - τ) * SL u j 0 + τ * SL u j 1 ≤ spv u s := by
  obtain ⟨m, -, z, -⟩ := F.2.1 u hu
  --> m : 0 < PP u 0;  z : 0 ≤ S0 u
  obtain ⟨-, -, c, -, a⟩ := F.2.2.2.1 u hu 0 two_pos j hj
  --> c : SS u 0 j < SS u 0 (j + 1);  a : j = 0 ∨ 0 < SS u 0 j
  obtain ⟨l0, l1⟩ := h.mem c.le
  --> l0 : SS u 0 j ≤ s;  l1 : s ≤ SS u 0 (j + 1)
  simp only [SL, hj, if_true, spv]; split_ifs with q
  --> q : j = 0
  --> ⊢ (1 - τ) * (40 * S0 u / √(SS u 0 1) - 2 * PP u 0) + τ * (40 * S0 u / √(SS u 0 1) - 2 * PP u 0) ≤ 40 * (PP u 0 * (1 / √s - 1 / √(s + 400)) - ((GS u 0 22 1 s - GS u 0 22 1 0) * (1 / √s) ^ 3 + 4 * GS u 0 22 2 s * (1 / √s)))
  · subst q
    --> hj : 0 < NF;  h : Enc τ s (SS u 0 0) (SS u 0 (0 + 1)) 0;  c : SS u 0 0 < SS u 0 (0 + 1)
    --> a : 0 = 0 ∨ 0 < SS u 0 0;  l0 : SS u 0 0 ≤ s;  l1 : s ≤ SS u 0 (0 + 1)
    have B (x) (k : x ∈ Set.Icc 0 s) := GS_crude (sd := 0) (f := 22) (d := 2) (b := SS u 0 1) k.1 k.1 (k.2.trans l1) (F.1 u hu)
    --> B : ∀ x ∈ Set.Icc 0 s, |GS u 0 22 2 x| ≤ crude u 0 22 2 0 (SS u 0 1)
    have b := le_of_abs_le (norm_image_sub_le_of_norm_deriv_le_segment' (fun s _ => (GS_tw _ _ _ 1 s).hasDerivWithinAt) (fun s h => B s ⟨h.1, h.2.le⟩) s ⟨p.le, le_rfl⟩)
    --> b : GS u 0 22 1 s - GS u 0 22 1 0 ≤ crude u 0 22 2 0 (SS u 0 1) * (s - 0)
    rw [← add_mul, sub_add_cancel, one_mul]
    --> ⊢ 40 * S0 u / √(SS u 0 1) - 2 * PP u 0 ≤ …
    grw [b, le_of_abs_le (B s ⟨p.le, le_rfl⟩), ← show s ≤ SS u 0 1 from l1, ← le_sqrt_of_sq_le (x := 20) (y := s + 400) (by linarith), S0, sub_zero]
    --> ⊢ 40 * (PP u 0 - 5 * crude u 0 22 2 0 (SS u 0 1)) / √s - 2 * PP u 0 ≤ 40 * (PP u 0 * (1 / √s - 1 / 20) - (crude u 0 22 2 0 (SS u 0 1) * s * (1 / √s) ^ 3 + 4 * crude u 0 22 2 0 (SS u 0 1) * (1 / √s)))
    have e := sq_sqrt p.le; have := sqrt_pos.2 p; generalize √s = r at *
    --> r : ℝ;  e : r ^ 2 = s;  this : 0 < r
    --> ⊢ … / r - 2 * PP u 0 ≤ 40 * (PP u 0 * (1 / r - 1 / 20) - (crude u 0 22 2 0 (SS u 0 1) * s * (1 / r) ^ 3 + 4 * crude u 0 22 2 0 (SS u 0 1) * (1 / r)))
    rw [← e]; apply le_of_eq; field_simp; /-> ⊢ (… - PP u 0 * r * 2) * 20 = 40 * (PP u 0 * (20 - r) - crude u 0 22 2 0 (SS u 0 1) * 20 * (1 + 4)) -/ ring
  --> q : ¬j = 0
  --> ⊢ (1 - τ) * SM u j 0 + τ * SM u j 1 ≤ 40 * (PP u 0 * (1 / √s - 1 / √(s + 400)) - ((GS u 0 22 1 s - GS u 0 22 1 0) * (1 / √s) ^ 3 + 4 * GS u 0 22 2 s * (1 / √s)))
  have a := a.resolve_left q
  --> a : 0 < SS u 0 j
  have k := h.add (.const h.1 400); rw [add_zero] at k
  --> k : Enc τ (s + 400) (SS u 0 j + 400) (SS u 0 (j + 1) + 400) 0
  have k := k.sqrt (by linarith) (by linarith); have r := h.sqrt a.le c
  --> k : Enc τ (√(s + 400)) (√(SS u 0 j + 400)) (√(SS u 0 (j + 1) + 400)) (rte √(SS u 0 j + 400) √(SS u 0 (j + 1) + 400))
  --> r : Enc τ (√s) (√(SS u 0 j)) (√(SS u 0 (j + 1))) (rte √(SS u 0 j) √(SS u 0 (j + 1)))
  have e1 := neg_le_of_abs_le (((r.mul k).mul (r.add k)).inv (by positivity) (by gcongr) (by gcongr)).2
  have e2 := le_of_abs_le (((VF_enc F hu two_pos hj h 22).subc (GS u 0 22 1 0)).mul (h.ipow a c 3)).2
  --> e2 : (VF u 0 22 s - GS u 0 22 1 0) * (1 / √s) ^ 3 - ((1 - τ) * ((VN u 0 j 22 - GS u 0 22 1 0) * (1 / √(SS u 0 j)) ^ 3) + τ * ((VN u 0 (j + 1) 22 - GS u 0 22 1 0) * (1 / √(SS u 0 (j + 1))) ^ 3)) ≤ pe (VN u 0 j 22 - GS u 0 22 1 0) (VN u 0 (j + 1) 22 - GS u 0 22 1 0) (VE u 0 j 22) ((1 / √(SS u 0 j)) ^ 3) ((1 / √(SS u 0 (j + 1))) ^ 3) (ipe 3 √(SS u 0 j) √(SS u 0 (j + 1)))
  have e3 := le_of_abs_le ((VF_enc F hu two_pos hj h 46).mul (h.ipow a c 1)).2
  --> e3 : VF u 0 46 s * (1 / √s) ^ 1 - ((1 - τ) * (VN u 0 j 46 * (1 / √(SS u 0 j)) ^ 1) + τ * (VN u 0 (j + 1) 46 * (1 / √(SS u 0 (j + 1))) ^ 1)) ≤ pe (VN u 0 j 46) (VN u 0 (j + 1) 46) (VE u 0 j 46) ((1 / √(SS u 0 j)) ^ 1) ((1 / √(SS u 0 (j + 1))) ^ 1) (ipe 1 √(SS u 0 j) √(SS u 0 (j + 1)))
  rw [show VF u 0 22 s = GS u 0 22 1 s by simp [VF, xd, od]] at e2; rw [show VF u 0 46 s = GS u 0 22 2 s by simp [VF, xd, od]] at e3
  --> e2 : (GS u 0 22 1 s - GS u 0 22 1 0) * (1 / √s) ^ 3 - … ≤ …
  --> e3 : GS u 0 22 2 s * (1 / √s) ^ 1 - … ≤ …
  simp only [SM, add_zero, V_eq p, show VN u 0 0 22 = GS u 0 22 1 0 by simp [VN_eq, VF, xd, od, (F.2.2.1 u hu 0 two_pos).1]]
  linarith only [e2, e3, mul_le_mul_of_nonneg_left e1 m.le]
lemma S9_ok (h : SS u 0 NF ≤ s) : 400 / 3 * S9 u * env u 0 s ≤ spv u s := by
  obtain ⟨m, -⟩ := F.2.1 u hu
  --> m : 0 < PP u 0
  obtain ⟨-, p, -, q⟩ := F.2.2.1 u hu 0 two_pos
  --> p : 1000 ≤ SS u 0 NF;  q : ∀ m < 62, 0 ≠ 0 ∧ m = 0 ∨ ↑(np m + 6) ≤ (bb u 0 m - b0 u 0) * SS u 0 NF
  have s0 : 0 < s := by linarith
  have B (x e) (l : x < 48) (k : e ≤ 8) : √s ^ e * VF u 0 x s ≤ TB u 0 x := by
    have z : lead u 0 x = 0 := by simp [lead, l.ne]
    have := tail_ok p h q (.inl l) (.inr z) k
    --> this : |√s ^ e * VF u 0 x s - lead u 0 x * env u 0 s| ≤ TB u 0 x * env u 0 s
    have y := nonneg_of_mul_nonneg_left ((abs_nonneg _).trans this) (env_pos s0.le)
    --> y : 0 ≤ TB u 0 x
    rw [z, zero_mul] at this; grw [env_le s0.le (F.1 u hu 0 (by simp))] at this; /-> this : |√s ^ e * VF u 0 x s - 0| ≤ TB u 0 x * 1 -/ simpa using le_of_abs_le this
  have b1 : GS u 0 22 1 s ≤ TB u 0 22 := by simpa [VF, xd, od] using B 22 0
  have b2 : √s ^ 2 * GS u 0 22 2 s ≤ TB u 0 46 := by simpa [VF, xd, od] using B 46 2
  have t (x) : 0 ≤ TB u 0 x := by simp only [TB]; /-> ⊢ 0 ≤ if x < 48 then ∑ m ∈ range (mc (x % 24)), if 0 ≠ 0 ∧ m = 0 then 0 else ∑ p ∈ range (np m), |CF u 0 (x % 24) m (xd 0 x) p| * (SS u 0 NF ^ (p + 6) * rexp (-(bb u 0 m - b0 u 0) * SS u 0 NF)) else if x = 49 then 2 / √(SS u 0 NF) else 0 -/ positivity
  have := t 22; have := t 46
  --> this✝ : 0 ≤ TB u 0 22;  this : 0 ≤ TB u 0 46
  have e1 : 200 * (1 / √(s + 400)) ^ 3 ≤ 1 / √s - 1 / √(s + 400) := by
    rw [V_eq s0]; trans 400 * (1 / (√(s + 400) * √(s + 400) * (√(s + 400) + √(s + 400))))
    --> ⊢ 200 * (1 / √(s + 400)) ^ 3 ≤ 400 * (1 / (√(s + 400) * √(s + 400) * (√(s + 400) + √(s + 400))))
    apply le_of_eq; ring; /-> ⊢ 400 * (1 / (√(s + 400) * √(s + 400) * (√(s + 400) + √(s + 400)))) ≤ 400 * (1 / (√s * √(s + 400) * (√s + √(s + 400)))) -/ gcongr <;> simp
  have e2 : 1 / √s ≤ 2 * (1 / √(s + 400)) := by
    field_simp; rw [sqrt_le_left (by positivity)]; /-> ⊢ s + 400 ≤ (√s * 2) ^ 2 -/ linarith [sq_sqrt s0.le]
  have e3 : (GS u 0 22 1 s - GS u 0 22 1 0) * (1 / √s) ^ 3 + 4 * GS u 0 22 2 s * (1 / √s) ≤ (TB u 0 22 + |GS u 0 22 1 0| + 4 * TB u 0 46) * (2 * (1 / √(s + 400))) ^ 3 := by
    grw [← e2, ← b1, ← b2, ← neg_le_abs]; apply le_of_eq; field_simp; /-> ⊢ GS u 0 22 1 s - GS u 0 22 1 0 + √s ^ 2 * 4 * GS u 0 22 2 s = GS u 0 22 1 s + -GS u 0 22 1 0 + √s ^ 2 * 4 * GS u 0 22 2 s -/ ring
  grw [spv, e3, ← e1, S9, env, if_pos rfl]; /-> ⊢ 400 / 3 * (200 * PP u 0 - 8 * (|GS u 0 22 1 0| + TB u 0 22 + 4 * TB u 0 46)) * (3 / 10 * (1 / √(s + 400)) ^ 3) ≤ 40 * (PP u 0 * (200 * (1 / √(s + 400)) ^ 3) - (TB u 0 22 + |GS u 0 22 1 0| + 4 * TB u 0 46) * (2 * (1 / √(s + 400))) ^ 3) -/ linarith only
lemma real_ok (p : 0 ≤ s) : ∃ A K, (0 < s → A ≤ spv u s) ∧ sgn u * KR √s ≤ K ∧ ∀ w, 0 ≤ form u 0 s w + (2 * A - 4 * K) * w 0 ^ 2 + A * w 13 ^ 2 := by
  have e (w : ℕ → ℝ) (j k) : ∑ a ∈ range (nv 0), w a * SD u 0 j k a * w a = w 0 * (2 * SL u j k - 4 * if j < NF then KL u j k else 0) * w 0 + w 13 * SL u j k * w 13 := by
    simp [nv, sum_range_succ, SD]
  rcases lt_or_ge s (SS u 0 NF) with l | l
  --> l : s < SS u 0 NF
  · obtain ⟨j, hj, τ, h⟩ := cover F hu two_pos p l
    --> j : ℕ;  hj : j < NF;  τ : ℝ;  h : Enc τ s (SS u 0 j) (SS u 0 (j + 1)) 0
    obtain ⟨a, b, c, -⟩ := F.2.2.2.1 u hu 0 two_pos j hj
    --> a : 0 ≤ SS u 0 (64 * (j / 64));  b : SS u 0 (64 * (j / 64)) ≤ SS u 0 j;  c : SS u 0 j < SS u 0 (j + 1)
    refine ⟨_, (1 - τ) * KL u j 0 + τ * KL u j 1, SL_ok F hu hj h, ?_, fun w => ?_⟩
    --> ⊢ sgn u * KR √s ≤ (1 - τ) * KL u j 0 + τ * KL u j 1
    · have := abs_le.1 ((h.sqrt (a.trans b) c).K (sqrt_nonneg _) (sqrt_le_sqrt c.le)).2
      --> this : -(4 * rh * rte √(SS u 0 j) √(SS u 0 (j + 1)) + (√(SS u 0 (j + 1)) - √(SS u 0 j)) * (KD √(SS u 0 (j + 1)) - KD √(SS u 0 j)) / 4) ≤ KR √s - ((1 - τ) * KR √(SS u 0 j) + τ * KR √(SS u 0 (j + 1))) ∧ KR √s - ((1 - τ) * KR √(SS u 0 j) + τ * KR √(SS u 0 (j + 1))) ≤ 4 * rh * rte √(SS u 0 j) √(SS u 0 (j + 1)) + (√(SS u 0 (j + 1)) - √(SS u 0 j)) * (KD √(SS u 0 (j + 1)) - KD √(SS u 0 j)) / 4
      simp only [KL, sgn, add_zero]; split_ifs <;> first | linarith only [this.1, this.2] | simp [KR, le_trans ‹4 ≤ √(SS u 0 j)› (sqrt_le_sqrt (h.mem c.le).1)]
    --> w : ℕ → ℝ
    --> ⊢ 0 ≤ form u 0 s w + (2 * ((1 - τ) * SL u j 0 + τ * SL u j 1) - 4 * ((1 - τ) * KL u j 0 + τ * KL u j 1)) * w 0 ^ 2 + ((1 - τ) * SL u j 0 + τ * SL u j 1) * w 13 ^ 2
    have := assemble F hu two_pos (by omega) h.1 (fun n _ => bulk F hu two_pos hj h _) w
    --> this : 0 ≤ 1 * form u 0 s w + ((1 - τ) * ∑ a ∈ range (nv 0), w a * SD u 0 j 0 a * w a + τ * ∑ a ∈ range (nv 0), w a * SD u 0 j 1 a * w a)
    simp only [e, hj, if_true] at this; /-> this : 0 ≤ 1 * form u 0 s w + ((1 - τ) * (w 0 * (2 * SL u j 0 - 4 * KL u j 0) * w 0 + w 13 * SL u j 0 * w 13) + τ * (w 0 * (2 * SL u j 1 - 4 * KL u j 1) * w 0 + w 13 * SL u j 1 * w 13)) -/ linarith only [this]
  --> l : SS u 0 NF ≤ s
  refine ⟨_, 0, fun _ => S9_ok F hu l, ?_, fun w => ?_⟩
  --> ⊢ sgn u * KR √s ≤ 0
  · rw [KR, if_pos (le_sqrt_of_sq_le (by linarith [(F.2.2.1 u hu 0 two_pos).2.1])), mul_zero]
  --> w : ℕ → ℝ
  --> ⊢ 0 ≤ form u 0 s w + (2 * (400 / 3 * S9 u * env u 0 s) - 4 * 0) * w 0 ^ 2 + 400 / 3 * S9 u * env u 0 s * w 13 ^ 2
  have q := env_pos (u := u) (sd := 0) p
  --> q : 0 < env u 0 s
  have := mul_nonneg q.le (assemble F hu two_pos (by omega) (by simp) (tail F hu two_pos l) w)
  --> this : 0 ≤ env u 0 s * ((env u 0 s)⁻¹ * form u 0 s w + ((1 - 0) * ∑ a ∈ range (nv 0), w a * SD u 0 NF 0 a * w a + 0 * ∑ a ∈ range (nv 0), w a * SD u 0 NF 1 a * w a))
  rw [mul_add, mul_inv_cancel_left₀ q.ne'] at this
  --> this : 0 ≤ form u 0 s w + env u 0 s * …
  simp only [e, SL, lt_irrefl, if_false] at this; /-> this : 0 ≤ form u 0 s w + env u 0 s * ((1 - 0) * (w 0 * (2 * (400 / 3 * S9 u) - 4 * 0) * w 0 + w 13 * (400 / 3 * S9 u) * w 13) + 0 * (w 0 * (2 * (400 / 3 * S9 u) - 4 * 0) * w 0 + w 13 * (400 / 3 * S9 u) * w 13)) -/ linarith only [this]
end
end

/-! ## The numerical data are certificates -/
noncomputable section
open MeasureTheory Filter Topology Finset Real
open scoped ComplexConjugate ContDiff ENNReal
open Complex (I)
open Numerics
variable {u : ℕ} {r : ℝ} {e : ℂ}
def dat (u : ℕ) : Dat := ⟨fun f => GS u 1 f 0, GS u 0, fun i => if i = 9 then bb u 0 7 else if i = 10 then 1 else PP u i, sgn u⟩
def Mk.rot (m : Mk) (e : ℂ) : Mk := ⟨m.t, m.q * e, m.τ * e ^ 2⟩
section
variable (D : Dat) (h : ns e = 1) (z : ℂ) (m m' : Mk)
include h
lemma unit_facts : e ≠ 0 ∧ conj e = e⁻¹ ∧ ∀ z, ns (z * e) = ns z :=
  ⟨by rintro rfl; simp at h, eq_inv_of_mul_eq_one_right (by rw [← ns_c, h]; rfl), fun z => by rw [ns_eq] at h; /-> h : ‖e‖ ^ 2 = 1  ⊢ ns (z * e) = ns z -/ simp [ns_eq, mul_pow, h]⟩
lemma va_rot (α) : D.va (z * e) 1 0 (m.rot e) α = D.va z 1 0 m α * e ^ spin α / e ∧ D.va (z * e) 0 1 (m.rot e) α = D.va z 0 1 m α * e ^ spin α * e := by
  obtain ⟨a, b, c⟩ := unit_facts h
  --> a : e ≠ 0;  b : (starRingEnd ℂ) e = e⁻¹;  c : ∀ (z : ℂ), ns (z * e) = ns z
  have : vv 20 (z * e) = vv 20 z := by simp only [vv, c]
  fin_cases α; /-> ⊢ D.va (z * e) 1 0 (m.rot e) ((fun i => i) ⟨0, ⋯⟩) = D.va z 1 0 m ((fun i => i) ⟨0, ⋯⟩) * e ^ spin ((fun i => i) ⟨0, ⋯⟩) / e ∧ D.va (z * e) 0 1 (m.rot e) ((fun i => i) ⟨0, ⋯⟩) = D.va z 0 1 m ((fun i => i) ⟨0, ⋯⟩) * e ^ spin ((fun i => i) ⟨0, ⋯⟩) * e -/ simp [Dat.va, Mk.va]
  --> ⊢ D.va (z * e) 1 0 (m.rot e) ((fun i => i) ⟨1, ⋯⟩) = D.va z 1 0 m ((fun i => i) ⟨1, ⋯⟩) * e ^ spin ((fun i => i) ⟨1, ⋯⟩) / e ∧ D.va (z * e) 0 1 (m.rot e) ((fun i => i) ⟨1, ⋯⟩) = D.va z 0 1 m ((fun i => i) ⟨1, ⋯⟩) * e ^ spin ((fun i => i) ⟨1, ⋯⟩) * e
  all_goals constructor <;> simp [Dat.va, Mk.va, Mk.rot, Dat.e0, Dat.e2, Dat.eB, Dat.h1, Dat.mn, spin, b, c, this, map_ofNat] <;> field_simp
lemma Rg_rot : D.Rg (z * e) (m.rot e) (m'.rot e) = D.Rg z m m' := by
  obtain ⟨a, b, c⟩ := unit_facts h
  --> a : e ≠ 0;  b : (starRingEnd ℂ) e = e⁻¹;  c : ∀ (z : ℂ), ns (z * e) = ns z
  have k (Φ o Z Z' y) (l : Z = Z' * e ^ o) : ar Φ o Z (y * e) = ar Φ o Z' y := by
    rw [ar, ar, l]; congr 1; simp [b, c, mul_pow]; /-> ⊢ Z' * e ^ o * (2 ^ o * ((starRingEnd ℂ) y ^ o * (e ^ o)⁻¹) * ↑(Φ o (ns y))) = Z' * (2 ^ o * (starRingEnd ℂ) y ^ o * ↑(Φ o (ns y))) -/ field_simp
  have l (y Φ o P Q) : br Φ o (P * e ^ o / e) (Q * e ^ o * e) (y * e) = br Φ o P Q y := by
    cases o; /-> ⊢ br Φ 0 (P * e ^ 0 / e) (Q * e ^ 0 * e) (y * e) = br Φ 0 P Q y -/ exact k _ _ _ _ _ (by simp [b, add_mul])
    --> ⊢ br Φ (n✝ + 1) (P * e ^ (n✝ + 1) / e) (Q * e ^ (n✝ + 1) * e) (y * e) = br Φ (n✝ + 1) P Q y
    exact congrArg₂ (· - ·) (k _ _ _ _ _ (by ring)) (k _ _ _ _ _ (by field_simp; /-> ⊢ P * e ^ (n✝ + 1) = P * e * e ^ n✝ -/ ring))
  have l0 := l 0; rw [zero_mul] at l0
  --> l0 : ∀ (Φ : ℕ → ℝ → ℝ) (o : ℕ) (P Q : ℂ), br Φ o (P * e ^ o / e) (Q * e ^ o * e) 0 = br Φ o P Q 0
  simp only [Dat.Rg, Dat.Cx, va_rot D h, l, l0]; congr 2; congr 1
  --> ⊢ 2 * D.mu * (D.va z 1 0 m 2 * e ^ spin 2 / e).re = 2 * D.mu * (D.va z 1 0 m 2).re
  · simp [spin, a]
  --> ⊢ D.Ide (z * e) (m.rot e) = D.Ide z m
  · rw [Dat.Ide, Dat.Ide, show D.h0 (z * e) = D.h0 z by simp only [Dat.h0, wt, vv, c]]; congr 1
    --> ⊢ D.idf (m.rot e) (↑(D.h0 z)) (D.mn 2 0 2 0 (z * e)) (D.mn 0 0 1 0 (z * e)) = D.idf m (↑(D.h0 z)) (D.mn 2 0 2 0 z) (D.mn 0 0 1 0 z)
    simp [Dat.idf, Dat.mn, Mk.rot, b, c]; field_simp
  --> ⊢ D.Pd (z * e) (m.rot e) (m'.rot e) = D.Pd z m m'
  simp only [Dat.Pd, pdf]
  repeat' with_reducible refine congrArg₂ HAdd.hAdd ?_ ?_
  --> ⊢ ar (D.Φ 3) 0 ((m.rot e).fe 0 * (m'.rot e).fe 0) (z * e) = ar (D.Φ 3) 0 (m.fe 0 * m'.fe 0) z
  all_goals apply k; simp [Mk.fe, Mk.rot, b] <;> field_simp
end
lemma form_eq {sd l} (h : (List.range (NT sd)).map (fun n => (TT sd n / 8388608, te (TT sd n), tx (TT sd n), ty (TT sd n), ta (TT sd n), tb (TT sd n))) = l) (s w) :
    form u sd s w = (l.map fun t => ((t.1 : ℝ) - 2000000) * (√s ^ t.2.1 * VF u sd t.2.2.1 s * VF u sd t.2.2.2.1 s) * w t.2.2.2.2.1 * w t.2.2.2.2.2).sum := by
  rw [← h, List.map_map]; /-> ⊢ form u sd s w = (List.map (… ∘ fun n => (TT sd n / 8388608, te (TT sd n), tx (TT sd n), ty (TT sd n), ta (TT sd n), tb (TT sd n))) (List.range (NT sd))).sum -/ rfl
lemma form1 (p : 0 ≤ r) (w : ℕ → ℝ) : form u 1 (r ^ 2) w = (dat u).Fo r (w 0) (w 1) (w 2) (w 3) (w 4) (w 5) (w 6) +
    (GS u 1 21 0 (r ^ 2) * w 7 ^ 2 - GS u 1 20 0 (r ^ 2) * w 7 * w 8 + GS u 1 22 0 (r ^ 2) * w 8 ^ 2) := by
  rw [form_eq tl1_eq, sqrt_sq p]; simp only [tl1, List.map_cons, List.map_nil, List.sum_cons, List.sum_nil]
  simp [VF, xd, od, par, dat, Dat.Fo]; ring
lemma form0 (p : 0 ≤ r) (w : ℕ → ℝ) (h : w 0 = 1 ∨ ∀ i < 11, w i = 0) : form u 0 (r ^ 2) w =
    w 0 * ((dat u).Rg r ⟨w 1, ⟨w 2, w 3⟩, ⟨w 4, w 5⟩⟩ ⟨w 6, -⟨w 7, w 8⟩, ⟨w 9, w 10⟩⟩ + (dat u).Rg r ⟨w 6, ⟨w 7, w 8⟩, ⟨w 9, w 10⟩⟩ ⟨w 1, -⟨w 2, w 3⟩, ⟨w 4, w 5⟩⟩) +
    (1000000 * (dat u).h0 r - 3 / 10 * wt r) * (w 11 ^ 2 + w 12 ^ 2) + 1000000 * (GS u 0 2 0 (r ^ 2) * r ^ 2) * (w 11 ^ 2 - w 12 ^ 2) := by
  have n : ns r = r ^ 2 := by simp [ns]
  have v : 1 / √(r ^ 2 + 400) = vv 20 r := by norm_num [vv, n]
  rw [form_eq tl0_eq, sqrt_sq p]; simp only [tl0, List.map_cons, List.map_nil, List.sum_cons, List.sum_nil]
  conv_lhs => simp [VF, xd, od, par, v, -one_div]
  simp only [Dat.Rg, Fin.sum_univ_four, Dat.Cx, Dat.va, Mk.va, spin, Matrix.cons_val, br, Dat.Pd, pdf, Mk.fe, ar, Dat.Ide, Dat.idf,
    Dat.e0, Dat.e2, Dat.eB, Dat.h1, Dat.mn, Dat.h0, Dat.mu, n, Lap]
  conv_rhs => simp [dat, pow_succ, map_ofNat]
  simp only [sq r]
  rcases h with h | h <;> simp (disch := decide) only [h, wt] <;> linear_combination
theorem cert (F : Facts) (hu : u < 2) : Cert (dat u) := by
  have sg := F.1 u hu; have s7 := sg 7 (by simp)
  --> sg : ∀ m < 62, 0 < sig u m;  s7 : 0 < sig u 7
  obtain ⟨m, mk, -, a, b, c, d⟩ := F.2.1 u hu
  --> m : 0 < PP u 0;  mk : 0 ≤ par u 51;  a : 0 < sf2 u;  b : sf1 u ^ 2 ≤ 4 * sf2 u * sf0 u
  --> c : par u 51 + GS u 0 8 0 0 ≤ PP u 2;  d : GS u 0 14 0 0 ≤ PP u 5
  have sp (z) : (dat u).sp z = spv u (ns z) := by norm_num [Dat.sp, Dat.ww, vd, vv, spv, dat]
  refine ⟨GS_ft sg, GS_dec sg, GS_23 s7, ⟨m, by simpa [par, dat, Dat.mu] using mk, by simpa [dat, bb], by simp [dat]⟩,
    ⟨3 / 10000000, by simp, fun z => ?_⟩, fun z h => ?_, fun z h m m' => ?_, fun m => ?_, fun r p w0 w1 w2 w3 w4 w5 w6 x y => ?_⟩
  --> z : ℂ  ⊢ ‖(dat u).mn 2 0 2 0 z‖ + 3 / 10000000 * wt z ≤ (dat u).h0 z
  · obtain ⟨A, K, -, -, h⟩ := real_ok F hu (sq_nonneg ‖z‖)
    --> A K : ℝ;  h : ∀ (w : ℕ → ℝ), 0 ≤ form u 0 (‖z‖ ^ 2) w + (2 * A - 4 * K) * w 0 ^ 2 + A * w 13 ^ 2
    have h1 := h fun i => if i = 11 then 1 else 0; have h2 := h fun i => if i = 12 then 1 else 0
    --> h1 : 0 ≤ (form u 0 (‖z‖ ^ 2) fun i => if i = 11 then 1 else 0) + (2 * A - 4 * K) * (if 0 = 11 then 1 else 0) ^ 2 + A * (if 13 = 11 then 1 else 0) ^ 2
    --> h2 : 0 ≤ (form u 0 (‖z‖ ^ 2) fun i => if i = 12 then 1 else 0) + (2 * A - 4 * K) * (if 0 = 12 then 1 else 0) ^ 2 + A * (if 13 = 12 then 1 else 0) ^ 2
    rw [form0 (norm_nonneg z) _ (.inr fun i _ => if_neg (by omega))] at h1 h2
    have n : ns ‖z‖ = ns z := by simp [ns_eq]
    have w : wt ‖z‖ = wt z := by simp only [wt, vv, n]
    rw [show ‖(dat u).mn 2 0 2 0 z‖ = |GS u 0 2 0 (‖z‖ ^ 2) * ‖z‖ ^ 2| by simp [Dat.mn, dat, ns_eq], ← le_sub_iff_add_le, abs_le, Dat.h0]
    --> ⊢ -((dat u).Φ 1 0 (ns z) + 3 / 10 * wt z - 3 / 10000000 * wt z) ≤ GS u 0 2 0 (‖z‖ ^ 2) * ‖z‖ ^ 2 ∧ GS u 0 2 0 (‖z‖ ^ 2) * ‖z‖ ^ 2 ≤ (dat u).Φ 1 0 (ns z) + 3 / 10 * wt z - 3 / 10000000 * wt z
    simp [Dat.h0, n, w] at h1 h2; /-> h1 : 0 ≤ 1000000 * ((dat u).Φ 1 0 (ns z) + 3 / 10 * wt z) - 3 / 10 * wt z + 1000000 * (GS u 0 2 0 (‖z‖ ^ 2) * ‖z‖ ^ 2);  h2 : 1000000 * (GS u 0 2 0 (‖z‖ ^ 2) * ‖z‖ ^ 2) ≤ 1000000 * ((dat u).Φ 1 0 (ns z) + 3 / 10 * wt z) - 3 / 10 * wt z -/ constructor <;> linarith only [h1, h2]
  --> z : ℂ;  h : z ≠ 0  ⊢ 0 ≤ (dat u).sp z
  · obtain ⟨A, K, l, -, k⟩ := real_ok F hu (sq_nonneg ‖z‖)
    --> A K : ℝ;  l : 0 < ‖z‖ ^ 2 → A ≤ spv u (‖z‖ ^ 2)
    --> k : ∀ (w : ℕ → ℝ), 0 ≤ form u 0 (‖z‖ ^ 2) w + (2 * A - 4 * K) * w 0 ^ 2 + A * w 13 ^ 2
    have k := k fun i => if i = 13 then 1 else 0
    --> k : 0 ≤ (form u 0 (‖z‖ ^ 2) fun i => if i = 13 then 1 else 0) + (2 * A - 4 * K) * (if 0 = 13 then 1 else 0) ^ 2 + A * (if 13 = 13 then 1 else 0) ^ 2
    rw [form0 (norm_nonneg z) _ (.inr fun i _ => if_neg (by omega))] at k
    simp at k; rw [sp, ns_eq]; /-> k : 0 ≤ A  ⊢ 0 ≤ spv u (‖z‖ ^ 2) -/ exact k.trans (l (by positivity))
  --> z : ℂ;  h : z ≠ 0;  m m' : Mk  ⊢ 0 ≤ (dat u).Pr z m m' + (dat u).Pr (-z) m' m
  · obtain ⟨r, p, e, rfl, n, nr⟩ := polar h
    --> r : ℝ;  p : r > 0;  e : ℂ;  h : ↑r * e ≠ 0;  n : ns e = 1;  nr : ns (↑r * e) = r ^ 2
    --> ⊢ 0 ≤ (dat u).Pr (↑r * e) m m' + (dat u).Pr (-(↑r * e)) m' m
    obtain ⟨A, K, l, l2, k⟩ := real_ok F hu (sq_nonneg r)
    --> A K : ℝ;  l : 0 < r ^ 2 → A ≤ spv u (r ^ 2);  l2 : sgn u * KR √(r ^ 2) ≤ K
    --> k : ∀ (w : ℕ → ℝ), 0 ≤ form u 0 (r ^ 2) w + (2 * A - 4 * K) * w 0 ^ 2 + A * w 13 ^ 2
    have su (m : Mk) : ∃ x : Mk, m = x.rot e := ⟨m.rot e⁻¹, by simp [Mk.rot, (unit_facts n).1]⟩
    obtain ⟨⟨t, q, τ⟩, rfl⟩ := su m; obtain ⟨⟨t', q', τ'⟩, rfl⟩ := su m'
    --> m : 0 < PP u 0;  t : ℝ;  q τ : ℂ;  t' : ℝ;  q' τ' : ℂ
    --> ⊢ 0 ≤ (dat u).Pr (↑r * e) ({ t := t, q := q, τ := τ }.rot e) ({ t := t', q := q', τ := τ' }.rot e) + (dat u).Pr (-(↑r * e)) ({ t := t', q := q', τ := τ' }.rot e) ({ t := t, q := q, τ := τ }.rot e)
    have k := k ([1, t, q.re, q.im, τ.re, τ.im, t', (-q').re, (-q').im, τ'.re, τ'.im].getD · 0)
    --> k : 0 ≤ (form u 0 (r ^ 2) fun x => [1, t, q.re, q.im, τ.re, τ.im, t', (-q').re, (-q').im, τ'.re, τ'.im].getD x 0) + (2 * A - 4 * K) * [1, t, q.re, q.im, τ.re, τ.im, t', (-q').re, (-q').im, τ'.re, τ'.im].getD 0 0 ^ 2 + A * [1, t, q.re, q.im, τ.re, τ.im, t', (-q').re, (-q').im, τ'.re, τ'.im].getD 13 0 ^ 2
    rw [form0 p.le _ (.inl rfl)] at k; simp [-Complex.neg_re, -Complex.neg_im] at k
    --> k : 0 ≤ (dat u).Rg ↑r { t := t, q := q, τ := τ } { t := t', q := q', τ := τ' } + (dat u).Rg ↑r { t := t', q := -q', τ := τ' } { t := t, q := -q, τ := τ } + (2 * A - 4 * K)
    have e2 : (dat u).Rg (-(r * e)) (.rot ⟨t', q', τ'⟩ e) (.rot ⟨t, q, τ⟩ e) = (dat u).Rg r ⟨t', -q', τ'⟩ ⟨t, -q, τ⟩ := by
      simpa [Mk.rot] using Rg_rot (dat u) (e := -e) (by simpa) r ⟨t', -q', τ'⟩ ⟨t, -q, τ⟩
    simp only [Dat.Pr, e2, Rg_rot _ n, sp, ns_neg, nr, Kf, show (dat u).σ = sgn u from rfl]
    --> ⊢ 0 ≤ spv u (r ^ 2) - 2 * sgn u * (8 * rho * (π / 2 - arcsin (√(r ^ 2) / 4) - √(r ^ 2) / 4 * √(1 - (√(r ^ 2) / 4) ^ 2))) + (dat u).Rg ↑r { t := t, q := q, τ := τ } { t := t', q := q', τ := τ' } + (spv u (r ^ 2) - 2 * sgn u * (8 * rho * (π / 2 - arcsin (√(r ^ 2) / 4) - √(r ^ 2) / 4 * √(1 - (√(r ^ 2) / 4) ^ 2))) + (dat u).Rg ↑r { t := t', q := -q', τ := τ' } { t := t, q := -q, τ := τ })
    rw [KR_eq] at l2; /-> l2 : sgn u * (8 * rho * (π / 2 - (arcsin (√(r ^ 2) / 4) + √(r ^ 2) / 4 * √(1 - (√(r ^ 2) / 4) ^ 2)))) ≤ K -/ linarith only [k, l2, l (by positivity)]
  --> m : Mk  ⊢ 0 ≤ (dat u).Sf m
  · have : 0 ≤ sf0 u + sf1 u * m.t + sf2 u * m.t ^ 2 := nonneg_of_mul_nonneg_left (by linarith only [b, sq_nonneg (2 * sf2 u * m.t + sf1 u)]) a
    have c := mul_le_mul_of_nonneg_right c (ns_nn m.q); have d := mul_le_mul_of_nonneg_right d (ns_nn m.τ)
    --> c : (par u 51 + GS u 0 8 0 0) * ns m.q ≤ PP u 2 * ns m.q
    --> d : GS u 0 14 0 0 * ns m.τ ≤ PP u 5 * ns m.τ
    simp [sf0, sf1, sf2, rh_eq, par, ns] at this c d
    --> this : 0 ≤ PP u 1 + rho * (π / bb u 0 7) * (2 * PP u 8 * PP u 6 - PP u 8 ^ 2) - PP u 3 - GS u 0 3 0 0 + 4 * GS u 0 16 1 0 + (rho * (π / bb u 0 7) * (2 * PP u 8 * PP u 7) + PP u 3 - PP u 4 - GS u 0 4 0 0 + 4 * GS u 0 17 1 0) * m.t + (PP u 4 - GS u 0 5 0 0) * m.t ^ 2
    --> d : GS u 0 14 0 0 * (m.τ.re ^ 2 + m.τ.im ^ 2) ≤ PP u 5 * (m.τ.re ^ 2 + m.τ.im ^ 2)
    --> c : (PP u 0 - 24 * GS u 0 22 2 0 + GS u 0 8 0 0) * (m.q.re ^ 2 + m.q.im ^ 2) ≤ PP u 2 * (m.q.re ^ 2 + m.q.im ^ 2)
    simp [Dat.Sf, Dat.S1, Dat.Ids, Dat.idf, Dat.Pd, pdf, Dat.Cs, Fin.sum_univ_four, spin, ar, Lap, Mk.fe, Dat.mu, dat, ns]
    linarith only [this, c, d]
  --> r : ℝ;  p : r > 0;  w0 w1 w2 w3 w4 w5 w6 x y : ℝ
  --> ⊢ 0 ≤ (dat u).Fo r w0 w1 w2 w3 w4 w5 w6 + ((dat u).φ 21 (r ^ 2) * x ^ 2 - (dat u).φ 20 (r ^ 2) * x * y + (dat u).φ 22 (r ^ 2) * y ^ 2)
  · have := four_ok F hu (sq_nonneg r) ([w0, w1, w2, w3, w4, w5, w6, x, y].getD · 0)
    --> this : 0 ≤ form u 1 (r ^ 2) fun x_1 => [w0, w1, w2, w3, w4, w5, w6, x, y].getD x_1 0
    rwa [form1 p.le] at this
end

/-! ## From distinguishable particles to fermions -/
noncomputable section
open MeasureTheory Filter Topology Finset Real
open scoped ComplexConjugate ContDiff ENNReal
open Complex (I)
variable {N up : ℕ}
def spp (N up : ℕ) : Subgroup (Equiv.Perm (Fin N)) where
  carrier := {σ | ∀ i, (σ i).val < up ↔ i.val < up}
  mul_mem' a b i := (a _).trans (b i)
  one_mem' _ := Iff.rfl
  inv_mem' {σ} a i := by simpa using (a (σ⁻¹ i)).symm
def permH (σ : Equiv.Perm (Fin N)) : Cf N ≃ₜ Cf N := (Homeomorph.piCongrLeft (Y := fun _ => ℂ) σ).symm
def TS.pm (a : TS N) (σ : Equiv.Perm (Fin N)) : TS N :=
  (σ.sign : ℝ) • .mk (fun x => a.f (x ∘ σ)) (a.sm.comp (by unfold Function.comp; fun_prop)) (a.cs.comp_homeomorph (permH σ))
lemma pm_f (a : TS N) (σ x) : (a.pm σ).f x = σ.sign * a.f (x ∘ σ) := rfl
lemma sign_sq (u : ℤˣ) (a : ℝ) : (u * a) ^ 2 = a ^ 2 := by rcases Int.units_eq_one_or u with h | h <;> simp [h]
lemma pd_disj {a b : TS N} (h : ∀ x, a.f x * b.f x = 0) (v x) : (pd v b).f x * a.f x = 0 := by
  by_cases k : a.f x = 0; /-> k : a.f x = 0 -/ simp [k]
  --> k : ¬a.f x = 0
  simp [pd_f, EventuallyEq.fderiv_eq (𝕜 := ℝ) ((a.ct.continuousAt.eventually_ne k).mono fun y k => (mul_eq_zero.1 (h y)).resolve_left k)]
lemma gs_int (a : TS N) : Integrable (gs a.f) :=
  integrable_finsetSum _ fun p _ => by simp only [sq]; /-> ⊢ Integrable (fun a_1 => (fderiv ℝ a.f a_1) (eb p) * (fderiv ℝ a.f a_1) (eb p)) volume -/ exact (pd (eb p) a).int (pd (eb p) a)
/-- antisymmetrising a function whose support is disjoint from its permutations -/
lemma antisym {V : Cf N → ℝ} {E : ℝ} (li : LI V) (sy : PSym V) (h : ∀ ψ, St up ψ → E ≤ kin ψ + Ex ψ V) (a : TS N)
    (d : ∀ σ ∈ spp N up, ∀ x : Cf N, a.f x ≠ 0 → a.f (x ∘ σ) ≠ 0 → σ = 1) : E * ∫ x, a.f x ^ 2 ≤ kin a.f + Ex a.f V := by
  classical
  have dj (σ τ : spp N up) (h : τ ≠ σ) (x) : (a.pm σ).f x * (a.pm τ).f x = 0 := by
    by_contra k; obtain ⟨k, l⟩ := mul_ne_zero_iff.1 k
    --> k✝ : ¬(a.pm ↑σ).f x * (a.pm ↑τ).f x = 0;  k : (a.pm ↑σ).f x ≠ 0;  l : (a.pm ↑τ).f x ≠ 0  ⊢ False
    refine h (Subtype.ext (inv_mul_eq_one.1 (d _ (σ⁻¹ * τ).2 (x ∘ σ.1) (right_ne_zero_of_mul k) ?_)).symm)
    --> ⊢ a.f ((x ∘ ⇑↑σ) ∘ ⇑((↑σ)⁻¹ * ↑τ)) ≠ 0
    convert! right_ne_zero_of_mul l using 1; /-> ⊢ a.f ((x ∘ ⇑↑σ) ∘ ⇑((↑σ)⁻¹ * ↑τ)) = ↑(TS.mk (fun x => a.f (x ∘ ⇑↑τ)) ⋯ ⋯) x -/ exact congrArg a.f (by ext; /-> x✝ : Fin N  ⊢ ((x ∘ ⇑↑σ) ∘ ⇑((↑σ)⁻¹ * ↑τ)) x✝ = (x ∘ ⇑↑τ) x✝ -/ simp)
  have sq (f : spp N up → ℝ) (h : ∀ σ τ, τ ≠ σ → f σ * f τ = 0) : (∑ σ, f σ) ^ 2 = ∑ σ, f σ ^ 2 := by
    simp only [sq, sum_mul_sum]; /-> ⊢ ∑ i, ∑ j, f i * f j = ∑ x, f x * f x -/ exact sum_congr rfl fun σ _ => Fintype.sum_eq_single σ (h σ)
  have e (V) (li : LI V) (sy : PSym V) : Ex (∑ σ : spp N up, a.pm σ).f V = ∑ σ : spp N up, Ex a.f V := by
    simp only [Ex, TS.sum_f, fun x => sq _ (dj · · · x), mul_sum]
    --> ⊢ ∫ (x : Cf N), ∑ i, V x * (a.pm ↑i).f x ^ 2 = ∑ σ, ∫ (x : Cf N), V x * a.f x ^ 2
    rw [integral_finsetSum _ fun σ _ => li.int (TS.ct _) (TS.cs _)]; refine sum_congr rfl fun σ _ => ?_
    --> σ : ↥(spp N up);  x✝ : σ ∈ univ
    --> ⊢ ∫ (a_1 : Cf N), V a_1 * (a.pm ↑σ).f a_1 ^ 2 = ∫ (x : Cf N), V x * a.f x ^ 2
    rw [← int_perm σ fun x => V x * a.f x ^ 2]; /-> ⊢ ∫ (a_1 : Cf N), V a_1 * (a.pm ↑σ).f a_1 ^ 2 = ∫ (x : Cf N), V (x ∘ ⇑↑σ) * a.f (x ∘ ⇑↑σ) ^ 2 -/ simp only [sy _, pm_f, sign_sq]
  have k : kin (∑ σ : spp N up, a.pm σ).f = ∑ σ : spp N up, kin a.f := by
    rw [kin_eq]; simp only [kin_eq, map_sum, nrm_def, TS.sum_f, fun v x => sq _ fun σ τ h => pd_disj (pd_disj (dj σ τ h) v) v x, ← mul_sum]
    --> ⊢ 1 / 2 * ∑ x, ∫ (x_1 : Cf N), ∑ σ, ((pd (eb x)) (a.pm ↑σ)).f x_1 ^ 2 = 1 / 2 * ∑ i, ∑ x, ∫ (x_1 : Cf N), ((pd (eb x)) a).f x_1 ^ 2
    have this (b : spp N up → TS N) := integral_finsetSum (μ := volume) (f := fun σ x => (b σ).f x ^ 2) univ fun σ _ => by simp only [pow_two]; /-> b : ↥(spp N up) → TS N;  σ : ↥(spp N up);  x✝ : σ ∈ univ  ⊢ Integrable (fun x => (b σ).f x * (b σ).f x) volume -/ exact TS.int _ _
    --> this : ∀ (b : ↥(spp N up) → TS N), ∫ (a : Cf N), ∑ i, (b i).f a ^ 2 = ∑ i, ∫ (a : Cf N), (b i).f a ^ 2
    simp only [this]; rw [sum_comm]; refine congrArg _ (sum_congr rfl fun σ _ => ?_)
    --> σ : ↥(spp N up);  x✝ : σ ∈ univ
    --> ⊢ ∑ x, ∫ (a_1 : Cf N), ((pd (eb x)) (a.pm ↑σ)).f a_1 ^ 2 = ∑ x, ∫ (x_1 : Cf N), ((pd (eb x)) a).f x_1 ^ 2
    refine (Fintype.sum_equiv (σ.1.prodCongr (.refl _)) _ _ fun p => ?_).symm
    --> p : Fin N × Fin 2
    --> ⊢ ∫ (x : Cf N), ((pd (eb p)) a).f x ^ 2 = ∫ (a_1 : Cf N), ((pd (eb ((Equiv.prodCongr (↑σ) (Equiv.refl (Fin 2))) p))) (a.pm ↑σ)).f a_1 ^ 2
    rw [← int_perm σ]; congr 1; ext x; simp only [← pow_two, TS.pm, map_smul, TS.smul_f, sign_sq]; congr 1; /-> x : Cf N  ⊢ ((pd (eb p)) a).f (x ∘ ⇑↑σ) = (… (TS.mk (fun x => a.f (x ∘ ⇑↑σ)) ⋯ ⋯)).f x -/ exact (fd_perm a.sm ..).symm
  have := homog h (a := ∑ σ : spp N up, a.pm σ) fun i j n l x => by
    --> i j : Fin N;  n : i ≠ j;  l : ↑i < up ↔ ↑j < up;  x : Cf N
    --> ⊢ (∑ σ, a.pm ↑σ).f (x ∘ ⇑(Equiv.swap i j)) = -(∑ σ, a.pm ↑σ).f x
    simp only [TS.sum_f, ← sum_neg_distrib, pm_f]
    --> ⊢ ∑ i_1, ↑↑(Equiv.Perm.sign ↑i_1) * a.f ((x ∘ ⇑(Equiv.swap i j)) ∘ ⇑↑i_1) = ∑ x_1, -(↑↑(Equiv.Perm.sign ↑x_1) * a.f (x ∘ ⇑↑x_1))
    refine Fintype.sum_equiv (.mulLeft ⟨.swap i j, fun k => by rw [Equiv.swap_apply_def]; split_ifs <;> subst_vars <;> tauto⟩) _ _ fun σ => ?_
    --> σ : ↥(spp N up)
    --> ⊢ ↑↑(Equiv.Perm.sign ↑σ) * a.f ((x ∘ ⇑(Equiv.swap i j)) ∘ ⇑↑σ) = -(↑↑(Equiv.Perm.sign ↑((Equiv.mulLeft ⟨Equiv.swap i j, ⋯⟩) σ)) * a.f (x ∘ ⇑↑((Equiv.mulLeft ⟨Equiv.swap i j, ⋯⟩) σ)))
    simp [n, Function.comp_assoc]
  --> this : E * ‖∑ σ, a.pm ↑σ‖ ^ 2 ≤ kin (∑ σ, a.pm ↑σ).f + Ex (∑ σ, a.pm ↑σ).f V
  have e1 := e _ (.const 1) fun _ _ => rfl
  --> e1 : (Ex (∑ σ, a.pm ↑σ).f fun x => 1) = ∑ σ, Ex a.f fun x => 1
  simp only [Ex, one_mul] at e1
  --> e1 : ∫ (x : Cf N), (∑ σ, a.pm ↑σ).f x ^ 2 = ∑ σ, ∫ (x : Cf N), a.f x ^ 2
  rw [nrm_def, e1, k, e V li sy, mul_sum, ← sum_add_distrib] at this
  --> this : ∑ i, E * ∫ (x : Cf N), a.f x ^ 2 ≤ ∑ x, (kin a.f + Ex a.f V)
  exact (exists_le_of_sum_le univ_nonempty this).elim fun _ h => h.2
section
variable {ι : Type} [DecidableEq ι]
def cut (t s : Finset ι) (θ : ι → ℝ) : ℝ := ∏ i ∈ t, cos (θ i - if i ∈ s then π / 2 else 0)
lemma cut_ins {t s : Finset ι} {i} (h : i ∉ t) (k : s ∈ t.powerset) (θ) :
    cut (insert i t) s θ = cos (θ i) * cut t s θ ∧ cut (insert i t) (insert i s) θ = sin (θ i) * cut t s θ := by
  simp only [cut, prod_insert h]; refine ⟨by simp [notMem_of_mem_powerset_of_notMem k h], congrArg₂ _ (by simp [cos_sub_pi_div_two]) (prod_congr rfl fun j l => ?_)⟩
  --> j : ι;  l : j ∈ t
  --> ⊢ cos (θ j - if j ∈ insert i s then π / 2 else 0) = cos (θ j - if j ∈ s then π / 2 else 0)
  simp [ne_of_mem_of_not_mem l h]
lemma cut_sum (t : Finset ι) (θ g : ι → ℝ) (c) : ∑ s ∈ t.powerset, cut t s θ ^ 2 * (c + ∑ i ∈ s, g i) = c + ∑ i ∈ t, sin (θ i) ^ 2 * g i := by
  induction t using Finset.induction_on generalizing c with
  --> ⊢ ∑ s ∈ ∅.powerset, cut ∅ s θ ^ 2 * (c + ∑ i ∈ s, g i) = c + ∑ i ∈ ∅, sin (θ i) ^ 2 * g i
  | empty => simp [cut]
  | insert i t h ih =>
    --> i : ι;  h : i ∉ t
    --> ih : ∀ (c : ℝ), ∑ s ∈ t.powerset, cut t s θ ^ 2 * (c + ∑ i ∈ s, g i) = c + ∑ i ∈ t, sin (θ i) ^ 2 * g i
    --> ⊢ ∑ s ∈ (insert i t).powerset, cut (insert i t) s θ ^ 2 * (c + ∑ i ∈ s, g i) = c + ∑ i ∈ insert i t, sin (θ i) ^ 2 * g i
    rw [sum_powerset_insert h, sum_insert h, ← add_assoc, ← ih, ← sum_add_distrib]; refine sum_congr rfl fun s k => ?_
    --> s : Finset ι;  k : s ∈ t.powerset
    --> ⊢ … + cut (insert i t) (insert i s) θ ^ 2 * (c + ∑ i ∈ insert i s, g i) = cut t s θ ^ 2 * (c + sin (θ i) ^ 2 * g i + ∑ i ∈ s, g i)
    simp only [cut_ins h k, sum_insert (notMem_of_mem_powerset_of_notMem k h), mul_pow, cos_sq']; /-> ⊢ (1 - sin (θ i) ^ 2) * cut t s θ ^ 2 * (c + ∑ i ∈ s, g i) + sin (θ i) ^ 2 * cut t s θ ^ 2 * (c + (g i + ∑ i ∈ s, g i)) = … -/ ring
lemma ims (t : Finset ι) {θ : Cf N → ι → ℝ} {ψ : Cf N → ℝ} (a : ∀ i, ContDiff ℝ ∞ (θ · i)) (b : ContDiff ℝ ∞ ψ) (x v) :
    ∑ s ∈ t.powerset, fderiv ℝ (fun x => cut t s (θ x) * ψ x) x v ^ 2 = fderiv ℝ ψ x v ^ 2 + ∑ i ∈ t, ψ x ^ 2 * fderiv ℝ (θ · i) x v ^ 2 := by
  induction t using Finset.induction_on with
  --> ⊢ ∑ s ∈ ∅.powerset, (fderiv ℝ (fun x => cut ∅ s (θ x) * ψ x) x) v ^ 2 = (fderiv ℝ ψ x) v ^ 2 + ∑ i ∈ ∅, …
  | empty => simp [cut]
  | insert i t h ih =>
    --> i : ι;  h : i ∉ t
    --> ih : ∑ s ∈ t.powerset, (fderiv ℝ (fun x => cut t s (θ x) * ψ x) x) v ^ 2 = (fderiv ℝ ψ x) v ^ 2 + ∑ i ∈ t, ψ x ^ 2 * (fderiv ℝ (fun x => θ x i) x) v ^ 2
    --> ⊢ ∑ s ∈ (insert i t).powerset, (fderiv ℝ (fun x => cut (insert i t) s (θ x) * ψ x) x) v ^ 2 = (fderiv ℝ ψ x) v ^ 2 + ∑ i ∈ insert i t, …
    have e := cut_sum t (θ x) 0 (ψ x ^ 2 * fderiv ℝ (θ · i) x v ^ 2); simp at e
    --> e : ∑ x_1 ∈ t.powerset, cut t x_1 (θ x) ^ 2 * (ψ x ^ 2 * (fderiv ℝ (fun x => θ x i) x) v ^ 2) = ψ x ^ 2 * (fderiv ℝ (fun x => θ x i) x) v ^ 2
    rw [sum_powerset_insert h, sum_insert h, add_left_comm, ← ih, ← e, ← sum_add_distrib, ← sum_add_distrib]; refine sum_congr rfl fun s k => ?_
    --> s : Finset ι;  k : s ∈ t.powerset
    --> ⊢ … + (fderiv ℝ (fun x => cut (insert i t) (insert i s) (θ x) * ψ x) x) v ^ 2 = cut t s (θ x) ^ 2 * (ψ x ^ 2 * (fderiv ℝ (fun x => θ x i) x) v ^ 2) + (fderiv ℝ (fun x => cut t s (θ x) * ψ x) x) v ^ 2
    have d : ContDiff ℝ ∞ fun x => cut t s (θ x) * ψ x := by unfold cut; /-> ⊢ ContDiff ℝ ∞ fun x => (∏ i ∈ t, cos (θ x i - if i ∈ s then π / 2 else 0)) * ψ x -/ fun_prop
    simp only [cut_ins h k, mul_assoc]
    --> ⊢ (fderiv ℝ (fun x => cos (θ x i) * (cut t s (θ x) * ψ x)) x) v ^ 2 + (fderiv ℝ (fun x => sin (θ x i) * (cut t s (θ x) * ψ x)) x) v ^ 2 = …
    rw [fd_eq ((a i).cos.mul d) ((hd_sm0 (a i) x v).cos.mul (hd_sm0 d x v)), fd_eq ((a i).sin.mul d) ((hd_sm0 (a i) x v).sin.mul (hd_sm0 d x v))]
    simp only [zero_smul, add_zero]; generalize fderiv ℝ (fun x => cut t s (θ x) * ψ x) x v = y; ring_nf; simp only [cos_sq']; /-> y : ℝ  ⊢ sin (θ x i) ^ 2 * (fderiv ℝ (fun x => θ x i) x) v ^ 2 * cut t s (θ x) ^ 2 * ψ x ^ 2 + sin (θ x i) ^ 2 * y ^ 2 + (fderiv ℝ (fun x => θ x i) x) v ^ 2 * cut t s (θ x) ^ 2 * ψ x ^ 2 * (1 - sin (θ x i) ^ 2) + (1 - sin (θ x i) ^ 2) * y ^ 2 = (fderiv ℝ (fun x => θ x i) x) v ^ 2 * cut t s (θ x) ^ 2 * ψ x ^ 2 + y ^ 2 -/ ring
end
lemma int_one {a : Fin N → ℂ → ℝ} (h : ∀ i, ∫ z, a i z = 1) {b : ℂ → ℝ} (k : Integrable b) (i) :
    Integrable (fun y : Cf N => b (y i) * ∏ j ∈ univ.erase i, a j (y j)) ∧ ∫ y : Cf N, b (y i) * ∏ j ∈ univ.erase i, a j (y j) = ∫ z, b z := by
  have this (y : Cf N) : b (y i) * ∏ j ∈ univ.erase i, a j (y j) = ∏ j, (if j = i then b else a j) (y j) := by
    rw [← mul_prod_erase _ _ (mem_univ i), if_pos rfl]; congr! 2 with j h; /-> j : Fin N;  h : j ∈ univ.erase i  ⊢ a j (y j) = (if j = i then b else a j) (y j) -/ simp [ne_of_mem_erase h]
  simp only [this]
  --> ⊢ Integrable (fun y => ∏ j, (if j = i then b else a j) (y j)) volume ∧ ∫ (y : Cf N), ∏ j, (if j = i then b else a j) (y j) = ∫ (z : ℂ), b z
  refine ⟨.fintype_prod fun j => by split_ifs; exacts [k, integrable_of_integral_eq_one (h j)], ?_⟩
  --> ⊢ ∫ (y : Cf N), ∏ j, (if j = i then b else a j) (y j) = ∫ (z : ℂ), b z
  rw [integral_fintype_prod_volume_eq_prod, Fintype.prod_eq_single i] <;> simp +contextual [h]
def pw (s : Finset (Fin N)) (x y : Cf N) : Cf N := fun i => if i ∈ s then y i else x i
lemma pw_mp (s : Finset (Fin N)) : MeasurePreserving (fun p : Cf N × Cf N => (pw s p.1 p.2, pw s p.2 p.1)) (volume.prod volume) (volume.prod volume) := by
  have a := volume_measurePreserving_arrowProdEquivProdArrow ℂ ℂ (Fin N)
  --> a : MeasurePreserving (⇑(MeasurableEquiv.arrowProdEquivProdArrow ℂ ℂ (Fin N))) volume volume
  convert! a.comp ((volume_preserving_pi (f := fun i (p : ℂ × ℂ) => if i ∈ s then p.swap else p) fun i => by
    --> i : Fin N  ⊢ MeasurePreserving (fun p => if i ∈ s then p.swap else p) volume volume
    split_ifs; exacts [Measure.measurePreserving_swap, .id _]).comp a.symm) using 1
  --> ⊢ … = ⇑(MeasurableEquiv.arrowProdEquivProdArrow ℂ ℂ (Fin N)) ∘ (fun a i => if i ∈ s then (a i).swap else a i) ∘ ⇑(MeasurableEquiv.arrowProdEquivProdArrow ℂ ℂ (Fin N)).symm
  ext p i <;> by_cases h : i ∈ s <;> simp [pw, h, MeasurableEquiv.arrowProdEquivProdArrow, Equiv.arrowProdEquivProdArrow]
def g1 (φ : ℂ → ℝ) (z : ℂ) : ℝ := ∑ a : Fin 2, fderiv ℝ φ z (![1, I] a) ^ 2
lemma gs_ct {ψ : Cf N → ℝ} (h : ContDiff ℝ ∞ ψ) : Continuous (gs ψ) := continuous_finsetSum _ fun _ _ => (fd_sm h _).continuous.pow 2
structure Orb (φ : Fin N → ℂ → ℝ) (G : Fin N → Cf N → ℂ → ℝ) (g : Fin N → Cf N → ℝ) : Prop where
  sm : ∀ i, ContDiff ℝ ∞ (φ i)
  one : ∀ i, ∫ z, φ i z ^ 2 = 1
  ms : ∀ i, Measurable fun p : Cf N × Cf N => G i p.1 (p.2 i)
  nn : ∀ i x z, 0 ≤ G i x z
  int : ∀ i x, Integrable fun z => g1 (φ i) z / 2 + G i x z * φ i z ^ 2
  le : ∀ i x, ∫ z, g1 (φ i) z / 2 + G i x z * φ i z ^ 2 ≤ g i x
variable {V W : Cf N → ℝ} {E : ℝ} {φ : Fin N → ℂ → ℝ} {G g} {Λ : Finset (Fin N) → Cf N → Prop}
structure Fund (up : ℕ) (Λ : Cf N → Prop) : Prop where
  bd : ∃ C, ∀ x, Λ x → ‖x‖ ≤ C
  dj : ∀ σ ∈ spp N up, ∀ x : Cf N, Λ x → Λ (x ∘ σ) → σ = 1
variable (li : LI V) (sy : PSym V) (h : ∀ ψ, St up ψ → E ≤ kin ψ + Ex ψ V) (o : Orb φ G g) (mW : Measurable W) (W0 : ∀ x, 0 ≤ W x)
  (V0 : ∀ x, Function.Injective x → 0 ≤ V x) (fu : ∀ s, Fund up (Λ s))
include li sy h o mW W0 V0 fu
lemma swap1 {F : Cf N → ℝ} (sF : ContDiff ℝ ∞ F) (s : Finset (Fin N)) (k : ∀ x y : Cf N, F x ≠ 0 → (∀ i, φ i (y i) ≠ 0) → Λ s (pw s x y) ∧
    (Function.Injective x → Function.Injective (pw s x y) → V (pw s x y) ≤ W x + ∑ i ∈ s, G i x (y i))) :
    .ofReal E * ∫⁻ x, .ofReal (F x ^ 2) ≤ ∫⁻ x, .ofReal (gs F x / 2 + F x ^ 2 * (W x + ∑ i ∈ s, g i x)) := by
  have sm := o.sm; have ms := o.ms; have cF := sF.continuous; have cG := gs_ct sF; have ct (i) := (sm i).continuous
  --> sm : ∀ (i : Fin N), ContDiff ℝ ∞ (φ i);  ms : ∀ (i : Fin N), Measurable fun p => G i p.1 (p.2 i)
  --> cF : Continuous F;  cG : Continuous (gs F);  ct : ∀ (i : Fin N), Continuous (φ i)
  have c1 (i) : Continuous (g1 (φ i)) := continuous_finsetSum _ fun _ _ => (fd_sm (sm i) _).continuous.pow 2
  let H (p : Cf N × Cf N) := (gs F p.1 / 2 + F p.1 ^ 2 * W p.1) * ∏ i, φ i (p.2 i) ^ 2 +
    F p.1 ^ 2 * ∑ i ∈ s, (g1 (φ i) (p.2 i) / 2 + G i p.1 (p.2 i) * φ i (p.2 i) ^ 2) * ∏ j ∈ univ.erase i, φ j (p.2 j) ^ 2
  have sw (f : Cf N × Cf N → ℝ) (m : Measurable f) : ∫⁻ x, ∫⁻ y, .ofReal (f (x, y)) = ∫⁻ y, ∫⁻ x, .ofReal (f (pw s x y, pw s y x)) :=
    (lintegral_prod _ m.ennreal_ofReal.aemeasurable).symm.trans (((pw_mp s).lintegral_comp m.ennreal_ofReal).symm.trans
      (lintegral_prod_symm' _ (m.ennreal_ofReal.comp (pw_mp s).measurable)))
  have one : ∫ y : Cf N, ∏ i, φ i (y i) ^ 2 = 1 := by rw [integral_fintype_prod_volume_eq_prod fun i z => φ i z ^ 2]; /-> ⊢ ∏ i, ∫ (x : ℂ), φ i x ^ 2 = 1 -/ simp [o.one]
  have i1 := integrable_of_integral_eq_one one
  --> i1 : Integrable (fun x => ∏ i, φ i (x i) ^ 2) volume
  trans .ofReal E * ∫⁻ x, ∫⁻ y : Cf N, .ofReal (F x ^ 2 * ∏ i, φ i (y i) ^ 2)
  --> ⊢ … ≤ ENNReal.ofReal E * ∫⁻ (x : Cf N) (y : Cf N), ENNReal.ofReal (F x ^ 2 * ∏ i, φ i (y i) ^ 2)
  · gcongr with x; /-> x : Cf N  ⊢ ENNReal.ofReal (F x ^ 2) ≤ ∫⁻ (y : Cf N), ENNReal.ofReal (F x ^ 2 * ∏ i, φ i (y i) ^ 2) -/ rw [← ofReal_integral_eq_lintegral_ofReal (i1.const_mul _) (.of_forall fun _ => by positivity), integral_const_mul, one, mul_one]
  --> ⊢ ENNReal.ofReal E * ∫⁻ (x : Cf N) (y : Cf N), ENNReal.ofReal (F x ^ 2 * ∏ i, φ i (y i) ^ 2) ≤ …
  trans ∫⁻ x, ∫⁻ y, .ofReal (H (x, y)); swap
  --> ⊢ ∫⁻ (x : Cf N) (y : Cf N), ENNReal.ofReal (H (x, y)) ≤ …
  · refine lintegral_mono fun x => ?_
    --> x : Cf N
    --> ⊢ ∫⁻ (y : Cf N), ENNReal.ofReal (H (x, y)) ≤ ENNReal.ofReal (gs F x / 2 + F x ^ 2 * (W x + ∑ i ∈ s, g i x))
    have i2 (i) := int_one o.one (o.int i x) i
    --> i2 : ∀ (i : Fin N), Integrable (fun y => (g1 (φ i) (y i) / 2 + G i x (y i) * φ i (y i) ^ 2) * ∏ j ∈ univ.erase i, φ j (y j) ^ 2) volume ∧ ∫ (y : Cf N), (g1 (φ i) (y i) / 2 + G i x (y i) * φ i (y i) ^ 2) * ∏ j ∈ univ.erase i, φ j (y j) ^ 2 = ∫ (z : ℂ), g1 (φ i) z / 2 + G i x z * φ i z ^ 2
    have i3 := (integrable_finsetSum s fun i _ => (i2 i).1).const_mul (F x ^ 2)
    --> i3 : Integrable (fun x_1 => F x ^ 2 * ∑ i ∈ s, (g1 (φ i) (x_1 i) / 2 + G i x (x_1 i) * φ i (x_1 i) ^ 2) * ∏ j ∈ univ.erase i, φ j (x_1 j) ^ 2) volume
    simp only [H]
    --> ⊢ ∫⁻ (y : Cf N), ENNReal.ofReal ((gs F x / 2 + F x ^ 2 * W x) * ∏ x, φ x (y x) ^ 2 + F x ^ 2 * ∑ x_1 ∈ s, (g1 (φ x_1) (y x_1) / 2 + G x_1 x (y x_1) * φ x_1 (y x_1) ^ 2) * ∏ x ∈ univ.erase x_1, φ x (y x) ^ 2) ≤ …
    rw [← ofReal_integral_eq_lintegral_ofReal ((i1.const_mul _).fun_add i3), integral_add (i1.const_mul _) i3, integral_const_mul, integral_const_mul,
      one, integral_finsetSum s fun i _ => (i2 i).1, mul_one, add_assoc, mul_add]
    --> ⊢ ENNReal.ofReal (gs F x / 2 + (F x ^ 2 * W x + F x ^ 2 * ∑ i ∈ s, ∫ (a : Cf N), (g1 (φ i) (a i) / 2 + G i x (a i) * φ i (a i) ^ 2) * ∏ j ∈ univ.erase i, φ j (a j) ^ 2)) ≤ ENNReal.ofReal (gs F x / 2 + (F x ^ 2 * W x + F x ^ 2 * ∑ i ∈ s, g i x))
    · gcongr with i; /-> i : Fin N;  a✝ : i ∈ s  ⊢ ∫ (a : Cf N), (g1 (φ i) (a i) / 2 + G i x (a i) * φ i (a i) ^ 2) * ∏ j ∈ univ.erase i, φ j (a j) ^ 2 ≤ g i x -/ exact (i2 i).2.trans_le (o.le i x)
    --> ⊢ 0 ≤ᵐ[volume] fun i => (gs F x / 2 + F x ^ 2 * W x) * ∏ i_1, φ i_1 (i i_1) ^ 2 + F x ^ 2 * ∑ i_1 ∈ s, (g1 (φ i_1) (i i_1) / 2 + G i_1 x (i i_1) * φ i_1 (i i_1) ^ 2) * ∏ j ∈ univ.erase i_1, φ j (i j) ^ 2
    have := gs_nn F x; have := W0 x
    --> this✝ : 0 ≤ gs F x;  this : 0 ≤ W x
    refine .of_forall fun y => add_nonneg (by positivity) (mul_nonneg (sq_nonneg _) (sum_nonneg fun i _ => ?_))
    --> y : Cf N;  i : Fin N;  x✝ : i ∈ s
    --> ⊢ 0 ≤ (g1 (φ i) (y i) / 2 + G i x (y i) * φ i (y i) ^ 2) * ∏ j ∈ univ.erase i, φ j (y j) ^ 2
    have := o.nn i x (y i); unfold g1; /-> this : 0 ≤ G i x (y i)  ⊢ 0 ≤ ((∑ a, (fderiv ℝ (φ i) (y i)) (![1, I] a) ^ 2) / 2 + G i x (y i) * φ i (y i) ^ 2) * ∏ j ∈ univ.erase i, φ j (y j) ^ 2 -/ positivity
  --> ⊢ … ≤ ∫⁻ (x : Cf N) (y : Cf N), ENNReal.ofReal (H (x, y))
  rw [sw H (.add (by fun_prop) (.mul (by fun_prop) (Finset.measurable_sum _ fun i _ => .mul (.add (by fun_prop) ((ms i).mul (by fun_prop))) (by fun_prop)))),
    sw (fun p => F p.1 ^ 2 * ∏ i, φ i (p.2 i) ^ 2) (by fun_prop), ← lintegral_const_mul' _ _ (by simp)]
  --> ⊢ ∫⁻ (a : Cf N), ENNReal.ofReal E * ∫⁻ (x : Cf N), ENNReal.ofReal (F (pw s x a, pw s a x).1 ^ 2 * ∏ i, φ i ((pw s x a, pw s a x).2 i) ^ 2) ≤ ∫⁻ (y : Cf N) (x : Cf N), ENNReal.ofReal (H (pw s x y, pw s y x))
  refine lintegral_mono_ae ((Measure.ae_ae_of_ae_prod ((Measure.quasiMeasurePreserving_snd.comp (pw_mp s).quasiMeasurePreserving).ae ae_inj)).mono fun y ae => ?_)
  --> y : Cf N
  --> ae : ∀ᵐ (y_1 : Cf N), Function.Injective ((Prod.snd ∘ fun p => (pw s p.1 p.2, pw s p.2 p.1)) (y, y_1))
  --> ⊢ ENNReal.ofReal E * ∫⁻ (x : Cf N), ENNReal.ofReal (F (pw s x y, pw s y x).1 ^ 2 * ∏ i, φ i ((pw s x y, pw s y x).2 i) ^ 2) ≤ ∫⁻ (x : Cf N), …
  have pp (x) : pw s (pw s x y) (pw s y x) = x := by ext i; /-> i : Fin N  ⊢ pw s (pw s x y) (pw s y x) i = x i -/ by_cases h : i ∈ s <;> simp [pw, h]
  have k (x) (n : F (pw s x y) * ∏ i, φ i (pw s y x i) ≠ 0) := k _ _ (left_ne_zero_of_mul n) fun i => prod_ne_zero_iff.1 (right_ne_zero_of_mul n) i (mem_univ i)
  --> k : ∀ (x : Cf N), F (pw s x y) * ∏ i, φ i (pw s y x i) ≠ 0 → Λ s (pw s (pw s x y) (pw s y x)) ∧ (Function.Injective (pw s x y) → Function.Injective (pw s (pw s x y) (pw s y x)) → V (pw s (pw s x y) (pw s y x)) ≤ W (pw s x y) + ∑ i ∈ s, G i (pw s x y) (pw s y x i))
  simp only [pp] at k
  --> k : ∀ (x : Cf N), … → Λ s x ∧ (Function.Injective (pw s x y) → Function.Injective x → V x ≤ …)
  obtain ⟨a, e⟩ : ∃ a : TS N, ∀ x, a.f x = F (pw s x y) * ∏ i, φ i (pw s y x i) := by
    obtain ⟨C, b⟩ := (fu s).bd
    --> C : ℝ;  b : ∀ (x : Cf N), Λ s x → ‖x‖ ≤ C
    refine ⟨.mk _ ((sF.comp (contDiff_pi.2 fun i => ?_)).mul (contDiff_prod fun i _ => (sm i).comp ?_))
      (.intro (isCompact_closedBall 0 C) fun x => not_imp_comm.1 fun n => mem_closedBall_zero_iff.2 (b x (k x n).1)), fun _ => rfl⟩ <;>
      first | (split_ifs <;> fun_prop) | (unfold pw; split_ifs <;> fun_prop)
  simp only [← e] at k; simp only [prod_pow, ← mul_pow, ← e]
  --> k : ∀ (x : Cf N), a.f x ≠ 0 → …  ⊢ ENNReal.ofReal E * ∫⁻ (x : Cf N), ENNReal.ofReal (a.f x ^ 2) ≤ …
  have A := antisym li sy h a fun σ m x a b => (fu s).dj σ m x (k _ a).1 (k _ b).1
  --> A : E * ∫ (x : Cf N), a.f x ^ 2 ≤ kin a.f + Ex a.f V
  have i2 := (gs_int a).const_mul (1 / 2); have i3 := li.int a.ct a.cs
  --> i2 : Integrable (fun x => 1 / 2 * gs a.f x) volume;  i3 : Integrable (fun x => V x * a.f x ^ 2) volume
  rw [kin, Ex, ← integral_const_mul (1 / 2), ← integral_add i2 i3] at A
  --> A : E * ∫ (x : Cf N), a.f x ^ 2 ≤ ∫ (a_1 : Cf N), 1 / 2 * gs a.f a_1 + V a_1 * a.f a_1 ^ 2
  grw [← ofReal_integral_eq_lintegral_ofReal (by simpa only [sq] using a.int a) (.of_forall fun _ => sq_nonneg _), ← ENNReal.ofReal_mul' (by positivity), A,
    ofReal_integral_eq_lintegral_ofReal (i2.fun_add i3) (ae_inj.mono fun x h => by have := V0 x h; have := gs_nn a.f x; /-> x : Cf N;  h : Function.Injective x;  this✝ : 0 ≤ V x;  this : 0 ≤ gs a.f x  ⊢ 0 x ≤ (fun i => 1 / 2 * gs a.f i + V i * a.f i ^ 2) x -/ positivity)]
  --> ⊢ ∫⁻ (x : Cf N), ENNReal.ofReal (1 / 2 * gs a.f x + V x * a.f x ^ 2) ≤ …
  refine lintegral_mono_ae ((ae.and ae_inj).mono fun x j => ENNReal.ofReal_le_ofReal ?_)
  --> x : Cf N
  --> j : Function.Injective ((Prod.snd ∘ fun p => (pw s p.1 p.2, pw s p.2 p.1)) (y, x)) ∧ Function.Injective x
  --> ⊢ 1 / 2 * gs a.f x + V x * a.f x ^ 2 ≤ H (pw s x y, pw s y x)
  have v : V x * a.f x ^ 2 ≤ (W (pw s x y) + ∑ i ∈ s, G i (pw s x y) (pw s y x i)) * a.f x ^ 2 := by
    by_cases n : a.f x = 0; simp [n]; /-> n : ¬a.f x = 0 -/ grw [(k x n).2 j.1 j.2]
  have t (i v) : fderiv ℝ a.f x (Pi.single i v) ^ 2 ≤ fderiv ℝ F (pw s x y) (Pi.single i v) ^ 2 * ∏ i, φ i (pw s y x i) ^ 2 +
      F (pw s x y) ^ 2 * if i ∈ s then fderiv ℝ (φ i) (pw s y x i) v ^ 2 * ∏ j ∈ univ.erase i, φ j (pw s y x j) ^ 2 else 0 := by
    split_ifs with m <;> simp only [prod_pow, ← mul_pow, mul_zero, add_zero]
    --> m : i ∈ s
    --> ⊢ … ≤ (… * ∏ x_1, φ x_1 (pw s y x x_1)) ^ 2 + (F (pw s x y) * ((fderiv ℝ (φ i) (pw s y x i)) v * ∏ x_1 ∈ univ.erase i, φ x_1 (pw s y x x_1))) ^ 2
    · refine le_add_of_nonneg_of_le (sq_nonneg _) (congrArg (· ^ 2) (fd_eq a.sm ((((hd_sm0 (sm i) _ _).mul_const _).const_mul _).congr_of_eventuallyEq (.of_forall fun t => ?_)))).le
      --> t : ℝ
      --> ⊢ (fun t => a.f (x + t • Pi.single i v)) t = (fun y_1 => F (pw s x y) * (φ i (pw s y x i + y_1 • v) * …)) t
      simp only [e, ← mul_prod_erase _ _ (mem_univ i)]
      --> ⊢ F (pw s (x + t • Pi.single i v) y) * (φ i (pw s y (x + t • Pi.single i v) i) * ∏ i_1 ∈ univ.erase i, φ i_1 (pw s y (x + t • Pi.single i v) i_1)) = F (pw s x y) * (φ i (pw s y x i + t • v) * …)
      refine congrArg₂ _ (congrArg _ (funext fun j => ?_)) (congrArg₂ _ (by simp [pw, m]) (prod_congr rfl fun j h => by simp [pw, ne_of_mem_erase h]))
      --> j : Fin N  ⊢ pw s (x + t • Pi.single i v) y j = pw s x y j
      by_cases h : j = i <;> simp [pw, h, m]
    --> m : i ∉ s  ⊢ … ≤ (… * ∏ x_1, φ x_1 (pw s y x x_1)) ^ 2
    refine (congrArg (· ^ 2) (fd_eq a.sm (((hd_sm0 sF _ _).mul_const _).congr_of_eventuallyEq (.of_forall fun t => ?_)))).le
    --> t : ℝ
    --> ⊢ (fun t => a.f (x + t • Pi.single i v)) t = (fun y_1 => F (pw s x y + y_1 • Pi.single i v) * ∏ x_1, φ x_1 (pw s y x x_1)) t
    simp only [e]; /-> ⊢ F (pw s (x + t • Pi.single i v) y) * ∏ i_1, φ i_1 (pw s y (x + t • Pi.single i v) i_1) = F (pw s x y + t • Pi.single i v) * ∏ x_1, φ x_1 (pw s y x x_1) -/ congr 2 <;> ext j <;> by_cases h : j = i <;> simp [pw, h, m]
  have t : gs a.f x ≤ gs F (pw s x y) * ∏ i, φ i (pw s y x i) ^ 2 + F (pw s x y) ^ 2 * ∑ i ∈ s, g1 (φ i) (pw s y x i) * ∏ j ∈ univ.erase i, φ j (pw s y x j) ^ 2 := by
    refine (sum_le_sum fun p _ => t _ _).trans_eq ?_
    --> ⊢ ∑ i, ((fderiv ℝ F (pw s x y)) (Pi.single i.1 (![1, I] i.2)) ^ 2 * ∏ i, φ i (pw s y x i) ^ 2 + F (pw s x y) ^ 2 * if i.1 ∈ s then (fderiv ℝ (φ i.1) (pw s y x i.1)) (![1, I] i.2) ^ 2 * ∏ j ∈ univ.erase i.1, φ j (pw s y x j) ^ 2 else 0) = …
    rw [sum_add_distrib, ← sum_mul, ← mul_sum]; congr 2; /-> ⊢ (∑ i, if i.1 ∈ s then (fderiv ℝ (φ i.1) (pw s y x i.1)) (![1, I] i.2) ^ 2 * ∏ j ∈ univ.erase i.1, φ j (pw s y x j) ^ 2 else 0) = ∑ i ∈ s, g1 (φ i) (pw s y x i) * ∏ j ∈ univ.erase i, φ j (pw s y x j) ^ 2 -/ simp [Fintype.sum_prod_type, g1, add_mul]
  simp only [H, add_mul, sum_add_distrib, mul_assoc (G _ _ _), mul_prod_erase _ (fun j => φ j (pw s y x j) ^ 2) (mem_univ _), div_mul_eq_mul_div, ← sum_div, ← sum_mul]
  --> ⊢ 1 * gs a.f x / 2 + V x * a.f x ^ 2 ≤ (gs F (pw s x y) * ∏ x_1, φ x_1 (pw s y x x_1) ^ 2) / 2 + F (pw s x y) ^ 2 * W (pw s x y) * ∏ x_1, φ x_1 (pw s y x x_1) ^ 2 + F (pw s x y) ^ 2 * ((∑ x_1 ∈ s, g1 (φ x_1) (pw s y x x_1) * ∏ x_2 ∈ univ.erase x_1, φ x_2 (pw s y x x_2) ^ 2) / 2 + (∑ i ∈ s, G i (pw s x y) (pw s y x i)) * ∏ x_1, φ x_1 (pw s y x x_1) ^ 2)
  rw [e, mul_pow, ← prod_pow] at v ⊢; /-> v : V x * (F (pw s x y) ^ 2 * ∏ x_1, φ x_1 (pw s y x x_1) ^ 2) ≤ … * (F (pw s x y) ^ 2 * ∏ x_1, φ x_1 (pw s y x x_1) ^ 2)  ⊢ 1 * gs a.f x / 2 + V x * (F (pw s x y) ^ 2 * ∏ x_1, φ x_1 (pw s y x x_1) ^ 2) ≤ … -/ linarith only [v, t]
/-- IMS localisation, with every particle that fails a test moved to a reserved orbital -/
lemma surgery {ι : Type} [Fintype ι] [DecidableEq ι] (w : ι → Fin N) {θ : Cf N → ι → ℝ} {ψ Z : Cf N → ℝ} (a : ∀ i, ContDiff ℝ ∞ (θ · i)) (b : ContDiff ℝ ∞ ψ)
    (one : ∫ x, ψ x ^ 2 = 1) (mg : ∀ i, Measurable (g i))
    (k : ∀ (s : Finset (Fin N)) (x y : Cf N), (∀ c, w c ∉ s → cos (θ x c) ≠ 0) → (∀ i, φ i (y i) ≠ 0) → Λ s (pw s x y) ∧
      (Function.Injective x → Function.Injective (pw s x y) → V (pw s x y) ≤ W x + ∑ i ∈ s, G i x (y i))) (iZ : Integrable Z)
    (le : ∀ x, Function.Injective x → gs ψ x / 2 + ψ x ^ 2 * (W x + ∑ c, (gs (θ · c) x / 2 + sin (θ x c) ^ 2 * g (w c) x)) ≤ Z x) : E ≤ ∫ x, Z x := by
  have d (s) : ContDiff ℝ ∞ fun x => cut univ s (θ x) * ψ x := by unfold cut; /-> ⊢ ContDiff ℝ ∞ fun x => (∏ i, cos (θ x i - if i ∈ s then π / 2 else 0)) * ψ x -/ fun_prop
  have g0 (i x) : 0 ≤ g i x := (integral_nonneg fun z => by have := o.nn i x z; unfold g1; positivity).trans (o.le i x)
  have Z0 : 0 ≤ᵐ[volume] Z := ae_inj.mono fun x j => le_trans (add_nonneg (by unfold gs; positivity) (mul_nonneg (sq_nonneg _)
    (add_nonneg (W0 x) (sum_nonneg fun c _ => by have := g0 (w c) x; unfold gs; positivity)))) (le x j)
  have := sum_le_sum (s := (univ : Finset ι).powerset) fun s _ => swap1 li sy h o mW W0 V0 fu (d s) (s.image w) fun x y n => k _ x y fun c m => by
    --> s : Finset ι;  x✝ : s ∈ univ.powerset;  x y : Cf N;  n : cut univ s (θ x) * ψ x ≠ 0;  c : ι
    --> m : w c ∉ image w s  ⊢ cos (θ x c) ≠ 0
    simpa [mt (mem_image_of_mem w) m] using prod_ne_zero_iff.1 (left_ne_zero_of_mul n) c (mem_univ c)
  --> this : ∑ i ∈ univ.powerset, ENNReal.ofReal E * ∫⁻ (x : Cf N), ENNReal.ofReal ((cut univ i (θ x) * ψ x) ^ 2) ≤ ∑ i ∈ univ.powerset, ∫⁻ (x : Cf N), ENNReal.ofReal (gs (fun x => cut univ i (θ x) * ψ x) x / 2 + (cut univ i (θ x) * ψ x) ^ 2 * (W x + ∑ i ∈ image w i, g i x))
  have e (x) : ∑ s ∈ univ.powerset, (cut univ s (θ x) * ψ x) ^ 2 = ψ x ^ 2 := by simpa [mul_pow] using cut_sum univ (θ x) 0 (ψ x ^ 2)
  have m (s) := ((d s).continuous.measurable.pow_const 2)
  --> m : ∀ (s : Finset ι), Measurable fun x => (cut univ s (θ x) * ψ x) ^ 2
  rw [← mul_sum, ← lintegral_finsetSum _ fun s _ => (m s).ennreal_ofReal, ← lintegral_finsetSum] at this
  swap; /-> this : ENNReal.ofReal E * ∫⁻ (a : Cf N), ∑ b ∈ univ.powerset, ENNReal.ofReal ((cut univ b (θ a) * ψ a) ^ 2) ∂volume ≤ …  ⊢ ∀ b ∈ univ.powerset, Measurable fun x => ENNReal.ofReal (gs (fun x => cut univ b (θ x) * ψ x) x / 2 + (cut univ b (θ x) * ψ x) ^ 2 * (W x + ∑ i ∈ image w b, g i x)) -/ exact fun s _ => (((gs_ct (d s)).measurable.div_const _).add ((m s).mul (by fun_prop))).ennreal_ofReal
  --> this : ENNReal.ofReal E * ∫⁻ (a : Cf N), ∑ b ∈ univ.powerset, ENNReal.ofReal ((cut univ b (θ a) * ψ a) ^ 2) ∂volume ≤ ∫⁻ (a : Cf N), ∑ b ∈ univ.powerset, ENNReal.ofReal (gs (fun x => cut univ b (θ x) * ψ x) a / 2 + (cut univ b (θ a) * ψ a) ^ 2 * (W a + ∑ i ∈ image w b, g i a))
  have z (s : Finset ι) (x F) (c : ℝ) : 0 ≤ gs F x / 2 + c ^ 2 * (W x + ∑ i ∈ s.image w, g i x) :=
    add_nonneg (by unfold gs; positivity) (mul_nonneg (sq_nonneg _) (add_nonneg (W0 x) (sum_nonneg fun _ _ => g0 ..)))
  simp only [← ENNReal.ofReal_sum_of_nonneg fun _ _ => sq_nonneg _, e] at this
  --> this : ENNReal.ofReal E * ∫⁻ (a : Cf N), ENNReal.ofReal (ψ a ^ 2) ∂volume ≤ …
  conv at this => enter [2, 2, x]; rw [← ENNReal.ofReal_sum_of_nonneg fun _ _ => z ..]
  --> this : … ≤ ∫⁻ (x : Cf N), ENNReal.ofReal (∑ i ∈ univ.powerset, (gs (fun x => cut univ i (θ x) * ψ x) x / 2 + (cut univ i (θ x) * ψ x) ^ 2 * (W x + ∑ i ∈ image w i, g i x)))
  rw [← ofReal_integral_eq_lintegral_ofReal (integrable_of_integral_eq_one one) (.of_forall fun _ => sq_nonneg _), one, ENNReal.ofReal_one, mul_one] at this
  --> this : ENNReal.ofReal E ≤ …
  rw [← ENNReal.ofReal_le_ofReal_iff (integral_nonneg_of_ae Z0), ofReal_integral_eq_lintegral_ofReal iZ Z0]
  --> ⊢ ENNReal.ofReal E ≤ ∫⁻ (x : Cf N), ENNReal.ofReal (Z x)
  refine this.trans (lintegral_mono_ae (ae_inj.mono fun x j => ENNReal.ofReal_le_ofReal (le_trans ?_ (le x j))))
  --> x : Cf N;  j : Function.Injective x
  --> ⊢ ∑ i ∈ univ.powerset, (gs (fun x => cut univ i (θ x) * ψ x) x / 2 + (cut univ i (θ x) * ψ x) ^ 2 * (W x + ∑ i ∈ image w i, g i x)) ≤ gs ψ x / 2 + ψ x ^ 2 * (W x + ∑ c, (gs (fun x => θ x c) x / 2 + sin (θ x c) ^ 2 * g (w c) x))
  have e1 : ∑ s ∈ univ.powerset, gs (fun x => cut univ s (θ x) * ψ x) x = gs ψ x + ψ x ^ 2 * ∑ c, gs (θ · c) x := by
    unfold gs; rw [sum_comm]; simp only [ims univ a b, sum_add_distrib, mul_sum]; /-> ⊢ ∑ x_1, (fderiv ℝ ψ x) (eb x_1) ^ 2 + ∑ x_1, ∑ i, ψ x ^ 2 * (fderiv ℝ (fun x => θ x i) x) (eb x_1) ^ 2 = ∑ x_1, (fderiv ℝ ψ x) (eb x_1) ^ 2 + ∑ x_1, ∑ i, ψ x ^ 2 * (fderiv ℝ (fun x => θ x x_1) x) (eb i) ^ 2 -/ rw [sum_comm]
  have e2 : ∑ s ∈ univ.powerset, (cut univ s (θ x) * ψ x) ^ 2 * (W x + ∑ i ∈ s.image w, g i x) ≤ ψ x ^ 2 * (W x + ∑ c, sin (θ x c) ^ 2 * g (w c) x) := by
    rw [← cut_sum, mul_sum]; refine sum_le_sum fun s _ => ?_
    --> s : Finset ι;  x✝ : s ∈ univ.powerset
    --> ⊢ … ≤ ψ x ^ 2 * (cut univ s (θ x) ^ 2 * (W x + ∑ i ∈ s, g (w i) x))
    grw [sum_image_le_of_nonneg fun i _ => g0 i x]; /-> ⊢ (cut univ s (θ x) * ψ x) ^ 2 * (W x + ∑ u ∈ s, g (w u) x) ≤ … -/ linarith only
  simp only [sum_add_distrib, ← sum_div]; /-> ⊢ (∑ i ∈ univ.powerset, …) / 2 + ∑ x_1 ∈ univ.powerset, (cut univ x_1 (θ x) * ψ x) ^ 2 * (W x + ∑ i ∈ image w x_1, g i x) ≤ gs ψ x / 2 + ψ x ^ 2 * (W x + ((∑ i, gs (fun x => θ x i) x) / 2 + ∑ x_1, sin (θ x x_1) ^ 2 * g (w x_1) x)) -/ linarith only [e1, e2]
end

/-! ## Lattice sites and transport bounds -/
noncomputable section
open MeasureTheory Filter Topology Finset Real
open scoped ComplexConjugate ContDiff ENNReal
open Complex (I)
variable {n : ℕ} {d : ℝ}
def RR (p : ℤ × ℤ) : ℂ := lat p.1 p.2
lemma RR_sub (p q) : RR (p - q) = RR p - RR q := by apply Complex.ext <;> simp [RR, lat] <;> ring
/-- an assignment of sites to the electrons, with spins in stripes, and of electrons to cells -/
structure Sites (n : ℕ) where
  s : Fin (n ^ 2) → ℤ × ℤ
  c : ℂ → Fin (n ^ 2)
  inj : Function.Injective s
  spin : ∀ i, i.val < n ^ 2 / 2 ↔ (s i).2 % 2 = 1
  sur : ∀ a b : ℕ, a < n → b + 1 < n → ∃ i, s i = (↑a, ↑b)
  ms : Measurable c
  near : ∀ y ∈ Om n, ‖RR (s (c y)) - y‖ ≤ 3.3
  int : ∀ f : Fin (n ^ 2) → ℝ, rho * ∫ y in Om n, f (c y) = ∑ i, f i
lemma ex_sites (p : 0 < n) : Nonempty (Sites n) := by
  classical
  have lt (i : Fin (n ^ 2)) : i.val / n < n := Nat.div_lt_of_lt_mul (by simpa only [sq] using i.2)
  have h1 (i : Fin (n ^ 2)) (h : i.val / n < n / 2) : i.val < n ^ 2 / 2 :=
    ((Nat.div_lt_iff_lt_mul p).1 h).trans_le ((Nat.le_div_iff_mul_le two_pos).2 (by nlinarith [Nat.div_mul_le_self n 2]))
  have h2 (i : Fin (n ^ 2)) (h : i.val < n ^ 2 / 2) : 2 * (i.val / n) < n :=
    lt_of_mul_lt_mul_right' (a := n) (by linarith [Nat.div_mul_le_self (n ^ 2) 2, Nat.div_mul_le_self i n])
  have ij (i j : Fin (n ^ 2)) (h : i.val % n = j.val % n) (k : i.val / n = j.val / n) : i = j :=
    Fin.ext (by rw [← Nat.div_add_mod i n, h, k, Nat.div_add_mod])
  let e (i : Fin (n ^ 2)) : Fin n × Fin n := (⟨i % n, Nat.mod_lt _ p⟩, ⟨if i.val / n < n / 2 then 2 * (i / n) + 1 else 2 * (n - 1 - i / n), by generalize i.val / n = r; /-> i : Fin (n ^ 2);  r : ℕ  ⊢ (if r < n / 2 then 2 * r + 1 else 2 * (n - 1 - r)) < n -/ split_ifs <;> omega⟩)
  have su : Function.Surjective e := ((Fintype.bijective_iff_injective_and_card e).2 ⟨fun i j h => by
    --> i j : Fin (n ^ 2);  h : e i = e j  ⊢ i = j
    simp only [e, Prod.mk.injEq, Fin.mk.injEq] at h; have := lt i; have := lt j; exact ij i j h.1 (by generalize i.val / n = r at *; generalize j.val / n = t at *; split_ifs at h <;> omega), by simp [sq]⟩).2
  let s (i : Fin (n ^ 2)) : ℤ × ℤ := ((i % n : ℕ), (if i.val < n ^ 2 / 2 then 2 * (i / n) + 1 else 2 * (n - 1 - i / n) : ℕ))
  have se (i) : (s i).2 = (e i).2.val ∨ (s i).2 = (e i).2.val + 1 ∧ (s i).2 = n := by
    have := h1 i; have := h2 i; simp only [s, e]; generalize i.val / n = r at *; /-> r : ℕ;  this✝ : r < n / 2 → ↑i < n ^ 2 / 2;  this : ↑i < n ^ 2 / 2 → 2 * r < n  ⊢ ↑(if ↑i < n ^ 2 / 2 then 2 * r + 1 else 2 * (n - 1 - r)) = ↑(if r < n / 2 then 2 * r + 1 else 2 * (n - 1 - r)) ∨ ↑(if ↑i < n ^ 2 / 2 then 2 * r + 1 else 2 * (n - 1 - r)) = ↑(if r < n / 2 then 2 * r + 1 else 2 * (n - 1 - r)) + 1 ∧ ↑(if ↑i < n ^ 2 / 2 then 2 * r + 1 else 2 * (n - 1 - r)) = ↑n -/ split_ifs <;> omega
  let B (i) := Bx ![(e i).1.val, (e i).2.val] ![(e i).1.val + 1, (e i).2.val + 1]
  have fl (t : ℝ) (a : 0 ≤ t) (b : t ≤ n) : ∃ i : Fin n, i.val ≤ t ∧ t ≤ i.val + 1 := by
    rcases b.eq_or_lt with rfl | b; /-> a : 0 ≤ ↑n;  b : ↑n ≤ ↑n  ⊢ ∃ i, ↑↑i ≤ ↑n ∧ ↑n ≤ ↑↑i + 1 -/ exact ⟨⟨n - 1, by omega⟩, by simp [Nat.cast_pred p]⟩
    --> b : t < ↑n
    exact ⟨⟨⌊t⌋₊, (Nat.floor_lt a).2 b⟩, Nat.floor_le a, (Nat.lt_floor_add_one t).le⟩
  have : NeZero (n ^ 2) := ⟨by positivity⟩
  have ex (y) : ∃ k : ℕ, y ∈ (Om n)ᶜ ∪ B (Fin.ofNat _ k) := by
    by_cases h : y ∈ Om n; swap; /-> h : y ∉ Om n -/ exact ⟨0, .inl h⟩
    --> h : y ∈ Om n
    simp [Om, Dp, Bx] at h
    --> h : (0 ≤ co0 y ∧ 0 ≤ co1 y) ∧ co0 y ≤ ↑n ∧ co1 y ≤ ↑n
    obtain ⟨a, ha⟩ := fl _ h.1.1 h.2.1; obtain ⟨b, hb⟩ := fl _ h.1.2 h.2.2; obtain ⟨i, k⟩ := su (a, b)
    --> a : Fin n;  ha : ↑↑a ≤ co0 y ∧ co0 y ≤ ↑↑a + 1;  b : Fin n;  hb : ↑↑b ≤ co1 y ∧ co1 y ≤ ↑↑b + 1
    --> i : Fin (n ^ 2);  k : e i = (a, b)
    exact ⟨i, .inr (by simp [B, Bx, k, ha, hb])⟩
  --> ex : ∀ (y : ℂ), ∃ k, y ∈ (Om n)ᶜ ∪ B (Fin.ofNat (n ^ 2) k)
  obtain ⟨c, ms, mem⟩ : ∃ c, Measurable c ∧ ∀ y ∈ Om n, y ∈ B (c y) := ⟨_, (measurable_from_top (f := Fin.ofNat _)).comp
    (measurable_find ex fun k => (Dp_ms ..).compl.union (Bx_cpt ..).measurableSet), fun y => (Nat.find_spec (ex y)).neg_resolve_left⟩
  refine ⟨s, c, fun i j h => ?_, fun i => by simp only [s]; split_ifs <;> omega, fun a b k l => ?_, ms, fun y h => ?_, fun f => ?_⟩
  --> i j : Fin (n ^ 2);  h : s i = s j  ⊢ i = j
  · simp only [s, Prod.mk.injEq, Nat.cast_inj] at h; have := lt i; have := lt j; /-> h : ↑i % n = ↑j % n ∧ (if ↑i < n ^ 2 / 2 then 2 * (↑i / n) + 1 else 2 * (n - 1 - ↑i / n)) = if ↑j < n ^ 2 / 2 then 2 * (↑j / n) + 1 else 2 * (n - 1 - ↑j / n);  this✝ : ↑i / n < n;  this : ↑j / n < n -/ exact ij i j h.1 (by generalize i.val / n = r at *; generalize j.val / n = t at *; /-> r : ℕ;  this✝ : r < n;  t : ℕ;  this : t < n;  h : ↑i % n = ↑j % n ∧ (if ↑i < n ^ 2 / 2 then 2 * r + 1 else 2 * (n - 1 - r)) = if ↑j < n ^ 2 / 2 then 2 * t + 1 else 2 * (n - 1 - t)  ⊢ r = t -/ split_ifs at h <;> omega)
  --> a b : ℕ;  k : a < n;  l : b + 1 < n  ⊢ ∃ i, s i = (↑a, ↑b)
  · obtain ⟨i, k⟩ := su (⟨a, k⟩, ⟨b, by omega⟩)
    --> i : Fin (n ^ 2);  k : e i = (⟨a, k✝⟩, ⟨b, ⋯⟩)
    have := se i; simp only [k] at this; /-> this : (s i).2 = ↑b ∨ (s i).2 = ↑b + 1 ∧ (s i).2 = ↑n -/ exact ⟨i, Prod.ext (congrArg (fun x => (x.1.val : ℤ)) k) (by simp only; /-> ⊢ (s i).2 = ↑b -/ omega)⟩
  --> y : ℂ;  h : y ∈ Om n  ⊢ ‖RR (s (c y)) - y‖ ≤ 3.3
  · obtain ⟨⟨a, b⟩, f, g⟩ := mem y h; generalize c y = i at *; simp only [Matrix.cons_val] at a b f g
    --> i : Fin (n ^ 2);  a : ↑↑(e i).1 ≤ co0 y;  b : ↑↑(e i).2 ≤ co1 y;  f : co0 y ≤ ↑↑(e i).1 + 1
    --> g : co1 y ≤ ↑↑(e i).2 + 1  ⊢ ‖RR (s i) - y‖ ≤ 3.3
    have k1 : |((s i).1 : ℝ) - co0 y| ≤ 1 := by rw [show (s i).1 = (e i).1.val from rfl, Int.cast_natCast, abs_le]; /-> ⊢ -1 ≤ ↑↑(e i).1 - co0 y ∧ ↑↑(e i).1 - co0 y ≤ 1 -/ constructor <;> linarith only [a, f]
    have k2 : |((s i).2 : ℝ) - co1 y| ≤ 1 := by
      rcases se i with k | ⟨k, -⟩ <;> rw [k, abs_le] <;> push_cast <;> constructor <;> linarith only [b, g]
    rw [← lat_co y]; refine le_of_sq_le_sq ?_ (by norm_num)
    --> ⊢ ‖RR (s i) - lat (co0 y) (co1 y)‖ ^ 2 ≤ 3.3 ^ 2
    simp only [← ns_eq, ns, RR, lat, Complex.sub_re, Complex.sub_im, ← mul_sub, mul_pow, hh, div_pow, sq_sqrt zero_le_three, aa]
    --> ⊢ (1.9045 * ↑(s i).1 + 1.9045 / 2 * ↑(s i).2 - (1.9045 * co0 y + 1.9045 / 2 * co1 y)) ^ 2 + 1.9045 ^ 2 * 3 / 2 ^ 2 * (↑(s i).2 - co1 y) ^ 2 ≤ 3.3 ^ 2
    linarith only [le_of_abs_le (amul k1 k1), le_of_abs_le (amul k1 k2), le_of_abs_le (amul k2 k2)]
  --> f : Fin (n ^ 2) → ℝ  ⊢ rho * ∫ (y : ℂ) in Om n, f (c y) = ∑ i, f i
  have k (f : _ → ℝ) : rho * ∫ y in Om n, f (c y) = ∑ i, rho * volume.real (c ⁻¹' {i} ∩ Om n) * f i := by
    rw [← integral_map ms.aemeasurable (by fun_prop), integral_fintype .of_finite, mul_sum]; congr! 1 with i
    --> i : Fin (n ^ 2);  a✝ : i ∈ univ
    --> ⊢ rho * (Measure.map c (volume.restrict (Om n))).real {i} • f i = rho * volume.real (c ⁻¹' {i} ∩ Om n) * f i
    rw [map_measureReal_apply ms (by simp), measureReal_restrict_apply (ms (by simp)), mul_assoc]; /-> ⊢ rho * volume.real (c ⁻¹' {i} ∩ Om n) • f i = rho * (volume.real (c ⁻¹' {i} ∩ Om n) * f i) -/ rfl
  have := (sum_eq_sum_iff_of_le (s := univ) (f := fun i => rho * volume.real (c ⁻¹' {i} ∩ Om n)) (g := fun _ => 1) fun i _ =>
    (mul_le_mul_of_nonneg_left (measureReal_mono (s₂ := B i) (by rintro y ⟨rfl, h⟩; exact mem y h) (Bx_cpt ..).measure_ne_top) rho_pos.le).trans
      (by rw [vol_Bx] <;> simp [Pi.le_def])).1 (by simpa [vol_Om] using (k fun _ => 1).symm)
  --> this : ∀ i ∈ univ, rho * volume.real (c ⁻¹' {i} ∩ Om n) = 1
  simp [k, this]
lemma peetre (p : 0 < d) (z w) : vv d (z + w) ≤ (1 + ‖w‖ / d) * vv d z := by
  have := ns_nn z; have n := ns_nn (z + w)
  --> this : 0 ≤ ns z;  n : 0 ≤ ns (z + w)
  have a : d ≤ √(ns (z + w) + d ^ 2) := le_sqrt_of_sq_le (by linarith)
  have b : ‖z + w‖ ≤ √(ns (z + w) + d ^ 2) := le_sqrt_of_sq_le (by simp [ns_eq, sq_nonneg])
  have c : √(ns z + d ^ 2) ≤ √(ns (z + w) + d ^ 2) + ‖w‖ := by
    rw [sqrt_le_left (by positivity), add_sq, sq_sqrt (by positivity)]; grw [← b, ns_eq, ns_eq]
    --> ⊢ ‖z‖ ^ 2 + d ^ 2 ≤ ‖z + w‖ ^ 2 + d ^ 2 + 2 * ‖z + w‖ * ‖w‖ + ‖w‖ ^ 2
    linarith [pow_le_pow_left₀ (norm_nonneg _) (norm_le_add_norm_add z w) 2]
  unfold vv; field_simp; /-> ⊢ d * √(ns z + d ^ 2) ≤ √(ns (z + w) + d ^ 2) * (d + ‖w‖) -/ nlinarith [norm_nonneg w]
lemma seg {f g : ℝ → ℝ} {C} (h : ∀ t, HasDerivAt f (g t) t) (k : ∀ t, |t| ≤ 1 → |g t| ≤ C) : |f 1 - f 0| ≤ C :=
  norm_image_sub_le_of_norm_deriv_le_segment_01' (fun t _ => (h t).hasDerivWithinAt) fun t l => k t ((abs_of_nonneg l.1).trans_le l.2.le)
lemma vv_dd (p : 0 < d) (z w u) : |fderiv ℝ (vv d) (z + w) u - fderiv ℝ (vv d) z u| ≤ 2 * ‖w‖ * ‖u‖ * ((1 + ‖w‖ / d) * vv d z) ^ 3 := by
  refine le_trans (by simp) (seg (hd_sm (fd_sm (vv_sm p) u) z w) fun t l => ?_)
  --> t : ℝ;  l : |t| ≤ 1
  --> ⊢ |(fderiv ℝ (fun x => (fderiv ℝ (vv d) x) u) (z + t • w)) w| ≤ 2 * ‖w‖ * ‖u‖ * ((1 + ‖w‖ / d) * vv d z) ^ 3
  have := vv_nn d z
  --> this : 0 ≤ vv d z
  have k := peetre p z (t • w); grw [norm_smul, norm_eq_abs, l, one_mul] at k
  --> k : vv d (z + t • w) ≤ (1 + ‖w‖ / d) * vv d z
  generalize z + t • w = y at *; have y0 := vv_nn d y
  --> y : ℂ;  k : vv d y ≤ (1 + ‖w‖ / d) * vv d z;  y0 : 0 ≤ vv d y
  --> ⊢ |(fderiv ℝ (fun x => (fderiv ℝ (vv d) x) u) y) w| ≤ 2 * ‖w‖ * ‖u‖ * ((1 + ‖w‖ / d) * vv d z) ^ 3
  have e : fderiv ℝ (fun x => fderiv ℝ (vv d) x u) y w = vv d y ^ 3 * ((3 / 2 * (vv d y ^ 2 * ns y) - 1) * dot w u + 3 / 2 * (vv d y ^ 2 * dot (y * y) (w * u))) := by
    refine fd_eq (fd_sm (vv_sm p) u) ?_; simp only [vv_fd p, dot_comm _ u]
    --> ⊢ HasDerivAt (fun t => -vv d (y + t • w) ^ 3 * dot u (y + t • w)) (vv d y ^ 3 * ((3 / 2 * (vv d y ^ 2 * ns y) - 1) * dot u w + …)) 0
    refine (((hd_vv p y w).fun_pow 3).fun_neg.mul (hd_dot u y w)).congr_deriv ?_; simp [dot, ns]; /-> ⊢ 3 * vv d y ^ 2 * (vv d y ^ 3 * (y.re * w.re + y.im * w.im)) * (u.re * y.re + u.im * y.im) + -(vv d y ^ 3 * (u.re * w.re + u.im * w.im)) = vv d y ^ 3 * ((3 / 2 * (vv d y ^ 2 * (y.re ^ 2 + y.im ^ 2)) - 1) * (u.re * w.re + u.im * w.im) + 3 / 2 * (vv d y ^ 2 * ((y.re * y.re - y.im * y.im) * (w.re * u.re - w.im * u.im) + (y.re * y.im + y.im * y.re) * (w.re * u.im + w.im * u.re)))) -/ ring
  have q : vv d y ^ 2 * ns y ≤ 1 := by linarith [vv_sq p y, sq_nonneg (vv d y * d)]
  have a : |3 / 2 * (vv d y ^ 2 * ns y) - 1| ≤ 2 - 3 / 2 * (vv d y ^ 2 * ns y) := abs_le.2 ⟨by linarith, by linarith⟩
  grw [← k, e, abs_mul, abs_add_le, amul a (dot_le w u), abs_mul, abs_mul, dot_le]
  --> ⊢ |vv d y ^ 3| * ((2 - 3 / 2 * (vv d y ^ 2 * ns y)) * (‖w‖ * ‖u‖) + |3 / 2| * (|vv d y ^ 2| * (‖y * y‖ * ‖w * u‖))) ≤ 2 * ‖w‖ * ‖u‖ * vv d y ^ 3
  norm_num [ns_eq, abs_of_nonneg y0]; /-> ⊢ vv d y ^ 3 * ((2 - 3 / 2 * (vv d y ^ 2 * ‖y‖ ^ 2)) * (‖w‖ * ‖u‖) + 3 / 2 * (vv d y ^ 2 * (‖y‖ * ‖y‖ * (‖w‖ * ‖u‖)))) ≤ 2 * ‖w‖ * ‖u‖ * vv d y ^ 3 -/ linarith
lemma vv_d4 (p : 1 ≤ d) (z a b) : vv d (z + b + a) - vv d (z + a) - vv d (z + b) + vv d z ≤ ((1 + ‖a‖) ^ 8 + (1 + ‖b‖) ^ 8) * vv d z ^ 3 := by
  have q := one_pos.trans_le p; have := vv_nn d z
  --> q : 0 < d;  this : 0 ≤ vv d z
  have := le_of_abs_le <| seg (C := 2 * (1 + ‖b‖) * (1 + ‖a‖) * ((1 + ‖b‖) * ((1 + ‖a‖) * vv d z)) ^ 3)
    (fun t => (hd_sm (vv_sm q) (z + b) a t).fun_sub (hd_sm (vv_sm q) z a t)) fun t l => by
      --> t : ℝ;  l : |t| ≤ 1
      --> ⊢ |(fderiv ℝ (vv d) (z + b + t • a)) a - (fderiv ℝ (vv d) (z + t • a)) a| ≤ 2 * (1 + ‖b‖) * (1 + ‖a‖) * ((1 + ‖b‖) * ((1 + ‖a‖) * vv d z)) ^ 3
      have := vv_nn d (z + t • a)
      --> this : 0 ≤ vv d (z + t • a)
      grw [add_right_comm, vv_dd q, peetre q, norm_smul, norm_eq_abs, l, one_mul, div_le_self (norm_nonneg _) p, div_le_self (norm_nonneg _) p]
      --> ⊢ 2 * ‖b‖ * ‖a‖ * … ≤ 2 * (1 + ‖b‖) * (1 + ‖a‖) * ((1 + ‖b‖) * ((1 + ‖a‖) * vv d z)) ^ 3
      gcongr 2 * ?_ * ?_ * _ <;> simp
  --> this : vv d (z + b + 1 • a) - vv d (z + 1 • a) - (vv d (z + b + 0 • a) - vv d (z + 0 • a)) ≤ 2 * (1 + ‖b‖) * (1 + ‖a‖) * ((1 + ‖b‖) * ((1 + ‖a‖) * vv d z)) ^ 3
  simp only [one_smul, zero_smul, add_zero] at this
  --> this : vv d (z + b + a) - vv d (z + a) - (vv d (z + b) - vv d z) ≤ …
  linarith only [this, show 0 ≤ ((1 + ‖a‖) ^ 4 - (1 + ‖b‖) ^ 4) ^ 2 * vv d z ^ 3 by positivity]
def phi (n : ℕ) (d : ℝ) (x : Cf (n ^ 2)) (z : ℂ) : ℝ := ∑ j, vv d (z - x j) - pot (Om n) (vv d) z
namespace Sites
variable (S : Sites n)
def R (i : Fin (n ^ 2)) : ℂ := RR (S.s i)
lemma ion {f : Fin (n ^ 2) → ℂ → ℝ} (h : ∀ i, Continuous (f i)) : Integrable (fun y => f (S.c y) y) (volume.restrict (Om n)) := by
  refine (integrable_finsetSum univ fun i _ => Integrable.indicator ((h i).continuousOn.integrableOn_compact (Dp_cpt ..)) (S.ms (.singleton i))).congr (.of_forall fun y => ?_)
  --> y : ℂ  ⊢ (fun a => ∑ i, (S.c ⁻¹' {i}).indicator (f i) a) y = (fun y => f (S.c y) y) y
  simp [Set.indicator]
lemma trans {f : ℂ → ℝ} {g : Fin (n ^ 2) → ℂ → ℝ} (x : Cf (n ^ 2)) (c : Continuous f) (h : ∀ i, Continuous (g i))
    (k : ∀ i y, ‖x i - y‖ ≤ ‖x i - S.R i‖ + 3.3 → f (x i) - f y ≤ g i y) : ∑ i, f (x i) - rho * ∫ y in Om n, f y ≤ rho * ∫ y in Om n, g (S.c y) y := by
  have a := S.ion fun _ => c; have b := S.ion fun i => continuous_const (y := f (x i))
  --> a : Integrable (fun y => f y) (volume.restrict (Om n))
  --> b : Integrable (fun y => f (x (S.c y))) (volume.restrict (Om n))
  rw [← S.int, ← mul_sub, ← integral_sub b a]
  --> ⊢ rho * ∫ (a : ℂ) in Om n, f (x (S.c a)) - f a ≤ rho * ∫ (y : ℂ) in Om n, g (S.c y) y
  exact mul_le_mul_of_nonneg_left (setIntegral_mono_on (b.sub a) (S.ion h) (Dp_ms ..) fun y m => k _ _
    ((norm_sub_le_norm_sub_add_norm_sub ..).trans (add_le_add le_rfl (S.near y m)))) rho_pos.le
lemma pot3 (p : 0 < d) (z) : pot (Om n) (fun z => vv d z ^ 3) z ≤ 2.02 / d := by
  grw [pot_le (v3_int p).1 fun z _ => pow_nonneg (vv_nn ..) _, (v3_int p).2, ← mul_div_assoc]; gcongr; /-> ⊢ rho * (2 * π) ≤ 2.02 -/ linarith [rho_pi]
lemma lip {x : Cf (n ^ 2)} (h : ∀ i, ‖x i - S.R i‖ ≤ 2.5) (a b) : phi n 12 x a - phi n 12 x b ≤ 6.4 * ‖a - b‖ := by
  have p : (0:ℝ) < 12 := by simp
  have s := vv_sm p
  --> s : ContDiff ℝ ∞ (vv 12)
  have d (t) := (HasDerivAt.fun_sum (u := univ) fun j _ => hd_sm s (b - x j) (a - b) t).fun_sub (hd_sm (pot_sm (n := n) s) b (a - b) t)
  --> d : ∀ (t : ℝ), HasDerivAt (fun i => ∑ i_1, vv 12 (b - x i_1 + i • (a - b)) - pot (Om n) (vv 12) (b + i • (a - b))) (∑ i, (fderiv ℝ (vv 12) (b - x i + t • (a - b))) (a - b) - (fderiv ℝ (pot (Om n) (vv 12)) (b + t • (a - b))) (a - b)) t
  obtain ⟨t, -, e⟩ := exists_hasDerivAt_eq_slope _ _ one_pos (HasDerivAt.continuousOn fun s _ => d s) fun s _ => d s
  --> t : ℝ
  --> e : ∑ i, (fderiv ℝ (vv 12) (b - x i + t • (a - b))) (a - b) - (fderiv ℝ (pot (Om n) (vv 12)) (b + t • (a - b))) (a - b) = (∑ i, vv 12 (b - x i + 1 • (a - b)) - pot (Om n) (vv 12) (b + 1 • (a - b)) - (∑ i, vv 12 (b - x i + 0 • (a - b)) - pot (Om n) (vv 12) (b + 0 • (a - b)))) / (1 - 0)
  refine le_trans (le_of_eq (Eq.trans (by simp [phi]) e.symm)) ?_
  --> ⊢ ∑ i, (fderiv ℝ (vv 12) (b - x i + t • (a - b))) (a - b) - (fderiv ℝ (pot (Om n) (vv 12)) (b + t • (a - b))) (a - b) ≤ 6.4 * ‖a - b‖
  generalize a - b = u; simp only [sub_add_eq_add_sub b, (pot_fd s _).2]; generalize b + t • u = z
  --> u z : ℂ
  --> ⊢ ∑ x_1, (fderiv ℝ (vv 12) (z - x x_1)) u - pot (Om n) (fun y => (fderiv ℝ (vv 12) y) u) z ≤ 6.4 * ‖u‖
  have := s.continuous
  --> this : Continuous (vv 12)
  refine (S.trans (g := fun _ y => 38 * ‖u‖ * vv 12 (z - y) ^ 3) x ((fd_sm s u).continuous.comp (continuous_sub_left z)) (by fun_prop) fun i y k => ?_).trans ?_
  --> i : Fin (n ^ 2);  y : ℂ;  k : ‖x i - y‖ ≤ ‖x i - S.R i‖ + 3.3
  --> ⊢ ((fun x => (fderiv ℝ (vv 12) x) u) ∘ fun x => z - x) (x i) - ((fun x => (fderiv ℝ (vv 12) x) u) ∘ fun x => z - x) y ≤ 38 * ‖u‖ * vv 12 (z - y) ^ 3
  · have q := le_of_abs_le (vv_dd p (z - y) (y - x i) u); have := vv_nn 12 (z - y)
    --> q : (fderiv ℝ (vv 12) (z - y + (y - x i))) u - (fderiv ℝ (vv 12) (z - y)) u ≤ 2 * ‖y - x i‖ * ‖u‖ * ((1 + ‖y - x i‖ / 12) * vv 12 (z - y)) ^ 3
    --> this : 0 ≤ vv 12 (z - y)
    rw [sub_add_sub_cancel, norm_sub_rev] at q
    --> q : (fderiv ℝ (vv 12) (z - x i)) u - (fderiv ℝ (vv 12) (z - y)) u ≤ 2 * ‖x i - y‖ * ‖u‖ * ((1 + ‖x i - y‖ / 12) * vv 12 (z - y)) ^ 3
    have k : ‖x i - y‖ ≤ 29 / 5 := by linarith only [k, h i]
    refine q.trans (le_trans (b := 2 * (29 / 5) * ‖u‖ * ((1 + 29 / 5 / 12) * vv 12 (z - y)) ^ 3) (by gcongr) ?_); /-> ⊢ 2 * (29 / 5) * ‖u‖ * ((1 + 29 / 5 / 12) * vv 12 (z - y)) ^ 3 ≤ 38 * ‖u‖ * vv 12 (z - y) ^ 3 -/ linarith only [show 0 ≤ ‖u‖ * vv 12 (z - y) ^ 3 by positivity]
  --> ⊢ rho * ∫ (y : ℂ) in Om n, 38 * ‖u‖ * vv 12 (z - y) ^ 3 ≤ 6.4 * ‖u‖
  have := mul_le_mul_of_nonneg_left (pot3 (n := n) p z) (norm_nonneg u)
  --> this : ‖u‖ * pot (Om n) (fun z => vv 12 z ^ 3) z ≤ ‖u‖ * (2.02 / 12)
  rw [pot] at this; rw [integral_const_mul]; /-> this : ‖u‖ * (rho * ∫ (y : ℂ) in Om n, vv 12 (z - y) ^ 3) ≤ ‖u‖ * (2.02 / 12)  ⊢ rho * (38 * ‖u‖ * ∫ (a : ℂ) in Om n, vv 12 (z - a) ^ 3) ≤ 6.4 * ‖u‖ -/ linarith only [this, norm_nonneg u]
lemma Q_le (p : 1 ≤ d) (x : Cf (n ^ 2)) : QQ n (vv d) x ≤ 4.04 / d * ∑ i, (1 + (‖x i - S.R i‖ + 3.3)) ^ 8 := by
  have q := one_pos.trans_le p; have s := vv_sm q; have c := s.continuous; have c2 := (pot_sm (n := n) s).continuous
  --> q : 0 < d;  s : ContDiff ℝ ∞ (vv d);  c : Continuous (vv d);  c2 : Continuous (pot (Om n) (vv d))
  let m (i) := (1 + (‖x i - S.R i‖ + 3.3)) ^ 8
  let ν := volume.restrict (Om n)
  have i1 : Integrable (fun z : ℂ × ℂ => m (S.c z.2) * vv d (z.1 - z.2) ^ 3) (ν.prod ν) :=
    ((S.ion fun i => continuous_const (y := m i)).comp_snd ν).mul_bdd (c := d⁻¹ ^ 3) (by fun_prop) (.of_forall fun z => by grw [norm_pow, norm_eq_abs, vv_abs q])
  have k (y) (h : y ∈ Om n) : phi n d x (x (S.c y)) - phi n d x y ≤ 2.02 / d * m (S.c y) + rho * ∫ z, m (S.c z) * vv d (y - z) ^ 3 ∂ν := by
    have l := (norm_sub_le_norm_sub_add_norm_sub (x (S.c y)) (S.R _) y).trans (add_le_add le_rfl (S.near y h))
    --> l : ‖x (S.c y) - y‖ ≤ ‖x (S.c y) - S.R (S.c y)‖ + 3.3
    generalize S.c y = i at l
    --> i : Fin (n ^ 2);  l : ‖x i - y‖ ≤ ‖x i - S.R i‖ + 3.3
    --> ⊢ phi n d x (x i) - phi n d x y ≤ 2.02 / d * m i + rho * ∫ (z : ℂ), m (S.c z) * vv d (y - z) ^ 3 ∂ν
    have := S.trans (f := fun z => vv d (x i - z) - vv d (y - z)) (g := fun j z => m i * vv d (y - z) ^ 3 + m j * vv d (y - z) ^ 3) x (by fun_prop) (by fun_prop) fun j z k => by
      --> j : Fin (n ^ 2);  z : ℂ;  k : ‖x j - z‖ ≤ ‖x j - S.R j‖ + 3.3
      --> ⊢ vv d (x i - x j) - vv d (y - x j) - (vv d (x i - z) - vv d (y - z)) ≤ m i * vv d (y - z) ^ 3 + m j * vv d (y - z) ^ 3
      have e := vv_d4 p (y - z) (x i - y) (z - x j); have := vv_nn d (y - z)
      --> e : vv d (y - z + (z - x j) + (x i - y)) - vv d (y - z + (x i - y)) - vv d (y - z + (z - x j)) + vv d (y - z) ≤ ((1 + ‖x i - y‖) ^ 8 + (1 + ‖z - x j‖) ^ 8) * vv d (y - z) ^ 3
      --> this : 0 ≤ vv d (y - z)
      grw [l, norm_sub_rev z, k] at e; simp only [sub_add_sub_cancel, sub_add_sub_cancel'] at e; simp only [m]; /-> e : vv d (x i - x j) - vv d (x i - z) - vv d (y - x j) + vv d (y - z) ≤ ((1 + (‖x i - S.R i‖ + 3.3)) ^ 8 + (1 + (‖x j - S.R j‖ + 3.3)) ^ 8) * vv d (y - z) ^ 3  ⊢ … ≤ (1 + (‖x i - S.R i‖ + 3.3)) ^ 8 * vv d (y - z) ^ 3 + (1 + (‖x j - S.R j‖ + 3.3)) ^ 8 * vv d (y - z) ^ 3 -/ linarith only [e]
    --> this : ∑ i_1, (vv d (x i - x i_1) - vv d (y - x i_1)) - rho * ∫ (y_1 : ℂ) in Om n, vv d (x i - y_1) - vv d (y - y_1) ≤ rho * ∫ (y_1 : ℂ) in Om n, m i * vv d (y - y_1) ^ 3 + m (S.c y_1) * vv d (y - y_1) ^ 3
    rw [integral_sub ((vv_kr q.le).on _) ((vv_kr q.le).on _), integral_add (((v3_int q).1.comp_sub_left y).restrict.const_mul _)
      (S.ion (f := fun j z => m j * vv d (y - z) ^ 3) (by fun_prop)), integral_const_mul] at this
    --> this : … - rho * ((∫ (a : ℂ) in Dp n 0, vv d (x i - a)) - ∫ (a : ℂ) in Dp n 0, vv d (y - a)) ≤ rho * ((m i * ∫ (a : ℂ) in Om n, vv d (y - a) ^ 3) + ∫ (a : ℂ) in Om n, m (S.c a) * vv d (y - a) ^ 3)
    have e := mul_le_mul_of_nonneg_left (pot3 (n := n) q y) (show 0 ≤ m i by positivity)
    --> e : m i * pot (Om n) (fun z => vv d z ^ 3) y ≤ m i * (2.02 / d)
    simp only [phi, pot, sum_sub_distrib, ν, Om] at e this ⊢; linarith only [e, this]
  have a := S.ion (f := fun _ => phi n d x) fun _ => by unfold phi; /-> x✝ : Fin (n ^ 2)  ⊢ Continuous fun z => ∑ j, vv d (z - x j) - pot (Om n) (vv d) z -/ fun_prop
  --> a : Integrable (fun y => phi n d x y) (volume.restrict (Om n))
  have b (f : _ → ℝ) := S.ion fun i => continuous_const (y := f i)
  --> b : ∀ (f : Fin (n ^ 2) → ℝ), Integrable (fun y => f (S.c y)) (volume.restrict (Om n))
  have i2 := i1.integral_prod_left.const_mul rho
  --> i2 : Integrable (fun x => rho * ∫ (y : ℂ), m (S.c (x, y).2) * vv d ((x, y).1 - (x, y).2) ^ 3 ∂ν) ν
  have := mul_le_mul_of_nonneg_left (setIntegral_mono_on ((b fun i => phi n d x (x i)).sub' a) (((b m).const_mul _).fun_add i2) (Dp_ms ..) k) rho_pos.le
  --> this : rho * ∫ (x_1 : ℂ) in Om n, phi n d x (x (S.c x_1)) - phi n d x x_1 ≤ rho * ∫ (x : ℂ) in Om n, 2.02 / d * m (S.c x) + rho * ∫ (y : ℂ), m (S.c (x, y).2) * vv d ((x, y).1 - (x, y).2) ^ 3 ∂ν
  rw [integral_sub (b fun i => phi n d x (x i)) a, integral_add ((b m).const_mul _) i2, mul_sub, S.int fun i => phi n d x (x i), integral_const_mul, integral_const_mul, integral_integral_swap i1] at this
  --> this : ∑ i, phi n d x (x i) - rho * ∫ (a : ℂ) in Om n, phi n d x a ≤ rho * ((2.02 / d * ∫ (a : ℂ) in Om n, m (S.c a)) + rho * ∫ (y : ℂ), ∫ (x : ℂ) in Om n, … ∂ν)
  have e := integral_mono (i1.integral_prod_right.const_mul rho) ((b m).const_mul (2.02 / d)) fun z => by
    --> z : ℂ  ⊢ rho * ∫ (x : ℂ), m (S.c (x, z).2) * vv d ((x, z).1 - (x, z).2) ^ 3 ∂ν ≤ 2.02 / d * m (S.c z)
    have e := mul_le_mul_of_nonneg_left (pot3 (n := n) q z) (show 0 ≤ m (S.c z) by positivity)
    --> e : m (S.c z) * pot (Om n) (fun z => vv d z ^ 3) z ≤ m (S.c z) * (2.02 / d)
    simp only [integral_const_mul, vv_comm d _ z]; rw [pot] at e; /-> e : m (S.c z) * (rho * ∫ (y : ℂ) in Om n, vv d (z - y) ^ 3) ≤ m (S.c z) * (2.02 / d)  ⊢ rho * (m (S.c z) * ∫ (a : ℂ), vv d (z - a) ^ 3 ∂ν) ≤ 2.02 / d * m (S.c z) -/ linarith only [e]
  --> e : ∫ (x : ℂ), rho * ∫ (x_1 : ℂ), m (S.c (x_1, x).2) * vv d ((x_1, x).1 - (x_1, x).2) ^ 3 ∂ν ∂ν ≤ ∫ (x : ℂ), 2.02 / d * m (S.c x) ∂ν
  have e := mul_le_mul_of_nonneg_left e rho_pos.le
  --> e : rho * … ≤ rho * ∫ (x : ℂ), 2.02 / d * m (S.c x) ∂ν
  rw [integral_const_mul, integral_const_mul] at e
  --> e : rho * (rho * ∫ (a : ℂ), ∫ (x : ℂ), m (S.c (x, a).2) * vv d ((x, a).1 - (x, a).2) ^ 3 ∂ν ∂ν) ≤ rho * (2.02 / d * ∫ (a : ℂ), m (S.c a) ∂ν)
  have f : rho * ∫ y in Om n, phi n d x y = ∑ i, pot (Om n) (vv d) (x i) - BB (Om n) (Om n) (vv d) := by
    simp only [phi, fun y j => vv_comm d y (x j)]
    --> ⊢ rho * ∫ (y : ℂ) in Om n, ∑ x_1, vv d (x x_1 - y) - pot (Om n) (vv d) y = …
    rw [integral_sub (integrable_finsetSum _ fun _ _ => (vv_kr q.le).on _) (vv_kr q.le).pon, integral_finsetSum _ fun _ _ => (vv_kr q.le).on _, mul_sub, mul_sum]; /-> ⊢ (∑ i, rho * ∫ (a : ℂ) in Dp n 0, vv d (x i - a)) - rho * ∫ (a : ℂ) in Dp n 0, pot (Dp n 0) (vv d) a = … -/ rfl
  rw [f] at this; simp only [phi, sum_sub_distrib, ν] at this e
  --> e : rho * (rho * ∫ (a : ℂ) (x : ℂ) in Om n, m (S.c a) * vv d (x - a) ^ 3) ≤ rho * (2.02 / d * ∫ (a : ℂ) in Om n, m (S.c a))
  --> this : ∑ x_1, ∑ j, vv d (x x_1 - x j) - ∑ x_1, pot (Om n) (vv d) (x x_1) - (∑ x_1, pot (Om n) (vv d) (x x_1) - BB (Om n) (Om n) (vv d)) ≤ rho * (… + rho * ∫ (y : ℂ) (x : ℂ) in Om n, m (S.c y) * vv d (x - y) ^ 3)
  rw [← S.int m, QQ, show (4.04:ℝ) = 2 * 2.02 by norm_num, mul_div_assoc]; generalize 2.02 / d = w at this e; /-> w : ℝ;  this : … ≤ rho * ((w * ∫ (a : ℂ) in Om n, m (S.c a)) + …);  e : … ≤ rho * (w * ∫ (a : ℂ) in Om n, m (S.c a))  ⊢ ∑ i, ∑ j, vv d (x i - x j) - 2 * ∑ i, pot (Om n) (vv d) (x i) + BB (Om n) (Om n) (vv d) ≤ 2 * w * (rho * ∫ (y : ℂ) in Om n, m (S.c y)) -/ linarith only [this, e]
lemma out_le (h : 4 ≤ √n) : ∑ i, out n (S.R i) ≤ n ^ 2 - rho * volume.real (Dp n 3) := by
  rw [← S.int, ← vol_Om, ← mul_sub, ← measureReal_diff (Dp_mono (by simp)) (Dp_ms ..) (Dp_cpt ..).measure_ne_top,
    setIntegral_eq_of_subset_of_forall_diff_eq_zero (s := Om n \ Dp n 3) (Dp_ms ..) (fun _ h => h.1)]
  --> ⊢ rho * ∫ (x : ℂ) in Om n \ Dp n 3, out n (S.R (S.c x)) ∂volume ≤ rho * volume.real (Dp n 0 \ Dp n 3)
  · exact (le_of_abs_le (int_bd (fun _ h => h.1) fun z _ => by unfold out; split_ifs <;> simp)).trans_eq (one_mul _)
  --> ⊢ ∀ x ∈ Dp n 0 \ (Om n \ Dp n 3), out n (S.R (S.c x)) = 0
  refine fun y k => if_pos (Dp_near (d := 3) (z := y) (not_not.1 fun l => k.2 ⟨k.1, l⟩) ?_ (by norm_num))
  --> y : ℂ;  k : y ∈ Dp n 0 \ (Om n \ Dp n 3)  ⊢ ‖y - S.R (S.c y)‖ ≤ √↑n
  rw [norm_sub_rev, R]; /-> ⊢ ‖RR (S.s (S.c y)) - y‖ ≤ √↑n -/ linarith [S.near y k.1]
lemma inner {i} (h : 40 ≤ √n) (k : S.R i ∈ Dp n 2) (p : ℤ × ℤ) (a : |p.1| ≤ 30) (b : |p.2| ≤ 30) : ∃ j, S.s j - S.s i = p := by
  simp [Dp, Bx, R, RR] at k
  --> k : (2 * √↑n ≤ ↑(S.s i).1 ∧ 2 * √↑n ≤ ↑(S.s i).2) ∧ ↑(S.s i).1 ≤ ↑n - 2 * √↑n ∧ ↑(S.s i).2 ≤ ↑n - 2 * √↑n
  have this (z : ℤ) (a : 2 * √n ≤ z) (b : z ≤ n - 2 * √n) : 80 ≤ z ∧ z + 80 ≤ n := by rify; /-> ⊢ 80 ≤ ↑z ∧ ↑z + 80 ≤ ↑n -/ constructor <;> linarith
  have k1 := this _ k.1.1 k.2.1; have k2 := this _ k.1.2 k.2.2
  --> k1 : 80 ≤ (S.s i).1 ∧ (S.s i).1 + 80 ≤ ↑n;  k2 : 80 ≤ (S.s i).2 ∧ (S.s i).2 + 80 ≤ ↑n
  rw [abs_le] at a b
  --> a : -30 ≤ p.1 ∧ p.1 ≤ 30;  b : -30 ≤ p.2 ∧ p.2 ≤ 30
  obtain ⟨j, e⟩ := S.sur ((S.s i).1 + p.1).toNat ((S.s i).2 + p.2).toNat (by omega) (by omega)
  --> j : Fin (n ^ 2);  e : S.s j = (↑((S.s i).1 + p.1).toNat, ↑((S.s i).2 + p.2).toNat)
  exact ⟨j, by rw [e]; /-> ⊢ (↑((S.s i).1 + p.1).toNat, ↑((S.s i).2 + p.2).toNat) - S.s i = p -/ ext <;> simp only [Prod.fst_sub, Prod.snd_sub] <;> omega⟩
end Sites
lemma Q_cvx (p : 0 < d) (x y : Cf (n ^ 2)) : QQ n (vv d) y ≤ QQ n (vv d) x + 2 * ∑ i, (phi n d y (y i) - phi n d y (x i)) := by
  have := (vv_gk p).full n 0 (Sum.elim x y) (Sum.elim 1 (-1)) 0 0
  --> this : 0 ≤ ∑ i, ∑ j, Sum.elim 1 (-1) i * Sum.elim 1 (-1) j * vv d (Sum.elim x y i - Sum.elim x y j) + 2 * 0 * ∑ i, Sum.elim 1 (-1) i * pot (Om n) (vv d) (Sum.elim x y i) + 2 * 0 * ∑ i, Sum.elim 1 (-1) i * pot (Dp n 0) (vv d) (Sum.elim x y i) + 0 ^ 2 * BB (Om n) (Om n) (vv d) + 2 * 0 * 0 * BB (Dp n 0) (Om n) (vv d) + 0 ^ 2 * BB (Dp n 0) (Dp n 0) (vv d)
  have e : ∑ i, ∑ j, vv d (y i - x j) = ∑ i, ∑ j, vv d (x i - y j) := by rw [sum_comm]; /-> ⊢ ∑ y_1, ∑ x_1, vv d (y x_1 - x y_1) = ∑ i, ∑ j, vv d (x i - y j) -/ simp only [vv_comm]
  simp [sum_add_distrib] at this; simp only [QQ, phi, sum_sub_distrib]; linarith
lemma W_split {ε : ℝ} (p : 0 < d) (q : 0 < ε) : ∀ᶠ n : ℕ in atTop, ∀ x, Function.Injective x →
    |WW n x - (ps (vd 0 d) x + QQ n (vv d) x + (7 - 1 / d - 2 * π * rho * d) * n ^ 2)| ≤ ε * WW n x := by
  have i := vd_int le_rfl p
  --> i : Integrable (vd 0 d) volume ∧ ∫ (z : ℂ), vd 0 d z = 2 * π * (d - 0)
  filter_upwards [ng_pot' i.1 (ε / 3) (by positivity), BB_lim (ε := ε / 3) (vd_ms ..) i.1 (by positivity)] with n a b x k
  --> n : ℕ
  --> a : ∀ (x : Fin (n ^ 2) → ℂ), Function.Injective x → |∑ i, pot (Om n) (vd 0 d) (x i) - ↑n ^ 2 * (rho * ∫ (y : ℂ), vd 0 d y)| ≤ ε / 3 * WW n x
  --> b : |BB (Dp n 3) (Om n) (vd 0 d) - ↑n ^ 2 * (rho * ∫ (y : ℂ), vd 0 d y)| ≤ ε / 3 * ↑n ^ 2 ∧ |BB (Om n) (Om n) (vd 0 d) - ↑n ^ 2 * (rho * ∫ (y : ℂ), vd 0 d y)| ≤ ε / 3 * ↑n ^ 2
  --> x : Fin (n ^ 2) → ℂ;  k : Function.Injective x
  have a := abs_le.1 (a x k); have b := abs_le.1 b.2; have e := cou_split p n x
  --> a : -(ε / 3 * WW n x) ≤ … ∧ ∑ i, pot (Om n) (vd 0 d) (x i) - ↑n ^ 2 * (rho * ∫ (y : ℂ), vd 0 d y) ≤ ε / 3 * WW n x
  --> b : -(ε / 3 * ↑n ^ 2) ≤ … ∧ BB (Om n) (Om n) (vd 0 d) - ↑n ^ 2 * (rho * ∫ (y : ℂ), vd 0 d y) ≤ ε / 3 * ↑n ^ 2
  --> e : 2 * cou n x = ps (vd 0 d) x + QQ n (vv d) x - ↑(n ^ 2) / d - 2 * ∑ i, pot (Om n) (vd 0 d) (x i) + BB (Om n) (Om n) (vd 0 d)
  push_cast [i.2] at a b e; rw [div_eq_mul_one_div] at e
  --> a : -(ε / 3 * WW n x) ≤ ∑ i, pot (Om n) (vd 0 d) (x i) - ↑n ^ 2 * (rho * (2 * π * (d - 0))) ∧ ∑ i, pot (Om n) (vd 0 d) (x i) - ↑n ^ 2 * (rho * (2 * π * (d - 0))) ≤ ε / 3 * WW n x
  --> b : -(ε / 3 * ↑n ^ 2) ≤ BB (Om n) (Om n) (vd 0 d) - ↑n ^ 2 * (rho * (2 * π * (d - 0))) ∧ BB (Om n) (Om n) (vd 0 d) - ↑n ^ 2 * (rho * (2 * π * (d - 0))) ≤ ε / 3 * ↑n ^ 2
  --> e : 2 * cou n x = ps (vd 0 d) x + QQ n (vv d) x - ↑n ^ 2 * (1 / d) - 2 * ∑ i, pot (Om n) (vd 0 d) (x i) + BB (Om n) (Om n) (vd 0 d)
  rw [abs_le]; /-> ⊢ -(ε * WW n x) ≤ … ∧ WW n x - (ps (vd 0 d) x + QQ n (vv d) x + (7 - 1 / d - 2 * π * rho * d) * ↑n ^ 2) ≤ ε * WW n x -/ constructor <;> linarith only [a.1, a.2, b.1, b.2, e, mul_le_mul_of_nonneg_left (W_ge k).1 q.le, WW.eq_1 n x]
end

/-! ## Gaussian states -/
noncomputable section
open MeasureTheory Filter Topology Finset Real
open scoped ComplexConjugate ContDiff ENNReal
open Complex (I)
open ProbabilityTheory Matrix
variable {N : ℕ}
abbrev Ix (N : ℕ) := Fin N × Fin 2
def cd : Cf N ≃L[ℝ] (Ix N → ℝ) := LinearEquiv.toContinuousLinearEquiv {
  toFun x p := ![(x p.1).re, (x p.1).im] p.2
  invFun u i := ⟨u (i, 0), u (i, 1)⟩
  map_add' x y := by ext ⟨i, a⟩; /-> i : Fin N;  a : Fin 2  ⊢ ![((x + y) (i, a).1).re, ((x + y) (i, a).1).im] (i, a).2 = ((fun p => ![(x p.1).re, (x p.1).im] p.2) + fun p => ![(y p.1).re, (y p.1).im] p.2) (i, a) -/ fin_cases a <;> simp
  map_smul' c x := by ext ⟨i, a⟩; /-> i : Fin N;  a : Fin 2  ⊢ ![((c • x) (i, a).1).re, ((c • x) (i, a).1).im] (i, a).2 = ((RingHom.id ℝ) c • fun p => ![(x p.1).re, (x p.1).im] p.2) (i, a) -/ fin_cases a <;> simp
  left_inv x := rfl
  right_inv u := by ext ⟨i, a⟩; fin_cases a <;> simp }
@[simp] lemma cd0 (x : Cf N) (i) : cd x (i, 0) = (x i).re := rfl
@[simp] lemma cd1 (x : Cf N) (i) : cd x (i, 1) = (x i).im := rfl
def lf (R : Cf N) (w : Ix N → ℝ) (x : Cf N) : ℝ := w ⬝ᵥ cd (x - R)
@[fun_prop] lemma lf_sm (R : Cf N) (w) : ContDiff ℝ ∞ (lf R w) :=
  .sum fun p _ => contDiff_const.mul (contDiff_pi.1 (cd.contDiff.comp (contDiff_id.sub contDiff_const)) p)
lemma lf_hd (R : Cf N) (w x p) : HasDerivAt (fun t : ℝ => lf R w (x + t • eb p)) (w p) 0 := by
  have : cd (eb p) = Pi.single p 1 := by
    obtain ⟨j, b⟩ := p; ext ⟨i, a⟩; /-> j : Fin N;  b : Fin 2;  i : Fin N;  a : Fin 2  ⊢ cd (eb (j, b)) (i, a) = Pi.single (j, b) 1 (i, a) -/ by_cases h : i = j <;> fin_cases a <;> fin_cases b <;> simp [eb, h]
  exact (hd_line (lf R w x) (w p) 0).congr_of_eventuallyEq (.of_forall fun t => by simp [lf, this]; /-> t : ℝ  ⊢ w ⬝ᵥ cd x + t * w p - w ⬝ᵥ cd R = w ⬝ᵥ cd x - w ⬝ᵥ cd R + t * w p -/ ring)
structure GLaw (μ : Measure (Cf N)) (l : Cf N → ℝ) (v : ℝ) : Prop where
  ct : Continuous l
  nn : 0 ≤ v
  ch : ∀ t : ℝ, ∫ x, Complex.exp (t * l x * I) ∂μ = Complex.exp (-(v * t ^ 2 / 2))
open scoped MatrixOrder in
lemma ex_gauss (R : Cf N) {C : Matrix (Ix N) (Ix N) ℝ} (h : C.PosDef) : ∃ (ψ : Cf N → ℝ) (μ : Measure (Cf N)), ContDiff ℝ ∞ ψ ∧ IsProbabilityMeasure μ ∧
    (∀ f : Cf N → ℝ, (Integrable f μ → Integrable fun x => ψ x ^ 2 * f x) ∧ ∫ x, ψ x ^ 2 * f x = ∫ x, f x ∂μ) ∧
    (∀ w, GLaw μ (lf R w) (w ⬝ᵥ C *ᵥ w)) ∧ ∀ x, gs ψ x = ψ x ^ 2 * (∑ p, lf R (C⁻¹ p) x ^ 2) / 4 := by
  obtain ⟨A, e⟩ : ∃ A : Matrix (Ix N) (Ix N) ℝ, C = Aᵀ * A := CStarAlgebra.nonneg_iff_eq_star_mul_self.1 h.posSemidef.nonneg
  have u : Invertible Aᵀ := (isUnit_of_mul_isUnit_left (e ▸ h.isUnit)).invertible
  obtain ⟨c, c0, k⟩ := int_equiv volume volume ((Aᵀ.toLinearEquiv' u).toContinuousLinearEquiv.trans cd.symm)
  --> c : ℝ;  c0 : c > 0
  --> k : (∀ (f : Cf N → ℝ), ∫ (y : Cf N), f y = ∫ (x : Ix N → ℝ), c ^ 2 * f (((Aᵀ.toLinearEquiv' u).toContinuousLinearEquiv.trans cd.symm) x)) ∧ ∀ (f : Cf N → ℂ), ∫ (y : Cf N), f y = ∫ (x : Ix N → ℝ), ↑(c ^ 2) * f (((Aᵀ.toLinearEquiv' u).toContinuousLinearEquiv.trans cd.symm) x)
  obtain ⟨z, hz⟩ : ∃ z : ℝ, c ^ 2 * z ^ 2 * (π / (1 / 2)) ^ (Fintype.card (Ix N) / 2 : ℝ) = 1 :=
    ⟨√(1 / (c ^ 2 * (π / (1 / 2)) ^ (Fintype.card (Ix N) / 2 : ℝ))), by rw [sq_sqrt (by positivity)]; /-> ⊢ c ^ 2 * (1 / (c ^ 2 * (π / (1 / 2)) ^ (↑(Fintype.card (Ix N)) / 2))) * (π / (1 / 2)) ^ (↑(Fintype.card (Ix N)) / 2) = 1 -/ field_simp⟩
  let ψ (x) := z * Real.exp (-1 / 4 * ∑ p, lf R (Aᵀ⁻¹ p) x ^ 2)
  have s : ContDiff ℝ ∞ ψ := by fun_prop
  have m := (s.continuous.measurable.pow_const 2).ennreal_ofReal
  --> m : Measurable fun x => ENNReal.ofReal (ψ x ^ 2)
  obtain ⟨μ, i⟩ : ∃ μ, ∀ f : Cf N → ℝ, (Integrable f μ → Integrable fun x => ψ x ^ 2 * f x) ∧ ∫ x, ψ x ^ 2 * f x = ∫ x, f x ∂μ ∧
      ∀ g : Cf N → ℂ, ∫ x, g x ∂μ = ∫ x, ψ x ^ 2 * g x := ⟨volume.withDensity fun x => .ofReal (ψ x ^ 2), fun f => by
    --> f : Cf N → ℝ
    --> ⊢ (Integrable f (ℙ.withDensity fun x => ENNReal.ofReal (ψ x ^ 2)) → …) ∧ (∫ (x : Cf N), ψ x ^ 2 * f x = ∫ (x : Cf N), f x ∂ℙ.withDensity fun x => ENNReal.ofReal (ψ x ^ 2)) ∧ ∀ (g : Cf N → ℂ), (∫ (x : Cf N), g x ∂ℙ.withDensity fun x => ENNReal.ofReal (ψ x ^ 2)) = ∫ (x : Cf N), ↑(ψ x) ^ 2 * g x
    simp [integrable_withDensity_iff_integrable_smul' m, integral_withDensity_eq_integral_toReal_smul m, sq_nonneg]⟩
  have g (w) : GLaw μ (lf R w) (w ⬝ᵥ C *ᵥ w) := by
    refine ⟨(lf_sm ..).continuous, h.posSemidef.dotProduct_mulVec_nonneg w, fun t => ?_⟩
    --> t : ℝ
    --> ⊢ ∫ (x : Cf N), Complex.exp (↑t * ↑(lf R w x) * I) ∂μ = Complex.exp (-(↑(w ⬝ᵥ C *ᵥ w) * ↑t ^ 2 / 2))
    rw [(i 0).2.2, ← integral_add_right_eq_self _ R, k.2]
    --> ⊢ ∫ (x : Ix N → ℝ), ↑(c ^ 2) * (↑(ψ (((Aᵀ.toLinearEquiv' u).toContinuousLinearEquiv.trans cd.symm) x + R)) ^ 2 * Complex.exp (↑t * ↑(lf R w (((Aᵀ.toLinearEquiv' u).toContinuousLinearEquiv.trans cd.symm) x + R)) * I)) = …
    have l (w y) : lf R w (((Aᵀ.toLinearEquiv' u).toContinuousLinearEquiv.trans cd.symm) y + R) = w ⬝ᵥ Aᵀ *ᵥ y := by simp [lf]; /-> ⊢ w ⬝ᵥ (Aᵀ.toLinearEquiv' u) y = w ⬝ᵥ Aᵀ *ᵥ y -/ rfl
    have l2 (p y) : Aᵀ⁻¹ p ⬝ᵥ Aᵀ *ᵥ y = y p := by change (Aᵀ⁻¹ *ᵥ Aᵀ *ᵥ y) p = _; /-> ⊢ (Aᵀ⁻¹ *ᵥ Aᵀ *ᵥ y) p = y p -/ simp
    simp only [ψ, l, l2]; simp only [e, ← mulVec_mulVec, dotProduct_mulVec w, vecMul_transpose]; generalize A *ᵥ w = v
    --> v : Ix N → ℝ
    --> ⊢ ∫ (x : Ix N → ℝ), ↑(c ^ 2) * (↑(z * rexp (-1 / 4 * ∑ x_1, x x_1 ^ 2)) ^ 2 * Complex.exp (↑t * ↑(v ⬝ᵥ x) * I)) = Complex.exp (-(↑(v ⬝ᵥ v) * ↑t ^ 2 / 2))
    convert congrArg ((c:ℂ) ^ 2 * z ^ 2 * ·) (GaussianFourier.integral_cexp_neg_mul_sum_add (b := 1 / 2) (by simp) fun p => t * I * v p) using 1
    --> ⊢ … = ↑c ^ 2 * ↑z ^ 2 * ∫ (v_1 : Ix N → ℝ), Complex.exp (-(1 / 2) * ∑ i, ↑(v_1 i) ^ 2 + ∑ i, ↑t * I * ↑(v i) * ↑(v_1 i))
    · rw [← integral_const_mul]; congr 1; ext y; push_cast [dotProduct]
      --> y : Ix N → ℝ
      --> ⊢ ↑c ^ 2 * ((↑z * Complex.exp (-1 / 4 * ∑ x, ↑(y x) ^ 2)) ^ 2 * Complex.exp ((↑t * ∑ x, ↑(v x) * ↑(y x)) * I)) = ↑c ^ 2 * ↑z ^ 2 * Complex.exp (-(1 / 2) * ∑ x, ↑(y x) ^ 2 + ∑ i, ↑t * I * ↑(v i) * ↑(y i))
      simp only [mul_pow, mul_assoc, ← Complex.exp_nat_mul, ← Complex.exp_add, ← Finset.mul_sum]; congr 3; /-> ⊢ ↑2 * (-1 / 4 * ∑ x, ↑(y x) ^ 2) + ↑t * ((∑ x, ↑(v x) * ↑(y x)) * I) = -(1 / 2) * ∑ x, ↑(y x) ^ 2 + ↑t * (I * ∑ i, ↑(v i) * ↑(y i)) -/ ring
    --> ⊢ … = ↑c ^ 2 * ↑z ^ 2 * ((↑π / (1 / 2)) ^ (↑(Fintype.card (Ix N)) / 2) * Complex.exp ((∑ i, (↑t * I * ↑(v i)) ^ 2) / (4 * (1 / 2))))
    have := congrArg Complex.ofReal hz; rw [Complex.ofReal_mul, Complex.ofReal_cpow (by positivity)] at this; push_cast [dotProduct] at this ⊢
    --> this : ↑c ^ 2 * ↑z ^ 2 * (↑π / (1 / 2)) ^ (↑(Fintype.card (Ix N)) / 2) = 1
    --> ⊢ Complex.exp (-((∑ x, ↑(v x) * ↑(v x)) * ↑t ^ 2 / 2)) = …
    rw [← mul_assoc, this, one_mul]; congr 1; simp only [mul_pow, Complex.I_sq, ← Finset.mul_sum, ← sq]; /-> ⊢ -((∑ x, ↑(v x) ^ 2) * ↑t ^ 2 / 2) = (↑t ^ 2 * -1 * ∑ i, ↑(v i) ^ 2) / (4 * (1 / 2)) -/ ring
  refine ⟨ψ, μ, s, isProbabilityMeasure_iff_real.2 (by simpa using (g 0).ch 0), fun f => ⟨(i f).1, (i f).2.1⟩, g, fun x => ?_⟩
  --> x : Cf N
  rw [gs, Finset.mul_sum, sum_div]; congr! 1 with p
  --> p : Fin N × Fin 2;  a✝ : p ∈ univ  ⊢ (fderiv ℝ ψ x) (eb p) ^ 2 = ψ x ^ 2 * lf R (C⁻¹ p) x ^ 2 / 4
  rw [fd_eq s (((HasDerivAt.fun_sum fun q _ => (lf_hd R (Aᵀ⁻¹ q) x p).fun_pow 2).const_mul _).exp.const_mul z)]
  --> ⊢ (z * (rexp (-1 / 4 * ∑ i, lf R (Aᵀ⁻¹ i) (x + 0 • eb p) ^ 2) * (-1 / 4 * ∑ i, ↑2 * lf R (Aᵀ⁻¹ i) (x + 0 • eb p) ^ (2 - 1) * Aᵀ⁻¹ i p))) ^ 2 = ψ x ^ 2 * lf R (C⁻¹ p) x ^ 2 / 4
  have : lf R (C⁻¹ p) x = ∑ q, lf R (Aᵀ⁻¹ q) x * Aᵀ⁻¹ q p := by
    change (C⁻¹ *ᵥ _) p = _; rw [e, Matrix.mul_inv_rev, ← mulVec_mulVec, ← transpose_nonsing_inv]; /-> ⊢ (A⁻¹ *ᵥ A⁻¹ᵀ *ᵥ cd (x - R)) p = ∑ q, lf R (A⁻¹ᵀ q) x * A⁻¹ᵀ q p -/ exact dotProduct_comm _ _
  simp only [this, ψ, zero_smul, add_zero, mul_assoc, ← Finset.mul_sum, Nat.reduceSub, pow_one]; /-> ⊢ (z * (rexp (-1 / 4 * ∑ x_1, lf R (Aᵀ⁻¹ x_1) x ^ 2) * (-1 / 4 * (↑2 * ∑ i, lf R (Aᵀ⁻¹ i) x * Aᵀ⁻¹ i p)))) ^ 2 = (z * rexp (-1 / 4 * ∑ p, lf R (Aᵀ⁻¹ p) x ^ 2)) ^ 2 * (∑ q, lf R (Aᵀ⁻¹ q) x * Aᵀ⁻¹ q p) ^ 2 / 4 -/ ring
lemma gauss2 {A B C : ℝ} (c : 0 < C) (d : 0 < A * C - B ^ 2) (z : ℂ) : ∫ k, ee k z * Complex.exp (-(A * k.re ^ 2 + 2 * B * k.re * k.im + C * k.im ^ 2) / 4) =
    (4 * π / √(A * C - B ^ 2) * Real.exp (-(C * z.re ^ 2 - 2 * B * z.re * z.im + A * z.im ^ 2) / (A * C - B ^ 2)) : ℝ) := by
  obtain ⟨D, p, rfl⟩ : ∃ D > 0, A = D + B ^ 2 / C := ⟨_, div_pos d c, by field_simp; /-> ⊢ A * C = A * C - B ^ 2 + B ^ 2 -/ ring⟩
  --> ⊢ ∫ (k : ℂ), ee k z * Complex.exp (-(↑(D + B ^ 2 / C) * ↑k.re ^ 2 + 2 * ↑B * ↑k.re * ↑k.im + ↑C * ↑k.im ^ 2) / 4) = ↑(4 * π / √((D + B ^ 2 / C) * C - B ^ 2) * rexp (-(C * z.re ^ 2 - 2 * B * z.re * z.im + (D + B ^ 2 / C) * z.im ^ 2) / ((D + B ^ 2 / C) * C - B ^ 2)))
  have m := Complex.volume_preserving_equiv_real_prod.symm.comp ((MeasurePreserving.id (volume : Measure ℝ)).skew_product
    (μc := volume) (g := fun x y => y + -(B / C * x)) (by fun_prop) (.of_forall fun x => map_add_right_eq_self ..))
  --> m : MeasurePreserving (⇑Complex.measurableEquivRealProd.symm ∘ fun p => (id p.1, p.2 + -(B / C * p.1))) (ℙ.prod ℙ) ℙ
  have c0 := Complex.ofReal_ne_zero.2 c.ne'
  --> c0 : ↑C ≠ 0
  have g {a : ℝ} (p : 0 < a) (t : ℝ) : ∫ x : ℝ, Complex.exp (I * t * x) * Complex.exp (-(a / 4) * x ^ 2) = (√(π / (a / 4)) * Real.exp (-t ^ 2 / a) : ℝ) := by
    rw [fourierIntegral_gaussian (by simpa), sqrt_eq_rpow, Complex.ofReal_mul, Complex.ofReal_cpow (by positivity)]; push_cast; congr 3; /-> ⊢ 4 * (↑a / 4) = ↑a -/ ring
  rw [← m.map_eq, integral_map m.aemeasurable (by fun_prop)]
  have := congrArg₂ (· * ·) (g p (z.re - B / C * z.im)) (g c z.im); rw [← integral_prod_mul, ← Complex.ofReal_mul] at this
  --> this : ∫ (z_1 : ℝ × ℝ), Complex.exp (I * ↑(z.re - B / C * z.im) * ↑z_1.1) * Complex.exp (-(↑D / 4) * ↑z_1.1 ^ 2) * (Complex.exp (I * ↑z.im * ↑z_1.2) * Complex.exp (-(↑C / 4) * ↑z_1.2 ^ 2)) ∂ℙ.prod ℙ = ↑(√(π / (D / 4)) * rexp (-(z.re - B / C * z.im) ^ 2 / D) * (√(π / (C / 4)) * rexp (-z.im ^ 2 / C)))
  --> ⊢ (long)
  refine Eq.trans (congrArg (integral _) ?_) (this.trans (congrArg _ (Eq.symm ?_)))
  · ext k; simp [ee, dot, ← Complex.exp_add]; congr 1; field_simp; /-> k : ℝ × ℝ  ⊢ (↑k.1 * ↑z.re * ↑C + (↑k.2 * ↑C + -(↑k.1 * ↑B)) * ↑z.im) * I * 4 + (-(↑k.2 * ↑C + -(↑k.1 * ↑B)) ^ 2 + ↑k.1 * (-(↑B * (↑k.2 * ↑C + -(↑k.1 * ↑B)) * 2) + -(↑k.1 * (↑C * ↑D + ↑B ^ 2)))) = ↑k.1 * (I * 4 * (↑z.re * ↑C - ↑B * ↑z.im) + -(↑k.1 * ↑C * ↑D)) + ↑k.2 * ↑C * (↑z.im * I * 4 + -(↑k.2 * ↑C)) -/ ring
  --> ⊢ … * … = √(π / (D / 4)) * rexp (-(z.re - B / C * z.im) ^ 2 / D) * (√(π / (C / 4)) * rexp (-z.im ^ 2 / C))
  rw [mul_mul_mul_comm, ← Real.exp_add, show (D + B ^ 2 / C) * C - B ^ 2 = D * C by field_simp; ring]; congr 1
  --> ⊢ 4 * π / √(D * C) = √(π / (D / 4)) * √(π / (C / 4))
  · rw [← sq_eq_sq₀ (by positivity) (by positivity)]; simp (disch := positivity) only [mul_pow, div_pow, sq_sqrt]; /-> ⊢ 4 ^ 2 * π ^ 2 / (D * C) = π / (D / 4) * (π / (C / 4)) -/ field_simp
  --> ⊢ rexp (… / (D * C)) = rexp (-(z.re - B / C * z.im) ^ 2 / D + -z.im ^ 2 / C)
  congr 1; field_simp; /-> ⊢ -(C * z.re * (C * z.re - 2 * B * z.im) + z.im ^ 2 * (C * D + B ^ 2)) = -(C * z.re - B * z.im) ^ 2 + -(C * z.im ^ 2 * D) -/ ring
variable {μ : Measure (Cf N)} [IsProbabilityMeasure μ] {l : Cf N → ℝ} {v : ℝ}
/-- integrable, with mean at most `c` -/
def IL (μ : Measure (Cf N)) (f : Cf N → ℝ) (c : ℝ) : Prop := Integrable f μ ∧ ∫ x, f x ∂μ ≤ c
lemma IL.add {f g a b} (h : IL μ f a) (k : IL μ g b) : IL μ (fun x => f x + g x) (a + b) := ⟨h.1.add k.1, by grw [integral_add h.1 k.1, h.2, k.2]⟩
lemma IL.mul {f a} (h : IL μ f a) (c : ℝ) (p : 0 ≤ c := by positivity) : IL μ (fun x => c * f x) (c * a) := ⟨h.1.const_mul c, by grw [integral_const_mul, h.2]⟩
lemma IL.const (c) : IL μ (fun _ => c) c := by simp [IL]
lemma IL.sum {ι} [Fintype ι] {f : ι → _} {a : ι → ℝ} (h : ∀ i, IL μ (f i) (a i)) : IL μ (fun x => ∑ i, f i x) (∑ i, a i) :=
  ⟨integrable_finsetSum _ fun i _ => (h i).1, (integral_finsetSum _ fun i _ => (h i).1).trans_le (sum_le_sum fun i _ => (h i).2)⟩
lemma IL.mono {f g a b} (h : IL μ f a) (m : Measurable g) (p : ∀ x, 0 ≤ g x) (k : ∀ x, g x ≤ f x) (l : a ≤ b) : IL μ g b :=
  have := h.1.mono' m.aestronglyMeasurable (.of_forall fun x => (abs_of_nonneg (p x)).trans_le (k x))
  ⟨this, (integral_mono this h.1 k).trans (h.2.trans l)⟩
namespace GLaw
variable (h : GLaw μ l v)
include h
lemma il {f : ℝ → ℝ} {c} (i : Integrable f (gaussianReal 0 v.toNNReal)) (k : ∫ x, f x ∂gaussianReal 0 v.toNNReal ≤ c) : IL μ (fun x => f (l x)) c := by
  have m := h.ct.aemeasurable (μ := μ)
  --> m : AEMeasurable l μ
  have : μ.map l = gaussianReal 0 v.toNNReal := Measure.ext_of_charFun (funext fun t => by
    --> t : ℝ  ⊢ charFun (Measure.map l μ) t = charFun (gaussianReal 0 v.toNNReal) t
    rw [charFun_gaussianReal, charFun_apply_real, integral_map m (by fun_prop), h.ch]; /-> ⊢ Complex.exp (-(↑v * ↑t ^ 2 / 2)) = Complex.exp (↑t * ↑0 * I - ↑↑v.toNNReal * ↑t ^ 2 / 2) -/ simp [h.nn])
  rw [← this] at i k; /-> i : Integrable f (Measure.map l μ);  k : ∫ (x : ℝ), f x ∂Measure.map l μ ≤ c -/ exact ⟨i.comp_aemeasurable m, by rwa [integral_map m i.1] at k⟩
lemma sq : IL μ (fun x => l x ^ 2) v := h.il (memLp_id_gaussianReal' 2 (by simp)).integrable_sq (by
  --> ⊢ ∫ (x : ℝ), id x ^ 2 ∂gaussianReal 0 v.toNNReal ≤ v
  rw [← variance_of_integral_eq_zero (by fun_prop) (by simp), variance_id_gaussianReal]; /-> ⊢ ↑v.toNNReal ≤ v -/ simp [h.nn])
lemma mgf (t) : IL μ (fun x => Real.exp (t * l x)) (Real.exp (v * t ^ 2 / 2)) :=
  h.il (integrable_exp_mul_gaussianReal t) ((congrFun mgf_fun_id_gaussianReal t).trans_le (by simp [h.nn]))
lemma tail {a} (p : 0 < v) (q : 0 < a) : IL μ (fun x => if a < l x then 1 else 0) (v / a * Real.exp (-a ^ 2 / (2 * v)) / √(2 * π * v)) := by
  refine h.il (f := fun x => if a < x then 1 else 0) (((integrable_const 1).indicator (measurableSet_Ioi (a := a))).congr (.of_forall fun x => by simp [Set.indicator])) ?_
  --> ⊢ ∫ (x : ℝ), if a < x then 1 else 0 ∂gaussianReal 0 v.toNNReal ≤ v / a * rexp (-a ^ 2 / (2 * v)) / √(2 * π * v)
  have d (x : ℝ) (_ : x ∈ Set.Ici a) : HasDerivAt (fun x => -(v / a * Real.exp (-x ^ 2 / (2 * v)) / √(2 * π * v))) (x / a * gaussianPDFReal 0 v.toNNReal x) x :=
    ((((hasDerivAt_pow 2 x).fun_neg.div_const _).exp.const_mul _).div_const _).neg.congr_deriv (by simp [gaussianPDFReal, p.le]; /-> x : ℝ;  x✝ : x ∈ Set.Ici a  ⊢ -(v / a * (rexp (-x ^ 2 / (2 * v)) * (-(2 * x) / (2 * v))) / (√2 * √π * √v)) = x / a * ((√v)⁻¹ * ((√π)⁻¹ * (√2)⁻¹) * rexp (-x ^ 2 / (2 * v))) -/ field_simp)
  have t : Tendsto (fun x => -(v / a * Real.exp (-x ^ 2 / (2 * v)) / √(2 * π * v))) atTop _ :=
    (((tendsto_exp_atBot.comp ((tendsto_neg_atTop_atBot.comp (tendsto_pow_atTop two_ne_zero)).atBot_div_const (by positivity))).const_mul _).div_const _).neg
  --> t : Tendsto (fun x => -(v / a * rexp (-x ^ 2 / (2 * v)) / √(2 * π * v))) atTop (𝓝 (-(v / a * 0 / √(2 * π * v))))
  have z := gaussianPDFReal_nonneg 0 v.toNNReal
  --> z : ∀ (x : ℝ), 0 ≤ gaussianPDFReal 0 v.toNNReal x
  have n (x) (k : x ∈ Set.Ioi a) := mul_nonneg (div_pos (q.trans k) q).le (z x)
  --> n : ∀ x ∈ Set.Ioi a, 0 ≤ x / a * gaussianPDFReal 0 v.toNNReal x
  refine le_trans (le_of_eq ?_) ((setIntegral_mono_on (integrable_gaussianPDFReal ..).restrict (integrableOn_Ioi_deriv_of_nonneg' d n t) measurableSet_Ioi
    fun x k => le_mul_of_one_le_left (z x) ((one_le_div q).2 (le_of_lt k))).trans (by rw [integral_Ioi_of_hasDerivAt_of_nonneg' d n t]; /-> ⊢ -(v / a * 0 / √(2 * π * v)) - -(v / a * rexp (-a ^ 2 / (2 * v)) / √(2 * π * v)) ≤ … -/ simp))
  --> ⊢ … = ∫ (x : ℝ) in Set.Ioi a, gaussianPDFReal 0 v.toNNReal x
  rw [integral_gaussianReal_eq_integral_smul (by simpa), ← integral_indicator measurableSet_Ioi]; /-> ⊢ (∫ (x : ℝ), gaussianPDFReal 0 v.toNNReal x • if a < x then 1 else 0) = ∫ (x : ℝ), (Set.Ioi a).indicator (gaussianPDFReal 0 v.toNNReal) x -/ simp [Set.indicator]
end GLaw
lemma exp_mom {u : Cf N → ℂ} (m : Measurable u) (a : GLaw μ (fun x => (u x).re) v) (b : GLaw μ (fun x => (u x).im) v) :
    IL μ (fun x => Real.exp (9 * ‖u x‖)) (4 * Real.exp (162 * v)) := by
  refine (((a.mgf 18).add (a.mgf (-18))).add ((b.mgf 18).add (b.mgf (-18)))).mono (by fun_prop) (fun _ => by positivity) (fun x => ?_) (by ring_nf; /-> ⊢ rexp (v * 162) * 4 ≤ rexp (v * 162) * 4 -/ rfl)
  --> x : Cf N
  --> ⊢ rexp (9 * ‖u x‖) ≤ rexp (18 * (u x).re) + rexp (-18 * (u x).re) + (rexp (18 * (u x).im) + rexp (-18 * (u x).im))
  have this (t : ℝ) : Real.exp (18 * |t|) ≤ Real.exp (18 * t) + Real.exp (-18 * t) := by simpa using exp_abs_le (18 * t)
  grw [← this, ← this, Complex.norm_le_abs_re_add_abs_im]
  --> ⊢ rexp (9 * (|(u x).re| + |(u x).im|)) ≤ rexp (18 * |(u x).re|) + rexp (18 * |(u x).im|)
  rcases le_total |(u x).re| |(u x).im| with k | k
  --> k : |(u x).re| ≤ |(u x).im|
  exacts [le_add_of_nonneg_of_le (by positivity) (exp_le_exp.2 (by linarith)), le_add_of_le_of_nonneg (exp_le_exp.2 (by linarith)) (by positivity)]
lemma mean_ga {u : Cf N → ℂ} (m : Continuous u) {a b c t : ℝ} (h : ∀ k, GLaw μ (fun x => dot k (u x)) (a * k.re ^ 2 + 2 * b * k.re * k.im + c * k.im ^ 2))
    (p : 0 < t) (c0 : 0 < 2 * c + 1 / t) (d : 0 < (2 * a + 1 / t) * (2 * c + 1 / t) - (2 * b) ^ 2) (z : ℂ) : ∫ x, ga t (z + u x) ∂μ =
    Real.exp (-((2 * c + 1 / t) * z.re ^ 2 - 2 * (2 * b) * z.re * z.im + (2 * a + 1 / t) * z.im ^ 2) / ((2 * a + 1 / t) * (2 * c + 1 / t) - (2 * b) ^ 2)) /
      (t * √((2 * a + 1 / t) * (2 * c + 1 / t) - (2 * b) ^ 2)) := by
  have q : 0 < 1 / (4 * t) := by positivity
  have i : Integrable (fun p : Cf N × ℂ => ee p.2 (z + u p.1) * (ga (1 / (4 * t)) p.2 : ℂ)) (μ.prod volume) :=
    ((ga_int q).1.comp_snd μ).mono (Continuous.aestronglyMeasurable (by fun_prop)) (.of_forall fun _ => by simp)
  have := integral_integral_swap (f := fun x k => ee k (z + u x) * (ga (1 / (4 * t)) k : ℂ)) i
  --> this : ∫ (x : Cf N), ∫ (y : ℂ), ee y (z + u x) * ↑(ga (1 / (4 * t)) y) ∂ℙ ∂μ = ∫ (y : ℂ), ∫ (x : Cf N), ee y (z + u x) * ↑(ga (1 / (4 * t)) y) ∂μ ∂ℙ
  simp only [ga_ft q, integral_complex_ofReal, integral_const_mul] at this
  --> this : ↑(π / (1 / (4 * t)) * ∫ (a : Cf N), ga (1 / (4 * (1 / (4 * t)))) (z + u a) ∂μ) = …
  have := Complex.ofReal_injective ((gauss2 c0 d z).symm.trans (by
    --> ⊢ ∫ (k : ℂ), ee k z * Complex.exp (-(↑(2 * a + 1 / t) * ↑k.re ^ 2 + 2 * ↑(2 * b) * ↑k.re * ↑k.im + ↑(2 * c + 1 / t) * ↑k.im ^ 2) / 4) = ↑?m.658
    rw [this]; refine congrArg (integral _) (funext fun k => ?_)
    --> k : ℂ  ⊢ … = ∫ (x : Cf N), ee k (z + u x) * ↑(ga (1 / (4 * t)) k) ∂μ
    have e (x) : ee k (z + u x) = ee k z * Complex.exp ((1:ℝ) * dot k (u x) * I) := by simp [ee, dot, ← Complex.exp_add]; congr 1; /-> ⊢ (↑k.re * (↑z.re + ↑(u x).re) + ↑k.im * (↑z.im + ↑(u x).im)) * I = (↑k.re * ↑z.re + ↑k.im * ↑z.im) * I + (↑k.re * ↑(u x).re + ↑k.im * ↑(u x).im) * I -/ ring
    simp only [e, integral_mul_const, integral_const_mul, (h k).ch]
    --> ⊢ … = ee k z * Complex.exp (-(↑(a * k.re ^ 2 + 2 * b * k.re * k.im + c * k.im ^ 2) * ↑1 ^ 2 / 2)) * ↑(ga (1 / (4 * t)) k)
    push_cast [ga, ns]; rw [mul_assoc (ee k z), ← Complex.exp_add]; congr 2; ring)).symm
  --> this : π / (1 / (4 * t)) * … = 4 * π / √((2 * a + 1 / t) * (2 * c + 1 / t) - (2 * b) ^ 2) * rexp (-((2 * c + 1 / t) * z.re ^ 2 - 2 * (2 * b) * z.re * z.im + (2 * a + 1 / t) * z.im ^ 2) / ((2 * a + 1 / t) * (2 * c + 1 / t) - (2 * b) ^ 2))
  rw [show 1 / (4 * (1 / (4 * t))) = t by field_simp] at this
  --> this : π / (1 / (4 * t)) * ∫ (a : Cf N), ga t (z + u a) ∂μ = …
  exact mul_left_cancel₀ (by positivity) (this.trans (by generalize Real.exp _ = y; generalize √_ = w; /-> y w : ℝ  ⊢ 4 * π / w * y = π / (1 / (4 * t)) * (y / (t * w)) -/ field_simp))
end

/-! ## Lattice sums and quadrature -/
noncomputable section
open MeasureTheory Filter Topology Finset Real
open scoped ComplexConjugate ContDiff ENNReal
open Complex (I)
open Numerics
abbrev Z2 := ℤ × ℤ
variable {M : ℕ} {p : Z2} {t : ℝ}
def bx (M : ℕ) : Finset Z2 := Icc (-M : ℤ) M ×ˢ Icc (-M : ℤ) M
def nm (p : Z2) : ℕ := max p.1.natAbs p.2.natAbs
lemma mem_bx : p ∈ bx M ↔ nm p ≤ M := by simp only [bx, nm, mem_product, mem_Icc]; omega
lemma sum_bx (M) (f : Z2 → ℝ) : ∑ p ∈ bx M, f p = ∑ i ∈ range (2 * M + 1), ∑ j ∈ range (2 * M + 1), f (i - M, j - M) := by
  rw [bx, sum_product, Int.Icc_eq_finset_map, show ((M:ℤ) + 1 - -M).toNat = 2 * M + 1 by omega]; /-> ⊢ ∑ x ∈ Finset.map (Nat.castEmbedding.trans (addLeftEmbedding (-↑M))) (range (2 * M + 1)), ∑ y ∈ Finset.map (Nat.castEmbedding.trans (addLeftEmbedding (-↑M))) (range (2 * M + 1)), f (x, y) = … -/ simp [neg_add_eq_sub]
lemma card_bx (M) : (#(bx M) : ℝ) = (2 * M + 1) * (2 * M + 1) := by simpa [-mul_eq_mul_left_iff, mul_add] using sum_bx M fun _ => 1
attribute [irreducible] bx
lemma box_tail {f : Z2 → ℝ} {C : ℝ} (c : 0 ≤ C) (m : 0 < M) (n : ∀ p, 0 ≤ f p) (h : ∀ p, M < nm p → f p ≤ C / nm p ^ 3) (S : Finset Z2) :
    ∑ p ∈ S, f p ≤ ∑ p ∈ bx M, f p + 8 * C / M := by
  have this (K) (k : M ≤ K) : ∑ p ∈ bx K, f p + 8 * C / K ≤ ∑ p ∈ bx M, f p + 8 * C / M := by
    induction K, k using Nat.le_induction with
    --> ⊢ ∑ p ∈ bx M, f p + 8 * C / ↑M ≤ ∑ p ∈ bx M, f p + 8 * C / ↑M
    | base => rfl
    | succ K k ih =>
      --> ih : ∑ p ∈ bx K, f p + 8 * C / ↑K ≤ ∑ p ∈ bx M, f p + 8 * C / ↑M
      --> ⊢ ∑ p ∈ bx (K + 1), f p + 8 * C / ↑(K + 1) ≤ ∑ p ∈ bx M, f p + 8 * C / ↑M
      have s : bx K ⊆ bx (K + 1) := fun p => by simp only [mem_bx]; /-> p : Z2  ⊢ nm p ≤ K → nm p ≤ K + 1 -/ omega
      have a := sum_le_card_nsmul (bx (K + 1) \ bx K) f (C / (K + 1 : ℕ) ^ 3) fun p l => by
        --> p : Z2;  l : p ∈ bx (K + 1) \ bx K  ⊢ f p ≤ C / ↑(K + 1) ^ 3
        simp only [Finset.mem_sdiff, mem_bx] at l; rw [show K + 1 = nm p by omega]; /-> l : nm p ≤ K + 1 ∧ ¬nm p ≤ K  ⊢ f p ≤ C / ↑(nm p) ^ 3 -/ exact h p (by omega)
      --> a : (bx (K + 1) \ bx K).sum f ≤ #(bx (K + 1) \ bx K) • (C / ↑(K + 1) ^ 3)
      rw [sum_sdiff_eq_sub s, nsmul_eq_mul, cast_card_sdiff s, card_bx, card_bx, sub_le_iff_le_add'] at a
      --> a : ∑ x ∈ bx (K + 1), f x ≤ ∑ x ∈ bx K, f x + ((2 * ↑(K + 1) + 1) * (2 * ↑(K + 1) + 1) - (2 * ↑K + 1) * (2 * ↑K + 1)) * (C / ↑(K + 1) ^ 3)
      have := m.trans_le k
      --> this : 0 < K
      grw [← ih, a, add_assoc]; gcongr _ + ?_; push_cast; field_simp; /-> ⊢ ↑K * C * ((2 * (↑K + 1) + 1) ^ 2 - (2 * ↑K + 1) ^ 2 + (↑K + 1) ^ 2 * 8) ≤ (↑K + 1) ^ 3 * C * 8 -/ nlinarith [mul_nonneg c K.cast_nonneg]
  exact le_trans (le_add_of_le_of_nonneg (sum_le_sum_of_subset_of_nonneg (fun p l => mem_bx.2 (le_max_of_le_right (le_sup l))) fun p _ _ => n p) (by positivity))
    (this (max M (S.sup nm)) (by simp))
lemma hh_sq : hh ^ 2 = 3 / 4 * aa ^ 2 := by simp [hh, mul_pow, div_pow]; /-> ⊢ aa ^ 2 * 3 / 2 ^ 2 = 3 / 4 * aa ^ 2 -/ ring
lemma RR_ge (p) : 2 * (nm p : ℝ) ^ 2 ≤ ns (RR p) := by
  simp only [ns, RR, lat, mul_pow, hh_sq, aa, nm]
  --> ⊢ 2 * ↑(max p.1.natAbs p.2.natAbs) ^ 2 ≤ (1.9045 * ↑p.1 + 1.9045 / 2 * ↑p.2) ^ 2 + 3 / 4 * 1.9045 ^ 2 * ↑p.2 ^ 2
  rcases max_choice p.1.natAbs p.2.natAbs with h | h <;> simp [h] <;>
    linarith [sq_nonneg (p.1 : ℝ), sq_nonneg (p.2 : ℝ), sq_nonneg (p.1 + 2 * p.2 : ℝ), sq_nonneg (2 * p.1 + p.2 : ℝ)]
lemma theta1 {b : ℝ} (p : 0 < b) (l : b ≤ 0.3) (y : ℝ) (S : Finset ℤ) : ∑ m ∈ S, exp (-b * (m + y) ^ 2) ≤ √(π / b) * (1 + b / 10 ^ 7) := by
  let q := exp (-(π ^ 2 / b))
  have q0 : 0 < q := exp_pos _
  have q1 : q ≤ 25 / 10 ^ 9 * b := by
    have := pow_div_factorial_le_exp (3 ^ 2 / b) (by positivity) 10
    --> this : (3 ^ 2 / b) ^ 10 / ↑(Nat.factorial 10) ≤ rexp (3 ^ 2 / b)
    simp only [q]; grw [← pi_gt_three, exp_neg, ← this]; norm_num [Nat.factorial]; field_simp; grw [l]; /-> ⊢ 3628800 * 0.3 ^ 9 * 40000000 ≤ 9 ^ 10 -/ norm_num
  have g := hasSum_geometric_of_lt_one q0.le (by linarith)
  --> g : HasSum (fun n => q ^ n) (1 - q)⁻¹
  have g : HasSum (fun n : ℤ => q ^ n.natAbs) ((1 - q)⁻¹ + (1 - q)⁻¹ - 1) := .of_nat_of_neg (f := fun n : ℤ => q ^ n.natAbs) g (by simpa using g)
  have e := Complex.tsum_exp_neg_quadratic (a := (π / b : ℝ)) (div_pos pi_pos p) (-I * y)
  --> e : ∑' (n : ℤ), Complex.exp (-↑π * ↑(π / b) * ↑n ^ 2 + 2 * ↑π * (-I * ↑y) * ↑n) = 1 / ↑(π / b) ^ (1 / 2) * ∑' (n : ℤ), Complex.exp (-↑π / ↑(π / b) * (↑n + I * (-I * ↑y)) ^ 2)
  have n := e ▸ tsum_of_norm_bounded g fun n => by
    --> n : ℤ  ⊢ ‖Complex.exp (-↑π * ↑(π / b) * ↑n ^ 2 + 2 * ↑π * (-I * ↑y) * ↑n)‖ ≤ q ^ n.natAbs
    rw [Complex.norm_exp, ← exp_nat_mul, exp_le_exp]
    --> ⊢ (-↑π * ↑(π / b) * ↑n ^ 2 + 2 * ↑π * (-I * ↑y) * ↑n).re ≤ ↑n.natAbs * -(π ^ 2 / b)
    have : |(n:ℝ)| ≤ n ^ 2 := by exact_mod_cast (sq_abs n ▸ Int.le_self_sq |n|)
    simp [sq]; /-> ⊢ |↑n| * (π * π / b) ≤ π * (π / b) * (↑n * ↑n) -/ linear_combination π ^ 2 / b * this
  --> n : ‖1 / ↑(π / b) ^ (1 / 2) * ∑' (n : ℤ), Complex.exp (-↑π / ↑(π / b) * (↑n + I * (-I * ↑y)) ^ 2)‖ ≤ (1 - q)⁻¹ + (1 - q)⁻¹ - 1
  have k (n : ℤ) : Complex.exp (-π / (π / b : ℝ) * (n + I * (-I * y)) ^ 2) = (exp (-b * (n + y) ^ 2) : ℝ) := by simp [← mul_assoc, neg_div]
  simp only [k, ← Complex.ofReal_tsum, norm_mul, norm_div, Complex.norm_cpow_eq_rpow_re_of_pos (div_pos pi_pos p), Complex.norm_real] at n
  --> n : ‖1‖ / (π / b) ^ (1 / 2).re * ‖∑' (a : ℤ), rexp (-b * (↑a + y) ^ 2)‖ ≤ (1 - q)⁻¹ + (1 - q)⁻¹ - 1
  rw [show (1 / 2 : ℂ).re = 1 / 2 by simp, ← sqrt_eq_rpow, norm_one, one_div, inv_mul_le_iff₀ (by positivity)] at n
  --> n : ‖∑' (a : ℤ), rexp (-b * (↑a + y) ^ 2)‖ ≤ √(π / b) * ((1 - q)⁻¹ + (1 - q)⁻¹ - 1)
  have s0 := HurwitzKernelBounds.summable_f_int 0 y (div_pos p pi_pos)
  --> s0 : Summable (HurwitzKernelBounds.f_int 0 y (b / π))
  have s : Summable fun m : ℤ => exp (-b * (m + y) ^ 2) := s0.congr fun m => by simp [HurwitzKernelBounds.f_int]; /-> m : ℤ  ⊢ π * (↑m + y) ^ 2 * (b / π) = b * (↑m + y) ^ 2 -/ field_simp
  refine (s.sum_le_tsum S fun _ _ => by positivity).trans ((le_of_abs_le n).trans ?_); gcongr _ * ?_
  --> ⊢ (1 - q)⁻¹ + (1 - q)⁻¹ - 1 ≤ 1 + b / 10 ^ 7
  have : (1 - q)⁻¹ ≤ 1 + 2 * q := by rw [inv_le_iff_one_le_mul₀ (by linarith)]; /-> ⊢ 1 ≤ (1 + 2 * q) * (1 - q) -/ nlinarith only [q0, q1, l]
  linarith only [this, q1, p]
lemma theta2 (p : 0 < t) (l : t ≤ 0.08) (S : Finset Z2) : ∑ p ∈ S, ga t (RR p) ≤ rho * π / t + 0.000002 := by
  have a := aa_pos; have h := hh_pos
  --> a : 0 < aa;  h : 0 < hh
  have a1 : aa ^ 2 ≤ 3.7 := by norm_num [aa]
  have h1 : hh ^ 2 ≤ 3.7 := by linarith [hh_sq]
  have e (i j : ℤ) : ga t (RR (i, j)) = exp (-(t * aa ^ 2) * (i + j / 2) ^ 2) * exp (-(t * hh ^ 2) * (j + 0) ^ 2) := by
    simp [ga, ns, RR, lat, ← exp_add]; /-> ⊢ -(t * ((aa * ↑i + aa / 2 * ↑j) ^ 2 + (hh * ↑j) ^ 2)) = -(t * aa ^ 2 * (↑i + ↑j / 2) ^ 2) + -(t * hh ^ 2 * ↑j ^ 2) -/ ring
  refine (sum_le_sum_of_subset_of_nonneg subset_product fun _ _ _ => (ga_pos ..).le).trans ?_
  --> ⊢ ∑ i ∈ image Prod.fst S ×ˢ image Prod.snd S, ga t (RR i) ≤ rho * π / t + 2e-6
  simp only [sum_product_right, e, ← sum_mul]
  --> ⊢ ∑ x ∈ image Prod.snd S, (∑ i ∈ image Prod.fst S, rexp (-(t * aa ^ 2) * (↑i + ↑x / 2) ^ 2)) * rexp (-(t * hh ^ 2) * (↑x + 0) ^ 2) ≤ rho * π / t + 2e-6
  refine (sum_le_sum fun j _ => mul_le_mul_of_nonneg_right (theta1 (by positivity) (by nlinarith) _ _) (exp_nonneg _)).trans ?_
  --> ⊢ ∑ i ∈ image Prod.snd S, √(π / (t * aa ^ 2)) * (1 + t * aa ^ 2 / 10 ^ 7) * rexp (-(t * hh ^ 2) * (↑i + 0) ^ 2) ≤ rho * π / t + 2e-6
  grw [← mul_sum, theta1 (by positivity) (by nlinarith), mul_mul_mul_comm, ← sqrt_mul (by positivity),
    show π / (t * aa ^ 2) * (π / (t * hh ^ 2)) = (rho * π / t) ^ 2 by rw [rho]; /-> ⊢ π / (t * aa ^ 2) * (π / (t * hh ^ 2)) = (1 / (aa * hh) * π / t) ^ 2 -/ ring]
  --> ⊢ √((rho * π / t) ^ 2) * ((1 + t * aa ^ 2 / 10 ^ 7) * (1 + t * hh ^ 2 / 10 ^ 7)) ≤ rho * π / t + 2e-6
  have r := rho_pos
  --> r : 0 < rho
  grw [sqrt_sq (by positivity), a1, h1]
  --> ⊢ rho * π / t * ((1 + t * 3.7 / 10 ^ 7) * (1 + t * 3.7 / 10 ^ 7)) ≤ rho * π / t + 2e-6
  have : rho * π * (2 * 3.7 / 10 ^ 7 + t * (3.7 / 10 ^ 7) ^ 2) ≤ 0.000002 := by grw [rho_pi, l]; /-> ⊢ 1.01 * (2 * 3.7 / 10 ^ 7 + 8e-2 * (3.7 / 10 ^ 7) ^ 2) ≤ 2e-6 -/ norm_num
  grw [← this]; apply le_of_eq; field_simp; /-> ⊢ (10 ^ 7 + t * 3.7) ^ 2 = 10 ^ 14 + t * 3.7 * (10 ^ 7 * 2 + t * 3.7) -/ ring
lemma theta_far (q : 0 < t) (S : Finset Z2) : ∑ p ∈ S \ bx 12, ga t (RR p) ≤ 0.000002 + if t ≤ 0.08 then rho * π / t - ∑ p ∈ bx 12, ga t (RR p) else 0 := by
  split_ifs with l
  --> l : t ≤ 8e-2  ⊢ ∑ p ∈ S \ bx 12, ga t (RR p) ≤ 2e-6 + (rho * π / t - ∑ p ∈ bx 12, ga t (RR p))
  · have := theta2 q l (S \ bx 12 ∪ bx 12); rw [sum_union sdiff_disjoint] at this; /-> this : ∑ x ∈ S \ bx 12, ga t (RR x) + ∑ x ∈ bx 12, ga t (RR x) ≤ rho * π / t + 2e-6 -/ linarith
  --> l : ¬t ≤ 8e-2  ⊢ ∑ p ∈ S \ bx 12, ga t (RR p) ≤ 2e-6 + 0
  have := box_tail (M := 12) (C := 0.000001) (f := fun p => if p ∈ bx 12 then 0 else ga t (RR p)) (by norm_num) (by simp) (fun _ => by unfold ga; positivity) (fun p h => by
    --> p : Z2;  h : 12 < nm p  ⊢ (if p ∈ bx 12 then 0 else ga t (RR p)) ≤ 1e-6 / ↑(nm p) ^ 3
    rw [if_neg (mem_bx.not.2 h.not_ge)]
    --> ⊢ ga t (RR p) ≤ 1e-6 / ↑(nm p) ^ 3
    have h : (12:ℝ) ≤ nm p := by exact_mod_cast h.le
    rw [le_div_iff₀' (by positivity), ga]
    --> ⊢ ↑(nm p) ^ 3 * rexp (-t * ns (RR p)) ≤ 1e-6
    refine le_trans ?_ ((pexp_anti (n := 3) (b := 23 / 12) (by simp) h (by norm_num)).trans ?_)
    --> ⊢ ↑(nm p) ^ 3 * rexp (-t * ns (RR p)) ≤ ↑(nm p) ^ 3 * rexp (-(23 / 12) * ↑(nm p))
    · gcongr _ * exp ?_; /-> ⊢ -t * ns (RR p) ≤ -(23 / 12) * ↑(nm p) -/ nlinarith [mul_le_mul (not_le.1 l).le (RR_ge p) (by positivity) q.le]
    --> ⊢ 12 ^ 3 * rexp (-(23 / 12) * 12) ≤ 1e-6
    grw [show -(23 / 12 : ℝ) * 12 = (23:ℕ) * -1 by norm_num, exp_nat_mul, exp_neg_one_lt_d9]; norm_num) (S \ bx 12)
  --> this : (∑ p ∈ S \ bx 12, if p ∈ bx 12 then 0 else ga t (RR p)) ≤ (∑ p ∈ bx 12, if p ∈ bx 12 then 0 else ga t (RR p)) + 8 * 1e-6 / ↑12
  rw [sum_ite_of_false (by simp), sum_ite_of_true (by simp)] at this; /-> this : ∑ x ∈ S \ bx 12, ga t (RR x) ≤ ∑ x ∈ bx 12, 0 + 8 * 1e-6 / ↑12 -/ exact this.trans (by norm_num)
def oo (z : ℤ) : ℕ := (z + 100).toNat
def Sg (p : Z2) := SG (oo p.1) (oo p.2)
def Gm (t : ℝ) (p : Z2) : ℝ := if p = 0 then 0 else gam t (RR p).re (RR p).im (Sg p 0 0) (Sg p 0 1) (Sg p 1 1)
lemma KN_far (h : 12 < nm p) (a b) : KN (oo p.1) (oo p.2) a b = 0 := by
  unfold nm at h; unfold oo; rw [KN, if_neg (by omega)]
  --> h : 12 < max p.1.natAbs p.2.natAbs  ⊢ K0 (p.1 + 100).toNat (p.2 + 100).toNat a b = 0
  refine sum_eq_zero fun c _ => sum_eq_zero fun m k => sum_eq_zero fun n l => ?_
  --> c : ℕ;  x✝ : c ∈ range 2;  m : ℕ;  k : m ∈ range 13;  n : ℕ;  l : n ∈ range 13
  --> ⊢ MZ (m + (p.1 + 100).toNat) (n + (p.2 + 100).toNat) a c * MZ (m + 100) (n + 100) b c = 0
  rw [mem_range] at k l; /-> k : m < 13;  l : n < 13 -/ rw [MZ, if_neg (by omega), zero_mul]
lemma Sg_far (h : 12 < nm p) (a b) : Sg p a b = if a = b then 2 * var0 else 0 := by simp only [Sg, SG, KN_far h]; /-> ⊢ 2 * KN 100 100 a b - 0 - 0 = if a = b then 2 * var0 else 0 -/ simp [KN]
lemma oo12 (i : ℕ) : oo (i - (12:ℕ)) = i + 88 := by unfold oo; /-> ⊢ (↑i - ↑12 + 100).toNat = i + 88 -/ omega
lemma gam_le {x y a b c} (p : 0 < t) (h : 0 < a ∧ 0 < c ∧ 0.01 ≤ a * c - b ^ 2) :
    0 < (2 * a + 1 / t) * (2 * c + 1 / t) - (2 * b) ^ 2 ∧ gam t x y a b c ≤ 1 ∧ gam t x y a b c ≤ 5 / t := by
  obtain ⟨a0, c0, h⟩ := h
  --> a0 : 0 < a;  c0 : 0 < c;  h : 1e-2 ≤ a * c - b ^ 2
  have i : 0 < 1 / t := by positivity
  have d1 : (1 / t) ^ 2 ≤ (2 * a + 1 / t) * (2 * c + 1 / t) - (2 * b) ^ 2 := by nlinarith
  have d2 : (1 / 5) ^ 2 ≤ (2 * a + 1 / t) * (2 * c + 1 / t) - (2 * b) ^ 2 := by nlinarith
  have d := (pow_pos i 2).trans_le d1
  --> d : 0 < (2 * a + 1 / t) * (2 * c + 1 / t) - (2 * b) ^ 2
  have : gam t x y a b c ≤ 1 / (t * √((2 * a + 1 / t) * (2 * c + 1 / t) - (2 * b) ^ 2)) := by
    simp only [gam]; gcongr
    --> ⊢ rexp (-((2 * c + 1 / t) * x ^ 2 - 2 * (2 * b) * x * y + (2 * a + 1 / t) * y ^ 2) / …) ≤ 1
    refine exp_le_one_iff.2 (div_nonpos_of_nonpos_of_nonneg (neg_nonpos.2 (nonneg_of_mul_nonneg_left ?_ (show 0 < 2 * c + 1 / t by positivity))) d.le)
    --> ⊢ 0 ≤ ((2 * c + 1 / t) * x ^ 2 - 2 * (2 * b) * x * y + (2 * a + 1 / t) * y ^ 2) * (2 * c + 1 / t)
    linarith only [mul_nonneg d.le (sq_nonneg y), sq_nonneg ((2 * c + 1 / t) * x - 2 * b * y)]
  refine ⟨d, ?_, ?_⟩; grw [this, ← le_sqrt_of_sq_le d1]; swap; grw [this, ← le_sqrt_of_sq_le d2]
  --> ⊢ 1 / (t * (1 / 5)) ≤ 5 / t
  all_goals apply le_of_eq; field_simp
lemma Gm_nn (q : 0 < t) (p) : 0 ≤ Gm t p := by simp only [Gm, gam]; /-> ⊢ 0 ≤ if p = 0 then 0 else rexp (-((2 * Sg p 1 1 + 1 / t) * (RR p).re ^ 2 - 2 * (2 * Sg p 0 1) * (RR p).re * (RR p).im + (2 * Sg p 0 0 + 1 / t) * (RR p).im ^ 2) / ((2 * Sg p 0 0 + 1 / t) * (2 * Sg p 1 1 + 1 / t) - (2 * Sg p 0 1) ^ 2)) / (t * √((2 * Sg p 0 0 + 1 / t) * (2 * Sg p 1 1 + 1 / t) - (2 * Sg p 0 1) ^ 2)) -/ positivity
lemma SB_eq (t) : SB t = ∑ p ∈ bx 12, Gm t p + (0.000002 / (1 + 4 * var0 * t) + if 1 / (4 * var0 + 1 / t) ≤ 0.08 then rho * π / t - iso t else 0) := by
  simp only [sum_bx, Gm, Sg, oo12, Prod.mk_eq_zero, sub_eq_zero, Nat.cast_inj, RR, lat]; push_cast; /-> ⊢ SB t = (∑ x ∈ range 25, ∑ x_1 ∈ range 25, if x = 12 ∧ x_1 = 12 then 0 else gam t (aa * (↑x - 12) + aa / 2 * (↑x_1 - 12)) (hh * (↑x_1 - 12)) (SG (x + 88) (x_1 + 88) 0 0) (SG (x + 88) (x_1 + 88) 0 1) (SG (x + 88) (x_1 + 88) 1 1)) + … -/ rfl
section
variable (F : Facts)
include F
lemma var_bd : 0 < var0 ∧ 0.1 ≤ var0 ∧ var0 ≤ 1 := have h := F.2.2.2.2.2.2.1; ⟨by linarith only [h.1], h.1, h.2.1⟩
lemma Sg_pos (h : p ≠ 0) : 0 < Sg p 0 0 ∧ 0 < Sg p 1 1 ∧ 0.01 ≤ Sg p 0 0 * Sg p 1 1 - Sg p 0 1 ^ 2 := by
  obtain ⟨a, b, -⟩ := var_bd F
  --> a : 0 < var0;  b : 0.1 ≤ var0
  by_cases k : 12 < nm p; simp [Sg_far k, a]; /-> k : 12 < nm p  ⊢ 1e-2 ≤ 2 * var0 * (2 * var0) -/ nlinarith
  --> k : ¬12 < nm p
  unfold nm at k; simp only [Ne, Prod.ext_iff, Prod.fst_zero, Prod.snd_zero] at h
  --> k : ¬12 < max p.1.natAbs p.2.natAbs;  h : ¬(p.1 = 0 ∧ p.2 = 0)
  rw [Sg, show oo p.1 = (p.1 + 12).toNat + 88 by unfold oo; omega, show oo p.2 = (p.2 + 12).toNat + 88 by unfold oo; /-> ⊢ (p.2 + 100).toNat = (p.2 + 12).toNat + 88 -/ omega]
  --> ⊢ 0 < SG ((p.1 + 12).toNat + 88) ((p.2 + 12).toNat + 88) 0 0 ∧ 0 < SG ((p.1 + 12).toNat + 88) ((p.2 + 12).toNat + 88) 1 1 ∧ 1e-2 ≤ SG ((p.1 + 12).toNat + 88) ((p.2 + 12).toNat + 88) 0 0 * SG ((p.1 + 12).toNat + 88) ((p.2 + 12).toNat + 88) 1 1 - SG ((p.1 + 12).toNat + 88) ((p.2 + 12).toNat + 88) 0 1 ^ 2
  exact (F.2.2.2.2.2.2.2.2.1 _ (by omega) _ (by omega)).resolve_left (by omega)
lemma SB_ok (q : 0 < t) (S : Finset Z2) : ∑ p ∈ S, Gm t p ≤ SB t := by
  have v := (var_bd F).1
  --> v : 0 < var0
  rw [SB_eq, ← sum_inter_add_sum_sdiff S (bx 12)]
  --> ⊢ ∑ x ∈ S ∩ bx 12, Gm t x + ∑ x ∈ S \ bx 12, Gm t x ≤ ∑ p ∈ bx 12, Gm t p + (2e-6 / (1 + 4 * var0 * t) + if 1 / (4 * var0 + 1 / t) ≤ 8e-2 then rho * π / t - iso t else 0)
  refine add_le_add (sum_le_sum_of_subset_of_nonneg inter_subset_right fun _ _ _ => Gm_nn q _) ?_
  --> ⊢ ∑ x ∈ S \ bx 12, Gm t x ≤ 2e-6 / (1 + 4 * var0 * t) + …
  have this (p) (h : p ∈ S \ bx 12) : Gm t p = ga (1 / (4 * var0 + 1 / t)) (RR p) / (1 + 4 * var0 * t) := by
    have h := not_le.1 (mem_bx.not.1 (Finset.mem_sdiff.1 h).2)
    --> h : 12 < nm p
    rw [Gm, if_neg (by rintro rfl; /-> h✝ : 0 ∈ S \ bx 12;  h : 12 < nm 0  ⊢ False -/ simp [nm] at h)]
    --> ⊢ gam t (RR p).re (RR p).im (Sg p 0 0) (Sg p 0 1) (Sg p 1 1) = …
    simp only [Sg_far h, gam, if_true, zero_ne_one, if_false, mul_zero, zero_pow two_ne_zero, sub_zero]
    --> ⊢ rexp (-((2 * (2 * var0) + 1 / t) * (RR p).re ^ 2 - 0 * (RR p).re * (RR p).im + (2 * (2 * var0) + 1 / t) * (RR p).im ^ 2) / ((2 * (2 * var0) + 1 / t) * (2 * (2 * var0) + 1 / t))) / (t * √((2 * (2 * var0) + 1 / t) * (2 * (2 * var0) + 1 / t))) = …
    rw [sqrt_mul_self (by positivity), ga, ns]; congr 1; congr 1
    --> ⊢ … / … = -(1 / (4 * var0 + 1 / t)) * ((RR p).re ^ 2 + (RR p).im ^ 2)
    all_goals field_simp; ring
  have e : iso t = (∑ p ∈ bx 12, ga (1 / (4 * var0 + 1 / t)) (RR p)) / (1 + 4 * var0 * t) := by simp only [sum_bx, ga, ns, RR, lat]; push_cast; /-> ⊢ iso t = (∑ x ∈ range 25, ∑ x_1 ∈ range 25, rexp (-(1 / (4 * var0 + 1 / t)) * ((aa * (↑x - 12) + aa / 2 * (↑x_1 - 12)) ^ 2 + (hh * (↑x_1 - 12)) ^ 2))) / (1 + 4 * var0 * t) -/ rfl
  grw [sum_congr rfl this, ← sum_div, theta_far (by positivity), e]; apply le_of_eq
  --> ⊢ (2e-6 + if 1 / (4 * var0 + 1 / t) ≤ 8e-2 then rho * π / (1 / (4 * var0 + 1 / t)) - ∑ p ∈ bx 12, ga (1 / (4 * var0 + 1 / t)) (RR p) else 0) / (1 + 4 * var0 * t) = 2e-6 / (1 + 4 * var0 * t) + if 1 / (4 * var0 + 1 / t) ≤ 8e-2 then rho * π / t - (∑ p ∈ bx 12, ga (1 / (4 * var0 + 1 / t)) (RR p)) / (1 + 4 * var0 * t) else 0
  generalize ∑ p ∈ bx 12, ga _ _ = y; /-> y : ℝ  ⊢ (2e-6 + if 1 / (4 * var0 + 1 / t) ≤ 8e-2 then rho * π / (1 / (4 * var0 + 1 / t)) - y else 0) / (1 + 4 * var0 * t) = 2e-6 / (1 + 4 * var0 * t) + if 1 / (4 * var0 + 1 / t) ≤ 8e-2 then rho * π / t - y / (1 + 4 * var0 * t) else 0 -/ split_ifs <;> field_simp <;> ring
lemma SB_lo (q : 0 < t) (l : t ≤ TG 0 ^ 2) : SB t ≤ rho * π / t + (624.000002 - iso (TG 0 ^ 2)) := by
  have v := (var_bd F).1; obtain ⟨a, b, -⟩ := F.2.2.2.2.2.2.2.2.2.1
  --> v : 0 < var0;  a : 0 < TG 0;  b : TG 0 ≤ 0.1
  have h1 : iso (TG 0 ^ 2) ≤ iso t := by unfold iso; /-> ⊢ (∑ i ∈ range 25, ∑ j ∈ range 25, rexp (-(1 / (4 * var0 + 1 / TG 0 ^ 2)) * (LX i j ^ 2 + LY j ^ 2))) / (1 + 4 * var0 * TG 0 ^ 2) ≤ (∑ i ∈ range 25, ∑ j ∈ range 25, rexp (-(1 / (4 * var0 + 1 / t)) * (LX i j ^ 2 + LY j ^ 2))) / (1 + 4 * var0 * t) -/ gcongr
  have h2 := sum_le_sum (s := bx 12) (f := Gm t) (g := fun p => 1 - if p = 0 then 1 else 0) fun p _ => by
    --> p : Z2;  x✝ : p ∈ bx 12  ⊢ Gm t p ≤ 1 - if p = 0 then 1 else 0
    unfold Gm; split_ifs with h; simp; /-> h : ¬p = 0  ⊢ gam t (RR p).re (RR p).im (Sg p 0 0) (Sg p 0 1) (Sg p 1 1) ≤ 1 - 0 -/ simpa using (gam_le q (Sg_pos F h)).2.1
  --> h2 : ∑ i ∈ bx 12, Gm t i ≤ ∑ i ∈ bx 12, (1 - if i = 0 then 1 else 0)
  simp [card_bx, mem_bx, nm] at h2
  --> h2 : ∑ i ∈ bx 12, Gm t i ≤ (2 * 12 + 1) * (2 * 12 + 1) - 1
  rw [SB_eq, if_pos (by grw [← v]; simp; /-> ⊢ t ≤ 8e-2 -/ nlinarith)]
  --> ⊢ ∑ p ∈ bx 12, Gm t p + (2e-6 / (1 + 4 * var0 * t) + (rho * π / t - iso t)) ≤ …
  linarith [div_le_self (a := (0.000002 : ℝ)) (b := 1 + 4 * var0 * t) (by norm_num) (by nlinarith)]
lemma SB_hi (l : 1 ≤ t) : SB t ≤ 4000 / t := by
  obtain ⟨v, a, b⟩ := var_bd F; have q := one_pos.trans_le l
  --> v : 0 < var0;  a : 0.1 ≤ var0;  b : var0 ≤ 1;  q : 0 < t
  have h2 := sum_le_card_nsmul (bx 12) (Gm t) (5 / t) fun p _ => by
    --> p : Z2;  x✝ : p ∈ bx 12  ⊢ Gm t p ≤ 5 / t
    unfold Gm; split_ifs with h; positivity; /-> h : ¬p = 0  ⊢ gam t (RR p).re (RR p).im (Sg p 0 0) (Sg p 0 1) (Sg p 1 1) ≤ 5 / t -/ exact (gam_le q (Sg_pos F h)).2.2
  --> h2 : (bx 12).sum (Gm t) ≤ #(bx 12) • (5 / t)
  grw [SB_eq, if_neg (by grw [not_le, b, ← l]; norm_num), h2, nsmul_eq_mul, card_bx, ← show t / 3 ≤ 1 + 4 * var0 * t by nlinarith]
  --> ⊢ (2 * ↑12 + 1) * (2 * ↑12 + 1) * (5 / t) + (2e-6 / (t / 3) + 0) ≤ 4000 / t
  field_simp; /-> ⊢ (2 * ↑12 + 1) ^ 2 * 5 + (2e-6 * 3 + t * 0) ≤ 4000 -/ norm_num
end
lemma int_inv2 (q : 0 < t) (c : ℝ) : IntegrableOn (fun x => c / x ^ 2) (Set.Ioi t) ∧ ∫ x in Set.Ioi t, c / x ^ 2 = c / t := by
  have a := (integrableOn_Ioi_rpow_of_lt (a := -2) (by simp) q).const_mul c; have b := integral_Ioi_rpow_of_lt (a := -2) (by simp) q
  norm_num [rpow_neg_one] at a b; exact ⟨a, by simp only [div_eq_mul_inv, integral_const_mul, ← b]⟩
lemma vd_fub {X} [MeasurableSpace X] (μ : Measure X) [SFinite μ] {u : X → ℂ} (m : Measurable u) (h : ∀ᵐ x ∂μ, u x ≠ 0) {d : ℝ} (q : 0 < d)
    (k : Integrable (fun x => vd 0 d (u x)) μ ∨ IsFiniteMeasure μ ∧ IntegrableOn (fun t => ∫ x, ga (t ^ 2) (u x) ∂μ) (Set.Ioi 0)) :
    Integrable (fun x => vd 0 d (u x)) μ ∧ IntegrableOn (fun t => (1 - exp (-d ^ 2 * t ^ 2)) * ∫ x, ga (t ^ 2) (u x) ∂μ) (Set.Ioi 0) ∧
    ∫ x, vd 0 d (u x) ∂μ = 2 / √π * ∫ t in Set.Ioi 0, (1 - exp (-d ^ 2 * t ^ 2)) * ∫ x, ga (t ^ 2) (u x) ∂μ := by
  have e := h.mono fun x h => vd_mix (d := 0) (.inl h) q
  --> e : ∀ᵐ (x : X) ∂μ, IntegrableOn (fun t => 2 / √π * (rexp (-0 ^ 2 * t ^ 2) - rexp (-d ^ 2 * t ^ 2)) * ga (t ^ 2) (u x)) (Set.Ioi 0) volume ∧ vd 0 d (u x) = ∫ (t : ℝ) in Set.Ioi 0, 2 / √π * (rexp (-0 ^ 2 * t ^ 2) - rexp (-d ^ 2 * t ^ 2)) * ga (t ^ 2) (u x)
  simp only [zero_pow two_ne_zero, neg_zero, zero_mul, exp_zero, mul_assoc, integral_const_mul, IntegrableOn,
    integrable_const_mul_iff (show 2 / √π ≠ 0 by positivity).isUnit] at e
  --> e : ∀ᵐ (x : X) ∂μ, Integrable (fun x_1 => (1 - rexp (-d ^ 2 * x_1 ^ 2)) * ga (x_1 ^ 2) (u x)) (volume.restrict (Set.Ioi 0)) ∧ vd 0 d (u x) = 2 / √π * ∫ (x_1 : ℝ) in Set.Ioi 0, (1 - rexp (-d ^ 2 * x_1 ^ 2)) * ga (x_1 ^ 2) (u x)
  have w (t : ℝ) : ‖1 - exp (-d ^ 2 * t ^ 2)‖ = 1 - exp (-d ^ 2 * t ^ 2) := abs_of_nonneg (by simp; /-> t : ℝ  ⊢ 0 ≤ d ^ 2 * t ^ 2 -/ positivity)
  have g (t z) : ‖ga t z‖ = ga t z := abs_of_pos (ga_pos ..)
  have i : Integrable (fun p : X × ℝ => (1 - exp (-d ^ 2 * p.2 ^ 2)) * ga (p.2 ^ 2) (u p.1)) (μ.prod (volume.restrict (Set.Ioi 0))) := by
    rcases k with k | ⟨_, k⟩
    --> k : Integrable (fun x => vd 0 d (u x)) μ
    · refine (integrable_prod_iff (Measurable.aestronglyMeasurable (by unfold ga; fun_prop))).2 ⟨e.mono fun _ h => h.1, (k.const_mul (√π / 2)).congr (e.mono fun x h => ?_)⟩
      --> x : X
      --> h : Integrable (fun x_1 => (1 - rexp (-d ^ 2 * x_1 ^ 2)) * ga (x_1 ^ 2) (u x)) (volume.restrict (Set.Ioi 0)) ∧ vd 0 d (u x) = 2 / √π * ∫ (x_1 : ℝ) in Set.Ioi 0, (1 - rexp (-d ^ 2 * x_1 ^ 2)) * ga (x_1 ^ 2) (u x)
      --> ⊢ (fun x => √π / 2 * vd 0 d (u x)) x = (fun x => ∫ (y : ℝ) in Set.Ioi 0, ‖(1 - rexp (-d ^ 2 * (x, y).2 ^ 2)) * ga ((x, y).2 ^ 2) (u (x, y).1)‖) x
      simp only [h.2, norm_mul, w, g, ← mul_assoc]; /-> ⊢ √π / 2 * (2 / √π) * ∫ (x_1 : ℝ) in Set.Ioi 0, (1 - rexp (-d ^ 2 * x_1 ^ 2)) * ga (x_1 ^ 2) (u x) = ∫ (y : ℝ) in Set.Ioi 0, (1 - rexp (-d ^ 2 * y ^ 2)) * ga (y ^ 2) (u x) -/ simp [(sqrt_pos.2 pi_pos).ne']
    --> left✝ : IsFiniteMeasure μ
    --> k : IntegrableOn (fun t => ∫ (x : X), ga (t ^ 2) (u x) ∂μ) (Set.Ioi 0) volume
    refine .bdd_mul (c := 1) ((integrable_prod_iff' (Measurable.aestronglyMeasurable (by unfold ga; fun_prop))).2 ⟨.of_forall fun t => ?_, by simp only [g]; /-> ⊢ Integrable (fun y => ∫ (x : X), ga (y ^ 2) (u x) ∂μ) (volume.restrict (Set.Ioi 0)) -/ exact k⟩)
      (Measurable.aestronglyMeasurable (by fun_prop)) (.of_forall fun _ => by rw [w]; /-> x✝ : X × ℝ  ⊢ 1 - rexp (-d ^ 2 * x✝.2 ^ 2) ≤ 1 -/ simp [exp_nonneg])
    --> t : ℝ  ⊢ Integrable (fun x => ga ((x, t).2 ^ 2) (u (x, t).1)) μ
    exact .of_bound (Measurable.aestronglyMeasurable (by unfold ga; fun_prop)) 1 (.of_forall fun _ => (g ..).trans_le (ga_le (sq_nonneg _) _))
  refine ⟨(i.integral_prod_left.const_mul _).congr (e.mono fun _ h => h.2.symm), by simpa only [integral_const_mul, IntegrableOn] using i.integral_prod_right, ?_⟩
  --> ⊢ ∫ (x : X), vd 0 d (u x) ∂μ = 2 / √π * ∫ (t : ℝ) in Set.Ioi 0, (1 - rexp (-d ^ 2 * t ^ 2)) * ∫ (x : X), ga (t ^ 2) (u x) ∂μ
  rw [integral_congr_ae (e.mono fun _ h => h.2), integral_const_mul, integral_integral_swap i]; /-> ⊢ 2 / √π * ∫ (y : ℝ) in Set.Ioi 0, ∫ (x : X), (1 - rexp (-d ^ 2 * y ^ 2)) * ga (y ^ 2) (u x) ∂μ = … -/ simp only [integral_const_mul]
lemma chord {f : ℝ → ℝ} {a b A B : ℝ} (c : ConvexOn ℝ (Set.Ioi 0) f) (ct : Continuous fun t => f (t ^ 2)) (p : 0 < a) (l : a < b) (h : f (a ^ 2) ≤ A) (k : f (b ^ 2) ≤ B) :
    ∫ t in a..b, f (t ^ 2) ≤ (b - a) * (A + (B - A) * (b + 2 * a) / (3 * (b + a))) := by
  have q := p.trans l; have d : 0 < b ^ 2 - a ^ 2 := by nlinarith
  --> q : 0 < b
  refine (intervalIntegral.integral_mono_on (g := fun t => (A * b ^ 2 - B * a ^ 2 + (B - A) * t ^ 2) / (b ^ 2 - a ^ 2)) l.le (ct.intervalIntegrable ..) (Continuous.intervalIntegrable (by fun_prop) ..) fun t ⟨x, y⟩ => ?_).trans_eq ?_
  --> t : ℝ;  x✝ : t ∈ Set.Icc a b;  x : a ≤ t;  y : t ≤ b
  --> ⊢ f (t ^ 2) ≤ (A * b ^ 2 - B * a ^ 2 + (B - A) * t ^ 2) / (b ^ 2 - a ^ 2)
  · have u : 0 ≤ b ^ 2 - t ^ 2 := by nlinarith
    have v : 0 ≤ t ^ 2 - a ^ 2 := by nlinarith
    have := c.2 (pow_pos p 2) (pow_pos q 2) (div_nonneg u d.le) (div_nonneg v d.le) (by field_simp; /-> ⊢ b ^ 2 - t ^ 2 + (t ^ 2 - a ^ 2) = b ^ 2 - a ^ 2 -/ ring)
    --> this : f (((b ^ 2 - t ^ 2) / (b ^ 2 - a ^ 2)) • a ^ 2 + ((t ^ 2 - a ^ 2) / (b ^ 2 - a ^ 2)) • b ^ 2) ≤ ((b ^ 2 - t ^ 2) / (b ^ 2 - a ^ 2)) • f (a ^ 2) + ((t ^ 2 - a ^ 2) / (b ^ 2 - a ^ 2)) • f (b ^ 2)
    simp only [smul_eq_mul] at this; grw [h, k] at this
    --> this : f ((b ^ 2 - t ^ 2) / (b ^ 2 - a ^ 2) * a ^ 2 + (t ^ 2 - a ^ 2) / (b ^ 2 - a ^ 2) * b ^ 2) ≤ (b ^ 2 - t ^ 2) / (b ^ 2 - a ^ 2) * A + (t ^ 2 - a ^ 2) / (b ^ 2 - a ^ 2) * B
    exact (congrArg f (by field_simp; ring)).trans_le (this.trans_eq (by ring))
  --> ⊢ ∫ (u : ℝ) in a..b, (A * b ^ 2 - B * a ^ 2 + (B - A) * u ^ 2) / (b ^ 2 - a ^ 2) = …
  rw [intervalIntegral.integral_div, intervalIntegral.integral_add (by simp) (Continuous.intervalIntegrable (by fun_prop) ..)]; simp; field_simp; /-> ⊢ ((b - a) * (A * b ^ 2 - a ^ 2 * B) * (2 + 1) + (B - A) * (b ^ 3 - a ^ 3)) * 3 * (b + a) = (b - a) * (2 + 1) * (b ^ 2 - a ^ 2) * (A * 3 * (b + a) + (B - A) * (b + a * 2)) -/ ring
lemma quadr (F : Facts) {f : ℝ → ℝ} (c : ConvexOn ℝ (Set.Ioi 0) f) (ct : Continuous fun t => f (t ^ 2)) (n : ∀ t, 0 ≤ f t) (h : ∀ t > 0, f t ≤ SB t) :
    IntegrableOn (fun t => f (t ^ 2)) (Set.Ioi 0) ∧ TG 0 * (624.000002 - iso (TG 0 ^ 2)) - rho * π / TG 0 + ∫ t in Set.Ioi (TG 0), f (t ^ 2) ≤ POT := by
  obtain ⟨a, -, b, l⟩ := F.2.2.2.2.2.2.2.2.2.1
  --> a : 0 < TG 0;  b : 1 ≤ TG NG;  l : ∀ j < NG, TG j < TG (j + 1)
  have k (j) (m : j ≤ NG) : 0 < TG j := by induction j with | zero => exact a | succ j ih => exact (ih (by omega)).trans (l j m)
  have i := int_inv2 (k _ le_rfl) 4000
  --> i : IntegrableOn (fun x => 4000 / x ^ 2) (Set.Ioi (TG NG)) volume ∧ ∫ (x : ℝ) in Set.Ioi (TG NG), 4000 / x ^ 2 = 4000 / TG NG
  have u (t) (m : t ∈ Set.Ioi (TG NG)) := (h _ (pow_pos ((k _ le_rfl).trans m) 2)).trans (SB_hi F (one_le_pow₀ (b.trans (le_of_lt m))))
  --> u : ∀ t ∈ Set.Ioi (TG NG), f (t ^ 2) ≤ 4000 / t ^ 2
  have j : IntegrableOn (fun t => f (t ^ 2)) (Set.Ioi (TG NG)) := i.1.mono' ct.aestronglyMeasurable (ae_restrict_of_forall_mem measurableSet_Ioi fun t m => (abs_of_nonneg (n _)).trans_le (u t m))
  have j (a) := ((ct.integrableOn_Ioc (a := a)).union j).mono_set Set.Ioi_subset_Ioc_union_Ioi
  --> j : ∀ (a : ℝ), IntegrableOn (fun t => f (t ^ 2)) (Set.Ioi a) volume
  refine ⟨j 0, ?_⟩
  --> ⊢ TG 0 * (624.000002 - iso (TG 0 ^ 2)) - rho * π / TG 0 + ∫ (t : ℝ) in Set.Ioi (TG 0), f (t ^ 2) ≤ POT
  rw [POT, add_assoc, ← intervalIntegral.integral_interval_add_Ioi (j _) (j (TG NG)), ← intervalIntegral.sum_integral_adjacent_intervals fun _ _ => ct.intervalIntegrable .., ← i.2]
  --> ⊢ … + ((∑ k ∈ range NG, ∫ (x : ℝ) in TG k..TG (k + 1), f (x ^ 2)) + ∫ (x : ℝ) in Set.Ioi (TG NG), f (x ^ 2) ∂volume) ≤ TG 0 * (624.000002 - iso (TG 0 ^ 2)) - rh * π / TG 0 + (∑ j ∈ range NG, (TG (j + 1) - TG j) * (SN j + (SN (j + 1) - SN j) * (TG (j + 1) + 2 * TG j) / (3 * (TG (j + 1) + TG j))) + ∫ (x : ℝ) in Set.Ioi (TG NG), 4000 / x ^ 2)
  refine add_le_add le_rfl (add_le_add (sum_le_sum fun j m => ?_) (setIntegral_mono_on (j _) i.1 measurableSet_Ioi u))
  --> j : ℕ;  m : j ∈ range NG  ⊢ ∫ (x : ℝ) in TG j..TG (j + 1), f (x ^ 2) ≤ …
  rw [mem_range] at m; /-> m : j < NG -/ exact chord c ct (k j m.le) (l j m) (h _ (pow_pos (k j m.le) 2)) (h _ (pow_pos (k _ m) 2))
lemma madelung (F : Facts) : ∃ C, ∀ d > 0, ∀ f : ℝ → ℝ, ConvexOn ℝ (Set.Ioi 0) f → (Continuous fun t => f (t ^ 2)) → (∀ t, 0 ≤ f t) → (∀ t > 0, f t ≤ SB t) →
    IntegrableOn (fun t => (1 - exp (-d ^ 2 * t ^ 2)) * f (t ^ 2)) (Set.Ioi 0) →
    2 / √π * ∫ t in Set.Ioi 0, (1 - exp (-d ^ 2 * t ^ 2)) * f (t ^ 2) ≤ 2 * π * rho * d + 2 / √π * POT + C / d := by
  obtain ⟨A, hA⟩ : ∃ A, 624.000002 - iso (TG 0 ^ 2) = A := ⟨_, rfl⟩
  refine ⟨|A| + rho * π / TG 0 ^ 2, fun d q f c ct n h i => ?_⟩
  --> d : ℝ;  q : d > 0;  f : ℝ → ℝ;  c : ConvexOn ℝ (Set.Ioi 0) f;  ct : Continuous fun t => f (t ^ 2)
  --> n : ∀ (t : ℝ), 0 ≤ f t;  h : ∀ t > 0, f t ≤ SB t
  --> i : IntegrableOn (fun t => (1 - rexp (-d ^ 2 * t ^ 2)) * f (t ^ 2)) (Set.Ioi 0) volume
  --> ⊢ … ≤ 2 * π * rho * d + 2 / √π * POT + (|A| + rho * π / TG 0 ^ 2) / d
  have a := F.2.2.2.2.2.2.2.2.2.1.1; have r := rho_pos
  --> a : 0 < TG 0;  r : 0 < rho
  obtain ⟨i1, e1⟩ := quadr F c ct n h
  --> i1 : IntegrableOn (fun t => f (t ^ 2)) (Set.Ioi 0) volume
  --> e1 : TG 0 * (624.000002 - iso (TG 0 ^ 2)) - rho * π / TG 0 + ∫ (t : ℝ) in Set.Ioi (TG 0), f (t ^ 2) ≤ POT
  obtain ⟨-, i2, e2⟩ := vd_fub volume measurable_id' (volume.ae_ne (0:ℂ)) q (.inl (vd_int le_rfl q).1)
  --> i2 : IntegrableOn (fun t => (1 - rexp (-d ^ 2 * t ^ 2)) * ∫ (x : ℂ), ga (t ^ 2) x) (Set.Ioi 0) volume
  --> e2 : ∫ (x : ℂ), vd 0 d x = 2 / √π * ∫ (t : ℝ) in Set.Ioi 0, (1 - rexp (-d ^ 2 * t ^ 2)) * ∫ (x : ℂ), ga (t ^ 2) x
  rw [(vd_int le_rfl q).2] at e2
  --> e2 : 2 * π * (d - 0) = 2 / √π * ∫ (t : ℝ) in Set.Ioi 0, (1 - rexp (-d ^ 2 * t ^ 2)) * ∫ (x : ℂ), ga (t ^ 2) x
  have i3 := ((integrable_exp_neg_mul_sq (pow_pos q 2)).const_mul (|A| + rho * π / TG 0 ^ 2)).restrict (s := Set.Ioi 0)
  --> i3 : Integrable (fun x => (|A| + rho * π / TG 0 ^ 2) * rexp (-d ^ 2 * x ^ 2)) (volume.restrict (Set.Ioi 0))
  have i4 : IntegrableOn (_ : ℝ → ℝ) (Set.Ioi (0:ℝ)) := (i.sub' (i2.const_mul rho)).sub' i3
  --> i4 : IntegrableOn (fun a => (1 - rexp (-d ^ 2 * a ^ 2)) * f (a ^ 2) - rho * ((1 - rexp (-d ^ 2 * a ^ 2)) * ∫ (x : ℂ), ga (a ^ 2) x) - (|A| + rho * π / TG 0 ^ 2) * rexp (-d ^ 2 * a ^ 2)) (Set.Ioi 0) volume
  have s := Set.Ioi_subset_Ioi a.le; have i5 := int_inv2 a (rho * π)
  --> s : Set.Ioi (TG 0) ⊆ Set.Ioi 0
  --> i5 : IntegrableOn (fun x => rho * π / x ^ 2) (Set.Ioi (TG 0)) volume ∧ ∫ (x : ℝ) in Set.Ioi (TG 0), rho * π / x ^ 2 = rho * π / TG 0
  have w (t : ℝ) : 0 ≤ 1 - exp (-d ^ 2 * t ^ 2) := by simp; /-> ⊢ 0 ≤ d ^ 2 * t ^ 2 -/ positivity
  have k1 := setIntegral_mono_on (s := Set.Ioc 0 (TG 0)) (g := fun _ => A) (i4.mono_set Set.Ioc_subset_Ioi_self) (by simp) measurableSet_Ioc fun t ⟨x, y⟩ => by
    --> t : ℝ;  x✝ : t ∈ Set.Ioc 0 (TG 0);  x : 0 < t;  y : t ≤ TG 0
    --> ⊢ … - rho * ((1 - rexp (-d ^ 2 * t ^ 2)) * ∫ (x : ℂ), ga (t ^ 2) x) - (|A| + rho * π / TG 0 ^ 2) * rexp (-d ^ 2 * t ^ 2) ≤ A
    have p := pow_pos x 2; have := w t
    --> p : 0 < t ^ 2;  this : 0 ≤ 1 - rexp (-d ^ 2 * t ^ 2)
    grw [(ga_int p).2, h _ p, SB_lo F p (by gcongr), hA, ← neg_le_abs]
    --> ⊢ (1 - rexp (-d ^ 2 * t ^ 2)) * (rho * π / t ^ 2 + A) - rho * ((1 - rexp (-d ^ 2 * t ^ 2)) * (π / t ^ 2)) - (-A + rho * π / TG 0 ^ 2) * rexp (-d ^ 2 * t ^ 2) ≤ A
    linarith only [show 0 ≤ rho * π / TG 0 ^ 2 * exp (-d ^ 2 * t ^ 2) by positivity, congrArg ((1 - exp (-d ^ 2 * t ^ 2)) * ·) (mul_div_assoc rho π (t ^ 2))]
  --> k1 : ∫ (x : ℝ) in Set.Ioc 0 (TG 0), (1 - rexp (-d ^ 2 * x ^ 2)) * f (x ^ 2) - rho * ((1 - rexp (-d ^ 2 * x ^ 2)) * ∫ (x_1 : ℂ), ga (x ^ 2) x_1) - (|A| + rho * π / TG 0 ^ 2) * rexp (-d ^ 2 * x ^ 2) ≤ ∫ (x : ℝ) in Set.Ioc 0 (TG 0), A
  have k2 := setIntegral_mono_on (i4.mono_set s) ((i1.mono_set s).sub' i5.1) measurableSet_Ioi fun t (x : TG 0 < t) => by
    --> t : ℝ;  x : TG 0 < t
    --> ⊢ … - rho * ((1 - rexp (-d ^ 2 * t ^ 2)) * ∫ (x : ℂ), ga (t ^ 2) x) - (|A| + rho * π / TG 0 ^ 2) * rexp (-d ^ 2 * t ^ 2) ≤ f (t ^ 2) - rho * π / t ^ 2
    have := n (t ^ 2)
    --> this : 0 ≤ f (t ^ 2)
    grw [(ga_int (pow_pos (a.trans x) 2)).2, x.le, mul_div_assoc]
    --> ⊢ … - rho * ((1 - rexp (-d ^ 2 * t ^ 2)) * (π / t ^ 2)) - (|A| + rho * (π / t ^ 2)) * rexp (-d ^ 2 * t ^ 2) ≤ f (t ^ 2) - rho * (π / t ^ 2)
    linarith only [show 0 ≤ (f (t ^ 2) + |A|) * exp (-d ^ 2 * t ^ 2) by positivity]
  --> k2 : ∫ (x : ℝ) in Set.Ioi (TG 0), (1 - rexp (-d ^ 2 * x ^ 2)) * f (x ^ 2) - rho * ((1 - rexp (-d ^ 2 * x ^ 2)) * ∫ (x_1 : ℂ), ga (x ^ 2) x_1) - (|A| + rho * π / TG 0 ^ 2) * rexp (-d ^ 2 * x ^ 2) ≤ ∫ (x : ℝ) in Set.Ioi (TG 0), f (x ^ 2) - rho * π / x ^ 2
  have k := add_le_add k1 k2
  rw [← intervalIntegral.integral_of_le a.le, intervalIntegral.integral_interval_add_Ioi i4 (i4.mono_set s), integral_sub (i.sub' (i2.const_mul rho)) i3,
    integral_sub i (i2.const_mul rho), integral_sub (i1.mono_set s) i5.1, i5.2, integral_const_mul, integral_const_mul, integral_gaussian_Ioi,
    setIntegral_const, volume_real_Ioc_of_le a.le, smul_eq_mul] at k
  --> k : ∫ (a : ℝ) in Set.Ioi 0, (1 - rexp (-d ^ 2 * a ^ 2)) * f (a ^ 2) ∂volume - rho * ∫ (a : ℝ) in Set.Ioi 0, (1 - rexp (-d ^ 2 * a ^ 2)) * ∫ (x : ℂ), ga (a ^ 2) x ∂volume - (|A| + rho * π / TG 0 ^ 2) * (√(π / d ^ 2) / 2) ≤ (TG 0 - 0) * A + ((∫ (a : ℝ) in Set.Ioi (TG 0), f (a ^ 2)) - rho * π / TG 0)
  have e3 : 2 / √π * (√(π / d ^ 2) / 2) = 1 / d := by rw [sqrt_div pi_pos.le, sqrt_sq q.le]; /-> ⊢ 2 / √π * (√π / d / 2) = 1 / d -/ field_simp
  rw [hA] at e1; /-> e1 : TG 0 * A - rho * π / TG 0 + ∫ (t : ℝ) in Set.Ioi (TG 0), f (t ^ 2) ≤ POT -/ linear_combination 2 / √π * (k + e1) - rho * e2 + (|A| + rho * π / TG 0 ^ 2) * e3
lemma mean_vd (F : Facts) : ∃ C, ∀ d > 0, ∀ {N} (μ : Measure (Cf N)) [IsProbabilityMeasure μ] (s : Finset (Fin N)) (u : Fin N → Cf N → ℂ), (∀ j, Continuous (u j)) →
    (∀ j ∈ s, ∀ᵐ x ∂μ, u j x ≠ 0) → (∀ t > 0, ∑ j ∈ s, ∫ x, ga t (u j x) ∂μ ≤ SB t) →
    Integrable (fun x => ∑ j ∈ s, vd 0 d (u j x)) μ ∧ ∫ x, ∑ j ∈ s, vd 0 d (u j x) ∂μ ≤ 2 * π * rho * d + 2 / √π * POT + C / d := by
  refine (madelung F).imp fun C hC d q N μ _ s u m ae h => ?_
  --> C : ℝ
  --> hC : ∀ d > 0, ∀ (f : ℝ → ℝ), ConvexOn ℝ (Set.Ioi 0) f → (Continuous fun t => f (t ^ 2)) → (∀ (t : ℝ), 0 ≤ f t) → (∀ t > 0, f t ≤ SB t) → IntegrableOn (fun t => (1 - rexp (-d ^ 2 * t ^ 2)) * f (t ^ 2)) (Set.Ioi 0) volume → 2 / √π * ∫ (t : ℝ) in Set.Ioi 0, (1 - rexp (-d ^ 2 * t ^ 2)) * f (t ^ 2) ≤ 2 * π * rho * d + 2 / √π * POT + C / d
  --> d : ℝ;  q : d > 0;  N : ℕ;  μ : Measure (Cf N);  x✝ : IsProbabilityMeasure μ;  s : Finset (Fin N)
  --> u : Fin N → Cf N → ℂ;  m : ∀ (j : Fin N), Continuous (u j);  ae : ∀ j ∈ s, ∀ᵐ (x : Cf N) ∂μ, u j x ≠ 0
  --> h : ∀ t > 0, ∑ j ∈ s, ∫ (x : Cf N), ga t (u j x) ∂μ ≤ SB t
  have b {t} (p : 0 ≤ t) (j) : ∀ᵐ x ∂μ, ‖ga t (u j x)‖ ≤ 1 := .of_forall fun _ => (abs_of_pos (ga_pos ..)).trans_le (ga_le p _)
  have ct (j) : Continuous fun t => ∫ x, ga (t ^ 2) (u j x) ∂μ :=
    continuous_of_dominated (fun _ => by fun_prop) (fun t => b (sq_nonneg t) j) (by simp) (.of_forall fun _ => by unfold ga; /-> j : Fin N;  x✝ : Cf N  ⊢ Continuous fun x => rexp (-x ^ 2 * ns (u j x✝)) -/ fun_prop)
  have cs := continuous_finsetSum s fun j _ => ct j
  --> cs : Continuous fun a => ∑ i ∈ s, ∫ (x : Cf N), ga (a ^ 2) (u i x) ∂μ
  have n (t j) (_ : j ∈ s) : 0 ≤ ∫ x, ga t (u j x) ∂μ := by unfold ga; /-> ⊢ 0 ≤ ∫ (x : Cf N), rexp (-t * ns (u j x)) ∂μ -/ positivity
  have c : ConvexOn ℝ (Set.Ioi 0) fun t => ∑ j ∈ s, ∫ x, ga t (u j x) ∂μ := by
    rw [← sum_fn]; refine sum_induction _ _ (fun _ _ => ConvexOn.add) (convexOn_const _ (convex_Ioi _)) fun j _ => ?_
    --> j : Fin N;  x✝ : j ∈ s  ⊢ ConvexOn ℝ (Set.Ioi 0) fun t => ∫ (x : Cf N), ga t (u j x) ∂μ
    refine integral_convexOn_of_integrand_ae (convex_Ioi _) (.of_forall fun x => ⟨convex_Ioi _, fun y _ z _ a b p q e => ?_⟩) fun t p => .of_bound (by fun_prop) 1 (b (le_of_lt p) j)
    --> x : Cf N;  y : ℝ;  x✝¹ : y ∈ Set.Ioi 0;  z : ℝ;  x✝ : z ∈ Set.Ioi 0;  a b : ℝ;  p : 0 ≤ a;  q : 0 ≤ b
    --> e : a + b = 1
    --> ⊢ (fun t => ga t (u j x)) (a • y + b • z) ≤ a • (fun t => ga t (u j x)) y + b • (fun t => ga t (u j x)) z
    exact (congrArg exp (by simp; ring)).trans_le (convexOn_exp.2 trivial trivial p q e)
  have i := (quadr F c cs (fun t => sum_nonneg (n t)) h).1
  --> i : IntegrableOn (fun t => ∑ j ∈ s, ∫ (x : Cf N), ga (t ^ 2) (u j x) ∂μ) (Set.Ioi 0) volume
  choose i1 i2 e using fun j k => vd_fub μ (m j).measurable (ae j k) q (.inr ⟨inferInstance,
    i.mono' (ct j).aestronglyMeasurable (.of_forall fun t => (abs_of_nonneg (n _ j k)).trans_le (single_le_sum (n _) k))⟩)
  --> i1 : ∀ j ∈ s, Integrable (fun x => vd 0 d (u j x)) μ
  --> i2 : ∀ j ∈ s, IntegrableOn (fun t => (1 - rexp (-d ^ 2 * t ^ 2)) * ∫ (x : Cf N), ga (t ^ 2) (u j x) ∂μ) (Set.Ioi 0) volume
  --> e : ∀ j ∈ s, ∫ (x : Cf N), vd 0 d (u j x) ∂μ = 2 / √π * ∫ (t : ℝ) in Set.Ioi 0, (1 - rexp (-d ^ 2 * t ^ 2)) * ∫ (x : Cf N), ga (t ^ 2) (u j x) ∂μ
  refine ⟨integrable_finsetSum s i1, le_trans ?_ (hC d q _ c cs (fun t => sum_nonneg (n t)) h (by simp only [mul_sum]; /-> ⊢ IntegrableOn (fun t => ∑ i ∈ s, (1 - rexp (-d ^ 2 * t ^ 2)) * ∫ (x : Cf N), ga (t ^ 2) (u i x) ∂μ) (Set.Ioi 0) volume -/ exact integrable_finsetSum s i2))⟩
  --> ⊢ … ≤ 2 / √π * ∫ (t : ℝ) in Set.Ioi 0, (1 - rexp (-d ^ 2 * t ^ 2)) * ∑ j ∈ s, ∫ (x : Cf N), ga (t ^ 2) (u j x) ∂μ
  simp only [mul_sum]; /-> ⊢ … ≤ 2 / √π * ∫ (t : ℝ) in Set.Ioi 0, ∑ i ∈ s, (1 - rexp (-d ^ 2 * t ^ 2)) * ∫ (x : Cf N), ga (t ^ 2) (u i x) ∂μ -/ rw [integral_finsetSum s i1, integral_finsetSum s i2, mul_sum, sum_congr rfl e]
end

/-! ## The covariance of the trial state -/
noncomputable section
open MeasureTheory Filter Topology Finset Real
open scoped ComplexConjugate ContDiff ENNReal
open Complex (I)
open Numerics hiding erf
open scoped Matrix
variable {n : ℕ} (S : Sites n)
def Mz (p : Z2) := MZ (oo p.1) (oo p.2)
def Kc (p : Z2) := KN (oo p.1) (oo p.2)
def Cm : Matrix (Ix (n ^ 2)) (Ix (n ^ 2)) ℝ := fun p q => Kc (S.s p.1 - S.s q.1) p.2 q.2
lemma Cm_eq : ∃ T : Finset (ℕ × Z2), ∀ p q, Cm S p q = ∑ z ∈ T, Mz (z.2 + S.s p.1) p.2 z.1 * Mz (z.2 + S.s q.1) q.2 z.1 +
    if p.1 = q.1 then (if p.2.val = q.2 then var0 else 0) - K0 100 100 p.2 q.2 else 0 := by
  refine ⟨range 2 ×ˢ univ.biUnion fun j => (range 13 ×ˢ range 13).image fun m => (↑m.1, ↑m.2) - S.s j, fun ⟨i, a⟩ ⟨j, b⟩ => ?_⟩
  --> x✝¹ x✝ : Ix (n ^ 2);  i : Fin (n ^ 2);  a : Fin 2;  j : Fin (n ^ 2);  b : Fin 2
  --> ⊢ Cm S (i, a) (j, b) = ∑ z ∈ range 2 ×ˢ univ.biUnion fun j => image (fun m => (↑m.1, ↑m.2) - S.s j) (range 13 ×ˢ range 13), Mz (z.2 + S.s (i, a).1) (↑(i, a).2) z.1 * Mz (z.2 + S.s (j, b).1) (↑(j, b).2) z.1 + if (i, a).1 = (j, b).1 then (if ↑(i, a).2 = ↑(j, b).2 then var0 else 0) - K0 100 100 ↑(i, a).2 ↑(j, b).2 else 0
  rw [sum_product, ← show K0 (oo (S.s i - S.s j).1) (oo (S.s i - S.s j).2) a b = ∑ _ ∈ range 2, _ from sum_congr rfl fun c _ => ?_]
  --> ⊢ Cm S (i, a) (j, b) = K0 (oo (S.s i - S.s j).1) (oo (S.s i - S.s j).2) ↑a ↑b + …
  · by_cases h : i = j; /-> h : i = j -/ simp [h, Cm, Kc, KN, oo]
    --> h : ¬i = j
    rw [Cm, Kc, KN, if_neg h, add_zero, if_neg fun k => h (S.inj ?_)]
    --> k : oo (S.s (i, a).1 - S.s (j, b).1).1 = 100 ∧ oo (S.s (i, a).1 - S.s (j, b).1).2 = 100
    --> ⊢ S.s i = S.s j
    simp only [oo, Prod.fst_sub, Prod.snd_sub] at k; /-> k : ((S.s i).1 - (S.s j).1 + 100).toNat = 100 ∧ ((S.s i).2 - (S.s j).2 + 100).toNat = 100 -/ ext <;> omega
  --> c : ℕ;  x✝ : c ∈ range 2
  --> ⊢ ∑ m ∈ range 13, ∑ n_1 ∈ range 13, MZ (m + oo (S.s i - S.s j).1) (n_1 + oo (S.s i - S.s j).2) (↑a) c * MZ (m + 100) (n_1 + 100) (↑b) c = ∑ y ∈ …, Mz ((c, y).2 + S.s (i, a).1) ↑(i, a).2 (c, y).1 * Mz ((c, y).2 + S.s (j, b).1) ↑(j, b).2 (c, y).1
  rw [← sum_product']
  --> ⊢ ∑ x ∈ range 13 ×ˢ range 13, MZ (x.1 + oo (S.s i - S.s j).1) (x.2 + oo (S.s i - S.s j).2) (↑a) c * MZ (x.1 + 100) (x.2 + 100) (↑b) c = …
  refine sum_of_injOn (fun m : ℕ × ℕ => ((m.1 : ℤ), (m.2 : ℤ)) - S.s j) (fun _ _ _ _ h => by simpa [Prod.ext_iff] using h)
    (fun m h => mem_biUnion.2 ⟨j, mem_univ _, mem_image_of_mem _ h⟩) (fun z _ h => mul_eq_zero_of_right _ (if_neg fun k => h ?_)) fun m h => ?_
  --> z : Z2;  x✝ : z ∈ univ.biUnion fun j => image (fun m => (↑m.1, ↑m.2) - S.s j) (range 13 ×ˢ range 13)
  --> h : z ∉ (fun m => (↑m.1, ↑m.2) - S.s j) '' ↑(range 13 ×ˢ range 13)
  --> k : 100 ≤ oo ((c, z).2 + S.s (j, b).1).1 ∧ oo ((c, z).2 + S.s (j, b).1).1 ≤ 112 ∧ 100 ≤ oo ((c, z).2 + S.s (j, b).1).2 ∧ oo ((c, z).2 + S.s (j, b).1).2 ≤ 112
  --> ⊢ z ∈ (fun m => (↑m.1, ↑m.2) - S.s j) '' ↑(range 13 ×ˢ range 13)
  · simp only [oo, Prod.fst_add, Prod.snd_add] at k
    --> k : 100 ≤ (z.1 + (S.s j).1 + 100).toNat ∧ (z.1 + (S.s j).1 + 100).toNat ≤ 112 ∧ 100 ≤ (z.2 + (S.s j).2 + 100).toNat ∧ (z.2 + (S.s j).2 + 100).toNat ≤ 112
    exact ⟨((z + S.s j).1.toNat, (z + S.s j).2.toNat), by simp; omega, by ext <;> simp <;> omega⟩
  --> m : ℕ × ℕ;  h : m ∈ range 13 ×ˢ range 13
  --> ⊢ MZ (m.1 + oo (S.s i - S.s j).1) (m.2 + oo (S.s i - S.s j).2) (↑a) c * MZ (m.1 + 100) (m.2 + 100) (↑b) c = Mz ((c, (↑m.1, ↑m.2) - S.s j).2 + S.s (i, a).1) ↑(i, a).2 (c, (↑m.1, ↑m.2) - S.s j).1 * Mz ((c, (↑m.1, ↑m.2) - S.s j).2 + S.s (j, b).1) ↑(j, b).2 (c, (↑m.1, ↑m.2) - S.s j).1
  simp only [mem_product, mem_range] at h
  --> h : m.1 < 13 ∧ m.2 < 13
  simp only [Mz, MZ, oo, Prod.fst_add, Prod.snd_add, Prod.fst_sub, Prod.snd_sub]
  congr 1 <;> exact ite_congr (propext (by omega)) (fun _ => by congr 1 <;> omega) fun _ => rfl
lemma Cm_sym (p q) : Cm S q p = Cm S p q := by
  obtain ⟨T, h⟩ := Cm_eq S; /-> T : Finset (ℕ × Z2);  h : ∀ (p q : Ix (n ^ 2)), Cm S p q = ∑ z ∈ T, Mz (z.2 + S.s p.1) (↑p.2) z.1 * Mz (z.2 + S.s q.1) (↑q.2) z.1 + if p.1 = q.1 then (if ↑p.2 = ↑q.2 then var0 else 0) - K0 100 100 ↑p.2 ↑q.2 else 0 -/ simp only [h, K0, mul_comm, eq_comm (a := p.1), eq_comm (a := p.2.val)]
lemma Cm_ge (F : Facts) (w) : 1 / 100 * ∑ p, w p ^ 2 ≤ w ⬝ᵥ Cm S *ᵥ w := by
  obtain ⟨T, h⟩ := Cm_eq S
  --> T : Finset (ℕ × Z2)
  --> h : ∀ (p q : Ix (n ^ 2)), Cm S p q = ∑ z ∈ T, Mz (z.2 + S.s p.1) (↑p.2) z.1 * Mz (z.2 + S.s q.1) (↑q.2) z.1 + if p.1 = q.1 then (if ↑p.2 = ↑q.2 then var0 else 0) - K0 100 100 ↑p.2 ↑q.2 else 0
  simp only [dotProduct, Matrix.mulVec, h, add_mul, mul_sum, mul_add, sum_add_distrib, sum_mul]
  --> ⊢ ∑ i, 1 / 100 * w i ^ 2 ≤ ∑ x, ∑ x_1, ∑ i ∈ T, w x * (Mz (i.2 + S.s x.1) (↑x.2) i.1 * Mz (i.2 + S.s x_1.1) (↑x_1.2) i.1 * w x_1) + ∑ x, ∑ i, w x * ((if x.1 = i.1 then (if ↑x.2 = ↑i.2 then var0 else 0) - K0 100 100 ↑x.2 ↑i.2 else 0) * w i)
  refine le_add_of_nonneg_of_le ?_ ?_
  --> ⊢ 0 ≤ ∑ x, ∑ x_1, ∑ i ∈ T, w x * (Mz (i.2 + S.s x.1) (↑x.2) i.1 * Mz (i.2 + S.s x_1.1) (↑x_1.2) i.1 * w x_1)
  · rw [sum_comm_cycle]; refine sum_nonneg fun z _ => (mul_self_nonneg (∑ p, w p * Mz (z.2 + S.s p.1) p.2 z.1)).trans_eq ?_
    --> z : ℕ × Z2;  x✝ : z ∈ T
    --> ⊢ (∑ p, w p * Mz (z.2 + S.s p.1) (↑p.2) z.1) * ∑ p, w p * Mz (z.2 + S.s p.1) (↑p.2) z.1 = ∑ x, ∑ y, w x * (Mz (z.2 + S.s x.1) (↑x.2) z.1 * Mz (z.2 + S.s y.1) (↑y.2) z.1 * w y)
    rw [sum_mul_sum]; congr! 2; /-> x✝¹ : Ix (n ^ 2);  a✝¹ : x✝¹ ∈ univ;  x✝ : Ix (n ^ 2);  a✝ : x✝ ∈ univ  ⊢ w x✝¹ * Mz (z.2 + S.s x✝¹.1) (↑x✝¹.2) z.1 * (w x✝ * Mz (z.2 + S.s x✝.1) (↑x✝.2) z.1) = w x✝¹ * (Mz (z.2 + S.s x✝¹.1) (↑x✝¹.2) z.1 * Mz (z.2 + S.s x✝.1) (↑x✝.2) z.1 * w x✝) -/ ring
  --> ⊢ ∑ i, 1 / 100 * w i ^ 2 ≤ …
  simp only [Fintype.sum_prod_type]; refine sum_le_sum fun i _ => ?_
  --> i : Fin (n ^ 2);  x✝ : i ∈ univ
  --> ⊢ ∑ y, 1 / 100 * w (i, y) ^ 2 ≤ ∑ x, ∑ x_1, ∑ x_2, w (i, x) * ((if i = x_1 then (if ↑x = ↑x_2 then var0 else 0) - K0 100 100 ↑x ↑x_2 else 0) * w (x_1, x_2))
  have := F.2.2.2.2.2.2.1.2.2 fun a => w (i, if a = 0 then 0 else 1)
  --> this : 0 ≤ ∑ i_1 ∈ range 2, ∑ j ∈ range 2, w (i, if i_1 = 0 then 0 else 1) * (fun a b => (if a = b then var0 - 1e-2 else 0) - K0 100 100 a b) i_1 j * w (i, if j = 0 then 0 else 1)
  simp [sum_range_succ] at this ⊢; linarith only [this]
lemma Cm_pd (F : Facts) : (Cm S).PosDef := .of_dotProduct_mulVec_pos (Matrix.ext (Cm_sym S)) fun w h => by
  --> ⊢ 0 < star w ⬝ᵥ Cm S *ᵥ w
  obtain ⟨p, k : w p ≠ 0⟩ := Function.ne_iff.1 h
  --> p : Ix (n ^ 2);  k : w p ≠ 0
  exact (mul_pos (by simp) (sum_pos' (fun _ _ => sq_nonneg _) ⟨p, by simp, by positivity⟩)).trans_le (Cm_ge S F w)
lemma inv_le (F : Facts) (p) (w : _ → ℝ) {e : ℝ} (e0 : 0 ≤ e) (h : ∑ q, ((if q = p then 1 else 0) - (Cm S *ᵥ w) q) ^ 2 ≤ e ^ 2) :
    (Cm S)⁻¹ p ⬝ᵥ Cm S *ᵥ (Cm S)⁻¹ p ≤ w p + 100 * e := by
  have := (Cm_pd S F).isUnit.invertible
  --> this : Invertible (Cm S)
  have k (q) : (Cm S *ᵥ (Cm S)⁻¹ p) q = if q = p then 1 else 0 := by
    trans ((Cm S)⁻¹ * Cm S) p q; /-> ⊢ (Cm S *ᵥ (Cm S)⁻¹ p) q = ((Cm S)⁻¹ * Cm S) p q -/ simp only [Matrix.mul_apply, Matrix.mulVec, dotProduct, Cm_sym S q, mul_comm]
    --> ⊢ ((Cm S)⁻¹ * Cm S) p q = if q = p then 1 else 0
    simp [Matrix.one_apply, eq_comm]
  generalize (Cm S)⁻¹ p = y at k
  --> y : Ix (n ^ 2) → ℝ;  k : ∀ (q : Ix (n ^ 2)), (Cm S *ᵥ y) q = if q = p then 1 else 0
  --> ⊢ y ⬝ᵥ Cm S *ᵥ y ≤ w p + 100 * e
  have a := Cm_ge S F (y - w)
  --> a : 1 / 100 * ∑ p, (y - w) p ^ 2 ≤ (y - w) ⬝ᵥ Cm S *ᵥ (y - w)
  simp only [Matrix.mulVec_sub, dotProduct, Pi.sub_apply, k] at a ⊢
  --> a : 1 / 100 * ∑ x, (y x - w x) ^ 2 ≤ ∑ x, (y x - w x) * ((if x = p then 1 else 0) - (Cm S *ᵥ w) x)
  --> ⊢ (∑ x, y x * if x = p then 1 else 0) ≤ w p + 100 * e
  have b := sum_le_sum (s := univ) fun q _ => two_mul_le_add_sq (1 / 100 * (y q - w q)) ((if q = p then 1 else 0) - (Cm S *ᵥ w) q)
  --> b : ∑ i, 2 * (1 / 100 * (y i - w i)) * ((if i = p then 1 else 0) - (Cm S *ᵥ w) i) ≤ ∑ i, ((1 / 100 * (y i - w i)) ^ 2 + ((if i = p then 1 else 0) - (Cm S *ᵥ w) i) ^ 2)
  simp only [mul_assoc, mul_pow, sum_add_distrib, ← mul_sum] at b
  --> b : 2 * (1 / 100 * ∑ i, (y i - w i) * …) ≤ (1 / 100) ^ 2 * ∑ i, (y i - w i) ^ 2 + ∑ x, ((if x = p then 1 else 0) - (Cm S *ᵥ w) x) ^ 2
  have c := single_le_sum (fun q _ => sq_nonneg (y q - w q)) (mem_univ p)
  --> c : (y p - w p) ^ 2 ≤ ∑ x, (y x - w x) ^ 2
  simp; /-> ⊢ y p ≤ w p + 100 * e -/ exact sub_le_iff_le_add'.1 (le_of_sq_le_sq (by linarith only [a, b, c, h]) (by positivity))
lemma kin_le (F : Facts) (h : 40 ≤ √n) (i) (a : Fin 2) : (Cm S)⁻¹ (i, a) ⬝ᵥ Cm S *ᵥ (Cm S)⁻¹ (i, a) ≤
    QZ 100 100 a a + 0.0001 + |100 - QZ 100 100 a a| * out n (S.R i) := by
  unfold out; split_ifs with k; swap
  --> k : S.R i ∉ Dp n 2
  --> ⊢ (Cm S)⁻¹ (i, a) ⬝ᵥ Cm S *ᵥ (Cm S)⁻¹ (i, a) ≤ QZ 100 100 ↑a ↑a + 1e-4 + |100 - QZ 100 100 ↑a ↑a| * 1
  · have := inv_le S F (i, a) 0 zero_le_one (by simp); simp at this; /-> this : (Cm S)⁻¹ (i, a) ⬝ᵥ Cm S *ᵥ (Cm S)⁻¹ (i, a) ≤ 100 -/ linarith only [this, le_abs_self (100 - QZ 100 100 a a)]
  --> k : S.R i ∈ Dp n 2
  --> ⊢ (Cm S)⁻¹ (i, a) ⬝ᵥ Cm S *ᵥ (Cm S)⁻¹ (i, a) ≤ QZ 100 100 ↑a ↑a + 1e-4 + |100 - QZ 100 100 ↑a ↑a| * 0
  let Q (p : Z2) (c : ℕ) := QZ (oo p.1) (oo p.2) c a
  refine (inv_le S F (i, a) (fun q => Q (S.s q.1 - S.s i) q.2) (e := 0.000001) (by norm_num) (le_trans ?_ (F.2.2.2.2.2.2.2.1 a a.2))).trans (by simp [Q, oo]; /-> ⊢ 100 * 1e-6 ≤ 1e-4 -/ norm_num)
  --> ⊢ ∑ q, ((if q = (i, a) then 1 else 0) - (Cm S *ᵥ fun q => Q (S.s q.1 - S.s i) ↑q.2) q) ^ 2 ≤ ∑ i ∈ range 85, ∑ j ∈ range 85, ∑ b ∈ range 2, RS i j b ↑a ^ 2
  let r (p : Z2) (b : ℕ) := (if p = 0 ∧ b = a then 1 else 0) - ∑ m ∈ bx 30, ∑ c ∈ range 2, Kc (p - m) b c * Q m c
  have inj : Set.InjOn (fun j => S.s j - S.s i) (univ : Finset (Fin (n ^ 2))) := (sub_left_injective.comp S.inj).injOn
  trans ∑ p ∈ univ.image fun j => S.s j - S.s i, ∑ b ∈ range 2, r p b ^ 2
  --> ⊢ … ≤ ∑ p ∈ image (fun j => S.s j - S.s i) univ, ∑ b ∈ range 2, r p b ^ 2
  · rw [sum_image inj, Fintype.sum_prod_type]; simp only [sum_range, r]; apply le_of_eq; congr! 4 with j _ b
    --> j : Fin (n ^ 2);  a✝¹ : j ∈ univ;  b : Fin 2;  a✝ : b ∈ univ
    --> ⊢ (if (j, b) = (i, a) then 1 else 0) = if S.s j - S.s i = 0 ∧ ↑b = ↑a then 1 else 0
    · simp [sub_eq_zero, S.inj.eq_iff, Fin.val_inj]
    --> j : Fin (n ^ 2);  a✝¹ : j ∈ univ;  b : Fin 2;  a✝ : b ∈ univ
    --> ⊢ … (j, b) = ∑ x ∈ bx 30, ∑ i_1, Kc (S.s j - S.s i - x) ↑b ↑i_1 * Q x ↑i_1
    rw [sum_subset (s₁ := bx 30) (s₂ := univ.image fun j => S.s j - S.s i), sum_image inj]
    --> ⊢ … = ∑ x, ∑ i_1, Kc (S.s j - S.s i - (S.s x - S.s i)) ↑b ↑i_1 * Q (S.s x - S.s i) ↑i_1
    · simp only [Matrix.mulVec, dotProduct, Fintype.sum_prod_type, sub_sub_sub_cancel_right, Cm]
    --> ⊢ bx 30 ⊆ image (fun j => S.s j - S.s i) univ
    · intro p l; rw [mem_bx, nm] at l; /-> p : Z2;  l : max p.1.natAbs p.2.natAbs ≤ 30  ⊢ p ∈ image (fun j => S.s j - S.s i) univ -/ simpa using S.inner h k p (abs_le.2 (by omega)) (abs_le.2 (by omega))
    --> ⊢ ∀ x ∈ image (fun j => S.s j - S.s i) univ, x ∉ bx 30 → ∑ i_1, Kc (S.s j - S.s i - x) ↑b ↑i_1 * Q x ↑i_1 = 0
    · intro p _ l; rw [mem_bx, nm] at l; /-> p : Z2;  a✝ : p ∈ image (fun j => S.s j - S.s i) univ;  l : ¬max p.1.natAbs p.2.natAbs ≤ 30  ⊢ ∑ i_1, Kc (S.s j - S.s i - p) ↑b ↑i_1 * Q p ↑i_1 = 0 -/ exact sum_eq_zero fun _ _ => mul_eq_zero_of_right _ (if_neg (by unfold oo; /-> x✝ : x✝¹ ∈ univ  ⊢ ¬(70 ≤ (p.1 + 100).toNat ∧ (p.1 + 100).toNat ≤ 130 ∧ 70 ≤ (p.2 + 100).toNat ∧ (p.2 + 100).toNat ≤ 130) -/ omega))
  --> ⊢ ∑ p ∈ image (fun j => S.s j - S.s i) univ, ∑ b ∈ range 2, r p b ^ 2 ≤ …
  rw [← sum_filter_of_ne (p := (· ∈ bx 42)) fun p _ => not_imp_comm.1 fun l => sum_eq_zero fun b _ => ?_]
  --> ⊢ ∑ x ∈ image (fun j => S.s j - S.s i) univ with x ∈ bx 42, ∑ x_1 ∈ range 2, r x x_1 ^ 2 ≤ …
  · refine (sum_le_sum_of_subset_of_nonneg (t := bx 42) (fun _ h => (mem_filter.1 h).2) fun _ _ _ => by positivity).trans_eq ((sum_bx ..).trans ?_)
    --> ⊢ ∑ i ∈ range (2 * 42 + 1), ∑ j ∈ range (2 * 42 + 1), ∑ x ∈ range 2, r (↑i - ↑42, ↑j - ↑42) x ^ 2 = …
    refine sum_congr rfl fun x _ => sum_congr rfl fun y _ => sum_congr rfl fun b _ => congrArg (· ^ 2) (congrArg₂ (· - ·) (if_congr (by simp; omega) rfl rfl) ((sum_bx ..).trans ?_))
    --> x : ℕ;  x✝² : x ∈ range 85;  y : ℕ;  x✝¹ : y ∈ range 85;  b : ℕ;  x✝ : b ∈ range 2
    --> ⊢ ∑ i ∈ range (2 * 30 + 1), ∑ j ∈ range (2 * 30 + 1), ∑ c ∈ range 2, Kc ((↑x - ↑42, ↑y - ↑42) - (↑i - ↑30, ↑j - ↑30)) b c * Q (↑i - ↑30, ↑j - ↑30) c = ∑ m ∈ range 61, ∑ n ∈ range 61, ∑ c ∈ range 2, KN (x + 88 - m) (y + 88 - n) b c * QZ (m + 70) (n + 70) c ↑a
    refine sum_congr rfl fun u k => sum_congr rfl fun v l => sum_congr rfl fun c _ => ?_
    --> u : ℕ;  k : u ∈ range 61;  v : ℕ;  l : v ∈ range 61;  c : ℕ;  x✝ : c ∈ range 2
    --> ⊢ Kc ((↑x - ↑42, ↑y - ↑42) - (↑u - ↑30, ↑v - ↑30)) b c * Q (↑u - ↑30, ↑v - ↑30) c = KN (x + 88 - u) (y + 88 - v) b c * QZ (u + 70) (v + 70) c ↑a
    rw [mem_range] at k l; simp only [Kc, Q, oo, Prod.mk_sub_mk]; /-> k : u < 61;  l : v < 61  ⊢ KN (↑x - ↑42 - (↑u - ↑30) + 100).toNat (↑y - ↑42 - (↑v - ↑30) + 100).toNat b c * QZ (↑u - ↑30 + 100).toNat (↑v - ↑30 + 100).toNat c ↑a = … -/ congr 2 <;> omega
  --> p : Z2;  x✝¹ : p ∈ image (fun j => S.s j - S.s i) univ;  l : p ∉ bx 42;  b : ℕ;  x✝ : b ∈ range 2
  --> ⊢ r p b ^ 2 = 0
  rw [mem_bx] at l; simp only [r]
  --> l : ¬nm p ≤ 42
  --> ⊢ ((if p = 0 ∧ b = ↑a then 1 else 0) - ∑ m ∈ bx 30, ∑ c ∈ range 2, Kc (p - m) b c * Q m c) ^ 2 = 0
  rw [if_neg (by rintro ⟨rfl, -⟩; simp [nm] at l), sum_eq_zero fun m k => sum_eq_zero fun c _ => mul_eq_zero_of_left (show Kc _ _ _ = 0 from KN_far ?_ _ _) _]; /-> ⊢ (0 - 0) ^ 2 = 0 -/ simp
  --> m : Z2;  k : m ∈ bx 30;  c : ℕ;  x✝ : c ∈ range 2  ⊢ 12 < nm (p - m)
  rw [mem_bx] at k; simp only [nm, Prod.fst_sub, Prod.snd_sub] at k l ⊢; /-> l : ¬max p.1.natAbs p.2.natAbs ≤ 42;  k : max m.1.natAbs m.2.natAbs ≤ 30  ⊢ 12 < max (p.1 - m.1).natAbs (p.2 - m.2).natAbs -/ omega
def wk {N} (i : Fin N) (k : ℂ) : Ix N → ℝ := Pi.single (i, 0) k.re + Pi.single (i, 1) k.im
lemma lf_wk {N} (R : Cf N) (i k x) : lf R (wk i k) x = dot k (x i - R i) := by simp [lf, wk, dot, -map_sub]
lemma lf_wk2 {N} (R : Cf N) (i j k x) : lf R (wk i k - wk j k) x = dot k (x i - R i - (x j - R j)) := by simp [lf, wk, dot, -map_sub]; /-> ⊢ k.re * ((x i).re - (R i).re) + k.im * ((x i).im - (R i).im) - (k.re * ((x j).re - (R j).re) + k.im * ((x j).im - (R j).im)) = k.re * ((x i).re - (R i).re - ((x j).re - (R j).re)) + k.im * ((x i).im - (R i).im - ((x j).im - (R j).im)) -/ ring
variable {S} {μ : Measure (Cf (n ^ 2))} [IsProbabilityMeasure μ] (g : ∀ w, GLaw μ (lf S.R w) (w ⬝ᵥ Cm S *ᵥ w))
include g
lemma law1 (i k) : GLaw μ (lf S.R (wk i k)) (var0 * ns k) := by
  convert g _; simp [wk, Matrix.mulVec_add, Cm, Kc, KN, oo, ns]; /-> ⊢ var0 * (k.re ^ 2 + k.im ^ 2) = k.re * (k.re * var0) + k.im * (k.im * var0) -/ ring
lemma law2 (i j k) : GLaw μ (lf S.R (wk i k - wk j k)) (Sg (S.s i - S.s j) 0 0 * k.re ^ 2 + 2 * Sg (S.s i - S.s j) 0 1 * k.re * k.im + Sg (S.s i - S.s j) 1 1 * k.im ^ 2) := by
  convert g _; simp [wk, Matrix.mulVec_add, Matrix.mulVec_sub, fun a b => Cm_sym S (i, a) (j, b)]
  simp [Cm, Kc, Sg, SG, show oo 0 = 100 from rfl, KN.eq_1 100 100]; ring
lemma pair_ga (F : Facts) (i) {t} (p : 0 < t) : ∑ j ∈ univ.erase i, ∫ x, ga t (x i - x j) ∂μ ≤ SB t := by
  refine le_of_eq_of_le ?_ (SB_ok F p ((univ.erase i).image fun j => S.s i - S.s j))
  --> ⊢ … = ∑ p ∈ image (fun j => S.s i - S.s j) (univ.erase i), Gm t p
  rw [sum_image fun _ _ _ _ h => S.inj (sub_right_injective h)]; refine sum_congr rfl fun j h => ?_
  --> j : Fin (n ^ 2);  h : j ∈ univ.erase i
  --> ⊢ ∫ (x : Cf (n ^ 2)), ga t (x i - x j) ∂μ = Gm t ((fun a => S.s i - a) (S.s j))
  have k := sub_ne_zero.2 (S.inj.ne (ne_of_mem_erase h).symm); have q := Sg_pos F k
  --> k : S.s i - S.s j ≠ 0
  --> q : 0 < Sg (S.s i - S.s j) 0 0 ∧ 0 < Sg (S.s i - S.s j) 1 1 ∧ 1e-2 ≤ Sg (S.s i - S.s j) 0 0 * Sg (S.s i - S.s j) 1 1 - Sg (S.s i - S.s j) 0 1 ^ 2
  rw [Gm, if_neg k]
  --> ⊢ … = gam t (RR ((fun a => S.s i - a) (S.s j))).re (RR ((fun a => S.s i - a) (S.s j))).im (Sg ((fun a => S.s i - a) (S.s j)) 0 0) (Sg ((fun a => S.s i - a) (S.s j)) 0 1) (Sg ((fun a => S.s i - a) (S.s j)) 1 1)
  refine Eq.trans ?_ (mean_ga (μ := μ) (u := fun x => x i - S.R i - (x j - S.R j)) (by fun_prop) (fun k => by simpa only [← lf_wk2] using law2 g i j k) p
    (by have := q.2.1; positivity) (gam_le (x := 0) (y := 0) p q).1 _)
  --> ⊢ … = ∫ (x : Cf (n ^ 2)), ga t (RR ((fun a => S.s i - a) (S.s j)) + (x i - S.R i - (x j - S.R j))) ∂μ
  congr 1; ext x; congr 1; simp only [RR_sub, Sites.R]; /-> x : Cf (n ^ 2)  ⊢ x i - x j = RR (S.s i) - RR (S.s j) + (x i - RR (S.s i) - (x j - RR (S.s j))) -/ ring
end

/-! ## Reserved orbitals for stray electrons -/
noncomputable section
open MeasureTheory Filter Topology Finset Real
open scoped ComplexConjugate ContDiff ENNReal
open Complex (I)
open Numerics
lemma ex_step {a b L : ℝ} (p : 0 < L) (h : a + 1 / L < b) : ∃ f g : ℝ → ℝ, ContDiff ℝ ∞ f ∧ Continuous g ∧ (∀ x, HasDerivAt f (g x) x) ∧ (∀ x, 0 ≤ g x ∧ g x ≤ L) ∧
    (∀ x ≤ a, f x = 0 ∧ g x = 0) ∧ ∀ x ≥ b, f x = 1 ∧ g x = 0 := by
  let B : ContDiffBump ((a + b) / 2) := ⟨1 / L / 2, (b - a) / 2, by positivity, by linarith⟩
  have c := B.continuous_normed (μ := volume)
  --> c : Continuous (B.normed volume)
  have d (x) := (c.integral_hasStrictDerivAt a x).hasDerivAt
  --> d : ∀ (x : ℝ), HasDerivAt (fun u => ∫ (x : ℝ) in a..u, B.normed volume x) (B.normed volume x) x
  have s : Function.support (B.normed volume) = Set.Ioo a b := by rw [B.support_normed_eq, Ioo_eq_ball]
  have z := (Function.support_eq_iff.1 s).2
  --> z : ∀ x ∉ Set.Ioo a b, B.normed volume x = 0
  refine ⟨_, _, contDiff_infty_iff_deriv.2 ⟨fun x => (d x).differentiableAt, by rw [deriv_eq d]; exact B.contDiff_normed⟩, c, d,
    fun x => ⟨B.nonneg_normed x, (div_le_div₀ zero_le_one (B.le_one (x := x)) (by rw [volume_real_closedBall B.rIn_pos.le]; linarith [B.rIn_pos]) (B.measure_closedBall_le_integral volume)).trans_eq ?_⟩, fun x k => ⟨?_, z x fun l => k.not_gt l.1⟩, fun x k => ⟨?_, z x fun l => not_lt.2 k l.2⟩⟩
  --> x : ℝ  ⊢ 1 / volume.real (Metric.closedBall ((a + b) / 2) B.rIn) = L
  · rw [volume_real_closedBall B.rIn_pos.le]; simp only [B]; /-> ⊢ 1 / (2 * (1 / L / 2)) = L -/ field_simp
  --> x : ℝ;  k : x ≤ a  ⊢ ∫ (x : ℝ) in a..x, B.normed volume x = 0
  · exact intervalIntegral.integral_zero_ae (.of_forall fun y m => z y fun l => (m.2.trans (max_le le_rfl k)).not_gt l.1)
  --> x : ℝ;  k : x ≥ b  ⊢ ∫ (x : ℝ) in a..x, B.normed volume x = 1
  · rw [intervalIntegral.integral_eq_integral_of_support_subset (s ▸ fun y l => ⟨l.1, l.2.le.trans k⟩), B.integral_normed]
lemma ex_orb1 {a b L : ℝ} (p : 0 < L) (h : a + 1 / L < b) : ∃ f g : ℝ → ℝ, ContDiff ℝ ∞ f ∧ (∀ x, HasDerivAt f (g x) x) ∧ (∀ x, f x ≠ 0 → a < x ∧ x < b) ∧
    (∀ x, f x ^ 2 ≤ 2 * L) ∧ ∫ x, f x ^ 2 = 1 ∧ Integrable (fun x => g x ^ 2) ∧ ∫ x, g x ^ 2 ≤ π ^ 2 * L ^ 2 := by
  obtain ⟨f, g, s, c, d, bd, lo, hi⟩ := ex_step p h
  --> f g : ℝ → ℝ;  s : ContDiff ℝ ∞ f;  c : Continuous g;  d : ∀ (x : ℝ), HasDerivAt f (g x) x
  --> bd : ∀ (x : ℝ), 0 ≤ g x ∧ g x ≤ L;  lo : ∀ x ≤ a, f x = 0 ∧ g x = 0;  hi : ∀ x ≥ b, f x = 1 ∧ g x = 0
  have cf := s.continuous
  --> cf : Continuous f
  have z (x) (k : ¬(a < x ∧ x < b)) : sin (π * f x) = 0 ∧ g x = 0 := by
    rcases not_and_or.1 k with k | k; simp [lo x (not_lt.1 k)]; /-> k : ¬x < b -/ simp [hi x (not_lt.1 k)]
  have i {F : ℝ → ℝ} (c : Continuous F) (k : ∀ x, sin (π * f x) = 0 ∧ g x = 0 → F x = 0) : Integrable F :=
    c.integrable_of_hasCompactSupport (.intro (isCompact_Icc (a := a) (b := b)) fun x l => k x (z x fun m => l ⟨m.1.le, m.2.le⟩))
  have e {F : ℝ → ℝ} (k : Continuous F) : ∫ x, F (π * f x) ^ 2 * g x = π⁻¹ * ∫ x in 0..π, F x ^ 2 := by
    rw [← intervalIntegral.integral_eq_integral_of_support_subset (a := a) (b := b) (Function.support_subset_iff'.2 fun x l => by simp [z x fun m => l ⟨m.1, m.2.le⟩])]
    --> ⊢ ∫ (x : ℝ) in a..b, F (π * f x) ^ 2 * g x = π⁻¹ * ∫ (x : ℝ) in 0..π, F x ^ 2
    refine (intervalIntegral.integral_comp_mul_deriv (g := fun t => F (π * t) ^ 2) (fun x _ => d x) c.continuousOn (by fun_prop)).trans ?_
    --> ⊢ ∫ (x : ℝ) in f a..f b, F (π * x) ^ 2 = π⁻¹ * ∫ (x : ℝ) in 0..π, F x ^ 2
    simp [lo a le_rfl, hi b le_rfl, intervalIntegral.integral_comp_mul_left (F · ^ 2) pi_ne_zero]
  have k : ∫ x, sin (π * f x) ^ 2 * g x ≤ ∫ x, sin (π * f x) ^ 2 * L :=
    integral_mono (i (by fun_prop) (by simp +contextual)) (i (by fun_prop) (by simp +contextual)) fun x => mul_le_mul_of_nonneg_left (bd x).2 (sq_nonneg _)
  rw [e continuous_sin, integral_mul_const] at k; simp [← mul_div_assoc] at k
  --> k : 2⁻¹ ≤ (∫ (a : ℝ), sin (π * f a) ^ 2) * L
  obtain ⟨w, w1, w2⟩ : ∃ w : ℝ, w ^ 2 * ∫ x, sin (π * f x) ^ 2 = 1 ∧ w ^ 2 ≤ 2 * L := by
    generalize ∫ x, sin (π * f x) ^ 2 = y at k; have : 0 < y := by nlinarith only [k, p]
    --> y : ℝ;  k : 2⁻¹ ≤ y * L  ⊢ ∃ w, w ^ 2 * y = 1 ∧ w ^ 2 ≤ 2 * L
    refine ⟨√y⁻¹, ?_⟩; rw [sq_sqrt (by positivity)]; constructor <;> field_simp; /-> ⊢ 1 ≤ y * 2 * L -/ linarith only [k]
  refine ⟨fun x => w * sin (π * f x), _, by fun_prop, fun x => ((d x).const_mul π).sin.const_mul w, fun x => not_imp_comm.1 fun k => by simp [z x k],
    fun x => by grw [mul_pow, sin_sq_le_one, w2, mul_one], by simp only [mul_pow, integral_const_mul, w1], i (by fun_prop) (by simp +contextual), ?_⟩
  --> ⊢ ∫ (x : ℝ), (w * (cos (π * f x) * (π * g x))) ^ 2 ≤ π ^ 2 * L ^ 2
  trans ∫ x, 2 * L * π ^ 2 * L * (cos (π * f x) ^ 2 * g x)
  --> ⊢ ∫ (x : ℝ), (w * (cos (π * f x) * (π * g x))) ^ 2 ≤ ∫ (x : ℝ), 2 * L * π ^ 2 * L * (cos (π * f x) ^ 2 * g x)
  · refine integral_mono (i (by fun_prop) (by simp +contextual)) (i (by fun_prop) (by simp +contextual)) fun x => ?_
    --> x : ℝ  ⊢ (w * (cos (π * f x) * (π * g x))) ^ 2 ≤ 2 * L * π ^ 2 * L * (cos (π * f x) ^ 2 * g x)
    obtain ⟨_, _⟩ := bd x
    --> left✝ : 0 ≤ g x;  right✝ : g x ≤ L
    calc _ = w ^ 2 * π ^ 2 * g x * (cos (π * f x) ^ 2 * g x) := by ring
      _ ≤ _ := by beta_reduce; gcongr
  --> ⊢ ∫ (x : ℝ), 2 * L * π ^ 2 * L * (cos (π * f x) ^ 2 * g x) ≤ π ^ 2 * L ^ 2
  rw [integral_const_mul, e continuous_cos]; simp [← mul_div_assoc]; /-> ⊢ 2 * L * π ^ 2 * L * 2⁻¹ ≤ π ^ 2 * L ^ 2 -/ linarith only
def Safe (u : ℂ) : Prop := -17 / 20 < u.re ∧ u.re < 17 / 20 ∧ 159 / 100 < u.im ∧ u.im < 1708 / 1000
def Good (u : ℂ) : Prop := -19 / 10 < u.re ∧ u.re < 19 / 10 ∧ -159 / 100 < u.im ∧ u.im < 159 / 100
lemma core_int : Integrable (fun z : ℂ => max (1 - 8 * ‖z‖) 0 / ‖z‖) ∧ ∫ z : ℂ, max (1 - 8 * ‖z‖) 0 / ‖z‖ = π / 8 := by
  have d (x) := ((by fun_prop : Continuous fun r : ℝ => max (1 - 8 * r) 0).integral_hasStrictDerivAt (1 / 8) x).hasDerivAt
  --> d : ∀ (x : ℝ), HasDerivAt (fun u => ∫ (x : ℝ) in 1 / 8..u, max (1 - 8 * x) 0) (max (1 - 8 * x) 0) x
  refine (rad (f := fun r => max (1 - 8 * r) 0 / r) (continuous_iff_continuousAt.2 fun x => (d x).continuousAt) (fun r p => (d r).congr_deriv (by field_simp))
    (fun r p => by positivity) (tendsto_const_nhds.congr' ((eventually_ge_atTop (1 / 8)).mono fun r k => ?_))).imp_right (·.trans ?_)
  --> r : ℝ;  k : 1 / 8 ≤ r  ⊢ 0 = (fun u => ∫ (x : ℝ) in 1 / 8..u, max (1 - 8 * x) 0) r
  · exact (intervalIntegral.integral_zero_ae (.of_forall fun y m => max_eq_right (by linarith [(le_min le_rfl k).trans_lt m.1]))).symm
  --> x✝ : ∫ (z : ℂ), max (1 - 8 * ‖z‖) 0 / ‖z‖ = -2 * π * ∫ (x : ℝ) in 1 / 8..0, max (1 - 8 * x) 0
  --> ⊢ -2 * π * ∫ (x : ℝ) in 1 / 8..0, max (1 - 8 * x) 0 = π / 8
  rw [intervalIntegral.integral_congr (g := fun r => 1 - r * 8) fun y m => (max_eq_left (by have := m.2; simp at this; linarith)).trans (by ring)]
  --> ⊢ -2 * π * ∫ (x : ℝ) in 1 / 8..0, 1 - x * 8 = π / 8
  norm_num; /-> ⊢ 2 * π * (1 / 16) = π / 8 -/ ring
lemma ex_orb : ∃ φ : ℂ → ℝ, ContDiff ℝ ∞ φ ∧ (∀ z, φ z ≠ 0 → Safe z) ∧ ∫ z, φ z ^ 2 = 1 ∧ Integrable (g1 φ) ∧ ∫ z, g1 φ z ≤ 720 ∧
    ∀ w, Integrable (fun z => vv 0 (z - w) * φ z ^ 2) ∧ ∫ z, vv 0 (z - w) * φ z ^ 2 ≤ 16 := by
  obtain ⟨f, f', s, d, su, b, o, i, k⟩ := ex_orb1 (a := -17 / 20) (b := 17 / 20) (L := 59 / 100) (by simp) (by norm_num)
  --> f f' : ℝ → ℝ;  s : ContDiff ℝ ∞ f;  d : ∀ (x : ℝ), HasDerivAt f (f' x) x
  --> su : ∀ (x : ℝ), f x ≠ 0 → -17 / 20 < x ∧ x < 17 / 20;  b : ∀ (x : ℝ), f x ^ 2 ≤ 2 * (59 / 100)
  --> o : ∫ (x : ℝ), f x ^ 2 = 1;  i : Integrable (fun x => f' x ^ 2) volume
  --> k : ∫ (x : ℝ), f' x ^ 2 ≤ π ^ 2 * (59 / 100) ^ 2
  obtain ⟨g, g', s', d', su', b', o', i', k'⟩ := ex_orb1 (a := 159 / 100) (b := 1708 / 1000) (L := 17 / 2) (by simp) (by norm_num)
  --> g g' : ℝ → ℝ;  s' : ContDiff ℝ ∞ g;  d' : ∀ (x : ℝ), HasDerivAt g (g' x) x
  --> su' : ∀ (x : ℝ), g x ≠ 0 → 159 / 100 < x ∧ x < 1708 / 1000;  b' : ∀ (x : ℝ), g x ^ 2 ≤ 2 * (17 / 2)
  --> o' : ∫ (x : ℝ), g x ^ 2 = 1;  i' : Integrable (fun x => g' x ^ 2) volume
  --> k' : ∫ (x : ℝ), g' x ^ 2 ≤ π ^ 2 * (17 / 2) ^ 2
  have m := Complex.volume_preserving_equiv_real_prod
  --> m : MeasurePreserving (⇑Complex.measurableEquivRealProd) volume volume
  have pr {f g : ℝ → ℝ} (a : Integrable f) (b : Integrable g) : HI (fun z => f z.re * g z.im) ((∫ x, f x) * ∫ x, g x) :=
    ⟨m.integrable_comp_of_integrable (g := fun p : ℝ × ℝ => f p.1 * g p.2) (a.mul_prod b), (m.integral_comp' _).trans (integral_prod_mul f g)⟩
  have j := integrable_of_integral_eq_one o; have j' := integrable_of_integral_eq_one o'
  --> j : Integrable (fun x => f x ^ 2) volume;  j' : Integrable (fun x => g x ^ 2) volume
  have sm : ContDiff ℝ ∞ fun z : ℂ => f z.re * g z.im := by fun_prop
  have e (z u) := fd_eq sm (((d _).comp 0 (hd_re (hd_line z u 0))).mul ((d' _).comp 0 (hd_im (hd_line z u 0))))
  --> e : ∀ (z u : ℂ), (fderiv ℝ (fun z => f z.re * g z.im) z) u = f' (z + 0 • u).re * u.re * g (z + 0 • u).im + (f ∘ fun t => (z + t • u).re) 0 * (g' (z + 0 • u).im * u.im)
  have h1 : HI (fun z => (f z.re * g z.im) ^ 2) 1 := (pr j j').cg (by simp [mul_pow]) (by simp [o, o'])
  have h2 : HI (g1 fun z => f z.re * g z.im) _ := ((pr i j').add (pr j i')).cg (fun z => by simp only [g1, e]; simp [mul_pow]) rfl
  --> h2 : HI (g1 fun z => f z.re * g z.im) (((∫ (x : ℝ), f' x ^ 2) * ∫ (x : ℝ), g x ^ 2) + (∫ (x : ℝ), f x ^ 2) * ∫ (x : ℝ), g' x ^ 2)
  refine ⟨_, sm, fun z h => and_assoc.1 ⟨su _ (left_ne_zero_of_mul h), su' _ (right_ne_zero_of_mul h)⟩, h1.2, h2.1, ?_, fun w => ?_⟩
  --> ⊢ ∫ (z : ℂ), g1 (fun z => f z.re * g z.im) z ≤ 720
  · rw [h2.2, o, o']; /-> ⊢ (∫ (x : ℝ), f' x ^ 2) * 1 + 1 * ∫ (x : ℝ), g' x ^ 2 ≤ 720 -/ nlinarith only [k, k', pi_lt_d4, pi_pos]
  --> w : ℂ
  --> ⊢ Integrable (fun z => vv 0 (z - w) * (f z.re * g z.im) ^ 2) volume ∧ ∫ (z : ℂ), vv 0 (z - w) * (f z.re * g z.im) ^ 2 ≤ 16
  have h3 := (h1.mul 8).add (HI.mul ⟨core_int.1.comp_sub_right w, (integral_sub_right_eq_self _ w).trans core_int.2⟩ (2 * (59 / 100) * (2 * (17 / 2))))
  --> h3 : HI (fun z => 8 * (f z.re * g z.im) ^ 2 + 2 * (59 / 100) * (2 * (17 / 2)) * (max (1 - 8 * ‖z - w‖) 0 / ‖z - w‖)) (8 * 1 + 2 * (59 / 100) * (2 * (17 / 2)) * (π / 8))
  have l (z : ℂ) : vv 0 (z - w) * (f z.re * g z.im) ^ 2 ≤ 8 * (f z.re * g z.im) ^ 2 + 2 * (59 / 100) * (2 * (17 / 2)) * (max (1 - 8 * ‖z - w‖) 0 / ‖z - w‖) := by
    generalize z - w = u
    --> u : ℂ
    --> ⊢ vv 0 u * (f z.re * g z.im) ^ 2 ≤ 8 * (f z.re * g z.im) ^ 2 + 2 * (59 / 100) * (2 * (17 / 2)) * (max (1 - 8 * ‖u‖) 0 / ‖u‖)
    grw [← mul_le_mul (b z.re) (b' z.im) (sq_nonneg _) (by positivity), ← le_max_left, vv0]
    --> ⊢ ‖u‖⁻¹ * (f z.re * g z.im) ^ 2 ≤ 8 * (f z.re * g z.im) ^ 2 + f z.re ^ 2 * g z.im ^ 2 * ((1 - 8 * ‖u‖) / ‖u‖)
    by_cases h : ‖u‖ = 0; simp [h, sq_nonneg]; apply le_of_eq; field_simp; /-> h : ¬‖u‖ = 0  ⊢ f z.re ^ 2 * g z.im ^ 2 = f z.re ^ 2 * g z.im ^ 2 * (‖u‖ * 8 + (1 - ‖u‖ * 8)) -/ ring
  have := s.continuous; have := s'.continuous
  --> this✝ : Continuous f;  this : Continuous g
  have i := h3.1.mono' (Measurable.aestronglyMeasurable (by fun_prop)) (.of_forall fun z => (norm_of_nonneg (mul_nonneg (vv_nn ..) (sq_nonneg _))).trans_le (l z))
  --> i : Integrable (fun z => vv 0 (z - w) * (f z.re * g z.im) ^ 2) volume
  exact ⟨i, (integral_mono i h3.1 l).trans (h3.2.trans_le (by linarith only [pi_lt_d4]))⟩
open Classical in def Gp (p : Z2) (v u : ℂ) : ℝ := (if gap2 (RR p).re (RR p).im < 0.0044 ∧ Good v then vv 0 (u - (v + RR p)) else 0) + rep0 (RR p).re (RR p).im
lemma V12 {s : ℝ} (h : 0 < s) : 1 / √s - 1 / √(s + 144) = 144 / (√s * √(s + 144) * (√s + √(s + 144))) := by
  field_simp; /-> ⊢ (√(s + 144) - √s) * (√s + √(s + 144)) = 144 -/ linarith [sq_sqrt h.le, sq_sqrt (show 0 ≤ s + 144 by positivity)]
lemma rep0_nn (x y) : 0 ≤ rep0 x y := by unfold rep0; split; positivity; rw [V12 (by linarith)]; /-> h✝ : ¬gap2 x y < 44e-4  ⊢ 0 ≤ 144 / (√(gap2 x y) * √(gap2 x y + 144) * (√(gap2 x y) + √(gap2 x y + 144))) -/ positivity
lemma rep_nn (x y) : 0 ≤ rep x y := add_nonneg (by positivity) (rep0_nn x y)
lemma Gp_nn (p u v) : 0 ≤ Gp p v u := add_nonneg (by unfold vv; positivity) (rep0_nn ..)
lemma Gp_le {p u v w} (n : p ≠ 0) (a : Safe u) (b : Safe v ∨ Good v ∧ w = v) : vd 0 12 (u - (v + RR p)) ≤ Gp p w u := by
  obtain ⟨a1, a2, a3, a4⟩ := a
  --> a1 : -17 / 20 < u.re;  a2 : u.re < 17 / 20;  a3 : 159 / 100 < u.im;  a4 : u.im < 1708 / 1000
  by_cases h : gap2 (RR p).re (RR p).im < 0.0044
  --> h : gap2 (RR p).re (RR p).im < 44e-4
  · refine (sub_le_self _ (vv_nn ..)).trans ?_
    --> ⊢ vv 0 (u - (v + RR p)) ≤ Gp p w u
    rcases b with ⟨b1, b2, b3, b4⟩ | b; swap; /-> b : Good v ∧ w = v -/ simp [Gp, h, b, rep0_nn]
    --> b1 : -17 / 20 < v.re;  b2 : v.re < 17 / 20;  b3 : 159 / 100 < v.im;  b4 : v.im < 1708 / 1000
    refine le_add_of_nonneg_of_le (by unfold vv; positivity) ?_
    --> ⊢ vv 0 (u - (v + RR p)) ≤ rep0 (RR p).re (RR p).im
    obtain ⟨r1, r2⟩ := abs_le.1 (Complex.abs_re_le_norm (u - (v + RR p))); obtain ⟨r3, r4⟩ := abs_le.1 (Complex.abs_im_le_norm (u - (v + RR p)))
    --> r1 : -‖u - (v + RR p)‖ ≤ (u - (v + RR p)).re;  r2 : (u - (v + RR p)).re ≤ ‖u - (v + RR p)‖
    --> r3 : -‖u - (v + RR p)‖ ≤ (u - (v + RR p)).im;  r4 : (u - (v + RR p)).im ≤ ‖u - (v + RR p)‖
    simp only [Complex.sub_re, Complex.add_re, Complex.sub_im, Complex.add_im] at r1 r2 r3 r4
    --> r1 : -‖u - (v + RR p)‖ ≤ u.re - (v.re + (RR p).re);  r2 : u.re - (v.re + (RR p).re) ≤ ‖u - (v + RR p)‖
    --> r3 : -‖u - (v + RR p)‖ ≤ u.im - (v.im + (RR p).im);  r4 : u.im - (v.im + (RR p).im) ≤ ‖u - (v + RR p)‖
    rw [rep0, if_pos h, vv0]; split_ifs with k <;> refine inv_le_of_inv_le₀ (by simp) (not_lt.1 fun l => ?_)
    swap; /-> k : ¬|(RR p).im| < 1.2;  l : ‖u - (v + RR p)‖ < 1⁻¹  ⊢ False -/ exact k (abs_lt.2 ⟨by linarith, by linarith⟩)
    --> k : |(RR p).im| < 1.2;  l : ‖u - (v + RR p)‖ < 5⁻¹  ⊢ False
    have z {i : ℤ} (h : |(i:ℝ)| < 1) : i = 0 := Int.abs_lt_one_iff.1 (by exact_mod_cast h)
    have e : p.2 = 0 := z (by simp only [RR, lat, abs_mul, abs_of_pos hh_pos] at k; /-> k : hh * |↑p.2| < 1.2  ⊢ |↑p.2| < 1 -/ nlinarith only [k, hh_bd.1])
    norm_num [RR, lat, e, aa] at r1 r2 l; /-> r1 : v.re + 3809 / 2000 * ↑p.1 ≤ u.re + ‖u - (v + { re := 3809 / 2000 * ↑p.1, im := 0 })‖;  r2 : u.re ≤ ‖u - (v + { re := 3809 / 2000 * ↑p.1, im := 0 })‖ + (v.re + 3809 / 2000 * ↑p.1);  l : ‖u - (v + { re := 3809 / 2000 * ↑p.1, im := 0 })‖ < 1 / 5 -/ exact n (Prod.ext (z (abs_lt.2 ⟨by linarith, by linarith⟩)) e)
  --> h : ¬gap2 (RR p).re (RR p).im < 44e-4
  have m {a b : ℝ} (h : a ≤ |b|) : max a 0 ^ 2 ≤ b ^ 2 := by grw [← sq_abs b, max_le h (abs_nonneg b)]
  have k : gap2 (RR p).re (RR p).im ≤ ns (u - (v + RR p)) := by
    obtain ⟨r1, r2⟩ := abs_le.1 (le_refl |(u - (v + RR p)).re|); obtain ⟨r3, r4⟩ := abs_le.1 (le_refl |(u - (v + RR p)).im|)
    --> r1 : -|(u - (v + RR p)).re| ≤ (u - (v + RR p)).re;  r2 : (u - (v + RR p)).re ≤ |(u - (v + RR p)).re|
    --> r3 : -|(u - (v + RR p)).im| ≤ (u - (v + RR p)).im;  r4 : (u - (v + RR p)).im ≤ |(u - (v + RR p)).im|
    refine add_le_add (m ?_) (m ?_) <;> rw [sub_le_iff_le_add, abs_le] <;> simp only [Complex.sub_re, Complex.add_re, Complex.sub_im, Complex.add_im] at * <;>
      rcases b with ⟨_, _, _, _⟩ | ⟨⟨_, _, _, _⟩, -⟩ <;> constructor <;> linarith
  have q : 0 < gap2 (RR p).re (RR p).im := by linarith
  rw [show ∀ z, vd 0 12 z = 1 / √(ns z) - 1 / √(ns z + 144) by norm_num [vd, vv]]
  --> ⊢ 1 / √(ns (u - (v + RR p))) - 1 / √(ns (u - (v + RR p)) + 144) ≤ Gp p w u
  simp only [Gp, rep0, h, false_and, if_false, zero_add, V12 q, V12 (q.trans_le k)]; /-> ⊢ 144 / (√(ns (u - (v + RR p))) * √(ns (u - (v + RR p)) + 144) * (√(ns (u - (v + RR p))) + √(ns (u - (v + RR p)) + 144))) ≤ 144 / (√(gap2 (RR p).re (RR p).im) * √(gap2 (RR p).re (RR p).im + 144) * (√(gap2 (RR p).re (RR p).im) + √(gap2 (RR p).re (RR p).im + 144))) -/ gcongr
lemma rep_sum (S : Finset Z2) : ∑ p ∈ S, (if p = 0 then 0 else rep (RR p).re (RR p).im) ≤ REP + 5 := by
  refine (box_tail (C := 576) (M := 1000) (by simp) (by simp) (fun p => by split_ifs <;> simp [rep_nn]) (fun p h => ?_) S).trans (add_le_add (le_of_eq ?_) (by norm_num))
  swap; rw [REP]; simp only [sum_bx, Prod.mk_eq_zero, sub_eq_zero, Nat.cast_inj, RR, lat, show a0 = aa from rfl, show Numerics.h0 = hh from rfl]; push_cast; /-> ⊢ (∑ x ∈ range 2001, ∑ x_1 ∈ range 2001, if x = 1000 ∧ x_1 = 1000 then 0 else rep (aa * (↑x - 1000) + aa / 2 * (↑x_1 - 1000)) (hh * (↑x_1 - 1000))) = ∑ x ∈ range 2001, ∑ x_1 ∈ range 2001, if x = 1000 ∧ x_1 = 1000 then 0 else rep (aa * (↑x - 1000) + aa / 2 * (↑x_1 - 1000)) (hh * (↑x_1 - 1000)) -/ rfl
  --> p : Z2;  h : 1000 < nm p  ⊢ (if p = 0 then 0 else rep (RR p).re (RR p).im) ≤ 576 / ↑(nm p) ^ 3
  rw [if_neg (by rintro rfl; /-> h : 1000 < nm 0  ⊢ False -/ simp [nm] at h)]
  --> ⊢ rep (RR p).re (RR p).im ≤ 576 / ↑(nm p) ^ 3
  have h : (1000:ℝ) < nm p := by exact_mod_cast h
  have k := RR_ge p; rw [ns] at k; generalize (nm p : ℝ) = m at *; generalize (RR p).re = x at *; generalize (RR p).im = y at *
  --> m : ℝ;  h : 1000 < m;  x y : ℝ;  k : 2 * m ^ 2 ≤ x ^ 2 + y ^ 2  ⊢ rep x y ≤ 576 / m ^ 3
  have e {a b : ℝ} (h : |a| ≤ b + 4) : a ^ 2 ≤ 2 * b ^ 2 + 32 := by grw [← sq_abs, h]; /-> ⊢ (b + 4) ^ 2 ≤ 2 * b ^ 2 + 32 -/ linarith only [sq_nonneg (b - 4)]
  have e1 := @e x (max (|x| - 2.75) 0) (by grw [← le_max_left]; /-> ⊢ |x| ≤ |x| - 2.75 + 4 -/ linarith only)
  --> e1 : x ^ 2 ≤ 2 * max (|x| - 2.75) 0 ^ 2 + 32
  have e2 := @e y (max (|y - 1.59| - 1.708) 0) (by grw [← le_max_left, ← abs_sub_abs_le_abs_sub]; norm_num; /-> ⊢ |y| ≤ |y| - 159 / 100 - 427 / 250 + 4 -/ linarith only)
  --> e2 : y ^ 2 ≤ 2 * max (|y - 1.59| - 1.708) 0 ^ 2 + 32
  have g : (m / 2) ^ 2 ≤ gap2 x y := by rw [gap2]; /-> ⊢ (m / 2) ^ 2 ≤ max (|x| - 2.75) 0 ^ 2 + max (|y - 1.59| - 1.708) 0 ^ 2 -/ nlinarith only [e1, e2, k, h]
  have q : ¬gap2 x y < 0.0044 := by nlinarith only [g, h]
  simp only [rep, rep0, q, if_false, zero_add]; rw [V12 (by linarith only [q])]
  --> ⊢ 144 / (√(gap2 x y) * √(gap2 x y + 144) * (√(gap2 x y) + √(gap2 x y + 144))) ≤ 576 / m ^ 3
  have := le_sqrt_of_sq_le g; have := le_sqrt_of_sq_le (y := gap2 x y + 144) (g.trans (by simp))
  --> this✝ : m / 2 ≤ √(gap2 x y);  this : m / 2 ≤ √(gap2 x y + 144)
  trans 144 / (m / 2 * (m / 2) * (m / 2 + m / 2)); gcongr; apply le_of_eq; /-> ⊢ 144 / (m / 2 * (m / 2) * (m / 2 + m / 2)) = 576 / m ^ 3 -/ ring
variable {n : ℕ} (S : Sites n)
def Lam (s : Finset (Fin (n ^ 2))) (x : Cf (n ^ 2)) : Prop := (∀ i, if i ∈ s then Safe (x i - S.R i) else Good (x i - S.R i)) ∧
  ∀ i ∉ s, ∀ j ∉ s, S.s i - S.s j = (-1, 0) → (x i).re < (x j).re
lemma Lam.or {S : Sites n} {s x} (h : Lam S s x) (i) : Safe (x i - S.R i) ∨ Good (x i - S.R i) := by have := h.1 i; /-> this : if i ∈ s then Safe (x i - S.R i) else Good (x i - S.R i) -/ split_ifs at this <;> simp [this]
lemma Safe.nrm {u} (h : Safe u) : ‖u‖ ≤ 2 := le_of_sq_le_sq (by obtain ⟨_, _, _, _⟩ := h; rw [← ns_eq, ns]; nlinarith) (by simp)
lemma Lam.nrm {S : Sites n} {s x} (h : Lam S s x) (i) : ‖x i - S.R i‖ ≤ 2.5 := by
  rcases h.or i with h | ⟨_, _, _, _⟩; /-> h : Safe (x i - S.R i) -/ linarith [h.nrm]
  --> left✝² : -19 / 10 < (x i - S.R i).re;  left✝¹ : (x i - S.R i).re < 19 / 10
  --> left✝ : -159 / 100 < (x i - S.R i).im;  right✝ : (x i - S.R i).im < 159 / 100
  exact le_of_sq_le_sq (by rw [← ns_eq, ns]; nlinarith) (by norm_num)
lemma Lam_fund (s) : Fund (n ^ 2 / 2) (Lam S s) := by
  refine ⟨⟨‖S.R‖ + 2.5, fun x h => (norm_le_insert' x S.R).trans (add_le_add le_rfl ((pi_norm_le_iff_of_nonneg (by norm_num)).2 h.nrm))⟩, fun σ m x h k => ?_⟩
  --> σ : Equiv.Perm (Fin (n ^ 2));  m : σ ∈ spp (n ^ 2) (n ^ 2 / 2);  x : Cf (n ^ 2);  h : Lam S s x
  --> k : Lam S s (x ∘ ⇑σ)  ⊢ σ = 1
  have ord {x} (h : Lam S s x) (i j) (a : i ∉ s) (b : j ∉ s) (r : (S.s j).2 = (S.s i).2) (l : (S.s i).1 ≤ (S.s j).1) (ne : j ≠ i) : (x i).re < (x j).re := by
    have := S.inj.ne ne; rw [Ne, Prod.ext_iff] at this
    --> this : ¬((S.s j).1 = (S.s i).1 ∧ (S.s j).2 = (S.s i).2)
    by_cases c : (S.s i).1 + 2 ≤ (S.s j).1; swap; /-> c : ¬(S.s i).1 + 2 ≤ (S.s j).1 -/ exact h.2 i a j b (by ext <;> simp <;> omega)
    --> c : (S.s i).1 + 2 ≤ (S.s j).1
    have u := h.1 i; have v := h.1 j; rw [if_neg a] at u; rw [if_neg b] at v
    --> u : Good (x i - S.R i);  v : Good (x j - S.R j)
    have u := u.2.1; have v := v.1; rify at c; norm_num [Sites.R, RR, lat, r, aa] at u v; /-> c : ↑(S.s i).1 + 2 ≤ ↑(S.s j).1;  u : (x i).re - (3809 / 2000 * ↑(S.s i).1 + 3809 / 4000 * ↑(S.s i).2) < 19 / 10;  v : 3809 / 2000 * ↑(S.s j).1 + 3809 / 4000 * ↑(S.s i).2 < 19 / 10 + (x j).re -/ linarith only [u, v, c]
  have same (i) : (S.s (σ i)).2 = (S.s i).2 ∧ (i ∈ s ∨ σ i ∈ s → σ i = i) := by
    have r {i j z} (a : Safe (z - S.R i) ∨ Good (z - S.R i)) (b : Safe (z - S.R j) ∨ Good (z - S.R j)) : ¬(S.s i).2 + 2 ≤ (S.s j).2 := fun c => by
      --> j : Fin (n ^ 2);  z : ℂ;  a : Safe (z - S.R i) ∨ Good (z - S.R i)
      --> b : Safe (z - S.R j) ∨ Good (z - S.R j);  c : (S.s i).2 + 2 ≤ (S.s j).2  ⊢ False
      rify at c; /-> c : ↑(S.s i).2 + 2 ≤ ↑(S.s j).2 -/ rcases a with ⟨-, -, -, a⟩ | ⟨-, -, -, a⟩ <;> rcases b with ⟨-, -, b, -⟩ | ⟨-, -, b, -⟩ <;> simp [Sites.R, RR, lat] at a b <;> nlinarith only [a, b, c, hh_bd.1]
    have e : (S.s (σ i)).2 = (S.s i).2 := by
      have := r (h.or (σ i)) (k.or i); have := r (k.or i) (h.or (σ i)); have := m i; rw [S.spin, S.spin] at this; /-> this✝¹ : ¬(S.s (σ i)).2 + 2 ≤ (S.s i).2;  this✝ : ¬(S.s i).2 + 2 ≤ (S.s (σ i)).2;  this : (S.s (σ i)).2 % 2 = 1 ↔ (S.s i).2 % 2 = 1 -/ omega
    refine ⟨e, fun o => S.inj (Prod.ext (sub_eq_zero.1 (Int.abs_lt_one_iff.1 (abs_lt.2 ?_))) e)⟩
    --> o : i ∈ s ∨ σ i ∈ s  ⊢ -1 < (S.s (σ i)).1 - (S.s i).1 ∧ (S.s (σ i)).1 - (S.s i).1 < 1
    have u := h.1 (σ i); have v := k.1 i
    --> u : if σ i ∈ s then Safe (x (σ i) - S.R (σ i)) else Good (x (σ i) - S.R (σ i))
    --> v : if i ∈ s then Safe ((x ∘ ⇑σ) i - S.R i) else Good ((x ∘ ⇑σ) i - S.R i)
    norm_num [Safe, Good, Sites.R, RR, lat, e, aa] at u v; rify
    --> ⊢ -1 < ↑(S.s (σ i)).1 - ↑(S.s i).1 ∧ ↑(S.s (σ i)).1 - ↑(S.s i).1 < 1
    split_ifs at u v <;> obtain ⟨_, _, _, _⟩ := u <;> obtain ⟨_, _, _, _⟩ := v <;> first | (constructor <;> linarith) | (rcases o with o | o <;> contradiction)
  by_contra ne
  --> ne : ¬σ = 1  ⊢ False
  obtain ⟨i, a, b⟩ := σ.support.exists_min_image (fun i => (S.s i).1) (by simpa [nonempty_iff_ne_empty])
  --> i : Fin (n ^ 2);  a : i ∈ σ.support;  b : ∀ x' ∈ σ.support, (S.s i).1 ≤ (S.s x').1
  obtain ⟨j, rfl⟩ := σ.surjective i
  --> j : Fin (n ^ 2);  a : σ j ∈ σ.support;  b : ∀ x' ∈ σ.support, (S.s (σ j)).1 ≤ (S.s x').1
  have a1 := Equiv.Perm.mem_support.1 a; have a0 : σ j ≠ j := by simpa using a1
  --> a1 : σ (σ j) ≠ σ j
  have u := not_or.1 (mt (same _).2 a1); have v := not_or.1 (mt (same _).2 a0)
  --> u : σ j ∉ s ∧ σ (σ j) ∉ s;  v : j ∉ s ∧ σ j ∉ s
  exact (ord h _ _ u.1 u.2 (same _).1 (b _ (by simpa)) a1).not_gt (ord k _ _ v.2 v.1 (same _).1.symm (b _ (by simpa)) a0.symm)
def Gx (i : Fin (n ^ 2)) (x : Cf (n ^ 2)) (z : ℂ) : ℝ := 257 * (2 + ‖x i - S.R i‖) + 40.1 * ∑ j ∈ univ.erase i, Gp (S.s j - S.s i) (x j - S.R j) (z - S.R i)
lemma ex_Orb : ∃ φ, Orb φ (Gx S) (fun i x => 1075 + 40.1 * REP + 257 * ‖x i - S.R i‖) ∧ ∀ i z, φ i z ≠ 0 → Safe (z - S.R i) := by
  obtain ⟨φ, s, sa, o, i1, k, c⟩ := ex_orb
  --> φ : ℂ → ℝ;  s : ContDiff ℝ ∞ φ;  sa : ∀ (z : ℂ), φ z ≠ 0 → Safe z;  o : ∫ (z : ℂ), φ z ^ 2 = 1
  --> i1 : Integrable (g1 φ) volume;  k : ∫ (z : ℂ), g1 φ z ≤ 720
  --> c : ∀ (w : ℂ), Integrable (fun z => vv 0 (z - w) * φ z ^ 2) volume ∧ ∫ (z : ℂ), vv 0 (z - w) * φ z ^ 2 ≤ 16
  have one : HI _ _ := ⟨integrable_of_integral_eq_one o, o⟩
  --> one : HI (fun x => φ x ^ 2) 1
  have this (p v) : ∃ a, HI (fun z => Gp p v z * φ z ^ 2) a ∧ a ≤ rep (RR p).re (RR p).im := by
    simp only [Gp, add_mul]; split_ifs with h
    --> h : gap2 (RR p).re (RR p).im < 44e-4 ∧ Good v
    --> ⊢ ∃ a, HI (fun z => vv 0 (z - (v + RR p)) * φ z ^ 2 + rep0 (RR p).re (RR p).im * φ z ^ 2) a ∧ a ≤ rep (RR p).re (RR p).im
    · exact ⟨_, .add ⟨(c _).1, rfl⟩ (one.mul _), by simp [rep, h.1, (c _).2]⟩
    --> h : ¬(gap2 (RR p).re (RR p).im < 44e-4 ∧ Good v)
    --> ⊢ ∃ a, HI (fun z => 0 * φ z ^ 2 + rep0 (RR p).re (RR p).im * φ z ^ 2) a ∧ a ≤ rep (RR p).re (RR p).im
    exact ⟨_, .add (one.mul _) (one.mul _), by simp [rep]; /-> ⊢ 0 ≤ if gap2 (RR p).re (RR p).im < 44e-4 then 16 else 0 -/ positivity⟩
  choose a ha la using this
  --> a : Z2 → ℂ → ℝ;  ha : ∀ (p : Z2) (v : ℂ), HI (fun z => Gp p v z * φ z ^ 2) (a p v)
  --> la : ∀ (p : Z2) (v : ℂ), a p v ≤ rep (RR p).re (RR p).im
  have this (i x) : ∃ a, HI (fun z => g1 (fun z => φ (z - S.R i)) z / 2 + Gx S i x z * φ (z - S.R i) ^ 2) a ∧ a ≤ 1075 + 40.1 * REP + 257 * ‖x i - S.R i‖ := by
    have q (j) (_ : j ∈ univ.erase i) := (ha (S.s j - S.s i) (x j - S.R j)).1
    --> q : ∀ j ∈ univ.erase i, Integrable (fun z => Gp (S.s j - S.s i) (x j - S.R j) z * φ z ^ 2) volume
    have h := ((HI.mul ⟨i1, rfl⟩ (1 / 2)).add (one.mul (257 * (2 + ‖x i - S.R i‖)))).add (.mul ⟨integrable_finsetSum _ q, integral_finsetSum _ q⟩ 40.1)
    --> h : HI (fun z => 1 / 2 * g1 φ z + 257 * (2 + ‖x i - S.R i‖) * φ z ^ 2 + 40.1 * ∑ i_1 ∈ univ.erase i, Gp (S.s i_1 - S.s i) (x i_1 - S.R i_1) z * φ z ^ 2) ((1 / 2 * ∫ (k : ℂ), g1 φ k) + 257 * (2 + ‖x i - S.R i‖) * 1 + 40.1 * ∑ i_1 ∈ univ.erase i, ∫ (a : ℂ), Gp (S.s i_1 - S.s i) (x i_1 - S.R i_1) a * φ a ^ 2)
    refine ⟨_, HI.cg ⟨h.1.comp_sub_right (S.R i), (integral_sub_right_eq_self _ _).trans h.2⟩ (fun z => by simp only [g1, fderiv_comp_sub, Gx, ← sum_mul]; ring) rfl, ?_⟩
    --> ⊢ (1 / 2 * ∫ (k : ℂ), g1 φ k) + 257 * (2 + ‖x i - S.R i‖) * 1 + 40.1 * ∑ i_1 ∈ univ.erase i, ∫ (a : ℂ), Gp (S.s i_1 - S.s i) (x i_1 - S.R i_1) a * φ a ^ 2 ≤ …
    have r := rep_sum ((univ.erase i).image fun j => S.s j - S.s i)
    --> r : (∑ p ∈ image (fun j => S.s j - S.s i) (univ.erase i), if p = 0 then 0 else rep (RR p).re (RR p).im) ≤ REP + 5
    rw [sum_image fun _ _ _ _ h => S.inj (sub_left_injective h), sum_ite_of_false fun j h => sub_ne_zero.2 (S.inj.ne (ne_of_mem_erase h))] at r
    --> r : ∑ x ∈ univ.erase i, rep (RR ((fun a => a - S.s i) (S.s x))).re (RR ((fun a => a - S.s i) (S.s x))).im ≤ REP + 5
    simp only [(ha _ _).2]; /-> ⊢ … + 40.1 * ∑ x_1 ∈ univ.erase i, a (S.s x_1 - S.s i) (x x_1 - S.R x_1) ≤ … -/ linarith only [k, (sum_le_sum fun j _ => la _ (x j - S.R j)).trans r]
  refine ⟨fun i z => φ (z - S.R i), ⟨fun i => by fun_prop, fun i => (integral_sub_right_eq_self _ _).trans o, fun i => ?_,
    fun i x z => add_nonneg (by positivity) (mul_nonneg (by norm_num) (sum_nonneg fun _ _ => Gp_nn ..)),
    fun i x => (this i x).elim fun _ h => h.1.1, fun i x => (this i x).elim fun _ h => h.1.2.trans_le h.2⟩, fun i z => sa _⟩
  --> i : Fin (n ^ 2)  ⊢ Measurable fun p => Gx S i p.1 (p.2 i)
  refine .add (by fun_prop) (.const_mul (Finset.measurable_sum _ fun j _ => .add_const (.ite (Measurable.setOf ?_) (by fun_prop) (by fun_prop)) _) _)
  --> j : Fin (n ^ 2);  x✝ : j ∈ univ.erase i
  --> ⊢ Measurable fun p => gap2 (RR (S.s j - S.s i)).re (RR (S.s j - S.s i)).im < 44e-4 ∧ Good (p.1 j - S.R j)
  unfold Good; /-> ⊢ Measurable fun p => … ∧ -19 / 10 < (p.1 j - S.R j).re ∧ (p.1 j - S.R j).re < 19 / 10 ∧ -159 / 100 < (p.1 j - S.R j).im ∧ (p.1 j - S.R j).im < 159 / 100 -/ fun_prop
lemma move_le {s x y} (h : Lam S s (pw s x y)) : 20.02 * (ps (vd 0 12) (pw s x y) + QQ n (vv 12) (pw s x y) - (ps (vd 0 12) x + QQ n (vv 12) x)) ≤ ∑ i ∈ s, Gx S i x (y i) ∨ ¬Function.Injective x := by
  refine or_iff_not_imp_right.2 fun inj => ?_
  --> inj : ¬¬Function.Injective x
  --> ⊢ 20.02 * (ps (vd 0 12) (pw s x y) + QQ n (vv 12) (pw s x y) - (ps (vd 0 12) x + QQ n (vv 12) x)) ≤ ∑ i ∈ s, Gx S i x (y i)
  have sa (i) (m : i ∈ s) : Safe (y i - S.R i) := by simpa [pw, m] using h.1 i
  let f (i j) := if i ∈ s then Gp (S.s j - S.s i) (x j - S.R j) (y i - S.R i) else 0
  have f0 (i j) : 0 ≤ f i j := by simp only [f]; /-> ⊢ 0 ≤ if i ∈ s then Gp (S.s j - S.s i) (x j - S.R j) (y i - S.R i) else 0 -/ split_ifs <;> simp [Gp_nn]
  have k (i j) (ne : i ≠ j) (m : i ∈ s) : vd 0 12 (pw s x y i - pw s x y j) ≤ f i j := by
    have := Gp_le (w := x j - S.R j) (v := pw s x y j - S.R j) (sub_ne_zero.2 (S.inj.ne ne.symm)) (sa i m) (by have := h.1 j; split_ifs at this with l; /-> l : j ∈ s;  this : Safe (pw s x y j - S.R j)  ⊢ Safe (pw s x y j - S.R j) ∨ Good (pw s x y j - S.R j) ∧ x j - S.R j = pw s x y j - S.R j -/ exacts [.inl this, .inr ⟨this, by simp [pw, l]⟩])
    --> this : vd 0 12 (y i - S.R i - (pw s x y j - S.R j + RR (S.s j - S.s i))) ≤ Gp (S.s j - S.s i) (x j - S.R j) (y i - S.R i)
    simp only [f, if_pos m]; convert! this using 2; /-> ⊢ pw s x y i - pw s x y j = y i - S.R i - (pw s x y j - S.R j + RR (S.s j - S.s i)) -/ simp [pw, m, RR_sub, Sites.R]
  have a : ps (vd 0 12) (pw s x y) ≤ ps (vd 0 12) x + os f + os f := by
    nth_rw 1 [os_comm]; rw [ps, ps, ← os_add, ← os_add]; refine os_le fun i j ne => ?_
    --> i j : Fin (n ^ 2);  ne : i ≠ j
    --> ⊢ vd 0 12 (pw s x y i - pw s x y j) ≤ vd 0 12 (x i - x j) + f j i + f i j
    have := f0 i j; have := f0 j i; have := vd_nn (d := 12) (by simp) _ (inj_ne (not_not.1 inj) ne)
    --> this✝¹ : 0 ≤ f i j;  this✝ : 0 ≤ f j i;  this : 0 ≤ vd 0 12 (x i - x j)
    by_cases a : i ∈ s; /-> a : i ∈ s -/ linarith [k i j ne a]
    --> a : i ∉ s
    by_cases b : j ∈ s; rw [vd, vv_comm, vv_comm 12, ← vd]; /-> b : j ∈ s  ⊢ vd 0 12 (pw s x y j - pw s x y i) ≤ vd 0 12 (x i - x j) + f j i + f i j -/ linarith [k j i ne.symm b]
    --> b : j ∉ s
    simp only [pw, a, b, if_false]; /-> ⊢ vd 0 12 (x i - x j) ≤ vd 0 12 (x i - x j) + f j i + f i j -/ linarith
  have e : os f = ∑ i ∈ s, ∑ j ∈ univ.erase i, Gp (S.s j - S.s i) (x j - S.R j) (y i - S.R i) := by simp only [os, f, sum_ite_irrel, sum_const_zero, sum_ite_mem, univ_inter]
  have b := Q_cvx (d := 12) (by simp) x (pw s x y)
  --> b : QQ n (vv 12) (pw s x y) ≤ QQ n (vv 12) x + 2 * ∑ i, (phi n 12 (pw s x y) (pw s x y i) - phi n 12 (pw s x y) (x i))
  rw [← sum_subset (subset_univ s) fun i _ m => by simp [pw, m]] at b
  --> b : QQ n (vv 12) (pw s x y) ≤ QQ n (vv 12) x + 2 * ∑ x_1 ∈ s, (phi n 12 (pw s x y) (pw s x y x_1) - phi n 12 (pw s x y) (x x_1))
  have c := sum_le_sum (s := s) (g := fun i => 6.4 * (2 + ‖x i - S.R i‖)) fun i m => (S.lip h.nrm (pw s x y i) (x i)).trans
    (by grw [norm_sub_le_norm_sub_add_norm_sub _ (S.R i), pw, if_pos m, (sa i m).nrm, norm_sub_rev])
  --> c : ∑ i ∈ s, (phi n 12 (pw s x y) (pw s x y i) - phi n 12 (pw s x y) (x i)) ≤ ∑ i ∈ s, 6.4 * (2 + ‖x i - S.R i‖)
  rw [← mul_sum] at c; simp only [Gx]; rw [sum_add_distrib, ← mul_sum, ← mul_sum, ← e]
  --> c : ∑ i ∈ s, (phi n 12 (pw s x y) (pw s x y i) - phi n 12 (pw s x y) (x i)) ≤ 6.4 * ∑ i ∈ s, (2 + ‖x i - S.R i‖)
  --> ⊢ … ≤ 257 * ∑ i ∈ s, (2 + ‖x i - S.R i‖) + 40.1 * os f
  linarith only [a, b, c, os_nn fun i j _ => f0 i j, show 0 ≤ ∑ i ∈ s, (2 + ‖x i - S.R i‖) by positivity]
end

/-! ## The trial energy -/
noncomputable section
open MeasureTheory Filter Topology Finset Real
open scoped ComplexConjugate ContDiff ENNReal
open Complex (I)
open Numerics
open scoped Matrix
variable {N n : ℕ}
def Tst (μ : Measure (Cf N)) (P : Cf N → Prop) (b : ℝ) : Prop := ∃ θ f : Cf N → ℝ, ContDiff ℝ ∞ θ ∧ IL μ f b ∧
  ∀ x, (cos (θ x) ≠ 0 → P x) ∧ gs θ x ≤ 2000 * f x ∧ sin (θ x) ^ 2 ≤ f x
lemma Tst.of {μ : Measure (Cf N)} [IsProbabilityMeasure μ] {R w v a} {P : Cf N → Prop} (g : GLaw μ (lf R w) v) (p : 0 < v) (q : 0 < a) (h : w ⬝ᵥ w ≤ 2)
    (k : ∀ x, lf R w x < a + 1 / 20 → P x) : Tst μ P (mills v a) := by
  obtain ⟨f, f', s, -, d, bd, lo, hi⟩ := ex_step (a := a) (b := a + 1 / 20) (L := 201 / 10) (by simp) (by norm_num)
  --> f f' : ℝ → ℝ;  s : ContDiff ℝ ∞ f;  d : ∀ (x : ℝ), HasDerivAt f (f' x) x
  --> bd : ∀ (x : ℝ), 0 ≤ f' x ∧ f' x ≤ 201 / 10;  lo : ∀ x ≤ a, f x = 0 ∧ f' x = 0
  --> hi : ∀ x ≥ a + 1 / 20, f x = 1 ∧ f' x = 0
  have sm : ContDiff ℝ ∞ fun x => π / 2 * f (lf R w x) := by fun_prop
  refine ⟨_, _, sm, g.tail p q, fun x => ⟨fun c => k x (not_le.1 fun l => c (by simp [hi _ l])), ?_⟩⟩
  --> x : Cf N
  --> ⊢ (gs (fun x => π / 2 * f (lf R w x)) x ≤ 2000 * if a < lf R w x then 1 else 0) ∧ sin (π / 2 * f (lf R w x)) ^ 2 ≤ if a < lf R w x then 1 else 0
  have e (p) := fd_eq sm (((d _).comp 0 (lf_hd R w x p)).const_mul _)
  --> e : ∀ (p : Fin N × Fin 2), (fderiv ℝ (fun x => π / 2 * f (lf R w x)) x) (eb p) = π / 2 * (f' (lf R w (x + 0 • eb p)) * w p)
  simp only [gs, e, zero_smul, add_zero]; split_ifs with l; swap; /-> l : ¬a < lf R w x  ⊢ ∑ x_1, (π / 2 * (f' (lf R w x) * w x_1)) ^ 2 ≤ 2000 * 0 ∧ sin (π / 2 * f (lf R w x)) ^ 2 ≤ 0 -/ simp [lo _ (not_lt.1 l)]
  --> l : a < lf R w x
  --> ⊢ ∑ x_1, (π / 2 * (f' (lf R w x) * w x_1)) ^ 2 ≤ 2000 * 1 ∧ sin (π / 2 * f (lf R w x)) ^ 2 ≤ 1
  refine ⟨?_, sin_sq_le_one _⟩
  --> ⊢ ∑ x_1, (π / 2 * (f' (lf R w x) * w x_1)) ^ 2 ≤ 2000 * 1
  simp only [dotProduct, ← sq] at h; simp only [mul_pow, ← mul_sum]; obtain ⟨a, b⟩ := bd (lf R w x)
  --> q : 0 < a✝;  k : ∀ (x : Cf N), lf R w x < a✝ + 1 / 20 → P x;  lo : ∀ x ≤ a✝, f x = 0 ∧ f' x = 0
  --> hi : ∀ x ≥ a✝ + 1 / 20, f x = 1 ∧ f' x = 0;  l : a✝ < lf R w x;  h : ∑ x, w x ^ 2 ≤ 2
  --> a : 0 ≤ f' (lf R w x);  b : f' (lf R w x) ≤ 201 / 10
  --> ⊢ (π / 2) ^ 2 * (f' (lf R w x) ^ 2 * ∑ i, w i ^ 2) ≤ 2000 * 1
  grw [h, b, pi_lt_d4]; /-> ⊢ (3.1416 / 2) ^ 2 * ((201 / 10) ^ 2 * 2) ≤ 2000 * 1 -/ norm_num
lemma tests (F : Facts) {S : Sites n} {μ : Measure (Cf (n ^ 2))} [IsProbabilityMeasure μ] (g : ∀ w, GLaw μ (lf S.R w) (w ⬝ᵥ Cm S *ᵥ w)) (i) :
    ∃ (P : Fin 5 → _) (b : Fin 5 → ℝ), (∀ l, Tst μ (P l) (b l)) ∧ ∑ l, b l = BAD ∧ ∀ x, (∀ l, P l x) → Good (x i - S.R i) ∧ ∀ j, S.s i - S.s j = (-1, 0) → (x i).re < (x j).re := by
  refine ⟨![fun x => -19 / 10 < (x i - S.R i).re, fun x => (x i - S.R i).re < 19 / 10, fun x => -159 / 100 < (x i - S.R i).im, fun x => (x i - S.R i).im < 159 / 100,
    fun x => ∀ j, S.s i - S.s j = (-1, 0) → (x i).re < (x j).re], ![mills var0 1.85, mills var0 1.85, mills var0 1.54, mills var0 1.54, mills (SG 99 100 0 0) 1.8545],
    fun l => ?_, by simp [Fin.sum_univ_five, BAD]; ring, fun x h => ⟨⟨h 0, h 1, h 2, h 3⟩, h 4⟩⟩
  --> l : Fin 5
  --> ⊢ Tst μ (![fun x => -19 / 10 < (x i - S.R i).re, fun x => (x i - S.R i).re < 19 / 10, fun x => -159 / 100 < (x i - S.R i).im, fun x => (x i - S.R i).im < 159 / 100, fun x => …] l) (![mills var0 1.85, mills var0 1.85, mills var0 1.54, mills var0 1.54, mills (SG 99 100 0 0) 1.8545] l)
  have t (k) (h : ns k = 1) {a P} (q) := Tst.of (a := a) (P := P) (by simpa only [h, mul_one] using law1 g i k : GLaw μ (lf S.R (wk i k)) var0) (var_bd F).1 q (by simp [wk]; rw [ns] at h; /-> k : ℂ;  h : k.re ^ 2 + k.im ^ 2 = 1;  a : ℝ;  P : Cf (n ^ 2) → Prop;  q : 0 < a  ⊢ k.re * k.re + k.im * k.im ≤ 2 -/ linarith only [h])
  --> t : ∀ (k : ℂ), ns k = 1 → ∀ {a : ℝ} {P : Cf (n ^ 2) → Prop}, 0 < a → (∀ (x : Cf (n ^ 2)), lf S.R (wk i k) x < a + 1 / 20 → P x) → Tst μ P (mills var0 a)
  fin_cases l
  --> ⊢ Tst μ (… ((fun i => i) ⟨0, ⋯⟩)) (… ((fun i => i) ⟨0, ⋯⟩))
  refine t (-1) ?_ ?_ fun x h => ?_; rotate_left 3
  --> ⊢ Tst μ (… ((fun i => i) ⟨1, ⋯⟩)) (… ((fun i => i) ⟨1, ⋯⟩))
  refine t 1 ?_ ?_ fun x h => ?_; rotate_left 3
  --> ⊢ Tst μ (… ((fun i => i) ⟨2, ⋯⟩)) (… ((fun i => i) ⟨2, ⋯⟩))
  refine t (-I) ?_ ?_ fun x h => ?_; rotate_left 3
  --> ⊢ Tst μ (… ((fun i => i) ⟨3, ⋯⟩)) (… ((fun i => i) ⟨3, ⋯⟩))
  refine t I ?_ ?_ fun x h => ?_; rotate_left 3
  --> ⊢ Tst μ (… ((fun i => i) ⟨4, ⋯⟩)) (… ((fun i => i) ⟨4, ⋯⟩))
  · have p : 0 < SG 99 100 0 0 := by simpa [Sg, oo] using (Sg_pos F (p := (-1, 0)) (by simp)).1
    by_cases h : ∃ j, S.s i - S.s j = (-1, 0); swap
    --> h : ¬∃ j, S.s i - S.s j = (-1, 0)
    · refine ⟨fun _ => 0, _, contDiff_const, .const _, fun x => ⟨fun _ j k => (h ⟨j, k⟩).elim, ?_⟩⟩; simp [gs, mills]; /-> x : Cf (n ^ 2)  ⊢ 0 ≤ SG 99 100 0 0 / 1.8545 * rexp (-1.8545 ^ 2 / (2 * SG 99 100 0 0)) / √(2 * π * SG 99 100 0 0) -/ positivity
    --> h : ∃ j, S.s i - S.s j = (-1, 0)
    obtain ⟨j, h⟩ := h
    --> j : Fin (n ^ 2);  h : S.s i - S.s j = (-1, 0)
    have ne : i ≠ j := by rintro rfl; /-> h : S.s i - S.s i = (-1, 0)  ⊢ False -/ simp [Prod.ext_iff] at h
    refine .of (R := S.R) (w := wk i 1 - wk j 1) (by simpa [h, Sg, oo] using law2 g i j 1) p (by norm_num) (by norm_num [wk, ne, ne.symm]) fun x k j' e => ?_
    --> x : Cf (n ^ 2);  k : lf S.R (wk i 1 - wk j 1) x < 1.8545 + 1 / 20;  j' : Fin (n ^ 2)
    --> e : S.s i - S.s j' = (-1, 0)  ⊢ (x i).re < (x j').re
    obtain rfl := S.inj (sub_right_injective (h.trans e.symm))
    --> e : S.s i - S.s j = (-1, 0)  ⊢ (x i).re < (x j).re
    have := congrArg Complex.re (RR_sub (S.s i) (S.s j)); rw [h, RR, lat] at this
    --> this : { re := aa * ↑(-1, 0).1 + aa / 2 * ↑(-1, 0).2, im := hh * ↑(-1, 0).2 }.re = (RR (S.s i) - RR (S.s j)).re
    norm_num [lf_wk2, dot, Sites.R, aa] at k this; /-> k : (x i).re - (RR (S.s i)).re - ((x j).re - (RR (S.s j)).re) < 3809 / 2000;  this : -(3809 / 2000) = (RR (S.s i)).re - (RR (S.s j)).re -/ linarith only [k, this]
  --> ⊢ ns (-1) = 1
  all_goals first | (norm_num [lf_wk, dot] at h ⊢; linarith only [h]) | norm_num [ns]
@[fun_prop] lemma WW_ms (n) : Measurable (WW n) := by have := pot_ms (vv_ms 0) (Om n); unfold WW cou ps os; /-> this : Measurable (pot (Om n) (vv 0))  ⊢ Measurable fun x => 2 * ((∑ i, ∑ j ∈ univ.erase i, (fun i j => vv 0 (x i - x j)) i j) / 2 - ∑ i, pot (Om n) (vv 0) (x i) + BB (Om n) (Om n) (vv 0) / 2) + 7 * ↑n ^ 2 -/ fun_prop
theorem trial (F : Facts) : Trial ET := by
  obtain ⟨C, hC⟩ := mean_vd F
  --> C : ℝ
  --> hC : ∀ d > 0, ∀ {N : ℕ} (μ : Measure (Cf N)) [IsProbabilityMeasure μ] (s : Finset (Fin N)) (u : Fin N → Cf N → ℂ), (∀ (j : Fin N), Continuous (u j)) → (∀ j ∈ s, ∀ᵐ (x : Cf N) ∂μ, u j x ≠ 0) → (∀ t > 0, ∑ j ∈ s, ∫ (x : Cf N), ga t (u j x) ∂μ ≤ SB t) → Integrable (fun x => ∑ j ∈ s, vd 0 d (u j x)) μ ∧ ∫ (x : Cf N), ∑ j ∈ s, vd 0 d (u j x) ∂μ ≤ 2 * π * rho * d + 2 / √π * POT + C / d
  have R0 : 0 ≤ REP := by rw [REP]; /-> ⊢ 0 ≤ ∑ i ∈ range 2001, ∑ j ∈ range 2001, if i = 1000 ∧ j = 1000 then 0 else rep (a0 * (↑i - 1000) + a0 / 2 * (↑j - 1000)) (h0 * (↑j - 1000)) -/ exact sum_nonneg fun _ _ => sum_nonneg fun _ _ => by split_ifs <;> simp [rep_nn]
  let w (ε : ℝ) := 2 / √π * POT + C * ε + 4.04 * ε * (5 ^ 8 * (4 * exp (162 * var0))) + 7
  let f (ε : ℝ) := (QZ 100 100 0 0 + QZ 100 100 1 1 + 0.0002 + (|100 - QZ 100 100 0 0| + |100 - QZ 100 100 1 1|) * ε) / 8 +
    20 * (1 + 3 * ε) / (1 - ε) * w ε + (3110 + 40.1 * REP) * BAD + 1300 * (exp (-36) * (4 * exp (162 * var0))) - 140
  have f0 : f 0 < ET := lt_of_eq_of_lt (by simp only [f, w, sub_eq_add_neg _ (36:ℝ), exp_add]; ring) F.2.2.2.2.2.2.2.2.2.2.1.1
  have ct : ContinuousAt f 0 := by fun_prop (disch := simp)
  obtain ⟨ε, p, e1, e2⟩ := ((eventually_le_nhds (show (0:ℝ) < 1 / 10000 by simp)).and (ct.eventually_le_const f0)).exists_gt
  --> ε : ℝ;  p : 0 < ε;  e1 : ε ≤ 1 / 10000;  e2 : f ε ≤ ET
  have q : 0 < ε⁻¹ := by positivity
  have p1 : 0 < 1 - ε := by linarith only [e1]
  filter_upwards [W_split q p, W_split (d := 12) (by simp) p, vol_ge p, sq_top.eventually_ge_atTop 40, eventually_gt_atTop 0] with n h1 h2 h3 h4 n0 E hE
  --> n : ℕ
  --> h1 : ∀ (x : Fin (n ^ 2) → ℂ), Function.Injective x → |WW n x - (ps (vd 0 ε⁻¹) x + QQ n (vv ε⁻¹) x + (7 - 1 / ε⁻¹ - 2 * π * rho * ε⁻¹) * ↑n ^ 2)| ≤ ε * WW n x
  --> h2 : ∀ (x : Fin (n ^ 2) → ℂ), Function.Injective x → |WW n x - (ps (vd 0 12) x + QQ n (vv 12) x + (7 - 1 / 12 - 2 * π * rho * 12) * ↑n ^ 2)| ≤ ε * WW n x
  --> h3 : ↑n ^ 2 - rho * volume.real (Dp n 3) ≤ ε * ↑n ^ 2;  h4 : 40 ≤ √↑n;  n0 : 0 < n;  E : ℝ
  --> hE : ∀ (ψ : Cf (n ^ 2) → ℝ), St (n ^ 2 / 2) ψ → E ≤ En n ψ  ⊢ E ≤ ET * ↑n ^ 2
  obtain ⟨S⟩ := ex_sites n0
  --> S : Sites n
  obtain ⟨ψ, μ, sm, _, hμ, g, gk⟩ := ex_gauss S.R (Cm_pd S F)
  --> ψ : Cf (n ^ 2) → ℝ;  μ : Measure (Cf (n ^ 2));  sm : ContDiff ℝ ∞ ψ;  left✝ : IsProbabilityMeasure μ
  --> hμ : ∀ (f : Cf (n ^ 2) → ℝ), (Integrable f μ → Integrable (fun x => ψ x ^ 2 * f x) volume) ∧ ∫ (x : Cf (n ^ 2)), ψ x ^ 2 * f x = ∫ (x : Cf (n ^ 2)), f x ∂μ
  --> g : ∀ (w : Ix (n ^ 2) → ℝ), GLaw μ (lf S.R w) (w ⬝ᵥ Cm S *ᵥ w)
  --> gk : ∀ (x : Cf (n ^ 2)), gs ψ x = (ψ x ^ 2 * ∑ p, lf S.R ((Cm S)⁻¹ p) x ^ 2) / 4
  obtain ⟨φ, o, sa⟩ := ex_Orb S
  --> φ : Fin (n ^ 2) → ℂ → ℝ;  o : Orb φ (Gx S) fun i x => 1075 + 40.1 * REP + 257 * ‖x i - S.R i‖
  --> sa : ∀ (i : Fin (n ^ 2)) (z : ℂ), φ i z ≠ 0 → Safe (z - S.R i)
  choose P b t sb gd using tests F g
  --> P : Fin (n ^ 2) → Fin 5 → Cf (n ^ 2) → Prop;  b : Fin (n ^ 2) → Fin 5 → ℝ
  --> t : ∀ (i : Fin (n ^ 2)) (l : Fin 5), Tst μ (P i l) (b i l)
  --> sb : ∀ (i : Fin (n ^ 2)), ∑ l, b i l = BAD
  --> gd : ∀ (i : Fin (n ^ 2)) (x : Cf (n ^ 2)), (∀ (l : Fin 5), P i l x) → Good (x i - S.R i) ∧ ∀ (j : Fin (n ^ 2)), S.s i - S.s j = (-1, 0) → (x i).re < (x j).re
  choose θ u sθ iu t1 t2 t3 using t
  --> θ u : Fin (n ^ 2) → Fin 5 → Cf (n ^ 2) → ℝ
  --> sθ : ∀ (i : Fin (n ^ 2)) (l : Fin 5), ContDiff ℝ ∞ (θ i l)
  --> iu : ∀ (i : Fin (n ^ 2)) (l : Fin 5), IL μ (u i l) (b i l)
  --> t1 : ∀ (i : Fin (n ^ 2)) (l : Fin 5) (x : Cf (n ^ 2)), cos (θ i l x) ≠ 0 → P i l x
  --> t2 : ∀ (i : Fin (n ^ 2)) (l : Fin 5) (x : Cf (n ^ 2)), gs (θ i l) x ≤ 2000 * u i l x
  --> t3 : ∀ (i : Fin (n ^ 2)) (l : Fin 5) (x : Cf (n ^ 2)), sin (θ i l x) ^ 2 ≤ u i l x
  have mo (i) := exp_mom (μ := μ) (v := var0) (u := fun x => x i - S.R i) (by fun_prop)
    (by simpa [funext (lf_wk _ _ _), dot, ns] using law1 g i 1) (by simpa [funext (lf_wk _ _ _), dot, ns] using law1 g i I)
  --> mo : ∀ (i : Fin (n ^ 2)), IL μ (fun x => rexp (9 * ‖x i - S.R i‖)) (4 * rexp (162 * var0))
  have ae (i j : Fin (n ^ 2)) (h : j ∈ univ.erase i) : ∀ᵐ x ∂μ, x i - x j ≠ 0 := by
    rw [ae_iff, ← measureReal_eq_zero_iff, ← integral_indicator_one (Measurable.setOf (by fun_prop)), ← (hμ _).2]
    --> ⊢ ∫ (x : Cf (n ^ 2)), ψ x ^ 2 * {a | ¬a i - a j ≠ 0}.indicator 1 x = 0
    exact integral_eq_zero_of_ae (ae_inj.mono fun x k => by simp [inj_ne k (ne_of_mem_erase h).symm])
  have i1 (i) : IL μ _ _ := hC _ q μ (univ.erase i) (fun j x => x i - x j) (by fun_prop) (ae i) fun t => pair_ga g F i
  --> i1 : ∀ (i : Fin (n ^ 2)), IL μ (fun x => ∑ j ∈ univ.erase i, vd 0 ε⁻¹ (x i - x j)) (2 * π * rho * ε⁻¹ + 2 / √π * POT + C / ε⁻¹)
  have H := (((IL.sum fun p => (g ((Cm S)⁻¹ p)).sq).mul (1 / 8)).add ((((IL.sum i1).add ((IL.sum fun i => (mo i).mul (5 ^ 8)).mul (4.04 * ε))).add
    (.const ((7 - 2 * π * rho * ε⁻¹) * n ^ 2))).mul (20 * (1 + 3 * ε) / (1 - ε)))).add
    (IL.sum fun c : _ × _ => ((iu c.1 c.2).mul (3110 + 40.1 * REP)).add ((mo c.1).mul (260 * exp (-36))))
  have s := surgery (V := fun x => 20 * WW n x) (E := E + 140 * n ^ 2) (W := fun x => 20 * (1 + 3 * ε) * |WW n x|) (by fun_prop) (fun σ x => by simp only [WW, cou_sym n σ])
    (fun ψ (s : St (n ^ 2 / 2) ψ) => by
      --> sm : ContDiff ℝ ∞ ψ✝
      --> hμ : ∀ (f : Cf (n ^ 2) → ℝ), (Integrable f μ → Integrable (fun x => ψ✝ x ^ 2 * f x) volume) ∧ ∫ (x : Cf (n ^ 2)), ψ✝ x ^ 2 * f x = ∫ (x : Cf (n ^ 2)), f x ∂μ
      --> gk : ∀ (x : Cf (n ^ 2)), gs ψ✝ x = (ψ✝ x ^ 2 * ∑ p, lf S.R ((Cm S)⁻¹ p) x ^ 2) / 4
      --> s : St (n ^ 2 / 2) ψ  ⊢ E + 140 * ↑n ^ 2 ≤ kin ψ + Ex ψ fun x => 20 * WW n x
      have b : Ex ψ (WW n) = Ex ψ fun x => 2 * cou n x + 7 * n ^ 2 := rfl
      exs s at b; rw [Ex_mul]; linarith only [b, hE ψ s, En.eq_1 n ψ]) o (by fun_prop) (fun _ => by positivity) (fun x k => by linarith only [W_nn k]) (Lam_fund S)
    Prod.fst (θ := fun x c => θ c.1 c.2 x) (fun _ => sθ _ _) sm (by simpa using (hμ 1).2) (by fun_prop) ?_ ((hμ _).1 H.1) ?_
  --> s : E + 140 * ↑n ^ 2 ≤ ∫ (x : Cf (n ^ 2)), ψ x ^ 2 * (1 / 8 * ∑ i, lf S.R ((Cm S)⁻¹ i) x ^ 2 + 20 * (1 + 3 * ε) / (1 - ε) * (∑ i, ∑ j ∈ univ.erase i, vd 0 ε⁻¹ (x i - x j) + 4.04 * ε * ∑ i, 5 ^ 8 * rexp (9 * ‖x i - S.R i‖) + (7 - 2 * π * rho * ε⁻¹) * ↑n ^ 2) + ∑ i, ((3110 + 40.1 * REP) * u i.1 i.2 x + 260 * rexp (-36) * rexp (9 * ‖x i.1 - S.R i.1‖)))
  · have s := s.trans ((hμ _).2.trans_le H.2)
    --> s : E + 140 * ↑n ^ 2 ≤ 1 / 8 * ∑ i, (Cm S)⁻¹ i ⬝ᵥ Cm S *ᵥ (Cm S)⁻¹ i + 20 * (1 + 3 * ε) / (1 - ε) * (∑ i, (2 * π * rho * ε⁻¹ + 2 / √π * POT + C / ε⁻¹) + 4.04 * ε * ∑ i, 5 ^ 8 * (4 * rexp (162 * var0)) + (7 - 2 * π * rho * ε⁻¹) * ↑n ^ 2) + ∑ i, ((3110 + 40.1 * REP) * b i.1 i.2 + 260 * rexp (-36) * (4 * rexp (162 * var0)))
    have k := sum_le_sum (s := univ) fun (c : _ × _) _ => kin_le S F h4 c.1 c.2
    --> k : ∑ i, (Cm S)⁻¹ (i.1, i.2) ⬝ᵥ Cm S *ᵥ (Cm S)⁻¹ (i.1, i.2) ≤ ∑ i, (QZ 100 100 ↑i.2 ↑i.2 + 1e-4 + |100 - QZ 100 100 ↑i.2 ↑i.2| * out n (S.R i.1))
    simp only [Fintype.sum_prod_type, Fin.sum_univ_two, sum_add_distrib, ← mul_sum, sb, sum_const, card_univ, Fintype.card_prod, Fintype.card_fin, nsmul_eq_mul, div_inv_eq_mul, Fin.val_zero, Fin.val_one] at s k
    --> k : ∑ x, (Cm S)⁻¹ (x, 0) ⬝ᵥ Cm S *ᵥ (Cm S)⁻¹ (x, 0) + ∑ x, (Cm S)⁻¹ (x, 1) ⬝ᵥ Cm S *ᵥ (Cm S)⁻¹ (x, 1) ≤ ↑(n ^ 2) * QZ 100 100 0 0 + ↑(n ^ 2) * QZ 100 100 1 1 + ↑(n ^ 2 * 2) * 1e-4 + (|100 - QZ 100 100 0 0| * ∑ i, out n (S.R i) + |100 - QZ 100 100 1 1| * ∑ i, out n (S.R i))
    push_cast at s k; simp only [f, w] at e2
    --> e2 : (QZ 100 100 0 0 + QZ 100 100 1 1 + 2e-4 + (|100 - QZ 100 100 0 0| + |100 - QZ 100 100 1 1|) * ε) / 8 + 20 * (1 + 3 * ε) / (1 - ε) * (2 / √π * POT + C * ε + 4.04 * ε * (5 ^ 8 * (4 * rexp (162 * var0))) + 7) + (3110 + 40.1 * REP) * BAD + 1300 * (rexp (-36) * (4 * rexp (162 * var0))) - 140 ≤ ET
    --> k : … ≤ ↑n ^ 2 * QZ 100 100 0 0 + ↑n ^ 2 * QZ 100 100 1 1 + ↑n ^ 2 * 2 * 1e-4 + …
    linear_combination s + k / 8 + (|100 - QZ 100 100 0 0| + |100 - QZ 100 100 1 1|) / 8 * (S.out_le (by linarith only [h4])).trans h3 + (n:ℝ) ^ 2 * e2
  --> ⊢ ∀ (s : Finset (Fin (n ^ 2))) (x y : Cf (n ^ 2)), (∀ (c : Fin (n ^ 2) × Fin 5), c.1 ∉ s → cos (θ c.1 c.2 x) ≠ 0) → (∀ (i : Fin (n ^ 2)), φ i (y i) ≠ 0) → Lam S s (pw s x y) ∧ (Function.Injective x → Function.Injective (pw s x y) → 20 * WW n (pw s x y) ≤ 20 * (1 + 3 * ε) * |WW n x| + ∑ i ∈ s, Gx S i x (y i))
  · intro s x y a b
    --> sb : ∀ (i : Fin (n ^ 2)), ∑ l, b✝ i l = BAD
    --> iu : ∀ (i : Fin (n ^ 2)) (l : Fin 5), IL μ (u i l) (b✝ i l);  s : Finset (Fin (n ^ 2))
    --> x y : Cf (n ^ 2);  a : ∀ (c : Fin (n ^ 2) × Fin 5), c.1 ∉ s → cos (θ c.1 c.2 x) ≠ 0
    --> b : ∀ (i : Fin (n ^ 2)), φ i (y i) ≠ 0
    have gd (i) (m : i ∉ s) := gd i x fun l => t1 i l x (a (i, l) m)
    --> gd : ∀ i ∉ s, Good (x i - S.R i) ∧ ∀ (j : Fin (n ^ 2)), S.s i - S.s j = (-1, 0) → (x i).re < (x j).re
    have L : Lam S s (pw s x y) := ⟨fun i => by unfold pw; split_ifs with m; exacts [sa _ _ (b i), (gd i m).1], fun i m j l => by simpa only [pw, m, l, if_false] using (gd i m).2 j⟩
    refine ⟨L, fun j k => ?_⟩
    --> j : Function.Injective x;  k : Function.Injective (pw s x y)
    --> ⊢ 20 * WW n (pw s x y) ≤ 20 * (1 + 3 * ε) * |WW n x| + ∑ i ∈ s, Gx S i x (y i)
    have G0 := sum_nonneg (s := s) fun i _ => o.nn i x (y i)
    --> G0 : 0 ≤ ∑ i ∈ s, Gx S i x (y i)
    have w0 := W_nn j
    --> w0 : 0 ≤ WW n x
    rw [abs_of_nonneg w0]; refine le_of_mul_le_mul_left ?_ p1
    --> ⊢ (1 - ε) * (20 * WW n (pw s x y)) ≤ (1 - ε) * (20 * (1 + 3 * ε) * WW n x + ∑ i ∈ s, Gx S i x (y i))
    linarith only [(move_le S L).neg_resolve_right j, neg_le_of_abs_le (h2 _ j), le_of_abs_le (h2 _ k), G0, mul_le_mul_of_nonneg_left e1 G0,
      mul_nonneg p.le w0, mul_le_mul_of_nonneg_left e1 (mul_nonneg p.le w0)]
  intro x k
  --> x : Fin (n ^ 2) → ℂ;  k : Function.Injective x  ⊢ (long)
  rw [gk, mul_div_assoc, mul_div_assoc, ← mul_add, ← add_assoc]
  refine mul_le_mul_of_nonneg_left (add_le_add (add_le_add (by linarith only) ?_) (sum_le_sum fun ⟨i, l⟩ _ => ?_)) (sq_nonneg _)
  --> ⊢ 20 * (1 + 3 * ε) * |WW n x| ≤ 20 * (1 + 3 * ε) / (1 - ε) * (∑ i, ∑ j ∈ univ.erase i, vd 0 ε⁻¹ (x i - x j) + 4.04 * ε * ∑ i, 5 ^ 8 * rexp (9 * ‖x i - S.R i‖) + (7 - 2 * π * rho * ε⁻¹) * ↑n ^ 2)
  · rw [abs_of_nonneg (W_nn k), div_mul_eq_mul_div, le_div_iff₀ p1, mul_assoc]; gcongr _ * ?_
    --> ⊢ WW n x * (1 - ε) ≤ … + (7 - 2 * π * rho * ε⁻¹) * ↑n ^ 2
    have a := S.Q_le ((one_le_inv₀ p).2 (by linarith only [e1])) x
    --> a : QQ n (vv ε⁻¹) x ≤ 4.04 / ε⁻¹ * ∑ i, (1 + (‖x i - S.R i‖ + 3.3)) ^ 8
    have b (z : ℂ) : (1 + (‖z‖ + 3.3)) ^ 8 ≤ 5 ^ 8 * exp (9 * ‖z‖) := by
      grw [show 1 + (‖z‖ + 3.3) ≤ 5 * exp ‖z‖ by linarith only [add_one_le_exp ‖z‖, norm_nonneg z], mul_pow, ← exp_nat_mul]; gcongr; /-> ⊢ ↑8 ≤ 9 -/ norm_num
    have c := h1 x k; rw [ps, os] at c
    --> c : |WW n x - (∑ i, ∑ j ∈ univ.erase i, vd 0 ε⁻¹ (x i - x j) + QQ n (vv ε⁻¹) x + (7 - 1 / ε⁻¹ - 2 * π * rho * ε⁻¹) * ↑n ^ 2)| ≤ ε * WW n x
    grw [sum_le_sum fun i _ => b (x i - S.R i), div_inv_eq_mul] at a
    --> a : QQ n (vv ε⁻¹) x ≤ 4.04 * ε * ∑ i, 5 ^ 8 * rexp (9 * ‖x i - S.R i‖)
    linarith only [a, le_of_abs_le c, show 0 ≤ 1 / ε⁻¹ * n ^ 2 by positivity]
  --> x✝¹ : Fin (n ^ 2) × Fin 5;  i : Fin (n ^ 2);  l : Fin 5;  x✝ : (i, l) ∈ univ
  --> ⊢ gs (fun x => θ (i, l).1 (i, l).2 x) x / 2 + sin (θ (i, l).1 (i, l).2 x) ^ 2 * (1075 + 40.1 * REP + 257 * ‖x (i, l).1 - S.R (i, l).1‖) ≤ (3110 + 40.1 * REP) * u (i, l).1 (i, l).2 x + 260 * rexp (-36) * rexp (9 * ‖x (i, l).1 - S.R (i, l).1‖)
  have a := add_one_le_exp (-36 + 9 * ‖x i - S.R i‖); have b := exp_pos (-36 + 9 * ‖x i - S.R i‖); rw [exp_add] at a b
  --> sb : ∀ (i : Fin (n ^ 2)), ∑ l, b✝ i l = BAD
  --> iu : ∀ (i : Fin (n ^ 2)) (l : Fin 5), IL μ (u i l) (b✝ i l)
  --> a : -36 + 9 * ‖x i - S.R i‖ + 1 ≤ rexp (-36) * rexp (9 * ‖x i - S.R i‖)
  --> b : 0 < rexp (-36) * rexp (9 * ‖x i - S.R i‖)
  have c : ‖x i - S.R i‖ ≤ 4 + exp (-36) * exp (9 * ‖x i - S.R i‖) := by linarith only [a, b]
  dsimp only
  --> ⊢ gs (fun x => θ i l x) x / 2 + sin (θ i l x) ^ 2 * (1075 + 40.1 * REP + 257 * ‖x i - S.R i‖) ≤ (3110 + 40.1 * REP) * u i l x + 260 * rexp (-36) * rexp (9 * ‖x i - S.R i‖)
  linarith only [t2 i l x, t3 i l x, mul_le_mul_of_nonneg_left (t3 i l x) R0, mul_le_mul_of_nonneg_left c (sq_nonneg (sin (θ i l x))),
    mul_le_mul_of_nonneg_left (sin_sq_le_one (θ i l x)) b.le, b, sq_nonneg (sin (θ i l x))]
end

/-! ## Conclusion -/
noncomputable section
open MeasureTheory Filter Topology Finset Real
open scoped ComplexConjugate ContDiff ENNReal
open Complex (I)
open Numerics
lemma bnd (F : Facts) {u U} (h : u < 2) (k : Numerics.bound u < U) : Bnd (sgn u) U :=
  (cert F h).bound (ite_eq_or_eq ..) F.2.2.2.2.2.2.2.2.2.2.1.2 (trial F) k
end
end WC

theorem main : Facts → Claim (0.510324) ∧ ¬Claim (1.154417) := fun F => by
  --> ⊢ Claim 0.510324 ∧ ¬Claim 1.154417
  obtain ⟨U, a, b⟩ := exists_between F.2.2.2.2.2.2.2.2.2.2.2.1.1
  --> U : ℝ;  a : Numerics.bound 0 < U;  b : U < 1.154417
  exact ⟨WC.claim_of (WC.bnd F one_lt_two F.2.2.2.2.2.2.2.2.2.2.2.1.2), WC.not_claim (WC.bnd F two_pos a) b (WC.ex_near (WC.trial F))⟩
```
